# Energy of H₇²⁺ as a ring of 7 nuclei with neighbours about 1.8 bohr apart: bounds proved in Lean

## Problem

I want rigorous lower and upper bounds on the ground-state energy of H₇²⁺ as a ring of 7 nuclei with neighbours about 1.8 bohr apart, in hartree. It has 5 electrons, whose total spin is free. The Hamiltonian is the nonrelativistic Coulomb one, with fixed point nuclei, and the energy includes their repulsion. The Lean file below gives their positions in bohr.

## Result

The exact value is between -2.8058 and -2.7852. The bounds differ by 0.73% of the size of the lower one.

## The claim in Lean 4

```lean
import Mathlib

open MeasureTheory

abbrev Space := EuclideanSpace ℝ (Fin 3)

/-- `N` quantum particles: their masses, their potential energy, and a condition on their wave function. -/
structure Particles (N : ℕ) where
  mass : Fin N → ℝ
  potential : (Fin N → Space) → ℝ
  Allowed : ((Fin N → Space) → ℝ) → Prop

def Particles.IsState {N : ℕ} (S : Particles N) (ψ : (Fin N → Space) → ℝ) : Prop :=
  ContDiff ℝ (⊤ : ℕ∞) ψ ∧ HasCompactSupport ψ ∧ S.Allowed ψ ∧ ∫ x, ψ x ^ 2 = 1

noncomputable def kinetic {N : ℕ} (mass : Fin N → ℝ) (ψ : (Fin N → Space) → ℝ)
    (x : Fin N → Space) : ℝ :=
  ∑ i, ∑ k, fderiv ℝ ψ x (Pi.single i (EuclideanSpace.single k 1)) ^ 2 / (2 * mass i)

noncomputable def Particles.energy {N : ℕ} (S : Particles N) (ψ : (Fin N → Space) → ℝ) : ℝ :=
  ∫ x, (kinetic S.mass ψ x + S.potential x * ψ x ^ 2)

noncomputable def Particles.groundEnergy {N : ℕ} (S : Particles N) : ℝ :=
  sInf (S.energy '' {ψ | S.IsState ψ})

/-- The Pauli principle for electrons, of which the first `up` have spin up and the rest spin down. -/
def Pauli {N : ℕ} (up : ℕ) (ψ : (Fin N → Space) → ℝ) : Prop :=
  ∀ i j : Fin N, i ≠ j → (i.val < up ↔ j.val < up) → ∀ x, ψ (x ∘ Equiv.swap i j) = -ψ x

/-- The Coulomb energy of electrons at `x`, among nuclei given as (charge, position). -/
noncomputable def coulomb {N : ℕ} (nuclei : List (ℝ × Space)) (x : Fin N → Space) : ℝ :=
  ∑ i, ((∑ j ∈ Finset.Iio i, 1 / ‖x i - x j‖) - (nuclei.map fun n => n.1 / ‖x i - n.2‖).sum)

/-- The Coulomb repulsion of the nuclei, with each pair counted once. -/
noncomputable def nuclearRepulsion : List (ℝ × Space) → ℝ
  | [] => 0
  | n :: rest => (rest.map fun m => n.1 * m.1 / ‖n.2 - m.2‖).sum + nuclearRepulsion rest

/-- `N` electrons, `up` of them with spin up, among fixed nuclei. -/
noncomputable def molecule (N up : ℕ) (nuclei : List (ℝ × Space)) : Particles N where
  mass _ := 1
  potential x := coulomb nuclei x + nuclearRepulsion nuclei
  Allowed := Pauli up

/-- The same particles, with a further condition on their wave function. -/
def Particles.restrict {N : ℕ} (S : Particles N) (P : ((Fin N → Space) → ℝ) → Prop) : Particles N :=
  { S with Allowed := fun ψ => S.Allowed ψ ∧ P ψ }

/-- The same particles, with `V` added to their potential energy. -/
def Particles.perturb {N : ℕ} (S : Particles N) (V : (Fin N → Space) → ℝ) : Particles N :=
  { S with potential := fun x => S.potential x + V x }

/-- The energy levels, by the min-max principle. They are counted from 0, with multiplicity. -/
noncomputable def Particles.level {N : ℕ} (S : Particles N) (k : ℕ) : ℝ :=
  sInf {E | ∃ ψ : Fin (k + 1) → (Fin N → Space) → ℝ, ∀ c : Fin (k + 1) → ℝ, ∑ a, c a ^ 2 = 1 →
    S.IsState (∑ a, c a • ψ a) ∧ S.energy (∑ a, c a • ψ a) ≤ E}

noncomputable def mean {N : ℕ} (f ψ : (Fin N → Space) → ℝ) : ℝ :=
  ∫ x, f x * ψ x ^ 2

/-- The value of `A` in the ground state, or its least value if there are several: the lower limit of
`A ψ` as the energy of `ψ` tends to the lowest. -/
noncomputable def Particles.groundValue {N : ℕ} (S : Particles N) (A : ((Fin N → Space) → ℝ) → ℝ) : ℝ :=
  sSup {a | ∃ ε > 0, ∀ ψ, S.IsState ψ → S.energy ψ ≤ S.groundEnergy + ε → a ≤ A ψ}

noncomputable def nuclei : List (ℝ × Space) :=
  [(1, !₂[1.293, 1.622, 0]), (1, !₂[-0.462, 2.022, 0]), (1, !₂[-1.869, 0.9, 0]),
   (1, !₂[-1.869, -0.9, 0]), (1, !₂[-0.462, -2.022, 0]), (1, !₂[1.293, -1.622, 0]),
   (1, !₂[2.074, 0, 0])]

noncomputable def quantity : ℝ :=
  (molecule 5 3 nuclei).groundEnergy

def Claim (bound : ℝ) : Prop :=
  bound ≤ quantity
```

## Numerical facts

These assertions were checked in ball arithmetic. The proof assumes them, as the proposition `Facts` about exact real numbers, with their definitions in the namespace `Numerics`. A body of `...` stands for an array in the certificate.

```python
bits = 128
# ---- Common functions ----
@table(7)
def cs7(n: Nat) -> Real: return cos(2*pi*n/7)
@table(7)
def sn7(n: Nat) -> Real: return sin(2*pi*n/7)
def trig(p: Nat, n: Nat) -> Real: return cs7(n%7) if p==0 else sn7(n%7)
def sgn(k: Nat) -> Real: return real(1) if k%2==0 else -real(1)
def dg(i: Nat, j: Nat, x: Real) -> Real: return x if i==j else 0
def sqr(x: Real) -> Real: return x*x
def p15(x: Real) -> Real: return x*sqrt(x)
cPi = pi
cPi2 = pi*pi
cIs = 1/sqrt(pi)
def erfq(x: Real) -> Real: return erf(x)/x
def ff(x: Real) -> Real: return 2*cIs*boys(0,x) if x<0.000001 else erfq(sqrt(x))
def kerU(x: Real) -> Real: return ff(x)
def kerL(x: Real) -> Real: return (x+0.5)*ff(x)+cIs*exp(-x)
def preU(m: Real) -> Real: return sqrt(m)
def preL(m: Real) -> Real: return 1/sqrt(m)
def qz(x: Real, k: Nat, st: Nat, lo: Nat) -> Nat: return lo if k==0 else qz(x,k-1,st//2,lo+st if lo+st<=x else lo)
def quant(x: Real) -> Nat: return qz(x+0.5,32,2147483648,0)
def bl(a: Nat, b: Nat) -> Nat: return (a+b)%14
def fo(l: Nat) -> Nat: return l if l<8 else 14-l
def term(w: Nat, x: Nat) -> Nat: return w*x+(536870912-w)*(2097152-x)
@table(7,3)
def nuc(n: Nat, d: Nat) -> Real:
    return (1.293 if n==0 or n==5 else -0.462 if n==1 or n==4 else 2.074 if n==6 else -1.869) if d==0 else (1.622 if n==0 else 2.022 if n==1 else 0.9 if n==2 else -0.9 if n==3 else -2.022 if n==4 else -1.622 if n==5 else 0) if d==1 else 0
eNuc = sum(1/sqrt(sqr(nuc(i,0)-nuc(j,0))+sqr(nuc(i,1)-nuc(j,1))) for j in range(7) for i in range(j))
assert sum(1/(real(i)+1) for i in range(4000))<=9
assert 0<=eNuc and eNuc<=10
eUp = -2.7852-0.00001
eLo = -2.8058
# ---- Sums of exponentials: 0 and 1 bound 1/r, 2 is tau, 3 bounds 1/tau, 4 is a resolvent bound ----
def exN(i0: Nat) -> Nat: ...
def nGrid(i0: Nat) -> Nat: ...
def exT(i0: Nat, i1: Nat) -> Real: ...
def exC(i0: Nat, i1: Nat) -> Real: ...
def gridD(i0: Nat, i1: Nat) -> Real: ...
def uZeroData() -> Real: ...
uZero = uZeroData()
def lamData() -> Real: ...
lam = lamData()
def gamData() -> Real: ...
gam = gamData()
def epsCData() -> Real: ...
epsC = epsCData()
def kapCData() -> Real: ...
kapC = kapCData()
assert all(0<=exT(w,k) for w in range(5) for k in range(exN(w)))
assert all(0<=exC(w,k) for w in range(2) for k in range(exN(w)))
def elo(w: Nat, s: Real, x: Real, y: Real) -> Real:
    return sum(s*exC(w,k)*exp(-exT(w,k)*(y if 0<=s*exC(w,k) else x)) for k in range(exN(w)))
def etail(w: Nat, s: Real, x: Real) -> Real:
    return sum(s*exC(w,k) if exT(w,k)==0 else min(0,s*exC(w,k)*exp(-exT(w,k)*x)) for k in range(exN(w)))
def grid(w: Nat, j: Nat) -> Real: return gridD(w,j//100)+(gridD(w,j//100+1)-gridD(w,j//100))*(j%100)/100
cKin = 0.9999944
assert all(0<grid(0,j) and 1/sqrt(grid(0,j))<=uZero+elo(0,1,grid(0,j),grid(0,j+1))+elo(1,1,grid(0,j),grid(0,j+1))+0.0000001/grid(0,j+1) for j in range(nGrid(0)))
assert grid(0,0)<=0.00000000000001 and 0<grid(0,nGrid(0)) and 1/sqrt(grid(0,nGrid(0)))<=uZero
def inv1(x: Real, y: Real) -> Real: return min(y,x*y-1)
assert all(0<inv1(elo(2,1,grid(1,j),grid(1,j+1)),elo(3,1,grid(1,j),grid(1,j+1))) for j in range(nGrid(1)))
assert grid(1,0)<=0 and 0<inv1(etail(2,1,grid(1,nGrid(1))),etail(3,1,grid(1,nGrid(1))))
assert all(0<inv1((cKin-epsC)*grid(2,j)-lam-gam-kapC+elo(2,-1,grid(2,j),grid(2,j+1)),elo(4,1,grid(2,j),grid(2,j+1))) for j in range(nGrid(2)))
assert grid(2,0)<=0 and 0<inv1((cKin-epsC)*grid(2,nGrid(2))-lam-gam-kapC+etail(2,-1,grid(2,nGrid(2))),etail(4,1,grid(2,nGrid(2))))
assert 0<epsC and epsC<cKin and 0<gam
def hov(t: Real, a: Real, b: Real, d: Real) -> Real: return p15(cPi/(a+b+2*t*a*b))*exp(-(a*b/(a+b+2*t*a*b))*d)
# ---- Orbitals and their integrals (U) ----
def nSUData() -> Nat: ...
nSU = nSUData()
def nMUData() -> Nat: ...
nMU = nMUData()
def sPU(i0: Nat) -> Nat: ...
def sKU(i0: Nat) -> Nat: ...
def nSpU(i0: Nat) -> Nat: ...
def sIdU(i0: Nat, i1: Nat) -> Nat: ...
def labU(i0: Nat) -> Nat: ...
def nPU(i0: Nat) -> Nat: ...
def pUU(i0: Nat, i1: Nat) -> Nat: ...
def pVU(i0: Nat, i1: Nat) -> Nat: ...
def pIdU(i0: Nat, i1: Nat) -> Nat: ...
def nQUData() -> Nat: ...
nQU = nQUData()
def qPU(i0: Nat) -> Nat: ...
def qUU(i0: Nat) -> Nat: ...
def qVU(i0: Nat) -> Nat: ...
def qIdU(i0: Nat, i1: Nat, i2: Nat) -> Nat: ...
def acAU(i0: Nat) -> Nat: ...
def acCU(i0: Nat) -> Nat: ...
def acIdU(i0: Nat, i1: Nat) -> Nat: ...
def nAcUData() -> Nat: ...
nAcU = nAcUData()
def sAU(i0: Nat) -> Real: ...
def sRU(i0: Nat) -> Real: ...
def sZU(i0: Nat) -> Real: ...
def cfDU(i0: Nat, i1: Nat) -> Real: ...
assert all(0<sAU(s) and sPU(s)<2 and (sKU(s)==2 or (sKU(s)==1 and sZU(s)==0 and sPU(s)==0)) for s in range(nSU))
assert all(sIdU(p,i)<nSU and sPU(sIdU(p,i))==p for p in range(2) for i in range(nSpU(p)))
assert all(pIdU(s,t)<nPU((sPU(s)+sPU(t))%2) and pUU((sPU(s)+sPU(t))%2,pIdU(s,t))==s and pVU((sPU(s)+sPU(t))%2,pIdU(s,t))==t for s in range(nSU) for t in range(s+1))
assert all(qPU(qIdU(p,u,v))==p and qUU(qIdU(p,u,v))==u and qVU(qIdU(p,u,v))==v for p in range(2) for u in range(nPU(p)) for v in range(u+1))
assert all(acAU(acIdU(a,c))==a and acCU(acIdU(a,c))==c for a in range(nMU) for c in range(a+1))
assert all(labU(a)<14 for a in range(nMU))
assert 3<=nMU and nMU<=170
@table(nSU,7,2,3)
def posU(s: Nat, g: Nat, k: Nat, d: Nat) -> Real: return sRU(s)*trig(d,g) if d<2 else sZU(s)*sgn(k)
def disU(s: Nat, t: Nat, g: Nat, k: Nat, h: Nat, j: Nat) -> Real: return sum(sqr(posU(s,g,k,d)-posU(t,h,j,d)) for d in range(3))
@table(nSU,nSU,7,2,7,2)
def pwU(s: Nat, t: Nat, g: Nat, k: Nat, h: Nat, j: Nat) -> Real: return sgn(k*sPU(s))*sgn(j*sPU(t))*hov(0,sAU(s),sAU(t),disU(s,t,g,k,h,j))
@table(nSU,nSU,7,2,7,2,3)
def pcU(s: Nat, t: Nat, g: Nat, k: Nat, h: Nat, j: Nat, d: Nat) -> Real: return (sAU(s)*posU(s,g,k,d)+sAU(t)*posU(t,h,j,d))/(sAU(s)+sAU(t))
def onepU(w: Nat, s: Nat, t: Nat, g: Nat, k: Nat, h: Nat, j: Nat) -> Real:
    a = sAU(s)
    b = sAU(t)
    x = disU(s,t,g,k,h,j)
    m = a*b/(a+b)
    return hov(0,a,b,x) if w==0 else hov(0,a,b,x)*(m*(3-2*m*x)-sum(preU(a+b)*kerU((a+b)*sum(sqr(pcU(s,t,g,k,h,j,d)-nuc(n,d)) for d in range(3))) for n in range(7))) if w==1 else sum(exC(3,n)*hov(exT(3,n),a,b,x) for n in range(exN(3)))
@table(3,nSU,nSU,7,7)
def onerU(w: Nat, s: Nat, t: Nat, g: Nat, h: Nat) -> Real:
    return sum(sgn(k*sPU(s))*sum(sgn(j*sPU(t))*onepU(w,s,t,g,k,h,j) for j in range(sKU(t))) for k in range(sKU(s)))
@table(3,2,7,7,nSU,nSU)
def onesU(w: Nat, p: Nat, m: Nat, n: Nat, s: Nat, t: Nat) -> Real: return sum(trig(p,m*g+n*h)*onerU(w,s,t,g,h) for g in range(7) for h in range(7))
def noU(a: Nat) -> Nat: return nSpU(labU(a)%2)
def soU(a: Nat, i: Nat) -> Nat: return sIdU(labU(a)%2,i)
@table(nMU,nMU)
def errU(a: Nat, b: Nat) -> Real:
    return sum(cfDU(a,i)*cfDU(b,j)*onesU(0,0,13*labU(a)%7,labU(b)%7,soU(a,i),soU(b,j)) for i in range(noU(a)) for j in range(noU(b)))-dg(a,b,1)
@table(nMU,nSpU(0))
def cfU(a: Nat, i: Nat) -> Real:
    return sqrt(0.99999999999999999999999)*sum((dg(a,b,1)-errU(a,b)/2+0.375*sum(errU(a,c)*errU(c,b) for c in range(nMU)))*cfDU(b,i) if labU(a)==labU(b) else 0 for b in range(nMU))
@table(3,2,nMU,nMU)
def matU(w: Nat, p: Nat, a: Nat, b: Nat) -> Real:
    return sum(cfU(a,i)*sum(cfU(b,j)*onesU(w,p,13*labU(a)%7,labU(b)%7,soU(a,i),soU(b,j)) for j in range(noU(b))) for i in range(noU(a)))
assert all(abs(matU(0,0,a,b)-dg(a,b,0.99999999999999999999999))+abs(matU(0,1,a,b))<=0.00000000000000000000001 for a in range(nMU) for b in range(nMU))
def ringU(s: Nat, t: Nat, u: Nat, v: Nat, g: Nat, h: Nat, f: Nat) -> Real:
    m = (sAU(s)+sAU(t))*(sAU(u)+sAU(v))/((sAU(s)+sAU(t))+(sAU(u)+sAU(v)))
    return preU(m)*sum(pwU(s,t,0,0,g,k)*sum(pwU(u,v,h,i,f,j)*kerU(m*(sqr(pcU(s,t,0,0,g,k,0)-pcU(u,v,h,i,f,j,0))+sqr(pcU(s,t,0,0,g,k,1)-pcU(u,v,h,i,f,j,1))+sqr(pcU(s,t,0,0,g,k,2)-pcU(u,v,h,i,f,j,2)))) for i in range(sKU(u)) for j in range(sKU(v))) for k in range(sKU(t)))
@table(nQU,4,7,7)
def rawU(q: Nat, g: Nat, h: Nat, f: Nat) -> Real:
    return ringU(pUU(qPU(q),qUU(q)),pVU(qPU(q),qUU(q)),pUU(qPU(q),qVU(q)),pVU(qPU(q),qVU(q)),g,h,f)
@table(nQU,7,7,7)
def haU(q: Nat, g: Nat, h: Nat, m: Nat) -> Real:
    return sum((cs7(m*f%7)+sn7(m*f%7))*(rawU(q,g,h,f) if g<4 else rawU(q,6*g%7,6*h%7,6*f%7)) for f in range(7))
@table(nQU,7,7,7)
def hbU(q: Nat, g: Nat, n: Nat, m: Nat) -> Real: return sum(cs7(n*h%7)*haU(q,g,h,m)+sn7(n*h%7)*haU(q,g,h,6*m%7) for h in range(7))
@table(nQU,7,7,7)
def hcU(q: Nat, l: Nat, n: Nat, m: Nat) -> Real:
    return 7*real(sKU(pUU(qPU(q),qUU(q))))*sum(cs7(l*g%7)*hbU(q,g,n,m)+sn7(l*g%7)*hbU(q,g,6*n%7,6*m%7) for g in range(7))
def fqU(p: Nat, u: Nat, v: Nat, k: Nat, l: Nat, n: Nat, m: Nat) -> Real: return hcU(qIdU(p,u,v),l,n,m) if v<=u else hcU(qIdU(p,v,u),m,k,l)
def fsU(p: Nat, s: Nat, t: Nat, v: Nat, k: Nat, l: Nat, n: Nat, m: Nat) -> Real: return fqU(p,pIdU(s,t),v,k,l,n,m) if t<=s else fqU(p,pIdU(t,s),v,l,k,n,m)
@table(nPU(0),7,7,nSU,nMU)
def taU(v: Nat, n: Nat, m: Nat, s: Nat, c: Nat) -> Real:
    p = (sPU(s)+labU(c))%2
    k = 6*(labU(c)+n+m)%7
    return sum(cfU(c,i)*fsU(p,s,soU(c,i),v,k,labU(c)%7,n,m) for i in range(noU(c))) if v<nPU(p) else 0
@table(nPU(0),7,nAcU)
def tbU(v: Nat, m: Nat, x: Nat) -> Real:
    a = acAU(x)
    c = acCU(x)
    n = (labU(a)+6*(labU(c)+m))%7
    return sum(cfU(a,i)*taU(v,n,m,soU(a,i),c) for i in range(noU(a)))
@table(nAcU,nMU,nSpU(0))
def tcU(x: Nat, d: Nat, j: Nat) -> Real:
    l = (labU(acCU(x))+labU(d)+13*labU(acAU(x)))%14
    s = sIdU(l%2,j)
    return sum(cfU(d,i)*(tbU(pIdU(s,soU(d,i)),labU(d)%7,x) if soU(d,i)<=s else tbU(pIdU(soU(d,i),s),13*l%7,x)) for i in range(noU(d))) if j<nSpU(l%2) else 0
def coreU(a: Nat, b: Nat, c: Nat, d: Nat) -> Real: return sum(cfU(b,j)*tcU(acIdU(a,c),d,j) for j in range(noU(b)))
def eriU(a: Nat, b: Nat, c: Nat, d: Nat) -> Real: return coreU(a,b,c,d) if c<=a else coreU(c,d,a,b)
# Lists of pairs of orbitals, by symmetry label: list 0 has all pairs, and list 1 those with a < b.
def nPrU(i0: Nat, i1: Nat) -> Nat: ...
def prAU(i0: Nat, i1: Nat, i2: Nat) -> Nat: ...
def prBU(i0: Nat, i1: Nat, i2: Nat) -> Nat: ...
def prIU(i0: Nat, i1: Nat, i2: Nat) -> Nat: ...
def nPmUData() -> Nat: ...
nPmU = nPmUData()
assert all(prAU(u,l,i)<nMU and prBU(u,l,i)<nMU and (u==0 or prAU(u,l,i)<prBU(u,l,i)) and bl(labU(prAU(u,l,i)),labU(prBU(u,l,i)))==l and prIU(u,prAU(u,l,i),prBU(u,l,i))==i for u in range(2) for l in range(14) for i in range(nPrU(u,l)))
assert all((u==1 and b<=a) or (prIU(u,a,b)<nPrU(u,bl(labU(a),labU(b))) and prAU(u,bl(labU(a),labU(b)),prIU(u,a,b))==a and prBU(u,bl(labU(a),labU(b)),prIU(u,a,b))==b) for u in range(2) for a in range(nMU) for b in range(nMU))
assert all(nPrU(u,l)<=3000 for u in range(2) for l in range(14))
@table(14,nPmU,nPmU)
def gtU(l: Nat, i: Nat, j: Nat) -> Real: return eriU(prAU(0,l,i),prBU(0,l,i),prAU(0,l,j),prBU(0,l,j)) if j<=i and i<nPrU(0,l) else 0
def ggU(l: Nat, i: Nat, j: Nat) -> Real: return gtU(l,max(i,j),min(i,j))
# ---- Orbitals and their integrals (L) ----
def nSLData() -> Nat: ...
nSL = nSLData()
def nMLData() -> Nat: ...
nML = nMLData()
def sPL(i0: Nat) -> Nat: ...
def sKL(i0: Nat) -> Nat: ...
def nSpL(i0: Nat) -> Nat: ...
def sIdL(i0: Nat, i1: Nat) -> Nat: ...
def labL(i0: Nat) -> Nat: ...
def nPL(i0: Nat) -> Nat: ...
def pUL(i0: Nat, i1: Nat) -> Nat: ...
def pVL(i0: Nat, i1: Nat) -> Nat: ...
def pIdL(i0: Nat, i1: Nat) -> Nat: ...
def nQLData() -> Nat: ...
nQL = nQLData()
def qPL(i0: Nat) -> Nat: ...
def qUL(i0: Nat) -> Nat: ...
def qVL(i0: Nat) -> Nat: ...
def qIdL(i0: Nat, i1: Nat, i2: Nat) -> Nat: ...
def acAL(i0: Nat) -> Nat: ...
def acCL(i0: Nat) -> Nat: ...
def acIdL(i0: Nat, i1: Nat) -> Nat: ...
def nAcLData() -> Nat: ...
nAcL = nAcLData()
def sAL(i0: Nat) -> Real: ...
def sRL(i0: Nat) -> Real: ...
def sZL(i0: Nat) -> Real: ...
def cfDL(i0: Nat, i1: Nat) -> Real: ...
assert all(0<sAL(s) and sPL(s)<2 and (sKL(s)==2 or (sKL(s)==1 and sZL(s)==0 and sPL(s)==0)) for s in range(nSL))
assert all(sIdL(p,i)<nSL and sPL(sIdL(p,i))==p for p in range(2) for i in range(nSpL(p)))
assert all(pIdL(s,t)<nPL((sPL(s)+sPL(t))%2) and pUL((sPL(s)+sPL(t))%2,pIdL(s,t))==s and pVL((sPL(s)+sPL(t))%2,pIdL(s,t))==t for s in range(nSL) for t in range(s+1))
assert all(qPL(qIdL(p,u,v))==p and qUL(qIdL(p,u,v))==u and qVL(qIdL(p,u,v))==v for p in range(2) for u in range(nPL(p)) for v in range(u+1))
assert all(acAL(acIdL(a,c))==a and acCL(acIdL(a,c))==c for a in range(nML) for c in range(a+1))
assert all(labL(a)<14 for a in range(nML))
assert 3<=nML and nML<=170
@table(nSL,7,2,3)
def posL(s: Nat, g: Nat, k: Nat, d: Nat) -> Real: return sRL(s)*trig(d,g) if d<2 else sZL(s)*sgn(k)
def disL(s: Nat, t: Nat, g: Nat, k: Nat, h: Nat, j: Nat) -> Real: return sum(sqr(posL(s,g,k,d)-posL(t,h,j,d)) for d in range(3))
@table(nSL,nSL,7,2,7,2)
def pwL(s: Nat, t: Nat, g: Nat, k: Nat, h: Nat, j: Nat) -> Real: return sgn(k*sPL(s))*sgn(j*sPL(t))*hov(0,sAL(s),sAL(t),disL(s,t,g,k,h,j))
@table(nSL,nSL,7,2,7,2,3)
def pcL(s: Nat, t: Nat, g: Nat, k: Nat, h: Nat, j: Nat, d: Nat) -> Real: return (sAL(s)*posL(s,g,k,d)+sAL(t)*posL(t,h,j,d))/(sAL(s)+sAL(t))
def onepL(w: Nat, s: Nat, t: Nat, g: Nat, k: Nat, h: Nat, j: Nat) -> Real:
    a = sAL(s)
    b = sAL(t)
    x = disL(s,t,g,k,h,j)
    m = a*b/(a+b)
    return hov(0,a,b,x) if w==0 else hov(0,a,b,x)*(m*(3-2*m*x)-sum(preU(a+b)*kerU((a+b)*sum(sqr(pcL(s,t,g,k,h,j,d)-nuc(n,d)) for d in range(3))) for n in range(7))) if w==1 else sum(exC(3,n)*hov(exT(3,n),a,b,x) for n in range(exN(3)))
@table(3,nSL,nSL,7,7)
def onerL(w: Nat, s: Nat, t: Nat, g: Nat, h: Nat) -> Real:
    return sum(sgn(k*sPL(s))*sum(sgn(j*sPL(t))*onepL(w,s,t,g,k,h,j) for j in range(sKL(t))) for k in range(sKL(s)))
@table(3,2,7,7,nSL,nSL)
def onesL(w: Nat, p: Nat, m: Nat, n: Nat, s: Nat, t: Nat) -> Real: return sum(trig(p,m*g+n*h)*onerL(w,s,t,g,h) for g in range(7) for h in range(7))
def noL(a: Nat) -> Nat: return nSpL(labL(a)%2)
def soL(a: Nat, i: Nat) -> Nat: return sIdL(labL(a)%2,i)
@table(nML,nML)
def errL(a: Nat, b: Nat) -> Real:
    return sum(cfDL(a,i)*cfDL(b,j)*onesL(0,0,13*labL(a)%7,labL(b)%7,soL(a,i),soL(b,j)) for i in range(noL(a)) for j in range(noL(b)))-dg(a,b,1)
@table(nML,nSpL(0))
def cfL(a: Nat, i: Nat) -> Real:
    return sqrt(0.99999999999999999999)*sum((dg(a,b,1)-errL(a,b)/2+0.375*sum(errL(a,c)*errL(c,b) for c in range(nML)))*cfDL(b,i) if labL(a)==labL(b) else 0 for b in range(nML))
@table(3,2,nML,nML)
def matL(w: Nat, p: Nat, a: Nat, b: Nat) -> Real:
    return sum(cfL(a,i)*sum(cfL(b,j)*onesL(w,p,13*labL(a)%7,labL(b)%7,soL(a,i),soL(b,j)) for j in range(noL(b))) for i in range(noL(a)))
assert all(abs(matL(0,0,a,b)-dg(a,b,0.99999999999999999999))+abs(matL(0,1,a,b))<=0.00000000000000000000001 for a in range(nML) for b in range(nML))
def ringL(s: Nat, t: Nat, u: Nat, v: Nat, g: Nat, h: Nat, f: Nat) -> Real:
    m = (sAL(s)+sAL(t))*(sAL(u)+sAL(v))/((sAL(s)+sAL(t))+(sAL(u)+sAL(v)))
    return preL(m)*sum(pwL(s,t,0,0,g,k)*sum(pwL(u,v,h,i,f,j)*kerL(m*(sqr(pcL(s,t,0,0,g,k,0)-pcL(u,v,h,i,f,j,0))+sqr(pcL(s,t,0,0,g,k,1)-pcL(u,v,h,i,f,j,1))+sqr(pcL(s,t,0,0,g,k,2)-pcL(u,v,h,i,f,j,2)))) for i in range(sKL(u)) for j in range(sKL(v))) for k in range(sKL(t)))
@table(nQL,4,7,7)
def rawL(q: Nat, g: Nat, h: Nat, f: Nat) -> Real:
    return ringL(pUL(qPL(q),qUL(q)),pVL(qPL(q),qUL(q)),pUL(qPL(q),qVL(q)),pVL(qPL(q),qVL(q)),g,h,f)
@table(nQL,7,7,7)
def haL(q: Nat, g: Nat, h: Nat, m: Nat) -> Real:
    return sum((cs7(m*f%7)+sn7(m*f%7))*(rawL(q,g,h,f) if g<4 else rawL(q,6*g%7,6*h%7,6*f%7)) for f in range(7))
@table(nQL,7,7,7)
def hbL(q: Nat, g: Nat, n: Nat, m: Nat) -> Real: return sum(cs7(n*h%7)*haL(q,g,h,m)+sn7(n*h%7)*haL(q,g,h,6*m%7) for h in range(7))
@table(nQL,7,7,7)
def hcL(q: Nat, l: Nat, n: Nat, m: Nat) -> Real:
    return 7*real(sKL(pUL(qPL(q),qUL(q))))*sum(cs7(l*g%7)*hbL(q,g,n,m)+sn7(l*g%7)*hbL(q,g,6*n%7,6*m%7) for g in range(7))
def fqL(p: Nat, u: Nat, v: Nat, k: Nat, l: Nat, n: Nat, m: Nat) -> Real: return hcL(qIdL(p,u,v),l,n,m) if v<=u else hcL(qIdL(p,v,u),m,k,l)
def fsL(p: Nat, s: Nat, t: Nat, v: Nat, k: Nat, l: Nat, n: Nat, m: Nat) -> Real: return fqL(p,pIdL(s,t),v,k,l,n,m) if t<=s else fqL(p,pIdL(t,s),v,l,k,n,m)
@table(nPL(0),7,7,nSL,nML)
def taL(v: Nat, n: Nat, m: Nat, s: Nat, c: Nat) -> Real:
    p = (sPL(s)+labL(c))%2
    k = 6*(labL(c)+n+m)%7
    return sum(cfL(c,i)*fsL(p,s,soL(c,i),v,k,labL(c)%7,n,m) for i in range(noL(c))) if v<nPL(p) else 0
@table(nPL(0),7,nAcL)
def tbL(v: Nat, m: Nat, x: Nat) -> Real:
    a = acAL(x)
    c = acCL(x)
    n = (labL(a)+6*(labL(c)+m))%7
    return sum(cfL(a,i)*taL(v,n,m,soL(a,i),c) for i in range(noL(a)))
@table(nAcL,nML,nSpL(0))
def tcL(x: Nat, d: Nat, j: Nat) -> Real:
    l = (labL(acCL(x))+labL(d)+13*labL(acAL(x)))%14
    s = sIdL(l%2,j)
    return sum(cfL(d,i)*(tbL(pIdL(s,soL(d,i)),labL(d)%7,x) if soL(d,i)<=s else tbL(pIdL(soL(d,i),s),13*l%7,x)) for i in range(noL(d))) if j<nSpL(l%2) else 0
def coreL(a: Nat, b: Nat, c: Nat, d: Nat) -> Real: return sum(cfL(b,j)*tcL(acIdL(a,c),d,j) for j in range(noL(b)))
def eriL(a: Nat, b: Nat, c: Nat, d: Nat) -> Real: return coreL(a,b,c,d) if c<=a else coreL(c,d,a,b)
# Lists of pairs of orbitals, by symmetry label: list 0 has all pairs, and list 1 those with a < b.
def nPrL(i0: Nat, i1: Nat) -> Nat: ...
def prAL(i0: Nat, i1: Nat, i2: Nat) -> Nat: ...
def prBL(i0: Nat, i1: Nat, i2: Nat) -> Nat: ...
def prIL(i0: Nat, i1: Nat, i2: Nat) -> Nat: ...
def nPmLData() -> Nat: ...
nPmL = nPmLData()
assert all(prAL(u,l,i)<nML and prBL(u,l,i)<nML and (u==0 or prAL(u,l,i)<prBL(u,l,i)) and bl(labL(prAL(u,l,i)),labL(prBL(u,l,i)))==l and prIL(u,prAL(u,l,i),prBL(u,l,i))==i for u in range(2) for l in range(14) for i in range(nPrL(u,l)))
assert all((u==1 and b<=a) or (prIL(u,a,b)<nPrL(u,bl(labL(a),labL(b))) and prAL(u,bl(labL(a),labL(b)),prIL(u,a,b))==a and prBL(u,bl(labL(a),labL(b)),prIL(u,a,b))==b) for u in range(2) for a in range(nML) for b in range(nML))
assert all(nPrL(u,l)<=3000 for u in range(2) for l in range(14))
@table(14,nPmL,nPmL)
def gtL(l: Nat, i: Nat, j: Nat) -> Real: return eriL(prAL(0,l,i),prBL(0,l,i),prAL(0,l,j),prBL(0,l,j)) if j<=i and i<nPrL(0,l) else 0
def ggL(l: Nat, i: Nat, j: Nat) -> Real: return gtL(l,max(i,j),min(i,j))
# ---- The Hamiltonian for the upper bound ----
assert all(abs(matU(1,0,a,b))+abs(matU(1,1,a,b))<=1000 for a in range(nMU) for b in range(nMU))
assert all(abs(ggU(l,i,j))<=100 for l in range(14) for i in range(nPrU(0,l)) for j in range(nPrU(0,l)))
def foldU(a: Nat, b: Nat, c: Nat, d: Nat) -> Real:
    return (matU(1,0,a,c)/2 if b==d else 0)+(matU(1,0,b,d)/3-dg(b,d,(eUp-eNuc)/6) if a==c else 0)
def wrU(u: Nat, l: Nat, i: Nat, j: Nat) -> Real:
    return ggU(l,i,j)+((foldU(prAU(0,l,i),prBU(0,l,i),prAU(0,l,j),prBU(0,l,j))+foldU(prAU(0,l,j),prBU(0,l,j),prAU(0,l,i),prBU(0,l,i)))/2 if u==0 else 0)
sideU = real(1)
# ---- A two-body lower bound, by duality with products of orbitals and with correlated Gaussians ----
def nEData() -> Nat: ...
nE = nEData()
def eSw(i0: Nat) -> Nat: ...
def nRData() -> Nat: ...
nR = nRData()
def nRed(i0: Nat) -> Nat: ...
def nRmData() -> Nat: ...
nRm = nRmData()
def red(i0: Nat, i1: Nat) -> Nat: ...
def rep(i0: Nat, i1: Nat, i2: Nat) -> Nat: ...
def yZig(i0: Nat, i1: Nat, i2: Nat, i3: Nat, i4: Nat) -> Nat: ...
def yStep(i0: Nat) -> Nat: ...
def eA(i0: Nat, i1: Nat) -> Real: ...
def eR(i0: Nat, i1: Nat) -> Real: ...
def eZ(i0: Nat, i1: Nat) -> Real: ...
def eC(i0: Nat) -> Real: ...
def yD(i0: Nat, i1: Nat, i2: Nat, i3: Nat) -> Real: ...
def xD(i0: Nat, i1: Nat, i2: Nat) -> Real: ...
def w1D(i0: Nat, i1: Nat) -> Real: ...
def sgE(i0: Nat, i1: Nat, i2: Nat) -> Real: ...
def sgD(i0: Nat, i1: Nat, i2: Nat) -> Real: ...
def cmD(i0: Nat, i1: Nat) -> Real: ...
assert all(0<eA(m,0) and 0<eA(m,1) and 0<=eC(m) and eSw(m)<nE and eSw(eSw(m))==m and eC(eSw(m))==eC(m) and eA(eSw(m),0)==eA(m,1) and eR(eSw(m),0)==eR(m,1) and eZ(eSw(m),0)==eZ(m,1) for m in range(nE))
def mix(t: Real, x: Real, y: Real) -> Real: return x+t*(y-x)
def ds(x: Real, y: Real, z: Real) -> Real: return x*x+y*y+z*z
def twoV(a: Real, a0: Real, a1: Real, a2: Real, b: Real, b0: Real, b1: Real, b2: Real, e: Real, c: Real, c0: Real, c1: Real, c2: Real, d: Real, d0: Real, d1: Real, d2: Real, f: Real) -> Real:
    s = c/(a+c)
    t = d/(b+d)
    m = (a+c)*(b+d)/((a+c)+(b+d))
    n = m+(e+f)
    x = ds(mix(s,a0,c0)-mix(t,b0,d0),mix(s,a1,c1)-mix(t,b1,d1),mix(s,a2,c2)-mix(t,b2,d2))*m/n
    return p15(cPi2/(((a+c)+(b+d))*n))*exp(-(a*s*ds(a0-c0,a1-c1,a2-c2)+b*t*ds(b0-d0,b1-d1,b2-d2)+(e+f)*x))*(preL(n)*kerL(m*x))
def twoK(a: Real, a0: Real, a1: Real, a2: Real, b: Real, b0: Real, b1: Real, b2: Real, e: Real, c: Real, c0: Real, c1: Real, c2: Real, d: Real, d0: Real, d1: Real, d2: Real, f: Real) -> Real:
    i = e/(a+e)
    j = f/(c+f)
    p = a*i+b
    q = c*j+d
    s = b/p
    t = d/q
    p0 = mix(s,a0,b0)
    p1 = mix(s,a1,b1)
    p2 = mix(s,a2,b2)
    q0 = mix(t,c0,d0)
    q1 = mix(t,c1,d1)
    q2 = mix(t,c2,d2)
    u = q/(p+q)
    r0 = mix(u,p0,q0)
    r1 = mix(u,p1,q1)
    r2 = mix(u,p2,q2)
    x = a*i*s*ds(a0-b0,a1-b1,a2-b2)+c*j*t*ds(c0-d0,c1-d1,c2-d2)+p*u*ds(p0-q0,p1-q1,p2-q2)
    m = (p+q)*(a+e)*(c+f)
    y = m*ds(mix(i,a0,r0)-mix(j,c0,r0),mix(i,a1,r1)-mix(j,c1,r1),mix(i,a2,r2)-mix(j,c2,r2))
    z = (p+q)*((a+e)+(c+f))+(a+e)*(c+f)*sqr(i-j)
    def one(w: Real) -> Real: return p15(cPi2*w)*exp(-(x+y*w))
    return sum(exC(3,n)*one(1/(z+2*exT(3,n)*m)) for n in range(exN(3)))
def twoE(w: Nat, m: Nat, c: Real, c0: Real, c1: Real, c2: Real, d: Real, d0: Real, d1: Real, d2: Real, f: Real) -> Real:
    return twoV(eA(m,0),eR(m,0),0,eZ(m,0),eA(m,1),eR(m,1),0,eZ(m,1),eC(m),c,c0,c1,c2,d,d0,d1,d2,f) if w==0 else twoK(eA(m,0),eR(m,0),0,eZ(m,0),eA(m,1),eR(m,1),0,eZ(m,1),eC(m),c,c0,c1,c2,d,d0,d1,d2,f)
@table(2,nE,nSL,nSL,4,7)
def xraw(w: Nat, m: Nat, s: Nat, t: Nat, g: Nat, h: Nat) -> Real:
    return sum(sgn(k*sPL(s))*sum(sgn(j*sPL(t))*twoE(w,m,sAL(s),posL(s,g,k,0),posL(s,g,k,1),posL(s,g,k,2),sAL(t),posL(t,h,j,0),posL(t,h,j,1),posL(t,h,j,2),0) for j in range(sKL(t))) for k in range(sKL(s)))
@table(2,nE,nSL,nSL,7,7)
def xsh(w: Nat, m: Nat, s: Nat, t: Nat, k: Nat, n: Nat) -> Real:
    return sum(cs7((k*g+n*h)%7)*(xraw(w,m,s,t,g,h) if g<4 else xraw(w,m,s,t,6*g%7,6*h%7)) for g in range(7) for h in range(7))
@table(2,nE,nML,7,nSL)
def xt(w: Nat, m: Nat, b: Nat, k: Nat, s: Nat) -> Real: return sum(cfL(b,j)*xsh(w,m,s,soL(b,j),k,labL(b)%7) for j in range(noL(b)))
@table(2,nML,nML,nE)
def xx(w: Nat, a: Nat, b: Nat, m: Nat) -> Real: return 14*sum(cfL(a,i)*xt(w,m,b,labL(a)%7,soL(a,i)) for i in range(noL(a)))
@table(2,nE,nE,7,2)
def eraw(w: Nat, m: Nat, n: Nat, g: Nat, k: Nat) -> Real:
    return twoE(w,m,eA(n,0),eR(n,0)*trig(0,g),eR(n,0)*trig(1,g),eZ(n,0)*sgn(k),eA(n,1),eR(n,1)*trig(0,g),eR(n,1)*trig(1,g),eZ(n,1)*sgn(k),eC(n))
@table(2,14,nE,nE)
def ee(w: Nat, l: Nat, m: Nat, n: Nat) -> Real: return 14*sum(trig(0,l*g)*sum(sgn(k*l)*eraw(w,m,n,g,k) for k in range(2)) for g in range(7))
@table(nML,nML)
def w1(a: Nat, b: Nat) -> Real: return w1D(max(a,b),min(a,b)) if labL(a)==labL(b) else 0
@table(nML,nML)
def kw(a: Nat, c: Nat) -> Real: return sum((matL(2,0,a,b)+dg(a,b,0.000000001))*w1(b,c) for b in range(nML))
assert all(abs(matL(2,0,a,b))<=1000 and abs(matL(2,1,a,b))<=0.000000000000000001 for a in range(nML) for b in range(nML))
assert psd(nML, lambda a, c: w1(a,c)-sum(w1(a,b)*kw(b,c) for b in range(nML)))
def yk(k: Nat, l: Nat, r: Nat, m: Nat) -> Real: return yD(k,fo(l),r,m)
def yv(l: Nat, r: Nat, m: Nat) -> Real: return -(yk(0,l,r,m)/2+yk(1,l,r,eSw(m))/3)
@table(14,nR,nE)
def yvt(l: Nat, r: Nat, m: Nat) -> Real: return yv(l,r,m)
@table(2,nR,nML,nML)
def pk(k: Nat, r: Nat, a: Nat, b: Nat) -> Real: return sum(yk(k,bl(labL(a),labL(b)),r,m)*xx(1,a,b,m) for m in range(nE))
@table(2,nR,nML,nML)
def qk(k: Nat, r: Nat, a: Nat, b: Nat) -> Real: return sum(w1(a,c)*pk(k,r,c,b) for c in range(nML))
@table(14,nR,nPmL)
def xv(l: Nat, r: Nat, i: Nat) -> Real: return xD(fo(l),r,i)
@table(14,nR,nPmL)
def pv(l: Nat, r: Nat, i: Nat) -> Real: return sum(yvt(l,r,m)*xx(0,prAL(0,l,i),prBL(0,l,i),m) for m in range(nE))
@table(14,nPmL,nR)
def rho(l: Nat, i: Nat, r: Nat) -> Real: return pv(l,r,i)+sum(gtL(l,max(i,j),min(i,j))*xv(l,r,j) for j in range(nPrL(0,l)))
@table(14,nPmL,nR)
def dd(l: Nat, i: Nat, r: Nat) -> Real: return xv(l,r,i)-qk(0,r,prAL(0,l,i),prBL(0,l,i))/2-qk(1,r,prBL(0,l,i),prAL(0,l,i))/3
def sk(k: Nat, l: Nat, r: Nat, s: Nat) -> Real:
    return sum(yk(k,l,r,m)*sum(ee(1,l,m,n)*yk(k,l,s,n) for n in range(nE)) for m in range(nE))-sum(pk(k,r,prAL(0,l,i),prBL(0,l,i))*qk(k,s,prAL(0,l,i),prBL(0,l,i)) for i in range(nPrL(0,l)))
def sv(l: Nat, r: Nat, s: Nat) -> Real:
    return sum(yvt(l,r,m)*sum(ee(0,l,m,n)*yvt(l,s,n) for n in range(nE)) for m in range(nE))+sum(xv(l,r,i)*rho(l,i,s)+pv(l,r,i)*xv(l,s,i)+100000*rho(l,i,r)*rho(l,i,s) for i in range(nPrL(0,l)))
assert all(psd(nR, lambda r, s: dg(r,s,1)-sv(l,r,s)-sk(0,l,r,s)/2-sk(1,l,r,s)/3) for l in range(14))
# An inverse Cholesky factor of the matrix of r12, in fixed point.
def unzig(z: Nat, st: Nat, o: Nat) -> Nat: return o+st*(z//2) if z%2==0 else o-st*((z+1)//2)
@table(8,2,nRm,nRm)
def yy(f: Nat, s: Nat, r: Nat, i: Nat) -> Nat: return unzig(yZig(0,f,s,r,i)+256*yZig(1,f,s,r,i)+65536*yZig(2,f,s,r,i),yStep(r),4194304)
@table(8,2,nRm,nRm)
def yt(f: Nat, s: Nat, i: Nat, r: Nat) -> Nat: return yy(f,s,r,i)
def gm(l: Nat, i: Nat, j: Nat) -> Real: return ggL(l,i,j)+dg(i,j,0.000034)
@table(8,2,nRm,nRm)
def gh(f: Nat, s: Nat, i: Nat, j: Nat) -> Nat:
    return quant((gm(f,rep(f,0,i),rep(f,0,j))+sgn(s)*gm(f,rep(f,0,i),rep(f,1,j)))*67108864+2147483648) if j<=i and i<nRed(f) else 0
@table(8,2,nRm,nRm)
def gq(f: Nat, s: Nat, i: Nat, j: Nat) -> Nat: return gh(f,s,max(i,j),min(i,j))
assert all(abs(gm(l,i,j)*134217728-sum(sgE(s,l,i)*sgE(s,l,j)*(real(gq(fo(l),s,red(l,i),red(l,j)))-2147483648) for s in range(2)))<=1.07 for l in range(14) for i in range(nPrL(0,l)) for j in range(nPrL(0,l)))
assert all(red(l,i)<nRed(fo(l)) for l in range(14) for i in range(nPrL(0,l)))
assert all(nRed(f)<=3000 for f in range(8))
assert all(sum(sgE(s,l,i)*sgD(t,l,i) if red(l,i)==k else 0 for i in range(nPrL(0,l)))==dg(s,t,1) or all(yy(fo(l),t,r,k)==4194304 for r in range(nRed(fo(l)))) for l in range(14) for s in range(2) for t in range(2) for k in range(nRed(fo(l))))
@table(8,2,nRm)
def ysum(f: Nat, s: Nat, r: Nat) -> Nat: return sum(yy(f,s,r,i) for i in range(nRed(f)))
@table(8,2,nRm)
def ytsum(f: Nat, s: Nat, r: Nat) -> Nat: return sum(yt(f,s,r,i) for i in range(nRed(f)))
@table(8,2,nRm)
def gsum(f: Nat, s: Nat, r: Nat) -> Nat: return sum(gq(f,s,r,i) for i in range(nRed(f)))
def cdot(p: Nat, x: Nat, y: Nat, a: Nat, b: Nat, n: Nat) -> Real: return real(p)-real(a)*y-real(b)*x+real(n)*a*b
@table(8,2,nRm,nRm)
def tq(f: Nat, s: Nat, r: Nat, j: Nat) -> Nat:
    return quant(cdot(sum(yy(f,s,r,i)*gq(f,s,j,i) for i in range(nRed(f))),ysum(f,s,r),gsum(f,s,j),4194304,2147483648,nRed(f))/524288+2147483648)
@table(8,2,nRm)
def tqsum(f: Nat, s: Nat, r: Nat) -> Nat: return sum(tq(f,s,r,i) for i in range(nRed(f)))
assert all(0<tq(f,s,r,j) and tq(f,s,r,j)<4294967295 for f in range(8) for s in range(2) for r in range(nRed(f)) for j in range(nRed(f)))
assert all(sum(abs(real(yy(f,s,r,j))-4194304) for j in range(nRed(f)))<=33554432 for f in range(8) for s in range(2) for r in range(nRed(f)))
assert all(psd(nRed(f), lambda r, t: dg(r,t,1-9*(real(r)+1)/4194304)-cdot(sum(yy(f,s,r,i)*tq(f,s,t,i) for i in range(nRed(f))),ysum(f,s,r),tqsum(f,s,t),4194304,2147483648,nRed(f))/70368744177664) for f in range(8) for s in range(2))
@table(8,2,nRm,nRm)
def wwt(f: Nat, s: Nat, i: Nat, j: Nat) -> Real:
    return cdot(sum(yt(f,s,i,r)*yt(f,s,j,r) for r in range(nRed(f))),ytsum(f,s,i),ytsum(f,s,j),4194304,4194304,nRed(f))/274877906944 if j<=i else 0
def wv(l: Nat, i: Nat, j: Nat) -> Real: return sum(sgD(s,l,i)*sgD(s,l,j)*wwt(fo(l),s,max(red(l,i),red(l,j)),min(red(l,i),red(l,j))) for s in range(2))
def cm(a: Nat, b: Nat) -> Real: return cmD(max(a,b),min(a,b)) if labL(a)==labL(b) else 0
eRel = eLo-eNuc-5*lam
def foldL(a: Nat, b: Nat, c: Nat, d: Nat) -> Real: return (cm(a,c)/2 if b==d else 0)+(cm(b,d)/3-dg(b,d,eRel/6) if a==c else 0)
def foldW(a: Nat, b: Nat, c: Nat, d: Nat) -> Real: return (w1(a,c)/2 if b==d else 0)+(w1(b,d)/3-dg(b,d,0/6) if a==c else 0)
def wrL(u: Nat, l: Nat, i: Nat, j: Nat) -> Real:
    return wv(l,i,j)+(sum(dd(l,i,r)*dd(l,j,r) for r in range(nR))+foldW(prAL(0,l,i),prBL(0,l,i),prAL(0,l,j),prBL(0,l,j))+foldL(prAL(0,l,i),prBL(0,l,i),prAL(0,l,j),prBL(0,l,j)) if u==0 else 0)
sideL = -real(1)
def sg2(a: Nat, b: Nat) -> Nat: return 1 if a<b else 2 if b<a else 0
# ---- The integer Hamiltonian, applied to trial vectors (U) ----
def wtU(i0: Nat) -> Nat: ...
def cntU(i0: Nat, i1: Nat, i2: Nat) -> Nat: ...
def nVUData() -> Nat: ...
nVU = nVUData()
def vLU(i0: Nat) -> Nat: ...
def vTU(i0: Nat) -> Nat: ...
def offDU(i0: Nat, i1: Nat, i2: Nat, i3: Nat) -> Nat: ...
def nXUData() -> Nat: ...
nXU = nXUData()
def xZigU(i0: Nat, i1: Nat) -> Nat: ...
def sclUData() -> Nat: ...
sclU = sclUData()
@table(14,nPmU)
def swpU(l: Nat, i: Nat) -> Nat: return prIU(0,prBU(0,l,i),prAU(0,l,i))
def mgU(l: Nat, i: Nat) -> Nat: return max(i,swpU(l,i))+1
@table(2,14,nPmU,nPmU)
def whU(u: Nat, l: Nat, i: Nat, j: Nat) -> Nat:
    return quant(wrU(u,l,i,j)*sclU+(sideU*4.59*mgU(l,i) if i==j else 0)+268435456) if j<=i and i<nPrU(0,l) else 0
@table(2,14,nPmU,nPmU)
def wqU(u: Nat, l: Nat, i: Nat, j: Nat) -> Nat: return whU(u,l,max(i,j),min(i,j))
assert all(0<wqU(u,l,i,j) and wqU(u,l,i,j)<536870912 for u in range(2) for l in range(14) for i in range(nPrU(0,l)) for j in range(nPrU(0,l)))
assert all(wqU(1,l,swpU(l,i),swpU(l,j))==wqU(1,l,i,j) for l in range(14) for i in range(nPrU(0,l)) for j in range(nPrU(0,l)))
assert 0<sclU
@table(nMU,nMU,nMU)
def s3U(c: Nat, b: Nat, a: Nat) -> Nat: return sg2(a,b)*sg2(a,c)*sg2(b,c)%3
@table(nMU,nMU)
def s2U(b: Nat, a: Nat) -> Nat: return sg2(a,b)
@table(nVU,nMU,nMU,nMU)
def o3U(v: Nat, c: Nat, b: Nat, a: Nat) -> Nat: return offDU(v,min(a,min(b,c)),a+b+c-min(a,min(b,c))-max(a,max(b,c)),max(a,max(b,c)))
@table(nXU,5)
def xsU(n: Nat, s: Nat) -> Nat:
    x = min(2097152,unzig(xZigU(0,n)+256*xZigU(1,n)+65536*xZigU(2,n),1,1048576))
    return 1048576 if s%3==0 else x if s%3==1 else 2097152-x
assert all((s3U(c,b,a)+s3U(c,a,b))%3==0 and (s3U(c,b,a)+s3U(b,c,a))%3==0 and o3U(v,c,b,a)==o3U(v,c,a,b) and o3U(v,c,b,a)==o3U(v,b,c,a) for v in range(nVU) for a in range(nMU) for b in range(nMU) for c in range(nMU))
assert all((s2U(b,a)+s2U(a,b))%3==0 and prIU(1,b,a)==prIU(1,a,b) for a in range(nMU) for b in range(nMU))
assert all(cntU(u,l,t)<=nPrU(u,l) and all((i<cntU(u,l,t) and wtU(prAU(u,l,i))+wtU(prBU(u,l,i))<t) or (cntU(u,l,t)<=i and t<=wtU(prAU(u,l,i))+wtU(prBU(u,l,i))) for i in range(nPrU(u,l))) for u in range(2) for l in range(14) for t in range(200))
assert all(vTU(v)<200 and vLU(v)<14 for v in range(nVU))
def cnU(v: Nat, a: Nat, b: Nat, c: Nat, d: Nat, e: Nat) -> Nat: return xsU(o3U(v,c,b,a)+prIU(1,e,d),s3U(c,b,a)*s2U(e,d))
@table(nMU,nMU)
def bltU(a: Nat, b: Nat) -> Nat: return bl(labU(a),labU(b))
def rabU(v: Nat, a: Nat, b: Nat, c: Nat, d: Nat, e: Nat) -> Nat:
    l = bltU(a,d)
    i = prIU(0,a,d)
    n = cntU(0,l,vTU(v)-(wtU(b)+wtU(c)+wtU(e)))
    return sum(term(wqU(0,l,i,j),cnU(v,prAU(0,l,j),b,c,prBU(0,l,j),e)) for j in range(n))+(3000-n)*562949953421312
def raaU(v: Nat, a: Nat, b: Nat, c: Nat, d: Nat, e: Nat) -> Nat:
    l = bltU(a,b)
    i = prIU(0,a,b)
    n = cntU(0,l,vTU(v)-(wtU(c)+wtU(d)+wtU(e)))
    return sum(term(wqU(1,l,i,j),cnU(v,prAU(0,l,j),prBU(0,l,j),c,d,e)) for j in range(n))+(3000-n)*562949953421312
def rbbU(v: Nat, a: Nat, b: Nat, c: Nat, d: Nat, e: Nat) -> Nat:
    l = bltU(d,e)
    i = prIU(0,d,e)
    n = cntU(0,l,vTU(v)-(wtU(a)+wtU(b)+wtU(c)))
    return sum(term(wqU(1,l,i,j),cnU(v,a,b,c,prAU(0,l,j),prBU(0,l,j))) for j in range(n))+(3000-n)*562949953421312
def rrU(v: Nat, a: Nat, b: Nat, c: Nat, d: Nat, e: Nat) -> Nat:
    return rabU(v,a,b,c,d,e)+rabU(v,b,c,a,d,e)+rabU(v,c,a,b,d,e)+rabU(v,a,c,b,e,d)+rabU(v,b,a,c,e,d)+rabU(v,c,b,a,e,d)+raaU(v,a,b,c,d,e)+raaU(v,b,c,a,d,e)+raaU(v,c,a,b,d,e)+rbbU(v,a,b,c,d,e)
def ldeU(v: Nat, a: Nat, b: Nat, c: Nat) -> Nat: return (vLU(v)+13*(labU(a)+labU(b)+labU(c)))%14
def enrowU(v: Nat, a: Nat, b: Nat, c: Nat) -> Real:
    l = ldeU(v,a,b,c)
    return sum((real(cnU(v,a,b,c,prAU(1,l,i),prBU(1,l,i)))-1048576)*(real(rrU(v,a,b,c,prAU(1,l,i),prBU(1,l,i)))-16888498602639360000) for i in range(cntU(1,l,vTU(v)-(wtU(a)+wtU(b)+wtU(c)))))
@table(nVU,nMU)
def encU(v: Nat, c: Nat) -> Real: return sum(enrowU(v,a,b,c) for b in range(c) for a in range(b))
def enU(v: Nat) -> Real: return sum(encU(v,c) for c in range(nMU))/(2*real(sclU))
# ---- The integer Hamiltonian, applied to trial vectors (L) ----
def wtL(i0: Nat) -> Nat: ...
def cntL(i0: Nat, i1: Nat, i2: Nat) -> Nat: ...
def nVLData() -> Nat: ...
nVL = nVLData()
def vLL(i0: Nat) -> Nat: ...
def vTL(i0: Nat) -> Nat: ...
def offDL(i0: Nat, i1: Nat, i2: Nat, i3: Nat) -> Nat: ...
def nXLData() -> Nat: ...
nXL = nXLData()
def xZigL(i0: Nat, i1: Nat) -> Nat: ...
def sclLData() -> Nat: ...
sclL = sclLData()
@table(14,nPmL)
def swpL(l: Nat, i: Nat) -> Nat: return prIL(0,prBL(0,l,i),prAL(0,l,i))
def mgL(l: Nat, i: Nat) -> Nat: return max(i,swpL(l,i))+1
@table(2,14,nPmL,nPmL)
def whL(u: Nat, l: Nat, i: Nat, j: Nat) -> Nat:
    return quant(wrL(u,l,i,j)*sclL+(sideL*4.59*mgL(l,i) if i==j else 0)+268435456) if j<=i and i<nPrL(0,l) else 0
@table(2,14,nPmL,nPmL)
def wqL(u: Nat, l: Nat, i: Nat, j: Nat) -> Nat: return whL(u,l,max(i,j),min(i,j))
assert all(0<wqL(u,l,i,j) and wqL(u,l,i,j)<536870912 for u in range(2) for l in range(14) for i in range(nPrL(0,l)) for j in range(nPrL(0,l)))
assert all(wqL(1,l,swpL(l,i),swpL(l,j))==wqL(1,l,i,j) for l in range(14) for i in range(nPrL(0,l)) for j in range(nPrL(0,l)))
assert 0<sclL
@table(nML,nML,nML)
def s3L(c: Nat, b: Nat, a: Nat) -> Nat: return sg2(a,b)*sg2(a,c)*sg2(b,c)%3
@table(nML,nML)
def s2L(b: Nat, a: Nat) -> Nat: return sg2(a,b)
@table(nVL,nML,nML,nML)
def o3L(v: Nat, c: Nat, b: Nat, a: Nat) -> Nat: return offDL(v,min(a,min(b,c)),a+b+c-min(a,min(b,c))-max(a,max(b,c)),max(a,max(b,c)))
@table(nXL,5)
def xsL(n: Nat, s: Nat) -> Nat:
    x = min(2097152,unzig(xZigL(0,n)+256*xZigL(1,n)+65536*xZigL(2,n),1,1048576))
    return 1048576 if s%3==0 else x if s%3==1 else 2097152-x
assert all((s3L(c,b,a)+s3L(c,a,b))%3==0 and (s3L(c,b,a)+s3L(b,c,a))%3==0 and o3L(v,c,b,a)==o3L(v,c,a,b) and o3L(v,c,b,a)==o3L(v,b,c,a) for v in range(nVL) for a in range(nML) for b in range(nML) for c in range(nML))
assert all((s2L(b,a)+s2L(a,b))%3==0 and prIL(1,b,a)==prIL(1,a,b) for a in range(nML) for b in range(nML))
assert all(cntL(u,l,t)<=nPrL(u,l) and all((i<cntL(u,l,t) and wtL(prAL(u,l,i))+wtL(prBL(u,l,i))<t) or (cntL(u,l,t)<=i and t<=wtL(prAL(u,l,i))+wtL(prBL(u,l,i))) for i in range(nPrL(u,l))) for u in range(2) for l in range(14) for t in range(200))
assert all(vTL(v)<200 and vLL(v)<14 for v in range(nVL))
def cnL(v: Nat, a: Nat, b: Nat, c: Nat, d: Nat, e: Nat) -> Nat: return xsL(o3L(v,c,b,a)+prIL(1,e,d),s3L(c,b,a)*s2L(e,d))
@table(nML,nML)
def bltL(a: Nat, b: Nat) -> Nat: return bl(labL(a),labL(b))
def rabL(v: Nat, a: Nat, b: Nat, c: Nat, d: Nat, e: Nat) -> Nat:
    l = bltL(a,d)
    i = prIL(0,a,d)
    n = cntL(0,l,vTL(v)-(wtL(b)+wtL(c)+wtL(e)))
    return sum(term(wqL(0,l,i,j),cnL(v,prAL(0,l,j),b,c,prBL(0,l,j),e)) for j in range(n))+(3000-n)*562949953421312
def raaL(v: Nat, a: Nat, b: Nat, c: Nat, d: Nat, e: Nat) -> Nat:
    l = bltL(a,b)
    i = prIL(0,a,b)
    n = cntL(0,l,vTL(v)-(wtL(c)+wtL(d)+wtL(e)))
    return sum(term(wqL(1,l,i,j),cnL(v,prAL(0,l,j),prBL(0,l,j),c,d,e)) for j in range(n))+(3000-n)*562949953421312
def rbbL(v: Nat, a: Nat, b: Nat, c: Nat, d: Nat, e: Nat) -> Nat:
    l = bltL(d,e)
    i = prIL(0,d,e)
    n = cntL(0,l,vTL(v)-(wtL(a)+wtL(b)+wtL(c)))
    return sum(term(wqL(1,l,i,j),cnL(v,a,b,c,prAL(0,l,j),prBL(0,l,j))) for j in range(n))+(3000-n)*562949953421312
def rrL(v: Nat, a: Nat, b: Nat, c: Nat, d: Nat, e: Nat) -> Nat:
    return rabL(v,a,b,c,d,e)+rabL(v,b,c,a,d,e)+rabL(v,c,a,b,d,e)+rabL(v,a,c,b,e,d)+rabL(v,b,a,c,e,d)+rabL(v,c,b,a,e,d)+raaL(v,a,b,c,d,e)+raaL(v,b,c,a,d,e)+raaL(v,c,a,b,d,e)+rbbL(v,a,b,c,d,e)
def ldeL(v: Nat, a: Nat, b: Nat, c: Nat) -> Nat: return (vLL(v)+13*(labL(a)+labL(b)+labL(c)))%14
def enrowL(v: Nat, a: Nat, b: Nat, c: Nat) -> Real:
    l = ldeL(v,a,b,c)
    return sum((real(cnL(v,a,b,c,prAL(1,l,i),prBL(1,l,i)))-1048576)*(real(rrL(v,a,b,c,prAL(1,l,i),prBL(1,l,i)))-16888498602639360000) for i in range(cntL(1,l,vTL(v)-(wtL(a)+wtL(b)+wtL(c)))))
@table(nVL,nML)
def encL(v: Nat, c: Nat) -> Real: return sum(enrowL(v,a,b,c) for b in range(c) for a in range(b))
def enL(v: Nat) -> Real: return sum(encL(v,c) for c in range(nML))/(2*real(sclL))
assert 0<nVU and show(enU(0)/1000000000000)<0
# ---- Temple's inequality with a diagonal gap ----
def dn(i0: Nat) -> Nat: ...
def muNData() -> Nat: ...
muN = muNData()
def vterm(r: Nat, b: Nat) -> Nat:
    q = ((r-16888498602639360000)+(16888498602639360000-r))//4096+1
    return 0 if b==0 else q*q//b+1
def varrow(v: Nat, a: Nat, b: Nat, c: Nat) -> Nat:
    l = ldeL(v,a,b,c)
    return sum(vterm(rrL(v,a,b,c,prAL(1,l,i),prBL(1,l,i)),dn(a)+dn(b)+dn(c)+dn(prAL(1,l,i))+dn(prBL(1,l,i))-muN) for i in range(nPrL(1,l)))
@table(3,nML)
def varc(v: Nat, c: Nat) -> Real: return sum(real(varrow(v,a,b,c)) for b in range(c) for a in range(b))
assert all(show(sum(varc(v,c) for c in range(nML))*sqr(2048/real(sclL))*1024/1000000000000)<=show(enL(v)/1000000000000) for v in range(3))
assert all((a<3 and dn(a)==0 and wtL(a)==0) or (3<=a and muN<dn(a)) for a in range(nML))
assert nVL==3 and labL(0)==0 and labL(1)==6 and labL(2)==8 and vLL(0)==6 and vLL(1)==8 and vLL(2)==0 and cnL(0,0,1,2,0,1)!=1048576 and cnL(1,0,1,2,0,2)!=1048576 and cnL(2,0,1,2,1,2)!=1048576 and all(0<vTL(v) for v in range(3))
# ---- The gap, by a sum of squares ----
def rowB(i0: Nat, i1: Nat, i2: Nat, i3: Nat, i4: Nat) -> Nat: ...
def rowP(i0: Nat, i1: Nat, i2: Nat, i3: Nat, i4: Nat) -> Nat: ...
def nBlkData() -> Nat: ...
nBlk = nBlkData()
def nRowData() -> Nat: ...
nRow = nRowData()
def blkR(i0: Nat) -> Nat: ...
def blkN(i0: Nat) -> Nat: ...
def facZ(i0: Nat, i1: Nat, i2: Nat, i3: Nat) -> Nat: ...
def facS(i0: Nat, i1: Nat) -> Real: ...
def xmD(i0: Nat, i1: Nat, i2: Nat, i3: Nat) -> Real: ...
def omD(i0: Nat, i1: Nat) -> Real: ...
@table(nBlk,nRow,nRow)
def fac(b: Nat, i: Nat, k: Nat) -> Real: return facS(b,i)*(real(unzig(facZ(0,b,i,k)+256*facZ(1,b,i,k),1,65536))-65536)
@table(nBlk,nRow,nRow)
def gx(b: Nat, i: Nat, j: Nat) -> Real: return sum(fac(b,i,k)*fac(b,j,k) for k in range(blkR(b)))
def gram(k: Nat, s: Nat, t: Nat, p: Nat, q: Nat, u: Nat, v: Nat, x: Nat, y: Nat) -> Real:
    return gx(rowB(k,s,t,p,q)//2,rowP(k,s,t,p,q),rowP(k,u,v,x,y)) if rowB(k,s,t,p,q)==rowB(k,u,v,x,y) else 0
def nn(s: Nat, t: Nat) -> Real: return 3-real(t)-dg(s,t,1)
assert all(0<=omD(s,t) and psd(nML, lambda a, c: xmD(s,t,a,c)) for s in range(2) for t in range(2))
assert all(labL(a)==labL(c) or xmD(s,t,a,c)==0 for s in range(2) for t in range(2) for a in range(nML) for c in range(nML))
def z2(s: Nat, t: Nat, a: Nat, b: Nat, c: Nat, d: Nat) -> Real:
    return gram(0,s,s,c,a,t,t,b,d)-gram(1,s,t,d,a,s,t,b,c)+gram(2,s,t,c,d,s,t,a,b)+(dg(a,c,omD(s,t))-xmD(s,t,a,c) if b==d else 0)
def z1(s: Nat, t: Nat, a: Nat, c: Nat) -> Real:
    return sum(gram(1,s,t,p,a,s,t,p,c)-gram(2,s,t,c,p,s,t,a,p)+dg(s,t,1)*(gram(0,s,s,p,a,t,t,p,c)+gram(2,s,t,p,c,s,t,a,p)+gram(2,s,t,c,p,s,t,p,a)) for p in range(nML))+nn(s,t)*(xmD(s,t,a,c)-dg(a,c,omD(s,t)))
def z1t(s: Nat, t: Nat, a: Nat, c: Nat) -> Real: return -sum(gram(2,s,t,p,c,s,t,p,a) for p in range(nML))-nn(t,s)*dg(a,c,omD(s,t))
def z0(s: Nat, t: Nat) -> Real:
    return sum(gram(2,s,t,p,q,s,t,p,q)-dg(s,t,1)*gram(2,s,t,p,q,s,t,q,p) for p in range(nML) for q in range(nML))+(3-real(s))*nn(s,t)*omD(s,t)
assert 0<=show(-eRel-4*real(muN)/1024-sum(z0(s,t) for s in range(2) for t in range(2)))
assert all(psd(nML, lambda a, c: cm(a,c)-dg(a,c,(real(dn(a))-muN)/1024)-sum(z1(s,t,a,c)+z1t(t,s,a,c) for t in range(2))) for s in range(2))
iScl = 1/real(sclL)
def wl(u: Nat, l: Nat, i: Nat, j: Nat) -> Real: return (real(wqL(u,l,i,j))-268435456)*iScl
def zab(l: Nat, i: Nat, j: Nat) -> Real:
    a = prAL(0,l,i)
    b = prBL(0,l,i)
    c = prAL(0,l,j)
    d = prBL(0,l,j)
    return wl(0,l,i,j)-foldL(a,b,c,d)-z2(0,1,a,b,c,d)-z2(1,0,b,a,d,c)
def zs(s: Nat, a: Nat, b: Nat, c: Nat, d: Nat) -> Real: return wl(1,bltL(a,b),prIL(0,a,b),prIL(0,c,d))*0.5-z2(s,s,a,b,c,d)
def za(s: Nat, a: Nat, b: Nat, c: Nat, d: Nat) -> Real: return zs(s,a,b,c,d)-zs(s,b,a,c,d)-zs(s,a,b,d,c)+zs(s,b,a,d,c)
def blkLab(i0: Nat) -> Nat: ...
assert all(blkLab(rowB(k,s,t,p,q))==((labL(p) if k==2 else 13*labL(p))+labL(q))%14 for k in range(3) for s in range(2) for t in range(2) for p in range(nML) for q in range(nML))
assert all(psd(nPrL(0,l), lambda i, j: zab(l,i,j)-dg(i,j,0.000003)) for l in range(8))
assert all(nPrL(0,8+l)==nPrL(0,6-l) and all(abs(zab(8+l,i,j)-zab(6-l,i,j))<=0.000000001 for i in range(nPrL(0,8+l)) for j in range(nPrL(0,8+l))) for l in range(6))
assert all(psd(nPrL(1,l), lambda i, j: za(s,prAL(1,l,i),prBL(1,l,i),prAL(1,l,j),prBL(1,l,j))) for l in range(14) for s in range(2))
#CUT
# ---- The one-electron inequality ----
def nTData() -> Nat: ...
nT = nTData()
def nTcData() -> Nat: ...
nTc = nTcData()
def tCl(i0: Nat) -> Nat: ...
def tG(i0: Nat) -> Nat: ...
def nTpData() -> Nat: ...
nTp = nTpData()
def tpA(i0: Nat) -> Nat: ...
def tpB(i0: Nat) -> Nat: ...
def tpI(i0: Nat, i1: Nat) -> Nat: ...
def nZData() -> Nat: ...
nZ = nZData()
def zP(i0: Nat) -> Nat: ...
def zK(i0: Nat) -> Nat: ...
def nBData() -> Nat: ...
nB = nBData()
def bO(i0: Nat) -> Nat: ...
def bZ(i0: Nat) -> Nat: ...
def nJData() -> Nat: ...
nJ = nJData()
def jI(i0: Nat, i1: Nat) -> Nat: ...
def jM(i0: Nat) -> Nat: ...
def jP(i0: Nat) -> Nat: ...
def lnk(i0: Nat, i1: Nat, i2: Nat) -> Nat: ...
def nCrData() -> Nat: ...
nCr = nCrData()
def fND(i0: Nat) -> Nat: ...
def fID(i0: Nat, i1: Nat) -> Nat: ...
def nFwData() -> Nat: ...
nFw = nFwData()
def tAl(i0: Nat) -> Real: ...
def tR(i0: Nat) -> Real: ...
def tD(i0: Nat, i1: Nat) -> Real: ...
def zA(i0: Nat) -> Real: ...
def zZ(i0: Nat) -> Real: ...
def fCD(i0: Nat, i1: Nat) -> Real: ...
def fmD(i0: Nat, i1: Nat) -> Real: ...
def tA(o: Nat) -> Real: return tAl(tCl(o))
@table(nT,2)
def tX(o: Nat, d: Nat) -> Real: return tR(o)*trig(d,tG(o))+tD(o,d)
assert all(0<tA(bO(i)) and 0<zA(bZ(i)) and all(tpA(tpI(bO(i),bO(j)))==bO(i) and tpB(tpI(bO(i),bO(j)))==bO(j) for j in range(i+1)) for i in range(nB))
# Operators: 0 is the identity, 1 the Hamiltonian, 2 the short-range potential, 3 the resolvent bound.
def oK(w: Nat) -> Nat: return 1 if w==0 else exN(0)+exN(2)+2 if w==1 else exN(1) if w==2 else exN(4)
@table(4,oK(1))
def oY(w: Nat, k: Nat) -> Nat: return (0 if k<exN(0) else 1 if k<exN(0)+exN(2) else 2 if k==exN(0)+exN(2) else 3) if w==1 else 0 if w==2 else 1
def oB(w: Nat, k: Nat) -> Real: return exT(w-1,k) if oY(w,k)==0 else 0
def oT(w: Nat, k: Nat) -> Real: return exT(4,k) if w==3 else exT(2,k-exN(0)) if w==1 and oY(w,k)==1 else 0
def oC(w: Nat, k: Nat) -> Real:
    return 1 if w==0 else exC(1,k) if w==2 else exC(4,k) if w==3 else -exC(0,k) if oY(w,k)==0 else -exC(2,k-exN(0))-dg(k,exN(0),lam+7*uZero) if oY(w,k)==1 else -cKin/2
assert 0<exN(2) and exT(2,0)==0
def oN(w: Nat, k: Nat) -> Nat: return 7 if oY(w,k)==0 else 2 if oY(w,k)==2 else 1
def oD(w: Nat, k: Nat, n: Nat, d: Nat) -> Nat: return 1 if oY(w,k)==2 and n==d else 0
def oZ(w: Nat, k: Nat) -> Nat: return 1 if oY(w,k)==3 else 0
def opE(t: Real, b: Real, a: Real) -> Real: return a/(1+2*a*t)+b
def opX(t: Real, b: Real, p: Real, a: Real, x: Real) -> Real: return (a/(1+2*a*t)*x+b*p)/opE(t,b,a)
def opW(t: Real, b: Real, p: Real, a: Real, x: Real) -> Real: return exp(-(a/(1+2*a*t)*b/opE(t,b,a))*sqr(x-p))/sqrt(1+2*a*t)
def pol(n: Nat, m: Real, x: Real, y: Real) -> Real: return y if n==0 else m*(4*x-2)*y if n==1 else m*m*(16*x*x-48*x+12)*y
@table(nT,4,oK(1))
def tE(o: Nat, w: Nat, k: Nat) -> Real: return opE(oT(w,k),oB(w,k),tA(o))
@table(nT,4,oK(1),7,2)
def tP(o: Nat, w: Nat, k: Nat, n: Nat, d: Nat) -> Real: return opX(oT(w,k),oB(w,k),nuc(n,d),tA(o),tX(o,d))
@table(nT,4,oK(1),7)
def tW(o: Nat, w: Nat, k: Nat, n: Nat) -> Real: return opW(oT(w,k),oB(w,k),nuc(n,0),tA(o),tX(o,0))*opW(oT(w,k),oB(w,k),nuc(n,1),tA(o),tX(o,1))
def pol2(i: Nat, j: Nat, m: Real, x: Real, y: Real) -> Real: return pol(i,m,x,pol(j,m,y,exp(-(x+y))))
def slow(o: Nat, w: Nat, k: Nat, p: Nat, v: Nat, l: Nat) -> Real:
    m = tE(o,w,k)*tE(p,v,l)/(tE(o,w,k)+tE(p,v,l))
    return cPi/(tE(o,w,k)+tE(p,v,l))*sum(tW(o,w,k,i)*tW(p,v,l,j)*pol2(oD(w,k,i,0)+oD(v,l,j,0),oD(w,k,i,1)+oD(v,l,j,1),m,m*sqr(tP(o,w,k,i,0)-tP(p,v,l,j,0)),m*sqr(tP(o,w,k,i,1)-tP(p,v,l,j,1))) for i in range(oN(w,k)) for j in range(oN(v,l)))
@table(7,7)
def nnd(i: Nat, j: Nat) -> Real: return sqr(nuc(i,0)-nuc(j,0))+sqr(nuc(i,1)-nuc(j,1))
@table(nTc,nTc,exN(0),exN(0),7,7)
def e3(c: Nat, d: Nat, k: Nat, l: Nat, i: Nat, j: Nat) -> Real:
    return exp(-(exT(0,k)*exT(0,l)/(tAl(c)+tAl(d)+exT(0,k)+exT(0,l)))*nnd(i,j)) if l<=k else 0
@table(nTp,7)
def tpd(x: Nat, n: Nat) -> Real: return sum(sqr((tA(tpA(x))*tX(tpA(x),d)+tA(tpB(x))*tX(tpB(x),d))/(tA(tpA(x))+tA(tpB(x)))-nuc(n,d)) for d in range(2))
@table(nTp)
def tpw(x: Nat) -> Real: return cPi*exp(-(tA(tpA(x))*tA(tpB(x))/(tA(tpA(x))+tA(tpB(x))))*sum(sqr(tX(tpA(x),d)-tX(tpB(x),d)) for d in range(2)))
def fast(x: Nat, k: Nat, l: Nat) -> Real:
    p = tA(tpA(x))+tA(tpB(x))
    s = p+exT(0,k)+exT(0,l)
    a = -(p*exT(0,k)/s)
    b = -(p*exT(0,l)/s)
    @table(7)
    def e(j: Nat) -> Real: return exp(b*tpd(x,j))
    return tpw(x)/s*sum(exp(a*tpd(x,i))*sum(e3(tCl(tpA(x)),tCl(tpB(x)),k,l,i,j)*e(j) for j in range(7)) for i in range(7))
@table(nTp,oK(1),oK(1))
def t2h(x: Nat, k: Nat, l: Nat) -> Real: return (fast(x,k,l) if l<=k else 0) if k<exN(0) and l<exN(0) else slow(tpA(x),1,k,tpB(x),1,l)
@table(nTp,4,oK(1))
def t2b(x: Nat, v: Nat, l: Nat) -> Real: return slow(tpA(x),0,0,tpB(x),v,l) if l<oK(v) else 0
def ov1(n: Nat, a: Real, x: Real, b: Real, y: Real) -> Real: return sqrt(cPi/(a+b))*pol(n,a*b/(a+b),a*b/(a+b)*sqr(x-y),exp(-(a*b/(a+b)*sqr(x-y))))
def zov(y: Nat, w: Nat, k: Nat, z: Nat, v: Nat, l: Nat) -> Real:
    return oC(w,k)*oC(v,l)*sum(sgn(i*zP(y))*opW(oT(w,k),oB(w,k),0,zA(y),zZ(y)*sgn(i))*(sgn(j*zP(z))*opW(oT(v,l),oB(v,l),0,zA(z),zZ(z)*sgn(j)))*ov1(oZ(w,k)+oZ(v,l),opE(oT(w,k),oB(w,k),zA(y)),opX(oT(w,k),oB(w,k),0,zA(y),zZ(y)*sgn(i)),opE(oT(v,l),oB(v,l),zA(z)),opX(oT(v,l),oB(v,l),0,zA(z),zZ(z)*sgn(j))) for i in range(zK(y)) for j in range(zK(z)))
@table(nZ,nZ,oK(1),oK(1))
def zta(y: Nat, z: Nat, k: Nat, l: Nat) -> Real: return zov(y,1,k,z,1,l)
@table(nZ,nZ,4,oK(1))
def ztb(y: Nat, z: Nat, v: Nat, l: Nat) -> Real: return zov(y,0,0,z,v,l)
def bigr(m: Nat, i: Nat, j: Nat) -> Real:
    x = tpI(bO(i),bO(j))
    y = bZ(i)
    z = bZ(j)
    return sum(t2h(x,l,k)*zta(y,z,k,l) if k<l and l<exN(0) else t2h(x,k,l)*zta(y,z,k,l) for k in range(oK(1)) for l in range(oK(1))) if m==4 else sum(t2b(x,m,l)*ztb(y,z,m,l) for l in range(oK(m)))
@table(5,nB,nB)
def bigt(m: Nat, i: Nat, j: Nat) -> Real: return bigr(m,i,j) if j<=i else 0
@table(5,nJ,nB)
def h1(m: Nat, j: Nat, i: Nat) -> Real: return sum(trig(jP(j),jM(j)*g)*bigt(m,max(i,jI(j,g)),min(i,jI(j,g))) for g in range(7))
@table(5,nJ,nJ)
def h2(m: Nat, i: Nat, j: Nat) -> Real: return sum(trig(jP(i),jM(i)*g)*h1(m,j,jI(i,g)) for g in range(7))
nF = 2*nML+nCr
def fN(k: Nat) -> Nat: return noL(k//2) if k<2*nML else fND(k)
@table(2*nF,nFw)
def fI(k: Nat, i: Nat) -> Nat: return (lnk(soL(k//2,i),labL(k//2)%7,k%2) if i<noL(k//2) else 0) if k<2*nML else fID(k,i)
@table(2*nF,nFw)
def fC(k: Nat, i: Nat) -> Real: return (cfL(k//2,i) if i<noL(k//2) else 0) if k<2*nML else fCD(k,i)
assert all(jI(j,g)<nB for j in range(nJ) for g in range(7))
assert all(fI(k,i)<nJ for k in range(2*nF) for i in range(fN(k)))
assert all(jM(lnk(s,m,p))==m and jP(lnk(s,m,p))==p and all(tA(bO(jI(lnk(s,m,p),g)))==sAL(s) and tR(bO(jI(lnk(s,m,p),g)))==sRL(s) and tG(bO(jI(lnk(s,m,p),g)))==g and tD(bO(jI(lnk(s,m,p),g)),0)==0 and tD(bO(jI(lnk(s,m,p),g)),1)==0 and zA(bZ(jI(lnk(s,m,p),g)))==sAL(s) and zZ(bZ(jI(lnk(s,m,p),g)))==sZL(s) and zP(bZ(jI(lnk(s,m,p),g)))==sPL(s) and zK(bZ(jI(lnk(s,m,p),g)))==sKL(s) for g in range(7)) for s in range(nSL) for m in range(7) for p in range(2))
@table(5,2*nF,nJ)
def h3(m: Nat, l: Nat, j: Nat) -> Real:
    return sum(fC(l,i)*h2(m,j,fI(l,i)) for i in range(fN(l))) if m==0 or (m==3 and l<nF) or (m!=3 and nF<=l) else 0
def mm(m: Nat, k: Nat, l: Nat) -> Real: return sum(fC(k,i)*h3(m,l,fI(k,i)) for i in range(fN(k)))
@table(nF,nF)
def rm(l: Nat, k: Nat) -> Real: return dg(k,l,1)-mm(0,k,nF+l)
@table(nF,nF)
def zz(k: Nat, l: Nat) -> Real: return mm(0,k,l)
@table(nF,nF)
def um(l: Nat, k: Nat) -> Real: return 2*rm(l,k)+(2*mm(1,k,nF+l)-sum(zz(k,j)*fmD(l,j) for j in range(nF)))/gam
def qm(k: Nat, l: Nat) -> Real:
    return sum(fmD(k,j)*um(l,j) for j in range(nF))-2000*sum(rm(k,2*nML+j)*rm(l,2*nML+j) for j in range(nCr))-mm(4,nF+k,nF+l)/gam+mm(1,nF+k,nF+l)-1.1*mm(2,nF+k,nF+l)
assert psd(nF, lambda k, l: qm(k,l)-(cm(k//2,l//2) if k<2*nML and l<2*nML and k%2==l%2 else 0))
# ---- Compactness, by the Poincare inequality in boxes ----
def nCellData() -> Nat: ...
nCell = nCellData()
def nLeafData() -> Nat: ...
nLeaf = nLeafData()
def nNodeData() -> Nat: ...
nNode = nNodeData()
def nEndData() -> Nat: ...
nEnd = nEndData()
def nIvData() -> Nat: ...
nIv = nIvData()
def ivE(i0: Nat, i1: Nat, i2: Nat) -> Nat: ...
def box(i0: Nat, i1: Nat) -> Nat: ...
def spDim(i0: Nat) -> Nat: ...
def kid(i0: Nat, i1: Nat) -> Nat: ...
def cSt(i0: Nat) -> Nat: ...
def cN(i0: Nat) -> Nat: ...
def endp(i0: Nat, i1: Nat) -> Real: ...
def cellU(i0: Nat) -> Real: ...
def ivl(d: Nat, i: Nat) -> Real: return endp(d,ivE(d,i,0))
def ivh(d: Nat, i: Nat) -> Real: return endp(d,ivE(d,i,1))
def blo(n: Nat, d: Nat) -> Real: return ivl(d,box(n,d))
def bhi(n: Nat, d: Nat) -> Real: return ivh(d,box(n,d))
def ucr(x: Real) -> Real: return uZero+sum(exC(0,k)*exp(-exT(0,k)*x) for k in range(exN(0)))+11*sum(exC(1,k)*exp(-exT(1,k)*x) for k in range(exN(1)))
assert all(sum(ucr(sum(sqr(max(0,max(blo(n,d)-nuc(i,d),nuc(i,d)-bhi(n,d)))) for d in range(3))) for i in range(7))-kapC<=(cellU(n//4) if n<4*nCell else 0) for n in range(nLeaf))
assert all(n<nLeaf or (kid(n,0)<n and kid(n,1)<n and spDim(n)<3 and blo(kid(n,1),spDim(n))<=bhi(kid(n,0),spDim(n)) and all(blo(kid(n,0),d)<=blo(n,d) and bhi(n,d)<=bhi(kid(n,1),d) and (d==spDim(n) or (blo(kid(n,1),d)<=blo(n,d) and bhi(n,d)<=bhi(kid(n,0),d))) for d in range(3))) for n in range(nNode+1))
assert 7*ucr(169)<=kapC and all(blo(nNode,d)<=-16 and 16<=bhi(nNode,d) for d in range(3))
assert all(0<cellU(n//4) and blo(n,d)<bhi(n,d) and cellU(n//4)*sqr((bhi(n,d)-blo(n,d))/3.14)<=epsC/2 for n in range(4*nCell) for d in range(3))
assert all(bhi(n,0)<=blo(m,0) or bhi(m,0)<=blo(n,0) or bhi(n,1)<=blo(m,1) or bhi(m,1)<=blo(n,1) or bhi(n,2)<=blo(m,2) or bhi(m,2)<=blo(n,2) for n in range(4*nCell) for m in range(n))
assert all(box(4*n+1,0)==box(4*n,0) and box(4*n+2,0)==box(4*n,0) and box(4*n+3,0)==box(4*n,0) and box(4*n+1,1)==box(4*n,1) and box(4*n+2,1)==box(4*n+3,1) and box(4*n+2,2)==box(4*n,2) and box(4*n+1,2)==box(4*n+3,2) and blo(4*n+3,1)==-bhi(4*n,1) and bhi(4*n+3,1)==-blo(4*n,1) and blo(4*n+3,2)==-bhi(4*n,2) and bhi(4*n+3,2)==-blo(4*n,2) for n in range(nCell))
def anti(t: Real, x: Real) -> Real: return abs(x)/2 if t==0 else x/2*erf(x/sqrt(2*t))+sqrt(2*t)*cIs/2*exp(-sqr(x/sqrt(2*t)))
@table(3,nEnd,nEnd,exN(4))
def antit(d: Nat, i: Nat, j: Nat, k: Nat) -> Real: return anti(exT(4,k),endp(d,i)-endp(d,j))
@table(3,nIv,nIv,exN(4))
def ii(d: Nat, i: Nat, j: Nat, k: Nat) -> Real:
    return antit(d,ivE(d,i,1),ivE(d,j,0),k)+antit(d,ivE(d,i,0),ivE(d,j,1),k)-antit(d,ivE(d,i,1),ivE(d,j,1),k)-antit(d,ivE(d,i,0),ivE(d,j,0),k)
def gerf(t: Real, a: Real, x: Real, y: Real) -> Real: return sqrt(cPi/a)/2*erf(sqrt(a/(1+2*a*t))*(y-x))
@table(2,nT,nEnd,exN(4))
def ge2(d: Nat, o: Nat, e: Nat, k: Nat) -> Real: return gerf(exT(4,k),tA(o),tX(o,d),endp(d,e))
@table(nZ,nEnd,exN(4))
def gez(z: Nat, e: Nat, k: Nat) -> Real: return exC(4,k)*sum(sgn(i*zP(z))*gerf(exT(4,k),zA(z),zZ(z)*sgn(i),endp(2,e)) for i in range(zK(z)))
@table(4*nCell,nB)
def cb(n: Nat, i: Nat) -> Real:
    return sum((ge2(0,bO(i),ivE(0,box(n,0),1),k)-ge2(0,bO(i),ivE(0,box(n,0),0),k))*(ge2(1,bO(i),ivE(1,box(n,1),1),k)-ge2(1,bO(i),ivE(1,box(n,1),0),k))*(gez(bZ(i),ivE(2,box(n,2),1),k)-gez(bZ(i),ivE(2,box(n,2),0),k)) for k in range(exN(4)))
@table(4*nCell,nJ)
def cj(n: Nat, j: Nat) -> Real: return sum(trig(jP(j),jM(j)*g)*cb(n,jI(j,g)) for g in range(7))
@table(4*nCell,nCr)
def ck(n: Nat, k: Nat) -> Real: return sum(fC(2*nML+k,i)*cj(n,fI(2*nML+k,i)) for i in range(fN(2*nML+k)))
@table(nCell)
def cw(n: Nat) -> Real: return sqrt(cellU(n)/(4*((bhi(4*n,0)-blo(4*n,0))*(bhi(4*n,1)-blo(4*n,1))*(bhi(4*n,2)-blo(4*n,2)))))
@table(4,nCell,nCr)
def cz(c: Nat, n: Nat, k: Nat) -> Real: return cw(n)*(ck(4*n,k)+sgn(c)*ck(4*n+1,k)+sgn(c//2)*ck(4*n+2,k)+sgn(c)*sgn(c//2)*ck(4*n+3,k))
assert all(cSt(c)+cN(c)<=nCr and all((cSt(c)<=k and k<cSt(c)+cN(c)) or abs(cz(c,n,k))<=0.00000001 for n in range(nCell) for k in range(nCr)) for c in range(4))
assert cSt(0)+cN(0)<=cSt(1) and cSt(1)+cN(1)<=cSt(2) and cSt(2)+cN(2)<=cSt(3) and nCr<=500 and nCell<=5000
assert psd(nCr, lambda k, l: dg(k,l,0.9994)-mm(3,2*nML+k,2*nML+l))
def gp(c: Nat, n: Nat, m: Nat) -> Real:
    s = sgn(c//2)
    t = sgn(c)
    return 4*cw(n)*cw(m)*sum(exC(4,k)*ii(0,box(4*n,0),box(4*m,0),k)*(ii(1,box(4*n,1),box(4*m,1),k)+s*ii(1,box(4*n,1),box(4*m+3,1),k))*(ii(2,box(4*n,2),box(4*m,2),k)+t*ii(2,box(4*n,2),box(4*m+3,2),k)) for k in range(exN(4)))
def cent(c: Nat, n: Nat, m: Nat) -> Real: return dg(n,m,0.9999)-gp(c,n,m)+sum(cz(c,n,cSt(c)+k)*cz(c,m,cSt(c)+k) for k in range(cN(c)))
assert all(psd(nCell, lambda n, m: 2*cent(c,n,m) if m<n else cent(c,n,m) if m==n else 0) for c in range(4))
```

## Proof

Comments that start with `-->` or `/->` are Lean's own output: what is new in the first goal and its hypotheses before the next tactic, apart from very long entries. In them, … is a subterm that hasn't changed since that goal or hypothesis was last shown.

```lean
noncomputable section
open MeasureTheory Finset Numerics Filter Topology ComplexConjugate
namespace H7
set_option maxHeartbeats 1000000
set_option autoImplicit false
set_option maxSynthPendingDepth 3

class HF : Prop where
  h : Facts
theorem f_harm [h : HF] : ((∑ «i» ∈ Finset.range (4000 : ℕ), ((1 : ℝ) / (((Nat.cast «i» : ℝ)) + (1 : ℝ)))) ≤ (9 : ℝ)) := h.h.1
theorem f_eNuc [h : HF] : (((0 : ℝ) ≤ Numerics.«eNuc») ∧ (Numerics.«eNuc» ≤ (10 : ℝ))) := h.h.2.1

-- Left out here: 15 repetitive declarations (f_exT, f_exC, f_g0, …, f_labU).
theorem f_nMU [h : HF] : (((3 : ℕ) ≤ Numerics.«nMU») ∧ (Numerics.«nMU» ≤ (170 : ℕ))) := h.h.2.2.2.2.2.2.2.2.2.2.2.2.2.2.2.2.2.1

-- Left out here: 10 repetitive declarations (f_ovlU, f_prAU, f_prIU, …, f_labL).
theorem f_nML [h : HF] : (((3 : ℕ) ≤ Numerics.«nML») ∧ (Numerics.«nML» ≤ (170 : ℕ))) := h.h.2.2.2.2.2.2.2.2.2.2.2.2.2.2.2.2.2.2.2.2.2.2.2.2.2.2.2.2.1

-- Left out here: 19 repetitive declarations (f_ovlL, f_prAL, f_prIL, …, f_wswU).
theorem f_sclU [h : HF] : ((0 : ℕ) < Numerics.«sclU») := h.h.2.2.2.2.2.2.2.2.2.2.2.2.2.2.2.2.2.2.2.2.2.2.2.2.2.2.2.2.2.2.2.2.2.2.2.2.2.2.2.2.2.2.2.2.2.2.2.2.1

-- Left out here: 6 repetitive declarations (f_s3U, f_s2U, f_cntU, …, f_wswL).
theorem f_sclL [h : HF] : ((0 : ℕ) < Numerics.«sclL») := h.h.2.2.2.2.2.2.2.2.2.2.2.2.2.2.2.2.2.2.2.2.2.2.2.2.2.2.2.2.2.2.2.2.2.2.2.2.2.2.2.2.2.2.2.2.2.2.2.2.2.2.2.2.2.2.2.1
theorem f_s3L [h : HF] : (∀ «v» : ℕ, «v» < Numerics.«nVL» → (∀ «a» : ℕ, «a» < Numerics.«nML» → (∀ «b» : ℕ, «b» < Numerics.«nML» → (∀ «c» : ℕ, «c» < Numerics.«nML» → (((((Numerics.«s3L» «c» «b» «a») + (Numerics.«s3L» «c» «a» «b»)) % (3 : ℕ)) = (0 : ℕ)) ∧ (((((Numerics.«s3L» «c» «b» «a») + (Numerics.«s3L» «b» «c» «a»)) % (3 : ℕ)) = (0 : ℕ)) ∧ (((Numerics.«o3L» «v» «c» «b» «a») = (Numerics.«o3L» «v» «c» «a» «b»)) ∧ ((Numerics.«o3L» «v» «c» «b» «a») = (Numerics.«o3L» «v» «b» «c» «a»))))))))) := …  -- left out, as it's much like another proof
theorem f_s2L [h : HF] : (∀ «a» : ℕ, «a» < Numerics.«nML» → (∀ «b» : ℕ, «b» < Numerics.«nML» → (((((Numerics.«s2L» «b» «a») + (Numerics.«s2L» «a» «b»)) % (3 : ℕ)) = (0 : ℕ)) ∧ ((Numerics.«prIL» (1 : ℕ) «b» «a») = (Numerics.«prIL» (1 : ℕ) «a» «b»))))) := …  -- left out, as it's much like another proof
theorem f_cntL [h : HF] : (∀ «u» : ℕ, «u» < (2 : ℕ) → (∀ «l» : ℕ, «l» < (14 : ℕ) → (∀ «t» : ℕ, «t» < (200 : ℕ) → (((Numerics.«cntL» «u» «l» «t») ≤ (Numerics.«nPrL» «u» «l»)) ∧ (∀ «i» : ℕ, «i» < (Numerics.«nPrL» «u» «l») → (((«i» < (Numerics.«cntL» «u» «l» «t»)) ∧ (((Numerics.«wtL» (Numerics.«prAL» «u» «l» «i»)) + (Numerics.«wtL» (Numerics.«prBL» «u» «l» «i»))) < «t»)) ∨ (((Numerics.«cntL» «u» «l» «t») ≤ «i») ∧ («t» ≤ ((Numerics.«wtL» (Numerics.«prAL» «u» «l» «i»)) + (Numerics.«wtL» (Numerics.«prBL» «u» «l» «i»))))))))))) := …  -- left out, as it's much like another proof
theorem f_vTL [h : HF] : (∀ «v» : ℕ, «v» < Numerics.«nVL» → (((Numerics.«vTL» «v») < (200 : ℕ)) ∧ ((Numerics.«vLL» «v») < (14 : ℕ)))) := …  -- left out, as it's much like another proof
theorem f_up [h : HF] : (((0 : ℕ) < Numerics.«nVU») ∧ ((((Numerics.«enU» (0 : ℕ)) / (1000000000000 : ℝ))) < (0 : ℝ))) := h.h.2.2.2.2.2.2.2.2.2.2.2.2.2.2.2.2.2.2.2.2.2.2.2.2.2.2.2.2.2.2.2.2.2.2.2.2.2.2.2.2.2.2.2.2.2.2.2.2.2.2.2.2.2.2.2.2.2.2.2.2.1

-- Left out here: 12 repetitive declarations (f_temple, f_dn, f_low, …, f_big).
theorem f_tau0 [h : HF] : (((0 : ℕ) < (Numerics.«exN» (2 : ℕ))) ∧ ((Numerics.«exT» (2 : ℕ) (0 : ℕ)) = (0 : ℝ))) := h.h.2.2.2.2.2.2.2.2.2.2.2.2.2.2.2.2.2.2.2.2.2.2.2.2.2.2.2.2.2.2.2.2.2.2.2.2.2.2.2.2.2.2.2.2.2.2.2.2.2.2.2.2.2.2.2.2.2.2.2.2.2.2.2.2.2.2.2.2.2.2.2.2.2.1

-- Left out here: 16 repetitive declarations (f_jI, f_fI, f_lnk, …, scg).
lemma sle {n : ℕ} {f g : ℕ → ℝ} (h : ∀ i, i < n → f i ≤ g i) : ∑ i ∈ range n, f i ≤ ∑ i ∈ range n, g i :=
  sum_le_sum fun i hi => h i (mem_range.1 hi)
lemma szero {E : Type*} [AddCommMonoid E] {n : ℕ} {f : ℕ → E} (h : ∀ i, i < n → f i = 0) : ∑ i ∈ range n, f i = 0 :=
  sum_eq_zero fun i hi => h i (mem_range.1 hi)
lemma scut {E : Type*} [AddCommMonoid E] {m n : ℕ} {f : ℕ → E} (l : m ≤ n) (h : ∀ i, m ≤ i → i < n → f i = 0) : ∑ i ∈ range n, f i = ∑ i ∈ range m, f i :=
  (sum_subset (range_mono l) fun i a b => h i (by simpa using b) (by simpa using a)).symm
lemma sblock (m n : ℕ) (f : ℕ → ℝ) : ∑ i ∈ range (m*n), f i = ∑ i ∈ range n, ∑ j ∈ range m, f (m*i+j) := by
  induction n with
  | zero => simp
  | succ n ih => rw [Nat.mul_succ, sum_range_add, ih, sum_range_succ]
def Q (n : ℕ) (m : ℕ → ℕ → ℝ) (x y : ℕ → ℝ) : ℝ := ∑ i ∈ range n, ∑ j ∈ range n, x i * m i j * y j
def dot (n : ℕ) (x y : ℕ → ℝ) : ℝ := ∑ i ∈ range n, x i * y i
lemma dot_nonneg (n x) : 0 ≤ dot n x x := sum_nonneg fun _ _ => mul_self_nonneg _
lemma dot_comm (n x y) : dot n x y = dot n y x := by simp only [dot, mul_comm]
section
variable {n : ℕ} {a b : ℕ → ℕ → ℝ} {x y : ℕ → ℝ}
lemma psdQ (h : psd n a) (x) : 0 ≤ Q n a x x := h x
lemma Q_congr (h : ∀ i, i < n → ∀ j, j < n → a i j = b i j) : Q n a x y = Q n b x y := scg fun i hi => scg fun j hj => by rw [h i hi j hj]
lemma Q_add : Q n (fun i j => a i j + b i j) x y = Q n a x y + Q n b x y := by simp only [Q, mul_add, add_mul, sum_add_distrib]
lemma Q_sub : Q n (fun i j => a i j - b i j) x y = Q n a x y - Q n b x y := by simp only [Q, mul_sub, sub_mul, sum_sub_distrib]
lemma Q_mul (c : ℝ) : Q n (fun i j => c * a i j) x y = c * Q n a x y := by simp only [Q, mul_sum]; sc; sc; ring
lemma Q_mulr (c : ℝ) : Q n (fun i j => a i j * c) x y = Q n a x y * c := by simp only [Q, sum_mul]; sc; sc; /-> x✝² : x✝³ ∈ range n;  x✝ : x✝¹ ∈ range n  ⊢ x x✝³ * (a x✝³ x✝¹ * c) * y x✝¹ = x x✝³ * a x✝³ x✝¹ * y x✝¹ * c -/ ring
lemma Q_div (c : ℝ) : Q n (fun i j => a i j / c) x y = Q n a x y / c := Q_mulr _
lemma Q_dgf (c : ℕ → ℝ) : Q n (fun i j => dg i j (c i)) x y = ∑ i ∈ range n, c i * (x i * y i) :=
  scg fun i hi => by simp [dg, hi]; /-> ⊢ x i * c i * y i = c i * (x i * y i) -/ ring
lemma Q_dg (c : ℝ) : Q n (fun i j => dg i j c) x y = c * dot n x y := by rw [Q_dgf, dot, mul_sum]
lemma Q_sum (s : Finset ℕ) (f : ℕ → ℕ → ℕ → ℝ) : Q n (fun i j => ∑ k ∈ s, f i j k) x y = ∑ k ∈ s, Q n (fun i j => f i j k) x y := by
  simp only [Q, mul_sum, sum_mul]; rw [sum_comm (s := s)]; sc; /-> x✝ : x✝¹ ∈ range n  ⊢ ∑ x_1 ∈ range n, ∑ i ∈ s, x x✝¹ * f x✝¹ x_1 i * y x_1 = ∑ x_1 ∈ s, ∑ x_2 ∈ range n, x x✝¹ * f x✝¹ x_2 x_1 * y x_2 -/ rw [sum_comm]
lemma Q_one (u v : ℕ → ℝ) : Q n (fun i j => u i * v j) x y = dot n x u * dot n y v := by
  rw [dot, dot, sum_mul_sum]; sc; sc; ring
lemma Q_tr : Q n a x y = Q n (fun i j => a j i) y x := by rw [Q, sum_comm]; sc; sc; ring
lemma Q_dot : Q n a x y = dot n x fun i => dot n (a i) y := by simp only [Q, dot, mul_sum, mul_assoc]
lemma Q_bil {V : Type*} [AddCommGroup V] [Module ℝ V] (B : V →ₗ[ℝ] V →ₗ[ℝ] ℝ) (u v : ℕ → V) :
    Q n (fun i j => B (u i) (v j)) x y = B (∑ i ∈ range n, x i • u i) (∑ i ∈ range n, y i • v i) := by
  rw [LinearMap.map_sum₂]; sc; rw [map_sum]; sc; simp; /-> x✝² : x✝³ ∈ range n;  x✝ : x✝¹ ∈ range n  ⊢ x x✝³ * (B (u x✝³)) (v x✝¹) * y x✝¹ = y x✝¹ * (x x✝³ * (B (u x✝³)) (v x✝¹)) -/ ring
lemma dot_comb (m : ℕ) (u : ℕ → ℕ → ℝ) : dot n (fun i => ∑ r ∈ range m, x r * u r i) y = dot m x fun r => dot n (u r) y := by
  simp only [dot, sum_mul, mul_sum, mul_assoc]; /-> ⊢ ∑ x_1 ∈ range n, ∑ x_2 ∈ range m, x x_2 * (u x_2 x_1 * y x_1) = ∑ i ∈ range m, ∑ i_1 ∈ range n, x i * (u i i_1 * y i_1) -/ exact sum_comm
lemma Q_comb (m : ℕ) (u v : ℕ → ℕ → ℝ) : Q n a (fun i => ∑ r ∈ range m, x r * u r i) (fun i => ∑ r ∈ range m, y r * v r i) =
    Q m (fun r s => Q n a (u r) (v s)) x y := by
  rw [Q_dot, dot_comb, Q_dot]; congr 1; ext r
  --> r : ℕ
  --> ⊢ (dot n (u r) fun i => dot n (a i) fun i => ∑ r ∈ range m, y r * v r i) = dot m (fun s => Q n a (u r) (v s)) y
  rw [← Q_dot, Q_tr, Q_dot, dot_comb, dot_comm]; congr 1; ext s; /-> s : ℕ  ⊢ (dot n (v s) fun i => dot n (fun j => a j i) (u r)) = Q n a (u r) (v s) -/ rw [← Q_dot, Q_tr]
lemma Q_wt {e H : ℝ} (w : ℕ → ℝ) (hw : ∀ i, 0 < w i) (he : 0 ≤ e) (hH : ∑ i ∈ range n, 1 / w i ≤ H)
    (h : ∀ i, i < n → ∀ j, j < n → |a i j - b i j| ≤ e) (x) : |Q n a x x - Q n b x x| ≤ Q n (fun i j => dg i j (e * H * w i)) x x := by
  have c : (∑ i ∈ range n, |x i|)^2 ≤ (∑ i ∈ range n, 1 / w i) * ∑ i ∈ range n, w i * (x i * x i) :=
    sum_sq_le_sum_mul_sum_of_sq_le_mul _ (fun i _ => (one_div_pos.2 (hw i)).le) (fun i _ => mul_nonneg (hw i).le (mul_self_nonneg _))
      fun i _ => by have := hw i; rw [sq_abs]; apply le_of_eq; /-> i : ℕ;  x✝ : i ∈ range n;  this : 0 < w i  ⊢ x i ^ 2 = 1 / w i * (w i * (x i * x i)) -/ field_simp
  rw [← Q_sub, Q_dgf]
  --> ⊢ |Q n (fun i j => a i j - b i j) x x| ≤ ∑ i ∈ range n, e * H * w i * (x i * x i)
  calc _ ≤ ∑ i ∈ range n, ∑ j ∈ range n, |x i| * e * |x j| := (abs_sum_le_sum_abs ..).trans (sle fun i hi => (abs_sum_le_sum_abs ..).trans (sle fun j hj => by
        --> i : ℕ;  hi : i < n;  j : ℕ;  hj : j < n
        --> ⊢ |x i * (fun i j => a i j - b i j) i j * x j| ≤ |x i| * e * |x j|
        rw [abs_mul, abs_mul]; gcongr; /-> ⊢ |(fun i j => a i j - b i j) i j| ≤ e -/ exact h i hi j hj))
    _ = e * (∑ i ∈ range n, |x i|)^2 := by simp only [← mul_sum, ← sum_mul]; /-> ⊢ (∑ i ∈ range n, |x i|) * e * ∑ i ∈ range n, |x i| = e * (∑ i ∈ range n, |x i|) ^ 2 -/ ring
    _ ≤ e * (H * ∑ i ∈ range n, w i * (x i * x i)) := mul_le_mul_of_nonneg_left (c.trans (mul_le_mul_of_nonneg_right hH
        (sum_nonneg fun i _ => mul_nonneg (hw i).le (mul_self_nonneg _)))) he
    _ = _ := by simp only [mul_sum, mul_assoc]
lemma Q_near {e : ℝ} {N : ℕ} (hN : n ≤ N) (h : ∀ i, i < n → ∀ j, j < n → |a i j - b i j| ≤ e) (x) (he : 0 ≤ e := by norm_num) :
    |Q n a x x - Q n b x x| ≤ e * N * dot n x x := by
  simpa only [Q_dg, mul_one] using Q_wt (H := N) (fun _ => 1) (by simp) he (by simpa) h x
lemma Q_harm [HF] {e : ℝ} (hN : n ≤ 3000) (h : ∀ i, i < n → ∀ j, j < n → |a i j - b i j| ≤ e) (x) (he : 0 ≤ e := by norm_num) :
    |Q n a x x - Q n b x x| ≤ Q n (fun i j => dg i j (e * 9 * (i+1))) x x :=
  Q_wt (fun i => i + 1) (fun i => by positivity) he ((sum_le_sum_of_subset_of_nonneg (range_mono (by omega)) fun i _ _ => by positivity).trans f_harm) h x
lemma Q_tri (h : ∀ i, i < n → ∀ j, j < n → a i j = a j i) : Q n (fun i j => if j < i then 2 * a i j else if j = i then a i j else 0) x x = Q n a x x := by
  have : Q n (fun i j => (if j < i then 2 * a i j else if j = i then a i j else 0) + (if i < j then 2 * a j i else if i = j then a j i else 0)) x x = Q n (fun i j => 2 * a i j) x x :=
    Q_congr fun i hi j hj => by rw [h i hi j hj]; /-> i : ℕ;  hi : i < n;  j : ℕ;  hj : j < n  ⊢ ((if j < i then 2 * a j i else if j = i then a j i else 0) + if i < j then 2 * a j i else if i = j then a j i else 0) = 2 * a j i -/ split_ifs <;> first | omega | ring1
  rw [Q_add, Q_mul, Q_tr (a := fun i j => if i < j then _ else _)] at this; /-> this : Q n (fun i j => if j < i then 2 * a i j else if j = i then a i j else 0) x x + Q n (fun i j => if j < i then 2 * a i j else if j = i then a i j else 0) x x = 2 * Q n a x x -/ linarith
end
lemma qz_spec (x : ℝ) (k lo : ℕ) : (qz x k (2^k/2) lo = lo ∨ (qz x k (2^k/2) lo : ℝ) ≤ x) ∧ (qz x k (2^k/2) lo + 1 = lo + 2^k ∨ x < qz x k (2^k/2) lo + 1) := by
  induction k generalizing lo with
  --> ⊢ (qz x 0 (2 ^ 0 / 2) lo = lo ∨ ↑(qz x 0 (2 ^ 0 / 2) lo) ≤ x) ∧ (qz x 0 (2 ^ 0 / 2) lo + 1 = lo + 2 ^ 0 ∨ x < ↑(qz x 0 (2 ^ 0 / 2) lo) + 1)
  | zero => rw [qz]; simp
  | succ k ih =>
    --> ih : ∀ (lo : ℕ), (qz x k (2 ^ k / 2) lo = lo ∨ ↑(qz x k (2 ^ k / 2) lo) ≤ x) ∧ (qz x k (2 ^ k / 2) lo + 1 = lo + 2 ^ k ∨ x < ↑(qz x k (2 ^ k / 2) lo) + 1)
    --> ⊢ (qz x (k + 1) (2 ^ (k + 1) / 2) lo = lo ∨ ↑(qz x (k + 1) (2 ^ (k + 1) / 2) lo) ≤ x) ∧ (qz x (k + 1) (2 ^ (k + 1) / 2) lo + 1 = lo + 2 ^ (k + 1) ∨ x < ↑(qz x (k + 1) (2 ^ (k + 1) / 2) lo) + 1)
    rw [qz, if_neg (by omega), show 2^(k+1)/2 = 2^k by omega, Nat.add_sub_cancel]
    --> ⊢ (qz x k (2 ^ k / 2) (if ↑(lo + 2 ^ k) ≤ x then lo + 2 ^ k else lo) = lo ∨ ↑(qz x k (2 ^ k / 2) (if ↑(lo + 2 ^ k) ≤ x then lo + 2 ^ k else lo)) ≤ x) ∧ (qz x k (2 ^ k / 2) (if ↑(lo + 2 ^ k) ≤ x then lo + 2 ^ k else lo) + 1 = lo + 2 ^ (k + 1) ∨ x < ↑(qz x k (2 ^ k / 2) (if ↑(lo + 2 ^ k) ≤ x then lo + 2 ^ k else lo)) + 1)
    split_ifs with h
    --> h : ↑(lo + 2 ^ k) ≤ x
    --> ⊢ (qz x k (2 ^ k / 2) (lo + 2 ^ k) = lo ∨ ↑(qz x k (2 ^ k / 2) (lo + 2 ^ k)) ≤ x) ∧ (qz x k (2 ^ k / 2) (lo + 2 ^ k) + 1 = lo + 2 ^ (k + 1) ∨ x < ↑(qz x k (2 ^ k / 2) (lo + 2 ^ k)) + 1)
    · obtain ⟨a, b⟩ := ih (lo + 2^k)
      --> a : qz x k (2 ^ k / 2) (lo + 2 ^ k) = lo + 2 ^ k ∨ ↑(qz x k (2 ^ k / 2) (lo + 2 ^ k)) ≤ x
      --> b : qz x k (2 ^ k / 2) (lo + 2 ^ k) + 1 = lo + 2 ^ k + 2 ^ k ∨ x < ↑(qz x k (2 ^ k / 2) (lo + 2 ^ k)) + 1
      exact ⟨.inr (a.elim (fun e => by rwa [e]) id), b.imp (by omega) id⟩
    --> h : ¬↑(lo + 2 ^ k) ≤ x
    --> ⊢ (qz x k (2 ^ k / 2) lo = lo ∨ ↑(qz x k (2 ^ k / 2) lo) ≤ x) ∧ (qz x k (2 ^ k / 2) lo + 1 = lo + 2 ^ (k + 1) ∨ x < ↑(qz x k (2 ^ k / 2) lo) + 1)
    · obtain ⟨a, b⟩ := ih lo
      --> a : qz x k (2 ^ k / 2) lo = lo ∨ ↑(qz x k (2 ^ k / 2) lo) ≤ x
      --> b : qz x k (2 ^ k / 2) lo + 1 = lo + 2 ^ k ∨ x < ↑(qz x k (2 ^ k / 2) lo) + 1
      exact ⟨a, .inr (b.elim (fun e => by rw [← e] at h; simpa using h) id)⟩
lemma quant_spec {x : ℝ} (h0 : 0 < quant x) (h1 : quant x < 4294967295) : |(quant x : ℝ) - x| ≤ 1/2 := by
  have := qz_spec (x + 0.5) 32 0
  --> this : (qz (x + 0.5) 32 (2 ^ 32 / 2) 0 = 0 ∨ ↑(qz (x + 0.5) 32 (2 ^ 32 / 2) 0) ≤ x + 0.5) ∧ (qz (x + 0.5) 32 (2 ^ 32 / 2) 0 + 1 = 0 + 2 ^ 32 ∨ x + 0.5 < ↑(qz (x + 0.5) 32 (2 ^ 32 / 2) 0) + 1)
  rw [show 2^32/2 = 2147483648 by norm_num, ← quant] at this
  --> this : (quant x = 0 ∨ ↑(quant x) ≤ x + 0.5) ∧ (quant x + 1 = 0 + 2 ^ 32 ∨ x + 0.5 < ↑(quant x) + 1)
  have a := this.1.resolve_left (by omega); have b := this.2.resolve_left (by omega)
  --> a : ↑(quant x) ≤ x + 0.5;  b : x + 0.5 < ↑(quant x) + 1
  rw [abs_le]; /-> ⊢ -(1 / 2) ≤ ↑(quant x) - x ∧ ↑(quant x) - x ≤ 1 / 2 -/ constructor <;> linarith
lemma sgn_eq (k : ℕ) : sgn k = (-1)^k := by
  rw [neg_one_pow_eq_pow_mod_two, sgn]; rcases Nat.mod_two_eq_zero_or_one k with h | h <;> simp [h]
lemma sqr_eq (x : ℝ) : sqr x = x^2 := (sq x).symm

-- Gaussian integrals
structure HI {α E : Type*} [MeasureSpace α] [NormedAddCommGroup E] [NormedSpace ℝ E] (f : α → E) (v : E) : Prop where
  int : Integrable f
  eq : ∫ x, f x = v
section
variable {α β E 𝕜 : Type*} [MeasureSpace α] [MeasureSpace β] [NormedAddCommGroup E] [NormedSpace ℝ E] [RCLike 𝕜]
lemma HI.congr {f g : α → E} {v w : E} (h : HI f v) (h1 : ∀ x, g x = f x) (h2 : w = v) : HI g w := by
  rwa [funext h1, h2]
lemma HI.add {f g : α → E} {v w : E} (h : HI f v) (k : HI g w) : HI (fun x => f x + g x) (v + w) :=
  ⟨h.int.add k.int, by rw [integral_add h.int k.int, h.eq, k.eq]⟩
lemma HI.sub {f g : α → E} {v w : E} (h : HI f v) (k : HI g w) : HI (fun x => f x - g x) (v - w) :=
  ⟨h.int.sub k.int, by rw [integral_sub h.int k.int, h.eq, k.eq]⟩
lemma HI.sum {ι : Type*} (s : Finset ι) {f : ι → α → E} {v : ι → E} (h : ∀ i ∈ s, HI (f i) (v i)) :
    HI (fun x => ∑ i ∈ s, f i x) (∑ i ∈ s, v i) :=
  ⟨integrable_finset_sum _ fun i hi => (h i hi).int, by
    --> ⊢ ∫ (x : α), ∑ i ∈ s, f i x = ∑ i ∈ s, v i
    rw [integral_finset_sum _ fun i hi => (h i hi).int]; /-> ⊢ ∑ i ∈ s, ∫ (a : α), f i a = ∑ i ∈ s, v i -/ exact sum_congr rfl fun i hi => (h i hi).eq⟩
lemma HI.cmul {f : α → 𝕜} {v : 𝕜} (h : HI f v) (c : 𝕜) : HI (fun x => c * f x) (c * v) :=
  ⟨h.int.const_mul c, by rw [integral_const_mul, h.eq]⟩
lemma HI.ofReal {f : α → ℝ} {v : ℝ} (h : HI f v) : HI (fun x => (f x : ℂ)) (v : ℂ) :=
  ⟨h.int.ofReal, by rw [← h.eq]; /-> ⊢ ∫ (x : α), ↑(f x) = ↑(∫ (x : α), f x) -/ exact integral_ofReal⟩
lemma HI.re {f : α → ℂ} {v : ℂ} (h : HI f v) : HI (fun x => (f x).re) v.re :=
  ⟨h.int.re, by rw [← h.eq]; exact integral_re h.int⟩
lemma HI.im {f : α → ℂ} {v : ℂ} (h : HI f v) : HI (fun x => (f x).im) v.im :=
  ⟨h.int.im, by rw [← h.eq]; /-> ⊢ ∫ (x : α), (f x).im = (∫ (x : α), f x).im -/ exact integral_im h.int⟩
lemma hi {f : α → E} (h : Integrable f) : HI f (∫ x, f x) := ⟨h, rfl⟩
lemma HI.le_ae {f g : α → ℝ} {v w : ℝ} (h : HI f v) (k : HI g w) (l : ∀ᵐ x, f x ≤ g x) : v ≤ w := by
  rw [← h.eq, ← k.eq]; exact integral_mono_ae h.int k.int l
lemma HI.le {f g : α → ℝ} {v w : ℝ} (h : HI f v) (k : HI g w) (l : ∀ x, f x ≤ g x) : v ≤ w :=
  h.le_ae k (.of_forall l)
lemma HI.uniq {f g : α → E} {v w : E} (h : HI f v) (k : HI g w) (l : ∀ x, f x = g x) : v = w := by
  rw [← h.eq, ← k.eq]; /-> ⊢ ∫ (x : α), f x = ∫ (x : α), g x -/ simp only [l]
lemma HI.comp {f : β → E} {v : E} (h : HI f v) {e : α → β} (he : MeasurePreserving e volume volume) :
    HI (fun x => f (e x)) v :=
  ⟨he.integrable_comp_of_integrable h.int, by
    --> ⊢ ∫ (x : α), f (e x) = v
    rw [← integral_map he.aemeasurable (by rw [he.map_eq]; exact h.int.1), he.map_eq, h.eq]⟩
variable [SigmaFinite (volume : Measure α)] [SigmaFinite (volume : Measure β)]
lemma HI.pmul {f : α → 𝕜} {g : β → 𝕜} {v w : 𝕜} (h : HI f v) (k : HI g w) :
    HI (fun p : α × β => f p.1 * g p.2) (v * w) :=
  ⟨h.int.mul_prod k.int, by rw [← h.eq, ← k.eq]; /-> ⊢ ∫ (x : α × β), f x.1 * g x.2 = (∫ (x : α), f x) * ∫ (x : β), g x -/ exact integral_prod_mul f g⟩
lemma HI.ton {k h : α → ℝ} {g : α → β → ℝ} {v : ℝ} (hm : Measurable fun p : α × β => k p.1 * g p.1 p.2)
    (h0 : ∀ x y, 0 ≤ g x y) (h1 : ∀ x, HI (g x) (h x)) (h2 : HI (fun x => k x * h x) v) :
    HI (fun p : α × β => k p.1 * g p.1 p.2) v := by
  have i : Integrable (fun p : α × β => k p.1 * g p.1 p.2) (volume.prod volume) := by
    refine (integrable_prod_iff hm.aestronglyMeasurable).2 ⟨.of_forall fun x => (h1 x).int.const_mul (k x), ?_⟩
    --> ⊢ Integrable (fun x => ∫ (y : β), ‖k (x, y).1 * g (x, y).1 (x, y).2‖) volume
    refine h2.int.norm.congr (.of_forall fun x => ?_)
    --> x : α  ⊢ (fun a => ‖k a * h a‖) x = (fun x => ∫ (y : β), ‖k (x, y).1 * g (x, y).1 (x, y).2‖) x
    have : 0 ≤ h x := (h1 x).eq ▸ integral_nonneg (h0 x)
    simp [abs_of_nonneg (h0 _ _), integral_const_mul, (h1 x).eq, abs_of_nonneg this]
  exact ⟨i, by rw [Measure.volume_eq_prod, integral_prod _ i]; /-> ⊢ ∫ (x : α) (y : β), k (x, y).1 * g (x, y).1 (x, y).2 = v -/ simp only [integral_const_mul, (h1 _).eq, h2.eq]⟩
end
lemma int3 (f g h : ℝ → ℝ) : ∫ x : Space, f (x 0) * g (x 1) * h (x 2) = (∫ x, f x) * (∫ x, g x) * ∫ x, h x := by
  have := integral_fintype_prod_volume_eq_prod (![f, g, h])
  rw [← (PiLp.volume_preserving_toLp (Fin 3)).integral_comp (MeasurableEquiv.toLp 2 _).measurableEmbedding]
  simpa [Fin.prod_univ_three] using this
lemma HI.three {f g h : ℝ → ℝ} {u v w : ℝ} (a : HI f u) (b : HI g v) (c : HI h w) :
    HI (fun x : Space => f (x 0) * g (x 1) * h (x 2)) (u * v * w) := by
  refine ⟨?_, by rw [int3, a.eq, b.eq, c.eq]⟩
  --> ⊢ Integrable (fun x => f (x.ofLp 0) * g (x.ofLp 1) * h (x.ofLp 2)) volume
  have := Integrable.fintype_prod (f := ![f, g, h]) (μ := fun _ => volume) (by
    --> ⊢ ∀ (i : Fin (Nat.succ 0).succ.succ), Integrable (![f, g, h] i) volume
    intro i; fin_cases i; /-> ⊢ Integrable (![f, g, h] ((fun i => i) ⟨0, ⋯⟩)) volume -/ exacts [a.int, b.int, c.int])
  --> this : Integrable (fun x => ∏ i, ![f, g, h] i (x i)) (Measure.pi fun x => volume)
  simpa [Fin.prod_univ_three, Function.comp_def] using (PiLp.volume_preserving_ofLp (Fin 3)).integrable_comp_of_integrable this
lemma nsq (x : Space) : ‖x‖ ^ 2 = x 0 ^ 2 + x 1 ^ 2 + x 2 ^ 2 := by
  simp [EuclideanSpace.norm_sq_eq, Fin.sum_univ_three]
def g1 (a X x : ℝ) : ℝ := Real.exp (-a * (x - X) ^ 2)
def gs (a : ℝ) (A x : Space) : ℝ := Real.exp (-a * ‖x - A‖ ^ 2)
def mx (t : ℝ) (A B : Space) : Space := A + t • (B - A)
lemma gs_pos (a A x) : 0 < gs a A x := Real.exp_pos _
@[fun_prop] lemma gs_cont (a A) : Continuous (gs a A) := by unfold gs; fun_prop
@[fun_prop] lemma g1_cont (a A) : Continuous (g1 a A) := by unfold g1; fun_prop
lemma gs_eq (a A x) : gs a A x = g1 a (A 0) (x 0) * g1 a (A 1) (x 1) * g1 a (A 2) (x 2) := by
  simp only [gs, g1, nsq, ← Real.exp_add, PiLp.sub_apply]; congr 1; ring
lemma g1_mul {a b : ℝ} (h : 0 < a + b) (X Y x) :
    g1 a X x * g1 b Y x = Real.exp (-(a*b/(a+b)) * (X-Y)^2) * g1 (a+b) ((a*X+b*Y)/(a+b)) x := by
  simp only [g1, ← Real.exp_add]; congr 1; field_simp; ring
lemma gs_mul {a b : ℝ} (h : 0 < a + b) (A B x) :
    gs a A x * gs b B x = gs (a*b/(a+b)) B A * gs (a+b) (mx (b/(a+b)) A B) x := by
  simp only [gs, mx, ← Real.exp_add, nsq, PiLp.sub_apply, PiLp.add_apply, PiLp.smul_apply, smul_eq_mul]
  congr 1; field_simp; ring
lemma quartic {p : ℝ} (hp : 0 < p) (P c0 c1 c2 c3 c4 : ℝ) :
    HI (fun x => (c0 + c1*(x-P) + c2*(x-P)^2 + c3*(x-P)^3 + c4*(x-P)^4) * g1 p P x)
      (√(Real.pi/p) * (c0 + c2/(2*p) + 3*c4/(4*p^2))) := by
  have I (n : ℕ) : Integrable fun x : ℝ => x ^ n * Real.exp (-p * x ^ 2) := by
    simpa using integrable_rpow_mul_exp_neg_mul_sq hp (s := n) (by linarith [n.cast_nonneg (α := ℝ)])
  have D (n : ℕ) : HI (fun x : ℝ => n * (x ^ (n-1) * Real.exp (-p * x ^ 2)) - 2 * p * (x ^ (n+1) * Real.exp (-p * x ^ 2))) 0 := by
    have i := ((I (n-1)).const_mul n).sub ((I (n+1)).const_mul (2*p))
    --> i : Integrable ((fun x => ↑n * (x ^ (n - 1) * Real.exp (-p * x ^ 2))) - fun x => 2 * p * (x ^ (n + 1) * Real.exp (-p * x ^ 2))) volume
    refine ⟨i, integral_eq_zero_of_hasDerivAt_of_integrable (fun x => ?_) i (I n)⟩
    --> x : ℝ  ⊢ HasDerivAt (fun x => x ^ n * Real.exp (-p * x ^ 2)) (… - …) x
    exact ((hasDerivAt_pow n x).mul ((hasDerivAt_pow 2 x).const_mul (-p)).exp).congr_deriv (by simp; /-> ⊢ ↑n * x ^ (n - 1) * Real.exp (-(p * x ^ 2)) + -(x ^ n * (Real.exp (-(p * x ^ 2)) * (p * (2 * x)))) = ↑n * (x ^ (n - 1) * Real.exp (-(p * x ^ 2))) - 2 * p * (x ^ (n + 1) * Real.exp (-(p * x ^ 2))) -/ ring)
  have Z : HI (fun x : ℝ => Real.exp (-p * x ^ 2)) (√(Real.pi/p)) := ⟨integrable_exp_neg_mul_sq hp, integral_gaussian p⟩
  refine ((((((Z.cmul (c0 + c2/(2*p) + 3*c4/(4*p^2))).sub ((D 0).cmul (c1/(2*p)+c3/(2*p^2)))).sub
    ((D 1).cmul (c2/(2*p) + 3*c4/(4*p^2)))).sub ((D 2).cmul (c3/(2*p)))).sub ((D 3).cmul (c4/(2*p)))).comp
    (measurePreserving_sub_right volume P)).congr (fun x => ?_) (by ring)
  --> x : ℝ  ⊢ (long)
  simp only [g1]; generalize Real.exp _ = e; norm_num; field_simp; /-> e : ℝ  ⊢ (c0 + c1 * (x - P) + (x - P) ^ 2 * c2 + (x - P) ^ 3 * c3 + (x - P) ^ 4 * c4) * e * 2 * p ^ 2 * 4 = e * (p * (c0 * 2 * p + c2) * 4 + c4 * 2 * 3 + (x - P) * 2 * p * 4 * (c1 * p + c3) - (c2 * p * 4 + c4 * 2 * 3) * (1 - (x - P) ^ 2 * 2 * p) - (x - P) * c3 * 2 * p * 4 * (1 - (x - P) ^ 2 * p) - (x - P) ^ 2 * c4 * p * 4 * (3 - (x - P) ^ 2 * 2 * p)) -/ ring
lemma g1_hi {p : ℝ} (hp : 0 < p) (P) : HI (g1 p P) (√(Real.pi/p)) :=
  (quartic hp P 1 0 0 0 0).congr (by simp) (by simp)
def gd (n : ℕ) (a X x : ℝ) : ℝ := (1 - n + n * (4*a^2*(x-X)^2 - 2*a)) * g1 a X x
lemma gd_hi {a b : ℝ} (ha : 0 < a) (hb : 0 < b) {n m : ℕ} (hn : n ≤ 1) (hm : m ≤ 1) (X Y) :
    HI (fun x => gd n a X x * gd m b Y x) (ov1 (n+m) a X b Y) := by
  have h := add_pos ha hb
  --> h : 0 < a + b
  have K (u0 u1 u2 v0 v1 v2 : ℝ) := (quartic h ((a*X+b*Y)/(a+b)) (u0*v0) (u0*v1+u1*v0) (u0*v2+u1*v1+u2*v0) (u1*v2+u2*v1) (u2*v2)).cmul
    (Real.exp (-(a*b/(a+b)) * (X-Y)^2))
  refine (K (1-n+n*(4*a^2*((a*X+b*Y)/(a+b)-X)^2-2*a)) (n*8*a^2*((a*X+b*Y)/(a+b)-X)) (n*4*a^2)
    (1-m+m*(4*b^2*((a*X+b*Y)/(a+b)-Y)^2-2*b)) (m*8*b^2*((a*X+b*Y)/(a+b)-Y)) (m*4*b^2)).congr (fun x => ?_) ?_
  --> x : ℝ  ⊢ (long)
  · unfold gd; rw [mul_mul_mul_comm, g1_mul h]; generalize Real.exp _ = e; generalize (a*X+b*Y)/(a+b) = P; /-> e P : ℝ  ⊢ (long) -/ ring
  · simp only [ov1, sqr, cPi, ← sq, neg_mul]; generalize Real.exp _ = e; generalize √(Real.pi/(a+b)) = s
    --> e s : ℝ  ⊢ (long)
    interval_cases n <;> interval_cases m <;> simp only [pol] <;> norm_num <;> field_simp <;> ring
lemma p15_eq {x : ℝ} (h : 0 ≤ x) : p15 x = √x * √x * √x := by rw [p15, Real.mul_self_sqrt h]
lemma p15_mul {x : ℝ} (h : 0 ≤ x) (y) : p15 x * p15 y = p15 (x*y) := by simp only [p15, Real.sqrt_mul h]; ring
lemma gs_hi {p : ℝ} (hp : 0 < p) (P) : HI (gs p P) (p15 (Real.pi/p)) :=
  ((g1_hi hp _).three (g1_hi hp _) (g1_hi hp _)).congr (gs_eq p P) (p15_eq (by positivity))
lemma gs_mom {p : ℝ} (hp : 0 < p) (P A) : HI (fun x => ‖x - A‖^2 * gs p P x) (p15 (Real.pi/p) * (‖P-A‖^2 + 3/(2*p))) := by
  have q (d) := quartic hp (P d) ((P d - A d)^2) (2*(P d - A d)) 1 0 0
  --> q : ∀ (d : Fin 3), HI (fun x => ((P.ofLp d - A.ofLp d) ^ 2 + 2 * (P.ofLp d - A.ofLp d) * (x - P.ofLp d) + 1 * (x - P.ofLp d) ^ 2 + 0 * (x - P.ofLp d) ^ 3 + 0 * (x - P.ofLp d) ^ 4) * g1 p (P.ofLp d) x) (√(Real.pi / p) * ((P.ofLp d - A.ofLp d) ^ 2 + 1 / (2 * p) + 3 * 0 / (4 * p ^ 2)))
  have z (d) := g1_hi hp (P d)
  --> z : ∀ (d : Fin 3), HI (g1 p (P.ofLp d)) √(Real.pi / p)
  refine ((((q 0).three (z 1) (z 2)).add ((z 0).three (q 1) (z 2))).add ((z 0).three (z 1) (q 2))).congr (fun x => ?_) ?_
  --> x : Space  ⊢ (long)
  · simp only [gs_eq, nsq, PiLp.sub_apply]; ring
  --> ⊢ p15 (Real.pi / p) * (‖P - A‖ ^ 2 + 3 / (2 * p)) = √(Real.pi / p) * ((P.ofLp 0 - A.ofLp 0) ^ 2 + 1 / (2 * p) + 3 * 0 / (4 * p ^ 2)) * √(Real.pi / p) * √(Real.pi / p) + √(Real.pi / p) * (√(Real.pi / p) * ((P.ofLp 1 - A.ofLp 1) ^ 2 + 1 / (2 * p) + 3 * 0 / (4 * p ^ 2))) * √(Real.pi / p) + √(Real.pi / p) * √(Real.pi / p) * (√(Real.pi / p) * ((P.ofLp 2 - A.ofLp 2) ^ 2 + 1 / (2 * p) + 3 * 0 / (4 * p ^ 2)))
  · rw [p15_eq (by positivity)]; simp only [nsq, PiLp.sub_apply]; /-> ⊢ √(Real.pi / p) * √(Real.pi / p) * √(Real.pi / p) * ((P.ofLp 0 - A.ofLp 0) ^ 2 + (P.ofLp 1 - A.ofLp 1) ^ 2 + (P.ofLp 2 - A.ofLp 2) ^ 2 + 3 / (2 * p)) = … -/ ring
lemma hov0 (a b : ℝ) (A B : Space) : hov 0 a b (‖A-B‖^2) = gs (a*b/(a+b)) B A * p15 (Real.pi/(a+b)) := by
  simp only [hov, gs, cPi, mul_zero, zero_mul, add_zero]; /-> ⊢ p15 (Real.pi / (a + b)) * Real.exp (-(a * b / (a + b)) * ‖A - B‖ ^ 2) = Real.exp (-(a * b / (a + b)) * ‖A - B‖ ^ 2) * p15 (Real.pi / (a + b)) -/ ring
lemma gg_hi {a b : ℝ} (h : 0 < a + b) (A B) : HI (fun x => gs a A x * gs b B x) (hov 0 a b (‖A-B‖^2)) :=
  ((gs_hi h _).cmul _).congr (gs_mul h A B) (hov0 ..)
lemma coul_gen {f : Space → ℝ} {h : ℝ → ℝ} {m : ℝ} (hm : 0 < m) (hf : Continuous f) (h0 : ∀ x, 0 ≤ f x) (hh : Continuous h)
    (H : ∀ t w : ℝ, 0 < w → m + t^2 = w^2 → HI (fun x => f x * gs (t^2) 0 x) (h (t/w) * (m/w^3))) :
    HI (fun x => f x / ‖x‖) (2 / √Real.pi * ∫ u in (0:ℝ)..1, h u) := by
  have H' (t : ℝ) := H t (√(m+t^2)) (by positivity) (Real.sq_sqrt (by positivity)).symm
  --> H' : ∀ (t : ℝ), HI (fun x => f x * gs (t ^ 2) 0 x) (h (t / √(m + t ^ 2)) * (m / √(m + t ^ 2) ^ 3))
  have D (t : ℝ) : HasDerivAt (fun t => ∫ u in (0:ℝ)..(t/√(m+t^2)), h u) (h (t/√(m+t^2)) * (m/√(m+t^2)^3)) t := by
    have p : 0 < m + t^2 := by positivity
    refine (hh.integral_hasStrictDerivAt 0 _).hasDerivAt.comp t (h := fun t => t/√(m+t^2)) ?_
    --> ⊢ HasDerivAt (fun t => t / √(m + t ^ 2)) (m / √(m + t ^ 2) ^ 3) t
    refine ((hasDerivAt_id' t).div (((hasDerivAt_pow 2 t).const_add m).sqrt p.ne') (by positivity)).congr_deriv ?_
    --> ⊢ (1 * √(m + t ^ 2) - t * (↑2 * t ^ (2 - 1) / (2 * √(m + t ^ 2)))) / √(m + t ^ 2) ^ 2 = m / √(m + t ^ 2) ^ 3
    have := Real.sq_sqrt p.le
    --> this : √(m + t ^ 2) ^ 2 = m + t ^ 2
    norm_num; field_simp; /-> ⊢ √(m + t ^ 2) ^ 2 - t ^ 2 = m -/ linarith
  have L : Tendsto (fun t => ∫ u in (0:ℝ)..(t/√(m+t^2)), h u) atTop (𝓝 (∫ u in (0:ℝ)..1, h u)) := by
    refine (hh.integral_hasStrictDerivAt 0 1).hasDerivAt.continuousAt.tendsto.comp (f := fun t => t/√(m+t^2)) ?_
    --> ⊢ Tendsto (fun t => t / √(m + t ^ 2)) atTop (𝓝 1)
    have : Tendsto (fun t : ℝ => √(1 - m/(m+t^2))) atTop (𝓝 (√(1-0))) :=
      ((tendsto_const_nhds.div_atTop (tendsto_atTop_add_const_left _ m (tendsto_pow_atTop two_ne_zero))).const_sub 1).sqrt
    rw [sub_zero, Real.sqrt_one] at this
    --> this : Tendsto (fun t => √(1 - m / (m + t ^ 2))) atTop (𝓝 1)
    refine this.congr' ?_
    --> ⊢ (fun t => √(1 - m / (m + t ^ 2))) =ᶠ[atTop] fun t => t / √(m + t ^ 2)
    filter_upwards [eventually_ge_atTop 0] with t ht
    --> t : ℝ;  ht : 0 ≤ t  ⊢ √(1 - m / (m + t ^ 2)) = t / √(m + t ^ 2)
    rw [show 1 - m/(m+t^2) = t^2/(m+t^2) by field_simp; ring, Real.sqrt_div (sq_nonneg t), Real.sqrt_sq ht]
  have n0 (t : ℝ) (x) : 0 ≤ f x * gs (t^2) 0 x := mul_nonneg (h0 x) (gs_pos ..).le
  have N (t : ℝ) : 0 ≤ h (t/√(m+t^2)) * (m/√(m+t^2)^3) := (H' t).eq ▸ integral_nonneg (n0 t)
  have I := integrableOn_Ioi_deriv_of_nonneg' (a := 0) (fun t _ => D t) (fun t _ => N t) L
  --> I : IntegrableOn (fun t => h (t / √(m + t ^ 2)) * (m / √(m + t ^ 2) ^ 3)) (Set.Ioi 0) volume
  have E := integral_Ioi_of_hasDerivAt_of_nonneg' (a := 0) (fun t _ => D t) (fun t _ => N t) L
  --> E : ∫ (x : ℝ) in Set.Ioi 0, h (x / √(m + x ^ 2)) * (m / √(m + x ^ 2) ^ 3) = (∫ (u : ℝ) in 0..1, h u) - ∫ (u : ℝ) in 0..0 / √(m + 0 ^ 2), h u
  have i : Integrable (Function.uncurry fun (t : ℝ) x => f x * gs (t^2) 0 x) ((volume.restrict (Set.Ioi 0)).prod volume) := by
    refine (integrable_prod_iff (Continuous.aestronglyMeasurable (by unfold gs; fun_prop))).2 ⟨.of_forall fun t => (H' t).int, ?_⟩
    --> ⊢ Integrable (fun x => ∫ (y : Space), ‖Function.uncurry (fun t x => f x * gs (t ^ 2) 0 x) (x, y)‖) (volume.restrict (Set.Ioi 0))
    simp only [Function.uncurry, Real.norm_of_nonneg (n0 _ _), (H' _).eq]; /-> ⊢ Integrable (fun x => h (x / √(m + x ^ 2)) * (m / √(m + x ^ 2) ^ 3)) (volume.restrict (Set.Ioi 0)) -/ exact I
  have S := integral_integral_swap i
  --> S : ∫ (x : ℝ) in Set.Ioi 0, ∫ (y : Space), f y * gs (x ^ 2) 0 y = ∫ (y : Space), ∫ (x : ℝ) in Set.Ioi 0, f y * gs (x ^ 2) 0 y
  simp only [(H' _).eq, E, zero_div, intervalIntegral.integral_same, sub_zero] at S
  --> S : ∫ (u : ℝ) in 0..1, h u = ∫ (y : Space), ∫ (x : ℝ) in Set.Ioi 0, f y * gs (x ^ 2) 0 y
  refine ((HI.mk i.integral_prod_right S.symm).cmul (2/√Real.pi)).congr (fun x => ?_) rfl
  --> x : Space
  --> ⊢ f x / ‖x‖ = 2 / √Real.pi * ∫ (x_1 : ℝ) in Set.Ioi 0, Function.uncurry (fun t x => f x * gs (t ^ 2) 0 x) (x_1, x)
  have : ∀ t : ℝ, gs (t^2) 0 x = Real.exp (-(‖x‖^2) * t^2) := fun t => by simp [gs, mul_comm]
  simp only [Function.uncurry, this, integral_const_mul, integral_gaussian_Ioi]
  --> ⊢ f x / ‖x‖ = 2 / √Real.pi * (f x * (√(Real.pi / ‖x‖ ^ 2) / 2))
  rw [Real.sqrt_div Real.pi_pos.le, Real.sqrt_sq (norm_nonneg _)]; /-> ⊢ f x / ‖x‖ = 2 / √Real.pi * (f x * (√Real.pi / ‖x‖ / 2)) -/ field_simp
lemma ff_eq (x : ℝ) : ff x = 2 / √Real.pi * ∫ u in (0:ℝ)..1, Real.exp (-x * u^2) := by
  unfold ff; split_ifs with h
  --> h : x < 1e-6  ⊢ 2 * cIs * boys 0 x = 2 / √Real.pi * ∫ (u : ℝ) in 0..1, Real.exp (-x * u ^ 2)
  · simp [boys, cIs, div_eq_mul_inv]
  --> h : ¬x < 1e-6  ⊢ erfq √x = 2 / √Real.pi * ∫ (u : ℝ) in 0..1, Real.exp (-x * u ^ 2)
  · have p : 0 < x := by linarith
    have := intervalIntegral.integral_comp_mul_left (fun t => Real.exp (-t^2)) (a := 0) (b := 1) (Real.sqrt_pos.2 p).ne'
    --> this : ∫ (x_1 : ℝ) in 0..1, Real.exp (-(√x * x_1) ^ 2) = (√x)⁻¹ • ∫ (x : ℝ) in √x * 0..√x * 1, Real.exp (-x ^ 2)
    simp only [mul_pow, Real.sq_sqrt p.le, mul_zero, mul_one, smul_eq_mul] at this
    --> this : ∫ (x_1 : ℝ) in 0..1, Real.exp (-(x * x_1 ^ 2)) = (√x)⁻¹ * ∫ (x : ℝ) in 0..√x, Real.exp (-x ^ 2)
    simp only [neg_mul, this, erfq, Numerics.erf]; ring
lemma p15_div {w : ℝ} (h : 0 < w) : p15 (Real.pi / w) = Real.pi * √Real.pi / (w * √w) := by
  rw [p15, Real.sqrt_div Real.pi_pos.le]; /-> ⊢ Real.pi / w * (√Real.pi / √w) = Real.pi * √Real.pi / (w * √w) -/ ring
lemma kerU_hi {m : ℝ} (hm : 0 < m) (D) : HI (fun x => 1 / ‖x‖ * gs m D x) (p15 (Real.pi/m) * (preU m * kerU (m * ‖D‖^2))) := by
  refine (coul_gen (f := gs m D) (h := fun u => Real.pi*√Real.pi/m * Real.exp (-(m*‖D‖^2) * u^2)) hm (by fun_prop)
    (fun x => (gs_pos ..).le) (by fun_prop) fun t w hw e => ?_).congr (fun x => by ring) ?_
  --> t w : ℝ;  hw : 0 < w;  e : m + t ^ 2 = w ^ 2
  --> ⊢ HI (fun x => gs m D x * gs (t ^ 2) 0 x) (Real.pi * √Real.pi / m * Real.exp (-(m * ‖D‖ ^ 2) * (t / w) ^ 2) * (m / w ^ 3))
  · refine (gg_hi (a := m) (b := t^2) (by positivity) D 0).congr (fun _ => rfl) ?_
    --> ⊢ Real.pi * √Real.pi / m * Real.exp (-(m * ‖D‖ ^ 2) * (t / w) ^ 2) * (m / w ^ 3) = hov 0 m (t ^ 2) (‖D - 0‖ ^ 2)
    rw [hov0, e, p15_div (by positivity), Real.sqrt_sq hw.le, gs, sub_zero]; /-> ⊢ … = Real.exp (-(m * t ^ 2 / w ^ 2) * ‖D‖ ^ 2) * (Real.pi * √Real.pi / (w ^ 2 * w)) -/ field_simp
  --> ⊢ p15 (Real.pi / m) * (preU m * kerU (m * ‖D‖ ^ 2)) = 2 / √Real.pi * ∫ (u : ℝ) in 0..1, Real.pi * √Real.pi / m * Real.exp (-(m * ‖D‖ ^ 2) * u ^ 2)
  · rw [intervalIntegral.integral_const_mul, kerU, ff_eq, preU, p15_div hm]; /-> ⊢ Real.pi * √Real.pi / (m * √m) * (√m * (2 / √Real.pi * ∫ (u : ℝ) in 0..1, Real.exp (-(m * ‖D‖ ^ 2) * u ^ 2))) = 2 / √Real.pi * (Real.pi * √Real.pi / m * ∫ (x : ℝ) in 0..1, Real.exp (-(m * ‖D‖ ^ 2) * x ^ 2)) -/ field_simp
lemma kerL_hi {m : ℝ} (hm : 0 < m) (D) : HI (fun x => ‖x‖ * gs m D x) (p15 (Real.pi/m) * (preL m * kerL (m * ‖D‖^2))) := by
  obtain ⟨X, hX⟩ : ∃ X, X = m * ‖D‖^2 := ⟨_, rfl⟩
  refine (coul_gen (f := fun x => ‖x‖^2 * gs m D x) (h := fun u => Real.pi*√Real.pi/m^2 *
    ((X+1/2) * Real.exp (-X * u^2) + (1-2*X*u^2+X*u^4-3/2*u^2) * Real.exp (-X * u^2))) hm (by fun_prop)
    (fun x => mul_nonneg (sq_nonneg _) (gs_pos ..).le) (by fun_prop) fun t w hw e => ?_).congr (fun x => ?_) ?_
  --> t w : ℝ;  hw : 0 < w;  e : m + t ^ 2 = w ^ 2
  --> ⊢ HI (fun x => ‖x‖ ^ 2 * gs m D x * gs (t ^ 2) 0 x) (Real.pi * √Real.pi / m ^ 2 * ((X + 1 / 2) * Real.exp (-X * (t / w) ^ 2) + (1 - 2 * X * (t / w) ^ 2 + X * (t / w) ^ 4 - 3 / 2 * (t / w) ^ 2) * Real.exp (-X * (t / w) ^ 2)) * (m / w ^ 3))
  · have p : 0 < m + t^2 := by positivity
    refine ((gs_mom p (mx (t^2/(m+t^2)) D 0) 0).cmul (gs (m*t^2/(m+t^2)) 0 D)).congr (fun x => by rw [mul_assoc, gs_mul p, sub_zero]; ring) ?_
    --> ⊢ … * (m / w ^ 3) = gs (m * t ^ 2 / (m + t ^ 2)) 0 D * (p15 (Real.pi / (m + t ^ 2)) * (‖mx (t ^ 2 / (m + t ^ 2)) D 0 - 0‖ ^ 2 + 3 / (2 * (m + t ^ 2))))
    have e1 : gs (m*t^2/w^2) 0 D = Real.exp (-X * (t/w)^2) := by rw [gs, hX, sub_zero]; congr 1; /-> ⊢ -(m * t ^ 2 / w ^ 2) * ‖D‖ ^ 2 = -(m * ‖D‖ ^ 2) * (t / w) ^ 2 -/ ring
    have e2 : ‖mx (t^2/w^2) D 0 - 0‖^2 = (1-t^2/w^2)^2 * ‖D‖^2 := by simp [nsq, mx]; /-> ⊢ (D.ofLp 0 + -(t ^ 2 / w ^ 2 * D.ofLp 0)) ^ 2 + (D.ofLp 1 + -(t ^ 2 / w ^ 2 * D.ofLp 1)) ^ 2 + (D.ofLp 2 + -(t ^ 2 / w ^ 2 * D.ofLp 2)) ^ 2 = (1 - t ^ 2 / w ^ 2) ^ 2 * (D.ofLp 0 ^ 2 + D.ofLp 1 ^ 2 + D.ofLp 2 ^ 2) -/ ring
    rw [e, e1, e2, p15_div (by positivity), Real.sqrt_sq hw.le]; generalize Real.exp _ = z
    --> z : ℝ
    --> ⊢ Real.pi * √Real.pi / m ^ 2 * ((X + 1 / 2) * z + … * z) * (m / w ^ 3) = z * (Real.pi * √Real.pi / (w ^ 2 * w) * ((1 - t ^ 2 / w ^ 2) ^ 2 * ‖D‖ ^ 2 + 3 / (2 * w ^ 2)))
    rw [show (t/w)^4 = (t^2/w^2)^2 by ring, div_pow t, show t^2 = w^2 - m by linarith, hX]; field_simp; /-> ⊢ z * ((m * ‖D‖ ^ 2 * 2 + 1) * w ^ 4 + (2 * (w ^ 2 * (w ^ 2 - m * ‖D‖ ^ 2 * 2 * (w ^ 2 - m)) + m * ‖D‖ ^ 2 * (w ^ 2 - m) ^ 2) - w ^ 2 * (w ^ 2 - m) * 3)) = m * z * (‖D‖ ^ 2 * 2 * (w ^ 2 - (w ^ 2 - m)) ^ 2 + w ^ 2 * 3) -/ ring
  --> x : Space  ⊢ ‖x‖ * gs m D x = ‖x‖ ^ 2 * gs m D x / ‖x‖
  · by_cases h : ‖x‖ = 0
    --> h : ‖x‖ = 0
    · simp [h]
    --> h : ¬‖x‖ = 0
    · field_simp
  --> ⊢ p15 (Real.pi / m) * (preL m * kerL (m * ‖D‖ ^ 2)) = 2 / √Real.pi * ∫ (u : ℝ) in 0..1, Real.pi * √Real.pi / m ^ 2 * ((X + 1 / 2) * Real.exp (-X * u ^ 2) + (1 - 2 * X * u ^ 2 + X * u ^ 4 - 3 / 2 * u ^ 2) * Real.exp (-X * u ^ 2))
  · have F : ∫ u in (0:ℝ)..1, (1-2*X*u^2+X*u^4-3/2*u^2) * Real.exp (-X * u^2) = Real.exp (-X) / 2 := by
      rw [intervalIntegral.integral_eq_sub_of_hasDerivAt (f := fun u => (u - u^3/2) * Real.exp (-X*u^2)) _ (Continuous.intervalIntegrable (by fun_prop) _ _)]
      --> ⊢ (1 - 1 ^ 3 / 2) * Real.exp (-X * 1 ^ 2) - (0 - 0 ^ 3 / 2) * Real.exp (-X * 0 ^ 2) = Real.exp (-X) / 2
      · norm_num; /-> ⊢ 1 / 2 * Real.exp (-X) = Real.exp (-X) / 2 -/ ring
      --> ⊢ ∀ x ∈ Set.uIcc 0 1, HasDerivAt (fun u => (u - u ^ 3 / 2) * Real.exp (-X * u ^ 2)) ((1 - 2 * X * x ^ 2 + X * x ^ 4 - 3 / 2 * x ^ 2) * Real.exp (-X * x ^ 2)) x
      · intro u _
        --> u : ℝ;  a✝ : u ∈ Set.uIcc 0 1
        --> ⊢ HasDerivAt … ((1 - 2 * X * u ^ 2 + X * u ^ 4 - 3 / 2 * u ^ 2) * Real.exp (-X * u ^ 2)) u
        exact (((hasDerivAt_id' u).sub ((hasDerivAt_pow 3 u).div_const 2)).mul ((hasDerivAt_pow 2 u).const_mul (-X)).exp).congr_deriv (by simp; /-> ⊢ (1 - 3 * u ^ 2 / 2) * Real.exp (-(X * u ^ 2)) + -((u - u ^ 3 / 2) * (Real.exp (-(X * u ^ 2)) * (X * (2 * u)))) = … * Real.exp (-(X * u ^ 2)) -/ ring)
    rw [intervalIntegral.integral_const_mul, intervalIntegral.integral_add (Continuous.intervalIntegrable (by fun_prop) _ _) (Continuous.intervalIntegrable (by fun_prop) _ _),
      F, intervalIntegral.integral_const_mul, ← hX, kerL, ff_eq, preL, p15_div hm, cIs]
    --> ⊢ Real.pi * √Real.pi / (m * √m) * (1 / √m * ((X + 0.5) * (2 / √Real.pi * ∫ (u : ℝ) in 0..1, Real.exp (-X * u ^ 2)) + 1 / √Real.pi * Real.exp (-X))) = 2 / √Real.pi * (Real.pi * √Real.pi / m ^ 2 * (((X + 1 / 2) * ∫ (x : ℝ) in 0..1, Real.exp (-X * x ^ 2)) + Real.exp (-X) / 2))
    generalize ∫ u in (0:ℝ)..1, Real.exp (-X * u^2) = B
    --> B : ℝ
    --> ⊢ Real.pi * √Real.pi / (m * √m) * (1 / √m * ((X + 0.5) * (2 / √Real.pi * B) + 1 / √Real.pi * Real.exp (-X))) = 2 / √Real.pi * (Real.pi * √Real.pi / m ^ 2 * ((X + 1 / 2) * B + Real.exp (-X) / 2))
    obtain ⟨s, hs, rfl⟩ : ∃ s : ℝ, 0 < s ∧ m = s^2 := ⟨√m, by positivity, (Real.sq_sqrt hm.le).symm⟩
    --> ⊢ Real.pi * √Real.pi / (s ^ 2 * √(s ^ 2)) * (1 / √(s ^ 2) * …) = 2 / √Real.pi * (Real.pi * √Real.pi / (s ^ 2) ^ 2 * …)
    rw [Real.sqrt_sq hs.le]; field_simp; /-> ⊢ (X + 0.5) * 2 * B + Real.exp (-X) = B * (X * 2 + 1) + Real.exp (-X) -/ ring
lemma rel_hi {a b v : ℝ} (h : 0 < a + b) {k : Space → ℝ} (hk : Measurable k) (A B : Space)
    (H : HI (fun r => k r * gs (a*b/(a+b)) (A-B) r) v) :
    HI (fun p : Space × Space => k (p.1 - p.2) * (gs a A p.1 * gs b B p.2)) (p15 (Real.pi/(a+b)) * v) := by
  have := HI.ton (k := k) (g := fun r y => gs a (A-r) y * gs b B y) (v := p15 (Real.pi/(a+b)) * v) (by unfold gs; /-> ⊢ Measurable fun p => k p.1 * (Real.exp (-a * ‖p.2 - (A - p.1)‖ ^ 2) * Real.exp (-b * ‖p.2 - B‖ ^ 2)) -/ fun_prop)
    (fun _ _ => (mul_pos (gs_pos ..) (gs_pos ..)).le) (fun r => gg_hi h (A-r) B) ((H.cmul _).congr (fun r => by
      --> r : Space
      --> ⊢ k r * hov 0 a b (‖A - r - B‖ ^ 2) = p15 (Real.pi / (a + b)) * (k r * gs (a * b / (a + b)) (A - B) r)
      rw [hov0, gs, gs, norm_sub_rev r, sub_right_comm]; ring) rfl)
  --> this : HI (fun p => k p.1 * (gs a (A - p.1) p.2 * gs b B p.2)) (p15 (Real.pi / (a + b)) * v)
  refine (this.comp (measurePreserving_sub_prod volume volume)).congr (fun p => ?_) rfl
  --> p : Space × Space
  --> ⊢ … = k (p.1 - p.2, p.2).1 * (gs a (A - (p.1 - p.2, p.2).1) (p.1 - p.2, p.2).2 * gs b B (p.1 - p.2, p.2).2)
  simp only [gs]; /-> ⊢ k (p.1 - p.2) * (Real.exp (-a * ‖p.1 - A‖ ^ 2) * Real.exp (-b * ‖p.2 - B‖ ^ 2)) = k (p.1 - p.2) * (Real.exp (-a * ‖p.2 - (A - (p.1 - p.2))‖ ^ 2) * Real.exp (-b * ‖p.2 - B‖ ^ 2)) -/ rw [show p.2 - (A - (p.1 - p.2)) = p.1 - A by abel]
lemma eriU_hi {a b : ℝ} (ha : 0 < a) (hb : 0 < b) (A B : Space) :
    HI (fun p : Space × Space => 1 / ‖p.1 - p.2‖ * (gs a A p.1 * gs b B p.2))
      (p15 (Real.pi/a) * p15 (Real.pi/b) * (preU (a*b/(a+b)) * kerU (a*b/(a+b) * ‖A-B‖^2))) := by
  refine (rel_hi (add_pos ha hb) (k := fun r => 1/‖r‖) (by fun_prop) A B (kerU_hi (by positivity) _)).congr (fun _ => rfl) ?_
  --> ⊢ … * … = p15 (Real.pi / (a + b)) * (p15 (Real.pi / (a * b / (a + b))) * (preU (a * b / (a + b)) * kerU (a * b / (a + b) * ‖A - B‖ ^ 2)))
  rw [← mul_assoc (p15 (Real.pi/(a+b))), p15_mul (by positivity), p15_mul (by positivity)]; congr 2; /-> ⊢ Real.pi / a * (Real.pi / b) = Real.pi / (a + b) * (Real.pi / (a * b / (a + b))) -/ field_simp
lemma eriL_hi {a b c : ℝ} (ha : 0 < a) (hb : 0 < b) (hc : 0 ≤ c) (A B : Space) :
    HI (fun p : Space × Space => (‖p.1 - p.2‖ * gs c 0 (p.1 - p.2)) * (gs a A p.1 * gs b B p.2))
      (p15 (cPi2/((a+b)*(a*b/(a+b)+c))) * Real.exp (-(c * (‖A-B‖^2*(a*b/(a+b))/(a*b/(a+b)+c)))) *
        (preL (a*b/(a+b)+c) * kerL (a*b/(a+b) * (‖A-B‖^2*(a*b/(a+b))/(a*b/(a+b)+c))))) := by
  have n : 0 < a*b/(a+b) + c := by positivity
  refine (rel_hi (add_pos ha hb) (k := fun r => ‖r‖ * gs c 0 r) (by fun_prop) A B
    (((kerL_hi n (mx (c/(a*b/(a+b)+c)) (A-B) 0)).cmul (gs (a*b/(a+b)*c/(a*b/(a+b)+c)) 0 (A-B))).congr
      (fun x => by linear_combination ‖x‖ * gs_mul n (A-B) 0 x) rfl)).congr (fun _ => rfl) ?_
  --> ⊢ … * … = p15 (Real.pi / (a + b)) * (gs (a * b / (a + b) * c / (a * b / (a + b) + c)) 0 (A - B) * (p15 (Real.pi / (a * b / (a + b) + c)) * (preL (a * b / (a + b) + c) * kerL ((a * b / (a + b) + c) * ‖mx (c / (a * b / (a + b) + c)) (A - B) 0‖ ^ 2))))
  generalize a*b/(a+b) = m at *; generalize A - B = D
  --> m : ℝ;  n : 0 < m + c;  D : Space
  --> ⊢ p15 (cPi2 / ((a + b) * (m + c))) * Real.exp (-(c * (‖D‖ ^ 2 * m / (m + c)))) * (preL (m + c) * kerL (m * (‖D‖ ^ 2 * m / (m + c)))) = p15 (Real.pi / (a + b)) * (gs (m * c / (m + c)) 0 D * (p15 (Real.pi / (m + c)) * (preL (m + c) * kerL ((m + c) * ‖mx (c / (m + c)) D 0‖ ^ 2))))
  have e1 : (m+c) * ‖mx (c/(m+c)) D 0‖^2 = m * (‖D‖^2*m/(m+c)) := by simp [nsq, mx]; field_simp; /-> ⊢ (m + c + -c) ^ 2 * (D.ofLp 0 ^ 2 + D.ofLp 1 ^ 2 + D.ofLp 2 ^ 2) = m ^ 2 * (D.ofLp 0 ^ 2 + D.ofLp 1 ^ 2 + D.ofLp 2 ^ 2) -/ ring
  have e2 : gs (m*c/(m+c)) 0 D = Real.exp (-(c * (‖D‖^2*m/(m+c)))) := by rw [gs, sub_zero]; congr 1; /-> ⊢ -(m * c / (m + c)) * ‖D‖ ^ 2 = -(c * (‖D‖ ^ 2 * m / (m + c))) -/ ring
  rw [e1, e2, cPi2, ← div_mul_div_comm, ← p15_mul (by positivity)]; /-> ⊢ p15 (Real.pi / (a + b)) * p15 (Real.pi / (m + c)) * … * … = p15 (Real.pi / (a + b)) * (Real.exp (-(c * (‖D‖ ^ 2 * m / (m + c)))) * (p15 (Real.pi / (m + c)) * (preL (m + c) * kerL (m * (‖D‖ ^ 2 * m / (m + c)))))) -/ ring
def CC {α E : Type*} [TopologicalSpace α] [TopologicalSpace E] [Zero E] (f : α → E) : Prop := Continuous f ∧ HasCompactSupport f
lemma CC.int_mul {α : Type*} [TopologicalSpace α] [MeasureSpace α] [OpensMeasurableSpace α] {f k w : α → ℝ} (h : CC f) (hw : Continuous w) (h0 : ∀ x, w x ≠ 0)
    (i : Integrable fun x => k x * w x) : Integrable fun x => k x * f x := by
  have c : Continuous fun x => f x * (w x)⁻¹ := h.1.mul (hw.inv₀ h0)
  obtain ⟨C, hC⟩ := c.bounded_above_of_compact_support h.2.mul_right
  --> C : ℝ;  hC : ∀ (x : α), ‖f x * (w x)⁻¹‖ ≤ C
  refine (i.bdd_mul c.aestronglyMeasurable (.of_forall hC)).congr (.of_forall fun x => ?_)
  --> x : α  ⊢ (fun x => f x * (w x)⁻¹ * (k x * w x)) x = (fun x => k x * f x) x
  have := h0 x
  --> this : w x ≠ 0
  simp only; /-> ⊢ f x * (w x)⁻¹ * (k x * w x) = k x * f x -/ field_simp
lemma nuc_hi {m : ℝ} (hm : 0 < m) (P R) : HI (fun x => 1 / ‖x - R‖ * gs m P x) (p15 (Real.pi/m) * (preU m * kerU (m * ‖P-R‖^2))) :=
  ((kerU_hi hm (P-R)).comp (measurePreserving_sub_right volume R)).congr (fun x => by simp [gs]) rfl
def ek (k : Fin 3) : Space := EuclideanSpace.single k 1
def nucV (n : ℕ) : Space := !₂[nuc n 0, nuc n 1, nuc n 2]
def Un (x : Space) : ℝ := ∑ n ∈ range 7, 1 / ‖x - nucV n‖

-- Bounded integrable functions, the heat semigroup and Fourier multipliers
section
open scoped FourierTransform RealInnerProductSpace
structure Good (f : Space → ℝ) : Prop where
  int : Integrable f
  bd : ∃ C, ∀ x, ‖f x‖ ≤ C
lemma Good.mul {f g : Space → ℝ} (hf : Good f) (hg : Good g) : Integrable fun x => f x * g x := by
  obtain ⟨C, h⟩ := hf.bd; /-> C : ℝ;  h : ∀ (x : Space), ‖f x‖ ≤ C -/ exact hg.int.bdd_mul hf.int.1 (.of_forall h)
lemma CC.good {f : Space → ℝ} (h : CC f) : Good f := ⟨h.1.integrable_of_hasCompactSupport h.2, h.1.bounded_above_of_compact_support h.2⟩
def GS : Submodule ℝ (Space → ℝ) where
  carrier := {f | Good f}
  zero_mem' := ⟨integrable_zero .., 0, by simp⟩
  add_mem' := fun ⟨a, C, h⟩ ⟨b, D, k⟩ => ⟨a.add b, C + D, fun x => norm_add_le_of_le (h x) (k x)⟩
  smul_mem' := fun c _ ⟨a, C, h⟩ => ⟨a.smul c, ‖c‖ * C, fun x => by rw [Pi.smul_apply, norm_smul]; gcongr; /-> ⊢ ‖x✝¹ x‖ ≤ C -/ exact h x⟩
def ft (f : Space → ℝ) : Space → ℂ := 𝓕 fun x => (f x : ℂ)
lemma Good.l2 {f} (h : Good f) : MemLp (fun x => (f x : ℂ)) 2 volume :=
  ((memLp_two_iff_integrable_sq h.int.1).2 (by simpa [sq] using h.mul h)).ofReal
lemma Good.ft_ae {f} (h : Good f) : ((𝓕 h.l2.toLp : Lp ℂ 2 (volume : Measure Space)) : Space → ℂ) =ᵐ[volume] ft f := by
  have i : Integrable fun x => (f x : ℂ) := h.int.ofReal
  have c : Continuous (ft f) := VectorFourier.fourierIntegral_continuous Real.continuous_fourierChar (by exact continuous_inner) i
  refine ae_eq_of_integral_contDiff_smul_eq ((Lp.memLp _).locallyIntegrable (by norm_num)) c.locallyIntegrable fun g h1 h2 => ?_
  --> g : Space → ℝ;  h1 : ContDiff ℝ (↑⊤) g;  h2 : HasCompactSupport g
  --> ⊢ ∫ (x : Space), g x • ↑↑(𝓕 (MemLp.toLp (fun x => ↑(f x)) ⋯)) x = ∫ (x : Space), g x • ft f x
  let G : SchwartzMap Space ℂ := (h2.comp_left Complex.ofReal_zero).toSchwartzMap (Complex.ofRealCLM.contDiff.comp h1)
  have e := congrArg (fun T => T G) (Lp.fourier_toTemperedDistribution_eq h.l2.toLp)
  --> e : (𝓕 (Lp.toTemperedDistribution (MemLp.toLp (fun x => ↑(f x)) ⋯))) G = (Lp.toTemperedDistribution (𝓕 (MemLp.toLp (fun x => ↑(f x)) ⋯))) G
  simp only [TemperedDistribution.fourier_apply, Lp.toTemperedDistribution_apply] at e
  --> e : ∫ (x : Space), (𝓕 G) x • ↑↑(MemLp.toLp (fun x => ↑(f x)) ⋯) x = ∫ (x : Space), G x • ↑↑… x
  have e2 : ∫ x, 𝓕 (G : Space → ℂ) x • (f x : ℂ) = ∫ x, G x • ft f x := by
    simpa using! VectorFourier.integral_fourierIntegral_smul_eq_flip (L := innerₗ Space) Real.continuous_fourierChar continuous_inner (G.integrable (μ := volume)) i
  refine (e.symm.trans ?_).trans e2
  --> ⊢ ∫ (x : Space), (𝓕 G) x • ↑↑(MemLp.toLp (fun x => ↑(f x)) ⋯) x = ∫ (x : Space), 𝓕 (⇑G) x • ↑(f x)
  exact integral_congr_ae (by filter_upwards [h.l2.coeFn_toLp] with x hx; rw [hx]; /-> x : Space;  hx : ↑↑(MemLp.toLp (fun x => ↑(f x)) ⋯) x = ↑(f x)  ⊢ (𝓕 G) x • ↑(f x) = 𝓕 (⇑G) x • ↑(f x) -/ rfl)
lemma planch {f g} (hf : Good f) (hg : Good g) : HI (fun ξ => ⟪ft f ξ, ft g ξ⟫) (∫ x, f x * g x) := by
  have e := Lp.inner_fourier_eq hf.l2.toLp hg.l2.toLp
  --> e : inner ℂ (𝓕 (MemLp.toLp (fun x => ↑(f x)) ⋯)) (𝓕 (MemLp.toLp (fun x => ↑(g x)) ⋯)) = inner ℂ (MemLp.toLp (fun x => ↑(f x)) ⋯) (MemLp.toLp (fun x => ↑(g x)) ⋯)
  have i := L2.integrable_inner (𝕜 := ℂ) (𝓕 hf.l2.toLp : Lp ℂ 2 (volume : Measure Space)) (𝓕 hg.l2.toLp)
  --> i : Integrable (fun x => inner ℂ (↑↑(𝓕 (MemLp.toLp (fun x => ↑(f x)) ⋯)) x) (↑↑(𝓕 (MemLp.toLp (fun x => ↑(g x)) ⋯)) x)) volume
  have a := hf.ft_ae.comp₂ (inner ℂ) hg.ft_ae
  --> a : (fun x => inner ℂ (↑↑(𝓕 (MemLp.toLp (fun x => ↑(f x)) ⋯)) x) (↑↑(𝓕 (MemLp.toLp (fun x => ↑(g x)) ⋯)) x)) =ᵐ[volume] fun x => inner ℂ (ft f x) (ft g x)
  have b := hf.l2.coeFn_toLp.comp₂ (inner ℂ) hg.l2.coeFn_toLp
  --> b : (fun x => inner ℂ (↑↑(MemLp.toLp (fun x => ↑(f x)) ⋯) x) (↑↑(MemLp.toLp (fun x => ↑(g x)) ⋯) x)) =ᵐ[volume] fun x => inner ℂ ↑(f x) ↑(g x)
  rw [L2.inner_def, L2.inner_def, integral_congr_ae a, integral_congr_ae b] at e
  --> e : ∫ (a : Space), inner ℂ (ft f a) (ft g a) = ∫ (a : Space), inner ℂ ↑(f a) ↑(g a)
  refine (HI.mk (i.congr a) e).re.congr (fun x => rfl) ?_
  --> ⊢ ∫ (x : Space), f x * g x = (∫ (a : Space), inner ℂ ↑(f a) ↑(g a)).re
  rw [((hi (hf.mul hg)).ofReal.congr (fun x => by simp [mul_comm]) rfl).eq]; /-> ⊢ ∫ (x : Space), f x * g x = (↑(∫ (x : Space), f x * g x)).re -/ rfl
def TT (ξ : Space) : ℝ := 2 * Real.pi^2 * ‖ξ‖^2
def hk (t : ℝ) (x : Space) : ℝ := (p15 (Real.pi / (1/(2*t))))⁻¹ * gs (1/(2*t)) 0 x
def heat (t : ℝ) (f : Space → ℝ) (x : Space) : ℝ := if 0 < t then ∫ y, f y * hk t (x - y) else f x
lemma hk_int {t : ℝ} (h : 0 < t) : Integrable (hk t) := (gs_hi (by positivity) 0).int.const_mul _
lemma gs_le {a : ℝ} (h : 0 ≤ a) (A x) : ‖gs a A x‖ ≤ 1 := by
  simp only [gs, Real.norm_eq_abs, Real.abs_exp, Real.exp_le_one_iff, neg_mul, neg_nonpos]; positivity
lemma Good.heat {f} (h : Good f) (t : ℝ) : Good (heat t f) := by
  unfold H7.heat; split_ifs with ht
  --> ht : 0 < t  ⊢ Good fun x => ∫ (y : Space), f y * hk t (x - y)
  · refine ⟨h.int.integrable_convolution (ContinuousLinearMap.mul ℝ ℝ) (hk_int ht), ∫ y, ‖f y‖ * (‖(p15 (Real.pi / (1/(2*t))))⁻¹‖ * 1), fun x => ?_⟩
    --> x : Space
    --> ⊢ ‖∫ (y : Space), f y * hk t (x - y)‖ ≤ ∫ (y : Space), ‖f y‖ * (‖(p15 (Real.pi / (1 / (2 * t))))⁻¹‖ * 1)
    refine norm_integral_le_of_norm_le (h.int.norm.mul_const _) (.of_forall fun y => ?_)
    --> y : Space  ⊢ ‖f y * hk t (x - y)‖ ≤ ‖f y‖ * (‖(p15 (Real.pi / (1 / (2 * t))))⁻¹‖ * 1)
    rw [hk, norm_mul, norm_mul]; gcongr; /-> ⊢ ‖gs (1 / (2 * t)) 0 (x - y)‖ ≤ 1 -/ exact gs_le (by positivity) _ _
  --> ht : ¬0 < t  ⊢ Good fun x => f x
  · exact h
lemma ft_heat {f} (h : Good f) {t : ℝ} (h0 : 0 ≤ t) (ξ) : ft (heat t f) ξ = Real.exp (-t * TT ξ) • ft f ξ := by
  rcases h0.eq_or_lt with rfl | ht
  --> h0 : 0 ≤ 0  ⊢ ft (heat 0 f) ξ = Real.exp (-0 * TT ξ) • ft f ξ
  · simp [ft, heat]
  --> ht : 0 < t
  have := Real.fourier_mul_convolution_eq (R := ℂ) (f₁ := fun x => (f x : ℂ)) (f₂ := fun x => (hk t x : ℂ)) h.int.ofReal (hk_int ht).ofReal ξ
  --> this : 𝓕 (MeasureTheory.convolution (fun x => ↑(f x)) (fun x => ↑(hk t x)) (ContinuousLinearMap.mul ℂ ℂ) volume) ξ = 𝓕 (fun x => ↑(f x)) ξ * 𝓕 (fun x => ↑(hk t x)) ξ
  have e : (fun x => (heat t f x : ℂ)) = convolution (fun x => (f x : ℂ)) (fun x => (hk t x : ℂ)) (ContinuousLinearMap.mul ℂ ℂ) volume := by
    ext x; simp only [heat, ht, if_true, convolution_def, ContinuousLinearMap.mul_apply', ← Complex.ofReal_mul]; /-> x : Space  ⊢ ↑(∫ (y : Space), f y * hk t (x - y)) = ∫ (t_1 : Space), ↑(f t_1 * hk t (x - t_1)) -/ exact integral_ofReal.symm
  rw [ft, e, this, Complex.real_smul, mul_comm]; congr 1
  --> ⊢ 𝓕 (fun x => ↑(hk t x)) ξ = ↑(Real.exp (-t * TT ξ))
  have b0 : 0 < 1/(2*t) := by positivity
  have g := fourier_gaussian_innerProductSpace (V := Space) (b := ((1/(2*t) : ℝ) : ℂ)) (by rwa [Complex.ofReal_re]) ξ
  --> g : 𝓕 (fun v => Complex.exp (-↑(1 / (2 * t)) * ↑‖v‖ ^ 2)) ξ = (↑Real.pi / ↑(1 / (2 * t))) ^ (↑(Module.finrank ℝ Space) / 2) * Complex.exp (-↑Real.pi ^ 2 * ↑‖ξ‖ ^ 2 / ↑(1 / (2 * t)))
  have p : 0 < Real.pi / (1/(2*t)) := by positivity
  have q : ((Real.pi : ℂ) / ((1/(2*t) : ℝ) : ℂ)) ^ ((Module.finrank ℝ Space : ℂ) / 2) = (p15 (Real.pi / (1/(2*t))) : ℝ) := by
    rw [p15, Real.sqrt_eq_rpow, ← Real.rpow_one_add' p.le (by norm_num), Complex.ofReal_cpow p.le]; /-> ⊢ (↑Real.pi / ↑(1 / (2 * t))) ^ (↑(Module.finrank ℝ Space) / 2) = ↑(Real.pi / (1 / (2 * t))) ^ ↑(1 + 1 / 2) -/ norm_num
  have e2 : (fun x => (hk t x : ℂ)) = (((p15 (Real.pi / (1/(2*t))) : ℝ) : ℂ))⁻¹ • fun v : Space => Complex.exp (-((1/(2*t) : ℝ) : ℂ) * ‖v‖^2) := by
    ext x; /-> x : Space  ⊢ ↑(hk t x) = ((↑(p15 (Real.pi / (1 / (2 * t)))))⁻¹ • fun v => Complex.exp (-↑(1 / (2 * t)) * ↑‖v‖ ^ 2)) x -/ simp [hk, gs]
  have s (c : ℂ) (f : Space → ℂ) : 𝓕 (c • f) ξ = c * 𝓕 f ξ := congrFun (VectorFourier.fourierIntegral_const_smul _ _ _ f c) ξ
  rw [e2, s, g, q, inv_mul_cancel_left₀ (Complex.ofReal_ne_zero.2 (by unfold p15; positivity)), TT]
  --> ⊢ Complex.exp (-↑Real.pi ^ 2 * ↑‖ξ‖ ^ 2 / ↑(1 / (2 * t))) = ↑(Real.exp (-t * (2 * Real.pi ^ 2 * ‖ξ‖ ^ 2)))
  push_cast; congr 1; /-> ⊢ -↑Real.pi ^ 2 * ↑‖ξ‖ ^ 2 / (1 / (2 * ↑t)) = -↑t * (2 * ↑Real.pi ^ 2 * ↑‖ξ‖ ^ 2) -/ field_simp
lemma ft_deriv {f g} (hf : Good f) (hg : Good g) (k) (h : ∀ x, HasLineDerivAt ℝ f (g x) x (ek k)) (ξ : Space) :
    ft g ξ = (2 * Real.pi * ξ k : ℝ) * Complex.I * ft f ξ := by
  let e : Space → ℂ := fun v => Complex.exp (((-2 * Real.pi * ⟪v, ξ⟫ : ℝ) : ℂ) * Complex.I)
  have i {f} (hf : Good f) : Integrable fun x => e x * f x :=
    Integrable.bdd_mul (c := 1) hf.int.ofReal (Continuous.aestronglyMeasurable (by fun_prop)) (.of_forall fun x => (Complex.norm_exp_ofReal_mul_I _).le)
  have := integral_bilinear_hasLineDerivAt_right_eq_neg_left_of_integrable (μ := volume) (B := ContinuousLinearMap.mul ℝ ℂ) (v := ek k)
    (f := e) (f' := fun x => -((2 * Real.pi * ξ k : ℝ) * Complex.I) * e x) (g := fun x => (f x : ℂ)) (g' := fun x => (g x : ℂ))
    (((i hf).const_mul (-((2 * Real.pi * ξ k : ℝ) * Complex.I))).congr (.of_forall fun x => (mul_assoc ..).symm)) (i hg) (i hf) (fun x _ => by
      --> x : Space;  x✝ : x ∈ tsupport fun x => ↑(f x)
      --> ⊢ HasLineDerivAt ℝ e (-(↑(2 * Real.pi * ξ.ofLp k) * Complex.I) * e x) x (ek k)
      have : ⟪ek k, ξ⟫ = ξ k := by simp [ek, EuclideanSpace.inner_single_left]
      simp only [HasLineDerivAt, e, inner_add_left, real_inner_smul_left, this]
      --> ⊢ HasDerivAt (fun t => Complex.exp (↑(-2 * Real.pi * (⟪x, ξ⟫ + t * ξ.ofLp k)) * Complex.I)) (… * Complex.exp (↑(-2 * Real.pi * ⟪x, ξ⟫) * Complex.I)) 0
      exact (((((hasDerivAt_id' (0:ℝ)).mul_const (ξ k)).const_add ⟪x, ξ⟫).const_mul (-2*Real.pi)).ofReal_comp.mul_const Complex.I).cexp.congr_deriv (by simp; /-> ⊢ Complex.exp (-(2 * ↑Real.pi * ↑⟪x, ξ⟫ * Complex.I)) * (2 * ↑Real.pi * ↑(ξ.ofLp k) * Complex.I) = 2 * ↑Real.pi * ↑(ξ.ofLp k) * Complex.I * Complex.exp (-(2 * ↑Real.pi * ↑⟪x, ξ⟫ * Complex.I)) -/ ring))
    (fun x _ => HasDerivAt.ofReal_comp (h x))
  --> this : ∫ (x : Space), ((ContinuousLinearMap.mul ℝ ℂ) (e x)) ↑(g x) = -∫ (x : Space), ((ContinuousLinearMap.mul ℝ ℂ) (-(↑(2 * Real.pi * ξ.ofLp k) * Complex.I) * e x)) ↑(f x)
  simp only [ContinuousLinearMap.mul_apply', mul_assoc (-_ : ℂ), integral_const_mul] at this
  --> this : ∫ (x : Space), e x * ↑(g x) = -(-(↑(2 * Real.pi * ξ.ofLp k) * Complex.I) * ∫ (a : Space), e a * ↑(f a))
  simp only [ft, Real.fourier_eq', smul_eq_mul]
  --> ⊢ ∫ (v : Space), Complex.exp (↑(-2 * Real.pi * ⟪v, ξ⟫) * Complex.I) * ↑(g v) = … * ∫ (v : Space), Complex.exp (↑(-2 * Real.pi * ⟪v, ξ⟫) * Complex.I) * ↑(f v)
  exact this.trans (by simp only [e]; /-> ⊢ -(-(↑(2 * Real.pi * ξ.ofLp k) * Complex.I) * ∫ (a : Space), Complex.exp (↑(-2 * Real.pi * ⟪a, ξ⟫) * Complex.I) * ↑(f a)) = … -/ ring)
def ip : GS →ₗ[ℝ] GS →ₗ[ℝ] ℝ := LinearMap.mk₂ ℝ (fun f g => ∫ x, f.1 x * g.1 x)
  (fun f g h => by simp [add_mul, integral_add (Good.mul f.2 h.2) (Good.mul g.2 h.2)])
  (fun c f g => by simp [mul_assoc, integral_const_mul])
  (fun f g h => by simp [mul_add, integral_add (Good.mul f.2 g.2) (Good.mul f.2 h.2)])
  (fun c f g => by simp [mul_left_comm _ c, integral_const_mul])
lemma ip_hi (f g : GS) : HI (fun x => f.1 x * g.1 x) (ip f g) := hi (Good.mul f.2 g.2)
lemma ip_comm (f g : GS) : ip f g = ip g f := (ip_hi f g).uniq (ip_hi g f) fun _ => mul_comm ..
lemma ip_nonneg (f : GS) : 0 ≤ ip f f := integral_nonneg fun _ => mul_self_nonneg _
def heatL (t : ℝ) : GS →ₗ[ℝ] GS where
  toFun f := ⟨heat t f.1, Good.heat f.2 t⟩
  map_add' f g := by
    --> ⊢ ⟨heat t ↑(f + g), ⋯⟩ = ⟨heat t ↑f, ⋯⟩ + ⟨heat t ↑g, ⋯⟩
    ext x; simp only [heat, Submodule.coe_add, Pi.add_apply]; split_ifs with h
    --> x : Space;  h : 0 < t
    --> ⊢ ∫ (y : Space), (↑f y + ↑g y) * hk t (x - y) = (∫ (y : Space), ↑f y * hk t (x - y)) + ∫ (y : Space), ↑g y * hk t (x - y)
    · have i (f : GS) : Integrable fun y => f.1 y * hk t (x - y) := by
        obtain ⟨C, k⟩ := Good.bd f.2; /-> C : ℝ;  k : ∀ (x : Space), ‖↑f x‖ ≤ C -/ exact ((hk_int h).comp_sub_left x).bdd_mul (Good.int f.2).1 (.of_forall k)
      simp only [add_mul, integral_add (i f) (i g)]
    --> x : Space;  h : ¬0 < t  ⊢ ↑f x + ↑g x = ↑f x + ↑g x
    · rfl
  map_smul' c f := by ext x; /-> x : Space  ⊢ ↑⟨heat t ↑(c • f), ⋯⟩ x = ↑((RingHom.id ℝ) c • ⟨heat t ↑f, ⋯⟩) x -/ simp [heat, mul_assoc, integral_const_mul]
def es (w : ℕ) (x : ℝ) : ℝ := ∑ k ∈ range (exN w), exC w k * Real.exp (-exT w k * x)
def HS (w : ℕ) : GS →ₗ[ℝ] GS := ∑ k ∈ range (exN w), exC w k • heatL (exT w k)
lemma HS_ip (w f g) : ip f (HS w g) = ∑ k ∈ range (exN w), exC w k * ip f (heatL (exT w k) g) := by
  simp [HS]
lemma HS_hi {w} (h : ∀ k < exN w, 0 ≤ exT w k) (f g : GS) : HI (fun ξ => es w (TT ξ) * ⟪ft f.1 ξ, ft g.1 ξ⟫) (ip f (HS w g)) := by
  refine (HI.sum (range (exN w)) fun k _ => (planch f.2 (Good.heat g.2 (exT w k))).cmul (exC w k)).congr (fun ξ => ?_) (HS_ip ..)
  --> ξ : Space
  --> ⊢ es w (TT ξ) * ⟪ft (↑f) ξ, ft (↑g) ξ⟫ = ∑ i ∈ range (exN w), exC w i * ⟪ft (↑f) ξ, ft (heat (exT w i) ↑g) ξ⟫
  rw [es, sum_mul]; refine sum_congr rfl fun k hk => ?_
  --> k : ℕ;  hk : k ∈ range (exN w)
  --> ⊢ exC w k * Real.exp (-exT w k * TT ξ) * ⟪ft (↑f) ξ, ft (↑g) ξ⟫ = exC w k * ⟪ft (↑f) ξ, ft (heat (exT w k) ↑g) ξ⟫
  rw [ft_heat g.2 (h k (mem_range.1 hk)), real_inner_smul_right, mul_assoc]
lemma HS_comm {w} (h : ∀ k < exN w, 0 ≤ exT w k) (f g : GS) : ip f (HS w g) = ip g (HS w f) :=
  (HS_hi h f g).uniq (HS_hi h g f) fun _ => by rw [real_inner_comm]
def Sob : Submodule ℝ (GS × (Fin 3 → GS)) where
  carrier := {f | Continuous f.1.1 ∧ ∀ k, Continuous (f.2 k).1 ∧ ∀ x, HasLineDerivAt ℝ f.1.1 ((f.2 k).1 x) x (ek k)}
  zero_mem' := ⟨continuous_const, fun k => ⟨continuous_const, fun x => hasDerivAt_const _ _⟩⟩
  add_mem' := fun a b => ⟨a.1.add b.1, fun k => ⟨(a.2 k).1.add (b.2 k).1, fun x => HasDerivAt.add ((a.2 k).2 x) ((b.2 k).2 x)⟩⟩
  smul_mem' := fun c _ a => ⟨a.1.const_smul c, fun k => ⟨(a.2 k).1.const_smul c, fun x => HasDerivAt.const_mul c ((a.2 k).2 x)⟩⟩
def vl : Sob →ₗ[ℝ] GS := ⟨⟨fun f => f.1.1, fun _ _ => rfl⟩, fun _ _ => rfl⟩
def dv (k : Fin 3) : Sob →ₗ[ℝ] GS := ⟨⟨fun f => f.1.2 k, fun _ _ => rfl⟩, fun _ _ => rfl⟩
lemma vl_cont (f : Sob) : Continuous (vl f).1 := f.2.1
lemma dv_cont (f : Sob) (k) : Continuous (dv k f).1 := (f.2.2 k).1
lemma dv_has (f : Sob) (k x) : HasLineDerivAt ℝ (vl f).1 ((dv k f).1 x) x (ek k) := (f.2.2 k).2 x
def kin (f g : Sob) : ℝ := 1/2 * ∑ k, ip (dv k f) (dv k g)
lemma kin_hi (f : Sob) : HI (fun ξ => TT ξ * ⟪ft (vl f).1 ξ, ft (vl f).1 ξ⟫) (kin f f) := by
  refine ((HI.sum univ fun k _ => planch (dv k f).2 (dv k f).2).cmul (1/2)).congr (fun ξ => ?_) rfl
  --> ξ : Space
  --> ⊢ TT ξ * ⟪ft (↑(vl f)) ξ, ft (↑(vl f)) ξ⟫ = 1 / 2 * ∑ i, ⟪ft (↑((dv i) f)) ξ, ft (↑((dv i) f)) ξ⟫
  simp only [real_inner_self_eq_norm_sq, fun k => ft_deriv (vl f).2 (dv k f).2 k (dv_has f k), norm_mul (_ : ℂ), Complex.norm_real,
    Complex.norm_I, mul_pow, Real.norm_eq_abs, sq_abs, TT, nsq, Fin.sum_univ_three]; /-> ⊢ 2 * Real.pi ^ 2 * (ξ.ofLp 0 ^ 2 + ξ.ofLp 1 ^ 2 + ξ.ofLp 2 ^ 2) * ‖ft (↑(vl f)) ξ‖ ^ 2 = 1 / 2 * (2 ^ 2 * Real.pi ^ 2 * ξ.ofLp 0 ^ 2 * 1 ^ 2 * ‖ft (↑(vl f)) ξ‖ ^ 2 + 2 ^ 2 * Real.pi ^ 2 * ξ.ofLp 1 ^ 2 * 1 ^ 2 * ‖ft (↑(vl f)) ξ‖ ^ 2 + 2 ^ 2 * Real.pi ^ 2 * ξ.ofLp 2 ^ 2 * 1 ^ 2 * ‖ft (↑(vl f)) ξ‖ ^ 2) -/ ring
lemma dualF {v w} (hv : ∀ k < exN v, 0 ≤ exT v k) (hw : ∀ k < exN w, 0 ≤ exT w k) {a b s : ℝ}
    (h : ∀ x, 0 ≤ x → 0 < inv1 (a * x + b + s * es v x) (es w x)) (f : GS) (ψ : Sob) :
    2 * ip f (vl ψ) ≤ a * kin ψ ψ + b * ip (vl ψ) (vl ψ) + s * ip (vl ψ) (HS v (vl ψ)) + ip f (HS w f) := by
  refine ((planch f.2 (vl ψ).2).cmul 2).le (((((kin_hi ψ).cmul a).add ((planch (vl ψ).2 (vl ψ).2).cmul b)).add
    ((HS_hi hv (vl ψ) (vl ψ)).cmul s)).add (HS_hi hw f f)) fun ξ => ?_
  --> ξ : Space
  --> ⊢ 2 * ⟪ft (↑f) ξ, ft (↑(vl ψ)) ξ⟫ ≤ a * (TT ξ * ⟪ft (↑(vl ψ)) ξ, ft (↑(vl ψ)) ξ⟫) + b * ⟪ft (↑(vl ψ)) ξ, ft (↑(vl ψ)) ξ⟫ + s * (es v (TT ξ) * ⟪ft (↑(vl ψ)) ξ, ft (↑(vl ψ)) ξ⟫) + es w (TT ξ) * ⟪ft (↑f) ξ, ft (↑f) ξ⟫
  obtain ⟨h1, h2⟩ := lt_min_iff.1 (h (TT ξ) (by unfold TT; /-> ⊢ 0 ≤ 2 * Real.pi ^ 2 * ‖ξ‖ ^ 2 -/ positivity))
  --> h1 : 0 < es w (TT ξ);  h2 : 0 < (a * TT ξ + b + s * es v (TT ξ)) * es w (TT ξ) - 1
  generalize ft f.1 ξ = p; generalize ft (vl ψ).1 ξ = q
  --> p q : ℂ
  --> ⊢ 2 * ⟪p, q⟫ ≤ a * (TT ξ * ⟪q, q⟫) + b * ⟪q, q⟫ + s * (es v (TT ξ) * ⟪q, q⟫) + es w (TT ξ) * ⟪p, p⟫
  have := real_inner_self_nonneg (x := es w (TT ξ) • p - q)
  --> this : 0 ≤ ⟪es w (TT ξ) • p - q, es w (TT ξ) • p - q⟫
  simp only [inner_sub_left, inner_sub_right, real_inner_smul_left, real_inner_smul_right, real_inner_comm p q] at this
  --> this : 0 ≤ es w (TT ξ) * (es w (TT ξ) * ⟪p, p⟫) - es w (TT ξ) * ⟪p, q⟫ - (es w (TT ξ) * ⟪p, q⟫ - ⟪q, q⟫)
  refine le_of_mul_le_mul_left ?_ h1
  --> ⊢ es w (TT ξ) * (2 * ⟪p, q⟫) ≤ es w (TT ξ) * (… + es w (TT ξ) * ⟪p, p⟫)
  nlinarith [mul_nonneg h2.le (real_inner_self_nonneg (x := q))]
end

-- Inequalities in one variable, Hardy's inequality, and the Poincaré inequality in boxes
lemma cover (g : ℕ → ℝ) {x : ℝ} (h : g 0 ≤ x) (N : ℕ) : (∃ j < N, g j ≤ x ∧ x ≤ g (j+1)) ∨ g N ≤ x := by
  induction N with
  | zero => exact .inr h
  | succ N ih =>
    rcases ih with ⟨j, a, b⟩ | a
    · exact .inl ⟨j, by omega, b⟩
    · exact (le_total x (g (N+1))).imp (fun b => ⟨N, by omega, a, b⟩) id
lemma elo_le [HF] {w} (hw : w < 5) (s : ℝ) {a x b : ℝ} (h1 : a ≤ x) (h2 : x ≤ b) : elo w s a b ≤ s * es w x := by
  rw [es, mul_sum]; refine sle fun k hk => ?_
  --> k : ℕ;  hk : k < exN w
  --> ⊢ s * exC w k * Real.exp (-exT w k * if 0 ≤ s * exC w k then b else a) ≤ s * (exC w k * Real.exp (-exT w k * x))
  have := f_exT w hw k hk
  --> this : 0 ≤ exT w k
  rw [← mul_assoc]; split_ifs with h
  --> h : 0 ≤ s * exC w k  ⊢ s * exC w k * Real.exp (-exT w k * b) ≤ s * exC w k * Real.exp (-exT w k * x)
  · exact mul_le_mul_of_nonneg_left (Real.exp_le_exp.2 (by nlinarith)) h
  --> h : ¬0 ≤ s * exC w k  ⊢ s * exC w k * Real.exp (-exT w k * a) ≤ s * exC w k * Real.exp (-exT w k * x)
  · exact mul_le_mul_of_nonpos_left (Real.exp_le_exp.2 (by nlinarith)) (not_le.1 h).le
lemma etail_le [HF] {w} (hw : w < 5) (s : ℝ) {a x : ℝ} (h1 : a ≤ x) : etail w s a ≤ s * es w x := by
  rw [es, mul_sum]; refine sle fun k hk => ?_
  --> k : ℕ;  hk : k < exN w
  --> ⊢ (if exT w k = 0 then s * exC w k else min 0 (s * exC w k * Real.exp (-exT w k * a))) ≤ s * (exC w k * Real.exp (-exT w k * x))
  have := f_exT w hw k hk
  --> this : 0 ≤ exT w k
  rw [← mul_assoc]; split_ifs with h
  --> h : exT w k = 0  ⊢ s * exC w k ≤ s * exC w k * Real.exp (-exT w k * x)
  · simp [h]
  --> h : ¬exT w k = 0
  --> ⊢ min 0 (s * exC w k * Real.exp (-exT w k * a)) ≤ s * exC w k * Real.exp (-exT w k * x)
  rcases le_total 0 (s * exC w k) with h | h
  --> h : 0 ≤ s * exC w k
  · exact (min_le_left ..).trans (by positivity)
  --> h : s * exC w k ≤ 0
  · exact (min_le_right ..).trans (mul_le_mul_of_nonpos_left (Real.exp_le_exp.2 (by nlinarith)) h)
lemma inv1_mono {a b c d : ℝ} (h : 0 < inv1 a b) (h1 : a ≤ c) (h2 : b ≤ 1 * d) : 0 < inv1 c d := by
  obtain ⟨p, q⟩ := lt_min_iff.1 h
  --> p : 0 < b;  q : 0 < a * b - 1
  have : 0 < a := by nlinarith
  exact lt_min (by linarith) (by nlinarith)
lemma ineq1 [HF] (x : ℝ) (h : 0 ≤ x) : 0 < inv1 (0 * x + 0 + 1 * es 2 x) (es 3 x) := by
  rcases cover (grid 1) (f_g1e.1.trans h) (nGrid 1) with ⟨j, hj, a, b⟩ | a
  --> j : ℕ;  hj : j < nGrid 1;  a : grid 1 j ≤ x;  b : x ≤ grid 1 (j + 1)
  · exact inv1_mono (f_g1 j hj) (by linarith [elo_le (w := 2) (by omega) 1 a b]) (elo_le (by omega) 1 a b)
  --> a : grid 1 (nGrid 1) ≤ x
  · exact inv1_mono f_g1e.2 (by linarith [etail_le (w := 2) (by omega) 1 a]) (etail_le (by omega) 1 a)
lemma ineq2 [HF] (x : ℝ) (h : 0 ≤ x) : 0 < inv1 ((cKin - epsC) * x + (-lam-gam-kapC) + -1 * es 2 x) (es 4 x) := by
  have p := (sub_pos.2 f_par.2.1).le
  --> p : 0 ≤ cKin - epsC
  rcases cover (grid 2) (f_g2e.1.trans h) (nGrid 2) with ⟨j, hj, a, b⟩ | a
  --> j : ℕ;  hj : j < nGrid 2;  a : grid 2 j ≤ x;  b : x ≤ grid 2 (j + 1)
  · exact inv1_mono (f_g2 j hj) (by linarith [elo_le (w := 2) (by omega) (-1) a b, mul_le_mul_of_nonneg_left a p]) (elo_le (by omega) 1 a b)
  --> a : grid 2 (nGrid 2) ≤ x
  · exact inv1_mono f_g2e.2 (by linarith [etail_le (w := 2) (by omega) (-1) a, mul_le_mul_of_nonneg_left a p]) (etail_le (by omega) 1 a)
lemma es_nonneg [HF] (w) (hw : w < 2) (x) : 0 ≤ es w x := sum_nonneg fun k hk => mul_nonneg (f_exC w hw k (mem_range.1 hk)) (Real.exp_pos _).le
lemma es_anti [HF] (w) (hw : w < 2) {x y} (h : x ≤ y) : es w y ≤ es w x := sle fun k hk =>
  mul_le_mul_of_nonneg_left (Real.exp_le_exp.2 (by nlinarith [f_exT w (by omega) k hk])) (f_exC w hw k hk)
lemma ineq0 [HF] {x : ℝ} (h : 0 < x) : 1 / √x ≤ uZero + es 0 x + es 1 x + 0.0000001 / x := by
  obtain ⟨e1, e2, e3⟩ := f_g0e
  --> e1 : grid 0 0 ≤ 1e-14;  e2 : 0 < grid 0 (nGrid 0);  e3 : 1 / √(grid 0 (nGrid 0)) ≤ uZero
  have n0 := es_nonneg 0 (by omega) x; have n1 := es_nonneg 1 (by omega) x
  --> n0 : 0 ≤ es 0 x;  n1 : 0 ≤ es 1 x
  rcases le_total x (grid 0 0) with l | l
  --> l : x ≤ grid 0 0
  · have u : 0 ≤ uZero := le_trans (by positivity) e3
    have : √x ≤ 0.0000001 := Real.sqrt_le_iff.2 ⟨by norm_num, by linarith⟩
    have : 1 / √x ≤ 0.0000001 / x := by rw [← Real.sqrt_div_self']; /-> ⊢ √x / x ≤ 1e-7 / x -/ gcongr
    linarith
  --> l : grid 0 0 ≤ x
  rcases cover (grid 0) l (nGrid 0) with ⟨j, hj, a, b⟩ | a
  --> j : ℕ;  hj : j < nGrid 0;  a : grid 0 j ≤ x;  b : x ≤ grid 0 (j + 1)
  · obtain ⟨p, q⟩ := f_g0 j hj
    --> p : 0 < grid 0 j
    --> q : 1 / √(grid 0 j) ≤ uZero + elo 0 1 (grid 0 j) (grid 0 (j + 1)) + elo 1 1 (grid 0 j) (grid 0 (j + 1)) + 1e-7 / grid 0 (j + 1)
    have : 1 / √x ≤ 1 / √(grid 0 j) := by gcongr
    have : 0.0000001 / grid 0 (j+1) ≤ 0.0000001 / x := by gcongr
    linarith [elo_le (w := 0) (by omega) 1 a b, elo_le (w := 1) (by omega) 1 a b]
  --> a : grid 0 (nGrid 0) ≤ x
  · have : 1 / √x ≤ 1 / √(grid 0 (nGrid 0)) := by gcongr
    have : 0 ≤ 0.0000001 / x := by positivity
    linarith
lemma Good.bmul {f k : Space → ℝ} (h : Good f) (c : Continuous k) (b : ∀ x, ‖k x‖ ≤ 1) : Good fun x => k x * f x :=
  ⟨h.int.bdd_mul c.aestronglyMeasurable (.of_forall b), h.bd.imp fun C hC x => (norm_mul_le_of_le (b x) (hC x)).trans (one_mul C).le⟩
def mulL (a : ℝ) (A : Space) : GS →ₗ[ℝ] GS where
  toFun f := ⟨fun x => gs |a| A x * f.1 x, Good.bmul f.2 (gs_cont ..) (gs_le (abs_nonneg a) A)⟩
  map_add' f g := by ext x; /-> x : Space  ⊢ ↑⟨fun x => gs |a| A x * ↑(f + g) x, ⋯⟩ x = ↑(⟨fun x => gs |a| A x * ↑f x, ⋯⟩ + ⟨fun x => gs |a| A x * ↑g x, ⋯⟩) x -/ simp [mul_add]
  map_smul' c f := by ext x; /-> x : Space  ⊢ ↑⟨fun x => gs |a| A x * ↑(c • f) x, ⋯⟩ x = ↑((RingHom.id ℝ) c • ⟨fun x => gs |a| A x * ↑f x, ⋯⟩) x -/ simp [mul_left_comm]
def PS (w : ℕ) : GS →ₗ[ℝ] GS := ∑ k ∈ range (exN w), exC w k • ∑ n ∈ range 7, mulL (exT w k) (nucV n)
def pot (w : ℕ) (x : Space) : ℝ := ∑ n ∈ range 7, es w (‖x - nucV n‖^2)
lemma PS_hi [HF] (w) (hw : w < 2) (f g : GS) : HI (fun x => pot w x * (f.1 x * g.1 x)) (ip f (PS w g)) := by
  refine (HI.sum (range (exN w)) fun k _ => (HI.sum (range 7) fun n _ => ip_hi f (mulL (exT w k) (nucV n) g)).cmul (exC w k)).congr (fun x => ?_) (by simp [PS])
  --> x : Space
  --> ⊢ pot w x * (↑f x * ↑g x) = ∑ i ∈ range (exN w), exC w i * ∑ i_1 ∈ range 7, ↑f x * ↑((mulL (exT w i) (nucV i_1)) g) x
  simp only [pot, es, sum_mul, mul_sum]; rw [sum_comm]; refine scg fun k hk => ?_; sc
  --> k : ℕ;  hk : k < exN w;  x✝ : x✝¹ ∈ range 7
  --> ⊢ exC w k * Real.exp (-exT w k * ‖x - nucV x✝¹‖ ^ 2) * (↑f x * ↑g x) = exC w k * (↑f x * ↑((mulL (exT w k) (nucV x✝¹)) g) x)
  simp only [mulL, LinearMap.coe_mk, AddHom.coe_mk, gs, abs_of_nonneg (f_exT w (by omega) k hk)]; /-> ⊢ … = exC w k * (↑f x * (Real.exp (-exT w k * ‖x - nucV x✝¹‖ ^ 2) * ↑g x)) -/ ring
lemma PS_comm [HF] (w) (hw : w < 2) (f g : GS) : ip f (PS w g) = ip g (PS w f) := (PS_hi w hw f g).uniq (PS_hi w hw g f) fun _ => by ring
lemma hardy (ψ : Sob) (hc : HasCompactSupport (vl ψ).1) (R : Space) {δ : ℝ} (hδ : 0 < δ) :
    ∃ v, HI (fun x => (vl ψ).1 x * ((vl ψ).1 x / (‖x - R‖^2 + δ))) v ∧ v ≤ 8 * kin ψ ψ := by
  have c := vl_cont ψ; have c' := dv_cont ψ; have D := dv_has ψ
  --> c : Continuous ↑(vl ψ);  c' : ∀ (k : Fin 3), Continuous ↑((dv k) ψ)
  --> D : ∀ (k : Fin 3) (x : Space), HasLineDerivAt ℝ (↑(vl ψ)) (↑((dv k) ψ) x) x (ek k)
  generalize (vl ψ).1 = f at *
  --> f : Space → ℝ;  hc : HasCompactSupport f;  c : Continuous f
  --> D : ∀ (k : Fin 3) (x : Space), HasLineDerivAt ℝ f (↑((dv k) ψ) x) x (ek k)
  --> ⊢ ∃ v, HI (fun x => f x * (f x / (‖x - R‖ ^ 2 + δ))) v ∧ v ≤ 8 * kin ψ ψ
  have q0 (x : Space) : ‖x - R‖^2 + δ ≠ 0 := by positivity
  have I {g : Space → ℝ} (h : Continuous g) : Integrable fun x => f x * g x := (c.mul h).integrable_of_hasCompactSupport hc.mul_right
  have cq : Continuous fun x : Space => (‖x - R‖^2 + δ)⁻¹ := Continuous.inv₀ (by fun_prop) q0
  have Z (k : Fin 3) : HI (fun x => (x k - R k) * (‖x - R‖^2 + δ)⁻¹ * (2 * f x * (dv k ψ).1 x) +
      ((‖x - R‖^2 + δ)⁻¹ - 2 * (x k - R k)^2 * (‖x - R‖^2 + δ)⁻¹^2) * (f x * f x)) 0 := by
    have ck := c' k
    --> ck : Continuous ↑((dv k) ψ)
    have cx : Continuous fun x : Space => x k - R k := by fun_prop
    have i1 : Integrable fun x => (x k - R k) * (‖x - R‖^2 + δ)⁻¹ * (2 * f x * (dv k ψ).1 x) :=
      (I (((cx.mul cq).mul ck).const_mul 2)).congr (.of_forall fun x => by simp only [Pi.mul_apply]; /-> x : Space  ⊢ f x * (2 * (… * ↑((dv k) ψ) x)) = (x.ofLp k - R.ofLp k) * (‖x - R‖ ^ 2 + δ)⁻¹ * (2 * f x * ↑((dv k) ψ) x) -/ ring)
    have i2 : Integrable fun x => ((‖x - R‖^2 + δ)⁻¹ - 2 * (x k - R k)^2 * (‖x - R‖^2 + δ)⁻¹^2) * (f x * f x) :=
      (I ((cq.sub (((cx.pow 2).const_mul 2).mul (cq.pow 2))).mul c)).congr (.of_forall fun x => by simp only [Pi.mul_apply, Pi.sub_apply, Pi.pow_apply]; /-> x : Space  ⊢ f x * (… * f x) = ((‖x - R‖ ^ 2 + δ)⁻¹ - 2 * (x.ofLp k - R.ofLp k) ^ 2 * (‖x - R‖ ^ 2 + δ)⁻¹ ^ 2) * (f x * f x) -/ ring)
    have i3 : Integrable fun x => (x k - R k) * (‖x - R‖^2 + δ)⁻¹ * (f x * f x) :=
      (I ((cx.mul cq).mul c)).congr (.of_forall fun x => by simp only [Pi.mul_apply]; /-> x : Space  ⊢ f x * (… * f x) = (x.ofLp k - R.ofLp k) * (‖x - R‖ ^ 2 + δ)⁻¹ * (f x * f x) -/ ring)
    refine ((hi i1).add (hi i2)).congr (fun _ => rfl) (add_eq_zero_iff_eq_neg.2 ?_).symm
    --> ⊢ ∫ (x : Space), … = -∫ (x : Space), …
    refine integral_bilinear_hasLineDerivAt_right_eq_neg_left_of_integrable (B := ContinuousLinearMap.mul ℝ ℝ) (v := ek k) i2 i1 i3 (fun x _ => ?_) fun x _ => ?_
    --> x : Space;  x✝ : x ∈ tsupport fun x => f x * f x  ⊢ HasLineDerivAt ℝ (fun x => …) … x (ek k)
    · have e (t : ℝ) : ‖x + t • ek k - R‖^2 = ‖x - R‖^2 + (2 * (x k - R k) + t) * t := by
        simp only [nsq]; /-> ⊢ (x + t • ek k - R).ofLp 0 ^ 2 + (x + t • ek k - R).ofLp 1 ^ 2 + (x + t • ek k - R).ofLp 2 ^ 2 = (x - R).ofLp 0 ^ 2 + (x - R).ofLp 1 ^ 2 + (x - R).ofLp 2 ^ 2 + (2 * (x.ofLp k - R.ofLp k) + t) * t -/ fin_cases k <;> simp [ek] <;> ring
      have e' (t : ℝ) : (x + t • ek k) k - R k = x k - R k + t := by simp [ek]; /-> ⊢ x.ofLp k + t - R.ofLp k = x.ofLp k - R.ofLp k + t -/ ring
      simp only [HasLineDerivAt, e, e']
      --> ⊢ HasDerivAt (fun t => (x.ofLp k - R.ofLp k + t) * (‖x - R‖ ^ 2 + (2 * (x.ofLp k - R.ofLp k) + t) * t + δ)⁻¹) … 0
      have h := hasDerivAt_id' (0:ℝ)
      --> h : HasDerivAt (fun x => x) 1 0
      exact ((h.const_add _).mul (((((h.const_add _).mul h).const_add _).add_const δ).inv (by simpa using q0 x))).congr_deriv (by simp; /-> ⊢ (‖x - R‖ ^ 2 + δ)⁻¹ + (x.ofLp k - R.ofLp k) * (-(2 * (x.ofLp k - R.ofLp k)) / (‖x - R‖ ^ 2 + δ) ^ 2) = (‖x - R‖ ^ 2 + δ)⁻¹ - 2 * (x.ofLp k - R.ofLp k) ^ 2 * ((‖x - R‖ ^ 2 + δ) ^ 2)⁻¹ -/ ring)
    --> x : Space;  x✝ : x ∈ tsupport fun x => (x.ofLp k - R.ofLp k) * (‖x - R‖ ^ 2 + δ)⁻¹
    --> ⊢ HasLineDerivAt ℝ (fun x => f x * f x) (2 * f x * ↑((dv k) ψ) x) x (ek k)
    · exact (HasDerivAt.mul (D k x) (D k x)).congr_deriv (by simp; /-> ⊢ ↑((dv k) ψ) x * f x + f x * ↑((dv k) ψ) x = 2 * f x * ↑((dv k) ψ) x -/ ring)
  have i : Integrable fun x => f x * (f x / (‖x - R‖^2 + δ)) := I (c.mul cq)
  refine ⟨_, hi i, ((hi i).le (HI.sum univ fun k _ => ((ip_hi (dv k ψ) (dv k ψ)).cmul 4).add ((Z k).cmul 2)) fun x => ?_).trans_eq ?_⟩
  --> x : Space
  --> ⊢ f x * (f x / (‖x - R‖ ^ 2 + δ)) ≤ ∑ i, (4 * (↑((dv i) ψ) x * ↑((dv i) ψ) x) + 2 * ((x.ofLp i - R.ofLp i) * (‖x - R‖ ^ 2 + δ)⁻¹ * (2 * f x * ↑((dv i) ψ) x) + ((‖x - R‖ ^ 2 + δ)⁻¹ - 2 * (x.ofLp i - R.ofLp i) ^ 2 * (‖x - R‖ ^ 2 + δ)⁻¹ ^ 2) * (f x * f x)))
  · have h := mul_inv_cancel₀ (q0 x)
    --> h : (‖x - R‖ ^ 2 + δ) * (‖x - R‖ ^ 2 + δ)⁻¹ = 1
    rw [div_eq_mul_inv]; generalize (‖x - R‖^2 + δ)⁻¹ = q at h
    --> q : ℝ;  h : (‖x - R‖ ^ 2 + δ) * q = 1
    --> ⊢ f x * (f x * q) ≤ ∑ i, (4 * (↑((dv i) ψ) x * ↑((dv i) ψ) x) + 2 * ((x.ofLp i - R.ofLp i) * q * (2 * f x * ↑((dv i) ψ) x) + (q - 2 * (x.ofLp i - R.ofLp i) ^ 2 * q ^ 2) * (f x * f x)))
    simp only [nsq, PiLp.sub_apply] at h
    --> h : ((x.ofLp 0 - R.ofLp 0) ^ 2 + (x.ofLp 1 - R.ofLp 1) ^ 2 + (x.ofLp 2 - R.ofLp 2) ^ 2 + δ) * q = 1
    have s (k) := sq_nonneg (2 * (dv k ψ).1 x + (x k - R k) * q * f x)
    --> s : ∀ (k : Fin 3), 0 ≤ (2 * ↑((dv k) ψ) x + (x.ofLp k - R.ofLp k) * q * f x) ^ 2
    have p : 0 ≤ δ * (q * f x)^2 := by positivity
    rw [Fin.sum_univ_three]; linear_combination s 0 + s 1 + s 2 + 5 * p + 5 * q * f x ^ 2 * h
  --> ⊢ ∑ i, (4 * (ip ((dv i) ψ)) ((dv i) ψ) + 2 * 0) = 8 * kin ψ ψ
  · simp only [kin, Fin.sum_univ_three]; /-> ⊢ 4 * (ip ((dv 0) ψ)) ((dv 0) ψ) + 2 * 0 + (4 * (ip ((dv 1) ψ)) ((dv 1) ψ) + 2 * 0) + (4 * (ip ((dv 2) ψ)) ((dv 2) ψ) + 2 * 0) = 8 * (1 / 2 * ((ip ((dv 0) ψ)) ((dv 0) ψ) + (ip ((dv 1) ψ)) ((dv 1) ψ) + (ip ((dv 2) ψ)) ((dv 2) ψ))) -/ ring
lemma CC.nuc {f : Space → ℝ} (h : CC f) (R) : Integrable fun x => 1 / ‖x - R‖ * f x :=
  h.int_mul (gs_cont 1 0) (fun _ => (gs_pos ..).ne') (nuc_hi one_pos 0 R).int
lemma CC.un {f : Space → ℝ} (h : CC f) : Integrable fun x => Un x * f x := by
  simp only [Un, sum_mul]; /-> ⊢ Integrable (fun x => ∑ i ∈ range 7, 1 / ‖x - nucV i‖ * f x) volume -/ exact integrable_finset_sum _ fun n _ => h.nuc _
lemma nuc_le [HF] (ψ : Sob) (hc : HasCompactSupport (vl ψ).1) : ∫ x, Un x * ((vl ψ).1 x * (vl ψ).1 x) ≤
    7 * uZero * ip (vl ψ) (vl ψ) + ip (vl ψ) (PS 0 (vl ψ)) + ip (vl ψ) (PS 1 (vl ψ)) + 0.0000056 * kin ψ ψ := by
  have c := vl_cont ψ
  --> c : Continuous ↑(vl ψ)
  have cc : CC fun x => (vl ψ).1 x * (vl ψ).1 x := ⟨c.mul c, hc.mul_right⟩
  have ae : ∀ᵐ x : Space, ∀ n, 0 < ‖x - nucV n‖ := ae_all_iff.2 fun n => by
    --> n : ℕ  ⊢ ∀ᵐ (a : Space), 0 < ‖a - nucV n‖
    filter_upwards [Measure.ae_ne volume (nucV n)] with x hx; /-> x : Space;  hx : x ≠ nucV n  ⊢ 0 < ‖x - nucV n‖ -/ exact norm_sub_pos_iff.2 hx
  refine le_of_tendsto (tendsto_integral_filter_of_dominated_convergence (l := 𝓝[>] (0:ℝ))
    (F := fun δ x => (∑ n ∈ range 7, 1 / √(‖x - nucV n‖^2 + δ)) * ((vl ψ).1 x * (vl ψ).1 x)) _ ?_ ?_ cc.un ?_) ?_
  --> ⊢ ∀ᶠ (n : ℝ) in 𝓝[>] 0, AEStronglyMeasurable (fun x => (∑ n_1 ∈ range 7, 1 / √(‖x - nucV n_1‖ ^ 2 + n)) * (↑(vl ψ) x * ↑(vl ψ) x)) volume
  · exact .of_forall fun δ => Measurable.aestronglyMeasurable (by fun_prop)
  --> ⊢ ∀ᶠ (n : ℝ) in 𝓝[>] 0, ∀ᵐ (a : Space), ‖(∑ n_1 ∈ range 7, 1 / √(‖a - nucV n_1‖ ^ 2 + n)) * (↑(vl ψ) a * ↑(vl ψ) a)‖ ≤ Un a * (↑(vl ψ) a * ↑(vl ψ) a)
  · filter_upwards [self_mem_nhdsWithin] with δ (hδ : 0 < δ); filter_upwards [ae] with x hx
    --> δ : ℝ;  hδ : 0 < δ;  x : Space;  hx : ∀ (n : ℕ), 0 < ‖x - nucV n‖
    --> ⊢ ‖(∑ n ∈ range 7, 1 / √(‖x - nucV n‖ ^ 2 + δ)) * (↑(vl ψ) x * ↑(vl ψ) x)‖ ≤ Un x * (↑(vl ψ) x * ↑(vl ψ) x)
    rw [← sq, Real.norm_of_nonneg (by positivity), Un]; gcongr with n
    --> n : ℕ;  a✝ : n ∈ range 7  ⊢ 0 < ‖x - nucV n‖
    · exact hx n
    --> n : ℕ;  a✝ : n ∈ range 7  ⊢ ‖x - nucV n‖ ≤ √(‖x - nucV n‖ ^ 2 + δ)
    · exact Real.le_sqrt_of_sq_le (by linarith)
  --> ⊢ ∀ᵐ (a : Space), Tendsto (fun n => (∑ n_1 ∈ range 7, 1 / √(‖a - nucV n_1‖ ^ 2 + n)) * (↑(vl ψ) a * ↑(vl ψ) a)) (𝓝[>] 0) (𝓝 (Un a * (↑(vl ψ) a * ↑(vl ψ) a)))
  · filter_upwards [ae] with x hx
    --> x : Space;  hx : ∀ (n : ℕ), 0 < ‖x - nucV n‖
    --> ⊢ Tendsto (fun n => (∑ n_1 ∈ range 7, 1 / √(‖x - nucV n_1‖ ^ 2 + n)) * (↑(vl ψ) x * ↑(vl ψ) x)) (𝓝[>] 0) (𝓝 (Un x * (↑(vl ψ) x * ↑(vl ψ) x)))
    refine (tendsto_finset_sum _ fun n _ => tendsto_const_nhds.div ?_ (hx n).ne').mul_const _
    --> n : ℕ;  x✝ : n ∈ range 7  ⊢ Tendsto (fun n_1 => √(‖x - nucV n‖ ^ 2 + n_1)) (𝓝[>] 0) (𝓝 ‖x - nucV n‖)
    exact (Continuous.tendsto' (by fun_prop) 0 _ (by simp)).mono_left nhdsWithin_le_nhds
  --> ⊢ ∀ᶠ (c : ℝ) in 𝓝[>] 0, ∫ (a : Space), (∑ n ∈ range 7, 1 / √(‖a - nucV n‖ ^ 2 + c)) * (↑(vl ψ) a * ↑(vl ψ) a) ≤ …
  filter_upwards [self_mem_nhdsWithin] with δ (hδ : 0 < δ)
  --> δ : ℝ;  hδ : 0 < δ
  --> ⊢ ∫ (a : Space), (∑ n ∈ range 7, 1 / √(‖a - nucV n‖ ^ 2 + δ)) * (↑(vl ψ) a * ↑(vl ψ) a) ≤ …
  choose v h1 h2 using fun n => hardy ψ hc (nucV n) hδ
  --> v : ℕ → ℝ;  h1 : ∀ (n : ℕ), HI (fun x => ↑(vl ψ) x * (↑(vl ψ) x / (‖x - nucV n‖ ^ 2 + δ))) (v n)
  --> h2 : ∀ (n : ℕ), v n ≤ 8 * kin ψ ψ
  have H := ((((ip_hi (vl ψ) (vl ψ)).cmul (7*uZero)).add (PS_hi 0 (by omega) (vl ψ) (vl ψ))).add (PS_hi 1 (by omega) (vl ψ) (vl ψ))).add
    ((HI.sum (range 7) fun n _ => h1 n).cmul 0.0000001)
  --> H : HI (fun x => 7 * uZero * (↑(vl ψ) x * ↑(vl ψ) x) + pot 0 x * (↑(vl ψ) x * ↑(vl ψ) x) + pot 1 x * (↑(vl ψ) x * ↑(vl ψ) x) + 1e-7 * ∑ i ∈ range 7, ↑(vl ψ) x * (↑(vl ψ) x / (‖x - nucV i‖ ^ 2 + δ))) (7 * uZero * (ip (vl ψ)) (vl ψ) + (ip (vl ψ)) ((PS 0) (vl ψ)) + (ip (vl ψ)) ((PS 1) (vl ψ)) + 1e-7 * ∑ i ∈ range 7, v i)
  refine (integral_mono_of_nonneg (.of_forall fun x => mul_nonneg (by positivity) (mul_self_nonneg _)) H.int (.of_forall fun x => ?_)).trans ?_
  --> x : Space
  --> ⊢ (∑ n ∈ range 7, 1 / √(‖x - nucV n‖ ^ 2 + δ)) * (↑(vl ψ) x * ↑(vl ψ) x) ≤ (fun x => 7 * uZero * (↑(vl ψ) x * ↑(vl ψ) x) + pot 0 x * (↑(vl ψ) x * ↑(vl ψ) x) + pot 1 x * (↑(vl ψ) x * ↑(vl ψ) x) + 1e-7 * ∑ i ∈ range 7, ↑(vl ψ) x * (↑(vl ψ) x / (‖x - nucV i‖ ^ 2 + δ))) x
  · have : ∑ n ∈ range 7, 1 / √(‖x - nucV n‖^2 + δ) ≤ ∑ n ∈ range 7, (uZero + es 0 (‖x - nucV n‖^2) + es 1 (‖x - nucV n‖^2) + 0.0000001 / (‖x - nucV n‖^2 + δ)) :=
      sle fun n _ => (ineq0 (by positivity)).trans (by gcongr _ + ?_ + ?_ + _ <;> exact es_anti _ (by omega) (by linarith))
    refine (mul_le_mul_of_nonneg_right this (mul_self_nonneg _)).trans_eq ?_
    --> ⊢ (∑ n ∈ range 7, (uZero + es 0 (‖x - nucV n‖ ^ 2) + es 1 (‖x - nucV n‖ ^ 2) + 1e-7 / (‖x - nucV n‖ ^ 2 + δ))) * (↑(vl ψ) x * ↑(vl ψ) x) = …
    simp only [sum_add_distrib, pot, div_eq_mul_inv, ← mul_sum, sum_const, card_range]; ring
  --> ⊢ ∫ (a : Space), 7 * uZero * (↑(vl ψ) a * ↑(vl ψ) a) + pot 0 a * (↑(vl ψ) a * ↑(vl ψ) a) + pot 1 a * (↑(vl ψ) a * ↑(vl ψ) a) + 1e-7 * ∑ i ∈ range 7, ↑(vl ψ) a * (↑(vl ψ) a / (‖a - nucV i‖ ^ 2 + δ)) ≤ …
  · have := sle (n := 7) fun n _ => h2 n
    --> this : ∑ i ∈ range 7, v i ≤ ∑ i ∈ range 7, 8 * kin ψ ψ
    simp only [sum_const, card_range, nsmul_eq_mul] at this; rw [H.eq]; push_cast at this; /-> this : ∑ i ∈ range 7, v i ≤ 7 * (8 * kin ψ ψ)  ⊢ … + 1e-7 * ∑ i ∈ range 7, v i ≤ 7 * uZero * (ip (vl ψ)) (vl ψ) + (ip (vl ψ)) ((PS 0) (vl ψ)) + (ip (vl ψ)) ((PS 1) (vl ψ)) + 56e-7 * kin ψ ψ -/ linarith
def Jv (l u : ℝ) (f : ℝ → ℝ) : ℝ := ∫ x in l..u, f x
@[fun_prop] lemma Jv_cont {X : Type*} [TopologicalSpace X] (l u) {f : X → ℝ → ℝ} (h : Continuous ↿f) : Continuous fun x => Jv l u (f x) :=
  intervalIntegral.continuous_parametric_intervalIntegral_of_continuous' h l u
lemma Jv_add (l u) {f g : ℝ → ℝ} (a : Continuous f) (b : Continuous g) : Jv l u (fun x => f x + g x) = Jv l u f + Jv l u g :=
  intervalIntegral.integral_add (a.intervalIntegrable ..) (b.intervalIntegrable ..)
lemma Jv_mul (l u c) (f : ℝ → ℝ) : Jv l u (fun x => c * f x) = c * Jv l u f := intervalIntegral.integral_const_mul ..
lemma Jv_const (l u c) : Jv l u (fun _ => c) = (u - l) * c := by simp [Jv]
lemma Jv_le {l u} (h : l < u) {f g : ℝ → ℝ} (k : ∀ x, l ≤ x → x ≤ u → f x ≤ g x) (a : Continuous f := by fun_prop) (b : Continuous g := by fun_prop) : Jv l u f ≤ Jv l u g :=
  intervalIntegral.integral_mono_on h.le (a.intervalIntegrable ..) (b.intervalIntegrable ..) fun x hx => k x hx.1 hx.2
lemma Jv_var {l u} (h : l < u) {f : ℝ → ℝ} (c : Continuous f) :
    Jv l u (fun x => (f x - Jv l u f / (u-l))^2) = Jv l u (fun x => f x ^ 2) - Jv l u f ^ 2 / (u-l) := by
  have e (x m : ℝ) : (f x - m)^2 = f x ^ 2 + (-2*m) * f x + m^2 := by ring
  have := sub_pos.2 h
  --> this : 0 < u - l
  simp only [e]; rw [Jv_add _ _ (by fun_prop) (by fun_prop), Jv_add _ _ (by fun_prop) (by fun_prop), Jv_mul, Jv_const]; field_simp; /-> ⊢ (Jv l u fun x => f x ^ 2) * (u - l) + -(2 * Jv l u f ^ 2) + Jv l u f ^ 2 = (Jv l u fun x => f x ^ 2) * (u - l) - Jv l u f ^ 2 -/ ring
lemma Jv_cs {l u} (h : l < u) {f s : ℝ → ℝ} {V : ℝ} (k : ∀ x, f x ^ 2 ≤ V * s x) (c : Continuous f) (d : Continuous s) : Jv l u f ^ 2 ≤ V * (u-l) * Jv l u s := by
  have : 0 ≤ Jv l u (fun x => (f x - Jv l u f / (u-l))^2) := intervalIntegral.integral_nonneg h.le fun _ _ => sq_nonneg _
  have m := Jv_le h (fun x _ _ => k x)
  --> m : (Jv l u fun x => f x ^ 2) ≤ Jv l u fun x => V * s x
  rw [Jv_var h c, sub_nonneg] at this; rw [Jv_mul] at m
  --> this : Jv l u f ^ 2 / (u - l) ≤ Jv l u fun x => f x ^ 2;  m : (Jv l u fun x => f x ^ 2) ≤ V * Jv l u s
  linarith [(div_le_iff₀ (sub_pos.2 h)).1 (this.trans m)]
lemma poin1 {l u} (h : l < u) {f g : ℝ → ℝ} (D : ∀ x, HasDerivAt f (g x) x) (cg : Continuous g) :
    Jv l u (fun x => f x ^ 2) ≤ Jv l u f ^ 2 / (u-l) + ((u-l)/3.14)^2 * Jv l u (fun x => g x ^ 2) := by
  have c : Continuous f := continuous_iff_continuousAt.2 fun x => (D x).continuousAt
  have hp := sub_pos.2 h
  --> hp : 0 < u - l
  have V := Jv_var h c
  --> V : (Jv l u fun x => (f x - Jv l u f / (u - l)) ^ 2) = (Jv l u fun x => f x ^ 2) - Jv l u f ^ 2 / (u - l)
  have F1 : ∫ x in l..u, (f x - Jv l u f / (u-l)) = 0 := by
    rw [intervalIntegral.integral_sub (c.intervalIntegrable ..) (by simp), intervalIntegral.integral_const, Jv, smul_eq_mul]; field_simp; /-> ⊢ (∫ (x : ℝ) in l..u, f x) * (1 - 1) = 0 -/ ring
  generalize Jv l u f / (u-l) = m at *
  --> m : ℝ;  V : (Jv l u fun x => (f x - m) ^ 2) = (Jv l u fun x => f x ^ 2) - Jv l u f ^ 2 / (u - l)
  --> F1 : ∫ (x : ℝ) in l..u, f x - m = 0
  obtain ⟨k, hk⟩ : ∃ k, k = (u-l)/3.14 := ⟨_, rfl⟩
  have k0 : 0 < k := by rw [hk]; /-> ⊢ 0 < (u - l) / 3.14 -/ positivity
  let F := fun x => ∫ y in l..x, (f y - m)
  have DF (x) : HasDerivAt F (f x - m) x := ((c.sub continuous_const).integral_hasStrictDerivAt l x).hasDerivAt
  let w := fun x => Real.tan ((x - (l+u)/2) / k) / k
  have Dw (x) (hx : x ∈ Set.Icc l u) : HasDerivAt w (1/k^2 + w x ^ 2) x := by
    have p : 3.14 * k < Real.pi * k := mul_lt_mul_of_pos_right Real.pi_gt_d2 k0
    have e : 3.14 * k = u - l := by rw [hk]; /-> ⊢ 3.14 * ((u - l) / 3.14) = u - l -/ field_simp
    have : 0 < Real.cos ((x - (l+u)/2) / k) := Real.cos_pos_of_mem_Ioo ⟨(lt_div_iff₀ k0).2 (by linarith [hx.1]), (div_lt_iff₀ k0).2 (by linarith [hx.2])⟩
    refine (((Real.hasDerivAt_tan this.ne').comp x (((hasDerivAt_id' x).sub_const ((l+u)/2)).div_const k)).div_const k).congr_deriv ?_
    --> ⊢ 1 / Real.cos ((x - (l + u) / 2) / k) ^ 2 * (1 / k) / k = 1 / k ^ 2 + w x ^ 2
    rw [← Real.inv_one_add_tan_sq this.ne', one_div, inv_inv]; simp only [w]; /-> ⊢ (1 + Real.tan ((x - (l + u) / 2) / k) ^ 2) * (1 / k) / k = 1 / k ^ 2 + (Real.tan ((x - (l + u) / 2) / k) / k) ^ 2 -/ ring
  have DD (x) (hx : x ∈ Set.Icc l u) := (((DF x).const_mul 2).mul ((D x).sub_const m)).add ((Dw x hx).mul ((DF x).pow 2))
  --> DD : ∀ x ∈ Set.Icc l u, HasDerivAt (((fun y => 2 * F y) * fun x => f x - m) + w * F ^ 2) (2 * (f x - m) * (f x - m) + 2 * F x * g x + ((1 / k ^ 2 + w x ^ 2) * (F ^ 2) x + w x * (↑2 * F x ^ (2 - 1) * (f x - m)))) x
  have := intervalIntegral.integral_le_sub_of_hasDeriv_right_of_le (φ := fun x => (f x - m)^2 + (-k^2) * g x ^ 2) h.le
    (fun x hx => (DD x hx).continuousAt.continuousWithinAt) (fun x hx => (DD x (Set.Ioo_subset_Icc_self hx)).hasDerivWithinAt)
    (Continuous.integrableOn_Icc (by fun_prop)) (fun x _ => by
      --> x : ℝ;  x✝ : x ∈ Set.Ioo l u
      --> ⊢ (f x - m) ^ 2 + -k ^ 2 * g x ^ 2 ≤ 2 * (f x - m) * (f x - m) + 2 * F x * g x + ((1 / k ^ 2 + w x ^ 2) * (F ^ 2) x + w x * (↑2 * F x ^ (2 - 1) * (f x - m)))
      have e : (F x / k + k * g x)^2 = 1/k^2 * F x ^ 2 + 2 * F x * g x + k^2 * g x ^ 2 := by field_simp; /-> ⊢ (F x + k ^ 2 * g x) ^ 2 = F x * (F x + k ^ 2 * g x * 2) + k ^ 4 * g x ^ 2 -/ ring
      simp only [Pi.pow_apply, Nat.cast_ofNat, Nat.reduceSub, pow_one]
      --> ⊢ (f x - m) ^ 2 + -k ^ 2 * g x ^ 2 ≤ … + ((1 / k ^ 2 + w x ^ 2) * F x ^ 2 + w x * (2 * F x * (f x - m)))
      linarith [sq_nonneg (f x - m + w x * F x), sq_nonneg (F x / k + k * g x)])
  --> this : ∫ (y : ℝ) in l..u, (f y - m) ^ 2 + -k ^ 2 * g y ^ 2 ≤ (((fun y => 2 * F y) * fun x => f x - m) + w * F ^ 2) u - (((fun y => 2 * F y) * fun x => f x - m) + w * F ^ 2) l
  rw [← Jv, Jv_add _ _ (by fun_prop) (by fun_prop), Jv_mul, V] at this
  --> this : ((Jv l u fun x => f x ^ 2) - Jv l u f ^ 2 / (u - l) + -k ^ 2 * Jv l u fun y => g y ^ 2) ≤ …
  simp only [Pi.add_apply, Pi.mul_apply, Pi.pow_apply, F, F1, intervalIntegral.integral_same] at this
  --> this : … ≤ 2 * 0 * (f u - m) + w u * 0 ^ 2 - (2 * 0 * (f l - m) + w l * 0 ^ 2)
  rw [← hk]; /-> ⊢ (Jv l u fun x => f x ^ 2) ≤ Jv l u f ^ 2 / (u - l) + k ^ 2 * Jv l u fun x => g x ^ 2 -/ linarith
lemma pstep {l u V : ℝ} (h : l < u) (hV : 0 < V) {q m g r s : ℝ → ℝ} (h1 : ∀ x, q x ≤ m x ^ 2 / V + r x) (h2 : ∀ x, g x ^ 2 ≤ V * s x)
    (D : ∀ x, HasDerivAt m (g x) x) (cq : Continuous q) (cg : Continuous g) (cr : Continuous r) (cs : Continuous s) :
    Jv l u q ≤ Jv l u m ^ 2 / (V * (u-l)) + (Jv l u r + ((u-l)/3.14)^2 * Jv l u s) := by
  have c : Continuous m := continuous_iff_continuousAt.2 fun x => (D x).continuousAt
  have a := Jv_le h (fun x _ _ => h1 x); have b := Jv_le h (fun x _ _ => h2 x)
  --> a : Jv l u q ≤ Jv l u fun x => m x ^ 2 / V + r x
  --> b : (Jv l u fun x => g x ^ 2) ≤ Jv l u fun x => V * s x
  simp only [div_eq_inv_mul _ V] at a
  --> a : Jv l u q ≤ Jv l u fun x => V⁻¹ * m x ^ 2 + r x
  rw [Jv_add _ _ (by fun_prop) cr, Jv_mul] at a; rw [Jv_mul] at b
  --> b : (Jv l u fun x => g x ^ 2) ≤ V * Jv l u s
  --> a : Jv l u q ≤ (V⁻¹ * Jv l u fun x => m x ^ 2) + Jv l u r
  grw [a, poin1 h D cg, b]; have := sub_pos.2 h; apply le_of_eq; field_simp; /-> this : 0 < u - l  ⊢ Jv l u m ^ 2 * 3.14 ^ 2 + V * (u - l) ^ 3 * Jv l u s + V * (u - l) * 3.14 ^ 2 * Jv l u r = Jv l u m ^ 2 * 3.14 ^ 2 + V * (u - l) * (3.14 ^ 2 * Jv l u r + (u - l) ^ 2 * Jv l u s) -/ ring
lemma Jv_deriv (l u) {f g : ℝ → ℝ → ℝ} (D : ∀ x y, HasDerivAt (f · y) (g x y) x) (cf : Continuous ↿f) (cg : Continuous ↿g) (x) :
    HasDerivAt (fun x => Jv l u (f x)) (Jv l u (g x)) x := by
  obtain ⟨C, hC⟩ := ((isCompact_closedBall x 1).prod (isCompact_uIcc (a := l) (b := u))).exists_bound_of_continuousOn cg.continuousOn
  --> C : ℝ;  hC : ∀ x_1 ∈ Metric.closedBall x 1 ×ˢ Set.uIcc l u, ‖↿g x_1‖ ≤ C
  exact (intervalIntegral.hasDerivAt_integral_of_dominated_loc_of_deriv_le (F := f) (F' := g) (bound := fun _ => C) (Metric.closedBall_mem_nhds x one_pos)
    (.of_forall fun x => (cf.uncurry_left x).aestronglyMeasurable) ((cf.uncurry_left x).intervalIntegrable ..) (cg.uncurry_left x).aestronglyMeasurable
    (.of_forall fun t ht y hy => hC (y, t) ⟨hy, Set.uIoc_subset_uIcc ht⟩) (by simp) (.of_forall fun t _ y _ => D y t)).2
def ind (l u x : ℝ) : ℝ := if l < x ∧ x ≤ u then 1 else 0
lemma ind_int {l u} (h : l < u) (f : ℝ → ℝ) : ∫ x, ind l u x * f x = Jv l u f := by
  rw [Jv, intervalIntegral.integral_of_le h.le, ← integral_indicator measurableSet_Ioc]; simp [ind, Set.indicator]
def bx (l u : ℕ → ℝ) (x : Space) : ℝ := ind (l 0) (u 0) (x 0) * ind (l 1) (u 1) (x 1) * ind (l 2) (u 2) (x 2)
lemma hi3 {α E : Type*} [MeasureSpace α] [SigmaFinite (volume : Measure α)] [NormedAddCommGroup E] [NormedSpace ℝ E] {g : α × α × α → E} (i : Integrable g) :
    HI g (∫ x, ∫ y, ∫ z, g (x, y, z)) :=
  ⟨i, (integral_prod g i).trans (integral_congr_ae (by filter_upwards [Integrable.prod_right_ae i] with x hx; /-> x : α;  hx : Integrable (fun y => g (x, y)) volume  ⊢ ∫ (y : α × α), g (x, y) = ∫ (y : α) (z : α), g (x, y, z) -/ exact integral_prod _ hx))⟩
def pt3 (x y z : ℝ) : Space := x • ek 0 + y • ek 1 + z • ek 2
lemma bx_hi {l u : ℕ → ℝ} (h : ∀ d < 3, l d < u d) {f : Space → ℝ} (c : Continuous f) :
    HI (fun x => bx l u x * f x) (Jv (l 0) (u 0) fun x => Jv (l 1) (u 1) fun y => Jv (l 2) (u 2) fun z => f (pt3 x y z)) := by
  have mp : MeasurePreserving (fun x : Space => (x 0, x 1, x 2)) volume volume :=
    (((MeasurePreserving.id volume).prod (volume_preserving_finTwoArrow ℝ)).comp (volume_preserving_piFinSuccAbove (fun _ : Fin 3 => ℝ) 0)).comp (PiLp.volume_preserving_ofLp (Fin 3))
  have i : Integrable fun p : ℝ × ℝ × ℝ => ind (l 0) (u 0) p.1 * (ind (l 1) (u 1) p.2.1 * (ind (l 2) (u 2) p.2.2 * f (pt3 p.1 p.2.1 p.2.2))) := by
    have : IntegrableOn (fun p : ℝ × ℝ × ℝ => f (pt3 p.1 p.2.1 p.2.2)) (Set.Ioc (l 0) (u 0) ×ˢ Set.Ioc (l 1) (u 1) ×ˢ Set.Ioc (l 2) (u 2)) :=
      (ContinuousOn.integrableOn_compact (isCompact_Icc.prod (isCompact_Icc.prod isCompact_Icc)) (by unfold pt3; fun_prop)).mono_set
        (Set.prod_mono Set.Ioc_subset_Icc_self (Set.prod_mono Set.Ioc_subset_Icc_self Set.Ioc_subset_Icc_self))
    refine (this.integrable_indicator (measurableSet_Ioc.prod (measurableSet_Ioc.prod measurableSet_Ioc))).congr (.of_forall fun p => ?_)
    --> p : ℝ × ℝ × ℝ
    --> ⊢ (Set.Ioc (l 0) (u 0) ×ˢ Set.Ioc (l 1) (u 1) ×ˢ Set.Ioc (l 2) (u 2)).indicator (fun p => f (pt3 p.1 p.2.1 p.2.2)) p = … p
    simp only [ind, ite_mul, one_mul, zero_mul, ← ite_and, Set.indicator, Set.mem_prod, Set.mem_Ioc]
  refine ((hi3 i).comp mp).congr (fun x => ?_) ?_
  --> x : Space
  --> ⊢ bx l u x * f x = ind (l 0) (u 0) (x.ofLp 0, x.ofLp 1, x.ofLp 2).1 * (ind (l 1) (u 1) (x.ofLp 0, x.ofLp 1, x.ofLp 2).2.1 * (ind (l 2) (u 2) (x.ofLp 0, x.ofLp 1, x.ofLp 2).2.2 * f (pt3 (x.ofLp 0, x.ofLp 1, x.ofLp 2).1 (x.ofLp 0, x.ofLp 1, x.ofLp 2).2.1 (x.ofLp 0, x.ofLp 1, x.ofLp 2).2.2)))
  · rw [show pt3 (x 0) (x 1) (x 2) = x by ext i; fin_cases i <;> simp [pt3, ek], bx]; /-> ⊢ ind (l 0) (u 0) (x.ofLp 0) * ind (l 1) (u 1) (x.ofLp 1) * ind (l 2) (u 2) (x.ofLp 2) * f x = … * (… * (… * f x)) -/ ring
  --> ⊢ … = ∫ (x : ℝ) (y : ℝ) (z : ℝ), ind (l 0) (u 0) (x, y, z).1 * (ind (l 1) (u 1) (x, y, z).2.1 * (ind (l 2) (u 2) (x, y, z).2.2 * f (pt3 (x, y, z).1 (x, y, z).2.1 (x, y, z).2.2)))
  · simp only [integral_const_mul, ind_int (h 0 (by omega)), ind_int (h 1 (by omega)), ind_int (h 2 (by omega)), Jv_mul]
lemma poin3 {l u : ℕ → ℝ} (h : ∀ d < 3, l d < u d) (ψ : Sob) : ∃ v, HI (fun x => bx l u x * ((vl ψ).1 x ^ 2 - ∑ k : Fin 3, ((u k - l k)/3.14)^2 * (dv k ψ).1 x ^ 2)) v ∧
    v ≤ (∫ x, bx l u x * (vl ψ).1 x)^2 / ((u 0 - l 0) * (u 1 - l 1) * (u 2 - l 2)) := by
  have c := vl_cont ψ; have c0 := dv_cont ψ 0; have c1 := dv_cont ψ 1; have c2 := dv_cont ψ 2
  --> c : Continuous ↑(vl ψ);  c0 : Continuous ↑((dv 0) ψ);  c1 : Continuous ↑((dv 1) ψ)
  --> c2 : Continuous ↑((dv 2) ψ)
  have D (k) (p : ℝ → Space) (e : ∀ s t, p s = p t + (s - t) • ek k) (t) : HasDerivAt (fun s => (vl ψ).1 (p s)) ((dv k ψ).1 (p t)) t := by
    have : HasDerivAt (fun s : ℝ => (vl ψ).1 (p t + s • ek k)) ((dv k ψ).1 (p t)) (t - t) := by rw [sub_self]; /-> ⊢ HasDerivAt (fun s => ↑(vl ψ) (p t + s • ek k)) (↑((dv k) ψ) (p t)) 0 -/ exact dv_has ψ k _
    simpa only [← e] using this.comp_sub_const t t
  have D0 (y z) := D 0 (pt3 · y z) (fun _ _ => by unfold pt3; /-> y z x✝¹ x✝ : ℝ  ⊢ x✝¹ • ek 0 + y • ek 1 + z • ek 2 = x✝ • ek 0 + y • ek 1 + z • ek 2 + (x✝¹ - x✝) • ek 0 -/ module)
  --> D0 : ∀ (y z t : ℝ), HasDerivAt (fun s => ↑(vl ψ) (pt3 s y z)) (↑((dv 0) ψ) (pt3 t y z)) t
  have D1 (x z) := D 1 (pt3 x · z) (fun _ _ => by unfold pt3; /-> x z x✝¹ x✝ : ℝ  ⊢ x • ek 0 + x✝¹ • ek 1 + z • ek 2 = x • ek 0 + x✝ • ek 1 + z • ek 2 + (x✝¹ - x✝) • ek 1 -/ module)
  --> D1 : ∀ (x z t : ℝ), HasDerivAt (fun s => ↑(vl ψ) (pt3 x s z)) (↑((dv 1) ψ) (pt3 x t z)) t
  have D2 (x y) := D 2 (pt3 x y ·) (fun _ _ => by unfold pt3; /-> x y x✝¹ x✝ : ℝ  ⊢ x • ek 0 + y • ek 1 + x✝¹ • ek 2 = x • ek 0 + y • ek 1 + x✝ • ek 2 + (x✝¹ - x✝) • ek 2 -/ module)
  --> D2 : ∀ (x y t : ℝ), HasDerivAt (fun s => ↑(vl ψ) (pt3 x y s)) (↑((dv 2) ψ) (pt3 x y t)) t
  simp only [Fin.sum_univ_three, Fin.val_zero, Fin.val_one, Fin.val_two]; clear D
  --> ⊢ ∃ v, HI (fun x => bx l u x * (↑(vl ψ) x ^ 2 - (((u 0 - l 0) / 3.14) ^ 2 * ↑((dv 0) ψ) x ^ 2 + ((u 1 - l 1) / 3.14) ^ 2 * ↑((dv 1) ψ) x ^ 2 + ((u 2 - l 2) / 3.14) ^ 2 * ↑((dv 2) ψ) x ^ 2))) v ∧ …
  generalize (vl ψ).1 = f at *; generalize (dv 0 ψ).1 = f0 at *; generalize (dv 1 ψ).1 = f1 at *; generalize (dv 2 ψ).1 = f2 at *
  --> f : Space → ℝ;  c : Continuous f;  f0 : Space → ℝ;  c0 : Continuous f0
  --> D0 : ∀ (y z t : ℝ), HasDerivAt (fun s => f (pt3 s y z)) (f0 (pt3 t y z)) t;  f1 : Space → ℝ
  --> c1 : Continuous f1;  D1 : ∀ (x z t : ℝ), HasDerivAt (fun s => f (pt3 x s z)) (f1 (pt3 x t z)) t
  --> f2 : Space → ℝ;  c2 : Continuous f2
  --> D2 : ∀ (x y t : ℝ), HasDerivAt (fun s => f (pt3 x y s)) (f2 (pt3 x y t)) t
  --> ⊢ ∃ v, HI (fun x => bx l u x * (f x ^ 2 - (((u 0 - l 0) / 3.14) ^ 2 * f0 x ^ 2 + ((u 1 - l 1) / 3.14) ^ 2 * f1 x ^ 2 + ((u 2 - l 2) / 3.14) ^ 2 * f2 x ^ 2))) v ∧ v ≤ (∫ (x : Space), bx l u x * f x) ^ 2 / …
  have h0 := h 0 (by omega); have h1 := h 1 (by omega); have h2 := h 2 (by omega)
  --> h0 : l 0 < u 0;  h1 : l 1 < u 1;  h2 : l 2 < u 2
  have p1 := sub_pos.2 h1; have p2 := sub_pos.2 h2
  --> p1 : 0 < u 1 - l 1;  p2 : 0 < u 2 - l 2
  have B {g : Space → ℝ} (c : Continuous g) := bx_hi h (f := fun x => g x ^ 2) (c.pow 2)
  --> B : ∀ {g : Space → ℝ}, Continuous g → HI (fun x => bx l u x * g x ^ 2) (Jv (l 0) (u 0) fun x => Jv (l 1) (u 1) fun y => Jv (l 2) (u 2) fun z => g (pt3 x y z) ^ 2)
  refine ⟨_, ((B c).sub ((((B c0).cmul (((u 0 - l 0)/3.14)^2)).add ((B c1).cmul (((u 1 - l 1)/3.14)^2))).add ((B c2).cmul (((u 2 - l 2)/3.14)^2)))).congr (fun x => by ring) rfl, ?_⟩
  have S2 (x y) := pstep h2 one_pos (q := fun z => f (pt3 x y z)^2) (r := fun _ => 0) (s := fun z => f2 (pt3 x y z)^2) (m := fun z => f (pt3 x y z)) (g := fun z => f2 (pt3 x y z)) (by simp) (by simp) (D2 x y)
    (by unfold pt3; fun_prop) (by unfold pt3; fun_prop) (by fun_prop) (by unfold pt3; /-> x y : ℝ  ⊢ Continuous fun z => f2 (x • ek 0 + y • ek 1 + z • ek 2) ^ 2 -/ fun_prop)
  --> S2 : ∀ (x y : ℝ), (Jv (l 2) (u 2) fun z => f (pt3 x y z) ^ 2) ≤ (Jv (l 2) (u 2) fun z => f (pt3 x y z)) ^ 2 / (1 * (u 2 - l 2)) + ((Jv (l 2) (u 2) fun x => 0) + ((u 2 - l 2) / 3.14) ^ 2 * Jv (l 2) (u 2) fun z => f2 (pt3 x y z) ^ 2)
  --> ⊢ (long)
  simp only [Jv_const, mul_zero, zero_add] at S2
  --> S2 : ∀ (x y : ℝ), … ≤ … + …  ⊢ (long)
  have C2 {g : Space → ℝ} (c : Continuous g) (x y) := Jv_cs h2 (f := fun z => g (pt3 x y z)) (s := fun z => g (pt3 x y z)^2) (V := 1) (by simp) (by unfold pt3; fun_prop) (by unfold pt3; /-> g : Space → ℝ;  c : Continuous g;  x y : ℝ  ⊢ Continuous fun z => g (x • ek 0 + y • ek 1 + z • ek 2) ^ 2 -/ fun_prop)
  --> C2 : ∀ {g : Space → ℝ}, Continuous g → ∀ (x y : ℝ), (Jv (l 2) (u 2) fun z => g (pt3 x y z)) ^ 2 ≤ 1 * (u 2 - l 2) * Jv (l 2) (u 2) fun z => g (pt3 x y z) ^ 2
  --> ⊢ (long)
  have S1 (x) := pstep h1 (by positivity) (S2 x) (C2 c1 x) (Jv_deriv _ _ (f := fun y z => f (pt3 x y z)) (fun y z => D1 x z y) (by unfold pt3; fun_prop) (by unfold pt3; /-> x : ℝ  ⊢ Continuous ↿fun x_1 z => f1 (x • ek 0 + x_1 • ek 1 + z • ek 2) -/ fun_prop))
    (by unfold pt3; fun_prop) (by unfold pt3; fun_prop) (by unfold pt3; fun_prop) (by unfold pt3; /-> x : ℝ  ⊢ Continuous fun x_1 => Jv (l 2) (u 2) fun z => f1 (x • ek 0 + x_1 • ek 1 + z • ek 2) ^ 2 -/ fun_prop)
  --> S1 : ∀ (x : ℝ), (Jv (l 1) (u 1) fun x_1 => Jv (l 2) (u 2) fun z => f (pt3 x x_1 z) ^ 2) ≤ (Jv (l 1) (u 1) fun x_1 => Jv (l 2) (u 2) fun z => f (pt3 x x_1 z)) ^ 2 / (1 * (u 2 - l 2) * (u 1 - l 1)) + ((Jv (l 1) (u 1) fun x_1 => ((u 2 - l 2) / 3.14) ^ 2 * Jv (l 2) (u 2) fun z => f2 (pt3 x x_1 z) ^ 2) + ((u 1 - l 1) / 3.14) ^ 2 * Jv (l 1) (u 1) fun x_1 => Jv (l 2) (u 2) fun z => f1 (pt3 x x_1 z) ^ 2)
  --> ⊢ (long)
  have S0 := pstep h0 (by positivity) S1 (fun x => Jv_cs h1 (C2 c0 x) (by unfold pt3; fun_prop) (by unfold pt3; /-> x : ℝ  ⊢ Continuous fun x_1 => Jv (l 2) (u 2) fun z => f0 (x • ek 0 + x_1 • ek 1 + z • ek 2) ^ 2 -/ fun_prop))
    (Jv_deriv _ _ (f := fun x y => Jv (l 2) (u 2) fun z => f (pt3 x y z)) (g := fun x y => Jv (l 2) (u 2) fun z => f0 (pt3 x y z))
      (fun x y => Jv_deriv _ _ (f := fun x z => f (pt3 x y z)) (fun x z => D0 y z x) (by unfold pt3; fun_prop) (by unfold pt3; fun_prop) x) (by unfold pt3; fun_prop) (by unfold pt3; /-> ⊢ Continuous ↿fun x y => Jv (l 2) (u 2) fun z => f0 (x • ek 0 + y • ek 1 + z • ek 2) -/ fun_prop))
    (by unfold pt3; fun_prop) (by unfold pt3; fun_prop) (by unfold pt3; fun_prop) (by unfold pt3; /-> ⊢ Continuous fun x => Jv (l 1) (u 1) fun x_1 => Jv (l 2) (u 2) fun z => f0 (x • ek 0 + x_1 • ek 1 + z • ek 2) ^ 2 -/ fun_prop)
  rw [Jv_add _ _ (by unfold pt3; fun_prop) (by unfold pt3; fun_prop)] at S0
  simp only [Jv_mul] at S0
  rw [(bx_hi h c).eq, show (u 0 - l 0) * (u 1 - l 1) * (u 2 - l 2) = 1 * (u 2 - l 2) * (u 1 - l 1) * (u 0 - l 0) by ring]; linarith
def inB (n : ℕ) (x : Space) : Prop := ∀ d : Fin 3, blo n d < x d ∧ x d ≤ bhi n d
open Classical in
lemma bx_eq (n x) : bx (blo n) (bhi n) x = if inB n x then 1 else 0 := by
  simp only [bx, ind, ite_zero_mul_ite_zero, mul_one]; congr 1; /-> ⊢ (((blo n 0 < x.ofLp 0 ∧ x.ofLp 0 ≤ bhi n 0) ∧ blo n 1 < x.ofLp 1 ∧ x.ofLp 1 ≤ bhi n 1) ∧ blo n 2 < x.ofLp 2 ∧ x.ofLp 2 ≤ bhi n 2) = inB n x -/ simp [inB, Fin.forall_fin_succ, and_assoc]
lemma bx_nonneg (n x) : 0 ≤ bx (blo n) (bhi n) x := by rw [bx_eq]; /-> ⊢ 0 ≤ if inB n x then 1 else 0 -/ split_ifs <;> norm_num
lemma ucr_eq (x) : ucr x = uZero + es 0 x + 11 * es 1 x := rfl
lemma ucr_anti [HF] {x y} (h : x ≤ y) : ucr y ≤ ucr x := by
  rw [ucr_eq, ucr_eq]; /-> ⊢ uZero + es 0 y + 11 * es 1 y ≤ uZero + es 0 x + 11 * es 1 x -/ linarith [es_anti 0 (by omega) h, es_anti 1 (by omega) h]
lemma nucV_ap (n) (d : Fin 3) : nucV n d = nuc n d := by fin_cases d <;> rfl
lemma tree_cover [HF] (x : Space) : ∑ i ∈ range 7, ucr (‖x - nucV i‖^2) - kapC ≤ ∑ n ∈ range (4*nCell), cellU (n/4) * bx (blo n) (bhi n) x := by
  have nn : ∀ n ∈ range (4*nCell), 0 ≤ cellU (n/4) * bx (blo n) (bhi n) x := fun n hn => mul_nonneg (f_cell n (mem_range.1 hn) 0 (by omega)).1.le (bx_nonneg ..)
  have N (i) : ‖x - nucV i‖^2 = ∑ d : Fin 3, (x d - nuc i d)^2 := by simp [EuclideanSpace.norm_sq_eq, nucV_ap]
  by_cases hx : inB nNode x
  --> hx : inB nNode x
  · by_contra hc
    --> hc : ¬∑ i ∈ range 7, ucr (‖x - nucV i‖ ^ 2) - kapC ≤ ∑ n ∈ range (4 * nCell), cellU (n / 4) * bx (blo n) (bhi n) x
    --> ⊢ False
    suffices ∀ n, n < nNode + 1 → ¬ inB n x from this _ (by omega) hx
    --> ⊢ ∀ n < nNode + 1, ¬inB n x
    intro n; induction n using Nat.strong_induction_on with | _ n ih => ?_
    --> n : ℕ;  ih : ∀ m < n, m < nNode + 1 → ¬inB m x  ⊢ n < nNode + 1 → ¬inB n x
    intro hn b
    --> hn : n < nNode + 1;  b : inB n x  ⊢ False
    rcases f_node n hn with l | ⟨k0, k1, d3, m, H⟩
    --> l : n < nLeaf
    · refine hc (le_trans (sub_le_sub_right (sle fun i _ => ucr_anti ?_) _) ((f_leaf n l).trans ?_))
      --> i : ℕ;  x✝ : i < 7
      --> ⊢ ∑ d ∈ range 3, sqr (max 0 (max (blo n d - nuc i d) (nuc i d - bhi n d))) ≤ ‖x - nucV i‖ ^ 2
      · rw [N, sum_range]; refine sum_le_sum fun d _ => ?_
        --> d : Fin 3;  x✝ : d ∈ univ
        --> ⊢ sqr (max 0 (max (blo n ↑d - nuc i ↑d) (nuc i ↑d - bhi n ↑d))) ≤ (x.ofLp d - nuc i ↑d) ^ 2
        rw [sqr_eq, ← sq_abs (x d - _)]; obtain ⟨p, q⟩ := b d
        --> p : blo n ↑d < x.ofLp d;  q : x.ofLp d ≤ bhi n ↑d
        --> ⊢ max 0 (max (blo n ↑d - nuc i ↑d) (nuc i ↑d - bhi n ↑d)) ^ 2 ≤ |x.ofLp d - nuc i ↑d| ^ 2
        exact pow_le_pow_left₀ (le_max_left ..) (max_le (abs_nonneg _) (max_le (by linarith [le_abs_self (x d - nuc i d)]) (by linarith [neg_abs_le (x d - nuc i d)]))) 2
      --> ⊢ (if n < 4 * nCell then cellU (n / 4) else 0) ≤ ∑ n ∈ range (4 * nCell), cellU (n / 4) * bx (blo n) (bhi n) x
      · split_ifs with h
        --> h : n < 4 * nCell  ⊢ cellU (n / 4) ≤ ∑ n ∈ range (4 * nCell), cellU (n / 4) * bx (blo n) (bhi n) x
        · exact le_trans (by simp [bx_eq, b]) (single_le_sum nn (mem_range.2 h))
        --> h : ¬n < 4 * nCell  ⊢ 0 ≤ ∑ n ∈ range (4 * nCell), cellU (n / 4) * bx (blo n) (bhi n) x
        · exact sum_nonneg nn
    --> k0 : kid n 0 < n;  k1 : kid n 1 < n;  d3 : spDim n < 3
    --> m : blo (kid n 1) (spDim n) ≤ bhi (kid n 0) (spDim n)
    --> H : ∀ d < 3, blo (kid n 0) d ≤ blo n d ∧ bhi n d ≤ bhi (kid n 1) d ∧ (d = spDim n ∨ blo (kid n 1) d ≤ blo n d ∧ bhi n d ≤ bhi (kid n 0) d)
    · rcases le_or_gt (x ⟨_, d3⟩) (bhi (kid n 0) (spDim n)) with h | h
      --> h : x.ofLp ⟨spDim n, d3⟩ ≤ bhi (kid n 0) (spDim n)
      · refine ih _ k0 (by omega) fun d => ?_
        --> d : Fin 3  ⊢ blo (kid n 0) ↑d < x.ofLp d ∧ x.ofLp d ≤ bhi (kid n 0) ↑d
        obtain ⟨p, q⟩ := b d; obtain ⟨r, s, t | t⟩ := H d d.2
        --> p : blo n ↑d < x.ofLp d;  q : x.ofLp d ≤ bhi n ↑d;  r : blo (kid n 0) ↑d ≤ blo n ↑d
        --> s : bhi n ↑d ≤ bhi (kid n 1) ↑d;  t : ↑d = spDim n
        · obtain rfl : d = ⟨_, d3⟩ := Fin.ext t
          --> p : blo n ↑⟨spDim n, d3⟩ < x.ofLp ⟨spDim n, d3⟩;  q : x.ofLp ⟨spDim n, d3⟩ ≤ bhi n ↑⟨spDim n, d3⟩
          --> r : blo (kid n 0) ↑⟨spDim n, d3⟩ ≤ blo n ↑⟨spDim n, d3⟩
          --> s : bhi n ↑⟨spDim n, d3⟩ ≤ bhi (kid n 1) ↑⟨spDim n, d3⟩;  t : ↑⟨spDim n, d3⟩ = spDim n
          --> ⊢ blo (kid n 0) ↑⟨spDim n, d3⟩ < x.ofLp ⟨spDim n, d3⟩ ∧ x.ofLp ⟨spDim n, d3⟩ ≤ bhi (kid n 0) ↑⟨spDim n, d3⟩
          exact ⟨by linarith, h⟩
        --> p : blo n ↑d < x.ofLp d;  q : x.ofLp d ≤ bhi n ↑d;  r : blo (kid n 0) ↑d ≤ blo n ↑d
        --> s : bhi n ↑d ≤ bhi (kid n 1) ↑d;  t : blo (kid n 1) ↑d ≤ blo n ↑d ∧ bhi n ↑d ≤ bhi (kid n 0) ↑d
        · exact ⟨by linarith, by linarith [t.2]⟩
      --> h : bhi (kid n 0) (spDim n) < x.ofLp ⟨spDim n, d3⟩
      · refine ih _ k1 (by omega) fun d => ?_
        --> d : Fin 3  ⊢ blo (kid n 1) ↑d < x.ofLp d ∧ x.ofLp d ≤ bhi (kid n 1) ↑d
        obtain ⟨p, q⟩ := b d; obtain ⟨r, s, t | t⟩ := H d d.2
        --> p : blo n ↑d < x.ofLp d;  q : x.ofLp d ≤ bhi n ↑d;  r : blo (kid n 0) ↑d ≤ blo n ↑d
        --> s : bhi n ↑d ≤ bhi (kid n 1) ↑d;  t : ↑d = spDim n
        · obtain rfl : d = ⟨_, d3⟩ := Fin.ext t
          --> p : blo n ↑⟨spDim n, d3⟩ < x.ofLp ⟨spDim n, d3⟩;  q : x.ofLp ⟨spDim n, d3⟩ ≤ bhi n ↑⟨spDim n, d3⟩
          --> r : blo (kid n 0) ↑⟨spDim n, d3⟩ ≤ blo n ↑⟨spDim n, d3⟩
          --> s : bhi n ↑⟨spDim n, d3⟩ ≤ bhi (kid n 1) ↑⟨spDim n, d3⟩;  t : ↑⟨spDim n, d3⟩ = spDim n
          --> ⊢ blo (kid n 1) ↑⟨spDim n, d3⟩ < x.ofLp ⟨spDim n, d3⟩ ∧ x.ofLp ⟨spDim n, d3⟩ ≤ bhi (kid n 1) ↑⟨spDim n, d3⟩
          exact ⟨m.trans_lt h, by linarith⟩
        --> p : blo n ↑d < x.ofLp d;  q : x.ofLp d ≤ bhi n ↑d;  r : blo (kid n 0) ↑d ≤ blo n ↑d
        --> s : bhi n ↑d ≤ bhi (kid n 1) ↑d;  t : blo (kid n 1) ↑d ≤ blo n ↑d ∧ bhi n ↑d ≤ bhi (kid n 0) ↑d
        · exact ⟨by linarith [t.1], by linarith⟩
  --> hx : ¬inB nNode x
  · obtain ⟨d, hd⟩ := not_forall.1 hx
    --> d : Fin 3;  hd : ¬(blo nNode ↑d < x.ofLp d ∧ x.ofLp d ≤ bhi nNode ↑d)
    obtain ⟨p, q⟩ := f_root.2 d d.2
    --> p : blo nNode ↑d ≤ -16;  q : 16 ≤ bhi nNode ↑d
    have : ∑ i ∈ range 7, ucr (‖x - nucV i‖^2) ≤ ∑ i ∈ range 7, ucr 169 := sle fun i _ => ucr_anti (by
      --> i : ℕ;  x✝ : i < 7  ⊢ 169 ≤ ‖x - nucV i‖ ^ 2
      rw [N]; refine le_trans ?_ (single_le_sum (fun d _ => sq_nonneg (x d - nuc i d)) (mem_univ d))
      --> ⊢ 169 ≤ (x.ofLp d - nuc i ↑d) ^ 2
      have : -3 ≤ nuc i d ∧ nuc i d ≤ 3 := by unfold nuc; split_ifs <;> norm_num
      rcases not_and_or.1 hd with h | h <;> nlinarith [this.1, this.2])
    simp only [sum_const, card_range, nsmul_eq_mul] at this; push_cast at this
    --> this : ∑ i ∈ range 7, ucr (‖x - nucV i‖ ^ 2) ≤ 7 * ucr 169
    linarith [f_root.1, sum_nonneg nn]
lemma tree_disj [HF] (x : Space) : ∑ n ∈ range (4*nCell), bx (blo n) (bhi n) x ≤ 1 := by
  classical
  simp only [bx_eq, sum_boole, Nat.cast_le_one, card_le_one, Finset.mem_filter, mem_range]
  --> ⊢ ∀ (a : ℕ), a < 4 * nCell ∧ inB a x → ∀ (b : ℕ), b < 4 * nCell ∧ inB b x → a = b
  have (n m) (h : n < 4*nCell) (a : inB n x) (b : inB m x) : ¬ m < n := fun l => by
    --> n m : ℕ;  h : n < 4 * nCell;  a : inB n x;  b : inB m x;  l : m < n  ⊢ False
    have k (d : Fin 3) : ¬ bhi n d ≤ blo m d ∧ ¬ bhi m d ≤ blo n d := by
      obtain ⟨_, _⟩ := a d; obtain ⟨_, _⟩ := b d; /-> left✝¹ : blo n ↑d < x.ofLp d;  right✝¹ : x.ofLp d ≤ bhi n ↑d;  left✝ : blo m ↑d < x.ofLp d;  right✝ : x.ofLp d ≤ bhi m ↑d -/ constructor <;> linarith
    rcases f_disj n h m l with h | h | h | h | h | h
    --> h : bhi n 0 ≤ blo m 0
    exacts [(k 0).1 h, (k 0).2 h, (k 1).1 h, (k 1).2 h, (k 2).1 h, (k 2).2 h]
  intro n a m b; have := And.intro (this n m a.1 a.2 b.2) (this m n b.1 b.2 a.2); /-> n : ℕ;  a : n < 4 * nCell ∧ inB n x;  m : ℕ;  b : m < 4 * nCell ∧ inB m x;  this : ¬m < n ∧ ¬n < m  ⊢ n = m -/ omega
def bvol (n : ℕ) : ℝ := (bhi n 0 - blo n 0) * (bhi n 1 - blo n 1) * (bhi n 2 - blo n 2)
lemma tree_main [HF] (ψ : Sob) : (7 * uZero - kapC) * ip (vl ψ) (vl ψ) + ip (vl ψ) (PS 0 (vl ψ)) + 11 * ip (vl ψ) (PS 1 (vl ψ)) ≤
    ∑ n ∈ range (4*nCell), cellU (n/4) * ((∫ x, bx (blo n) (bhi n) x * (vl ψ).1 x)^2 / bvol n) + epsC * kin ψ ψ := by
  choose! v h1 h2 using fun n (hn : n < 4*nCell) => poin3 (fun d hd => (f_cell n hn d hd).2.1) ψ
  --> v : ℕ → ℝ
  --> h1 : ∀ n < 4 * nCell, HI (fun x => bx (blo n) (bhi n) x * (↑(vl ψ) x ^ 2 - ∑ k, ((bhi n ↑k - blo n ↑k) / 3.14) ^ 2 * ↑((dv k) ψ) x ^ 2)) (v n)
  --> h2 : ∀ n < 4 * nCell, v n ≤ (∫ (x : Space), bx (blo n) (bhi n) x * ↑(vl ψ) x) ^ 2 / ((bhi n 0 - blo n 0) * (bhi n 1 - blo n 1) * (bhi n 2 - blo n 2))
  refine le_trans ?_ (add_le_add_left (sle fun n hn => mul_le_mul_of_nonneg_left (h2 n hn) (f_cell n hn 0 (by omega)).1.le) _)
  --> ⊢ … ≤ ∑ i ∈ range (4 * nCell), cellU (i / 4) * v i + epsC * kin ψ ψ
  refine ((((ip_hi _ _).cmul _).add (PS_hi 0 (by omega) _ _)).add ((PS_hi 1 (by omega) _ _).cmul 11)).le
    ((HI.sum _ fun n hn => (h1 n (mem_range.1 hn)).cmul _).add (((HI.sum univ fun k _ => ip_hi _ _).cmul (1/2)).cmul epsC)) fun x => ?_
  --> x : Space
  --> ⊢ (7 * uZero - kapC) * (↑(vl ψ) x * ↑(vl ψ) x) + pot 0 x * (↑(vl ψ) x * ↑(vl ψ) x) + 11 * (pot 1 x * (↑(vl ψ) x * ↑(vl ψ) x)) ≤ ∑ i ∈ range (4 * nCell), cellU (i / 4) * (bx (blo i) (bhi i) x * (↑(vl ψ) x ^ 2 - ∑ k, ((bhi i ↑k - blo i ↑k) / 3.14) ^ 2 * ↑((dv k) ψ) x ^ 2)) + epsC * (1 / 2 * ∑ i, ↑((dv i) ψ) x * ↑((dv i) ψ) x)
  have a := mul_le_mul_of_nonneg_right (tree_cover x) (sq_nonneg ((vl ψ).1 x))
  --> a : (∑ i ∈ range 7, ucr (‖x - nucV i‖ ^ 2) - kapC) * ↑(vl ψ) x ^ 2 ≤ (∑ n ∈ range (4 * nCell), cellU (n / 4) * bx (blo n) (bhi n) x) * ↑(vl ψ) x ^ 2
  have e := f_par.1
  --> e : 0 < epsC
  have b := mul_le_mul_of_nonneg_right (tree_disj x) (show 0 ≤ epsC / 2 * ∑ k, (dv k ψ).1 x ^ 2 by positivity)
  --> b : (∑ n ∈ range (4 * nCell), bx (blo n) (bhi n) x) * (epsC / 2 * ∑ k, ↑((dv k) ψ) x ^ 2) ≤ 1 * (epsC / 2 * ∑ k, ↑((dv k) ψ) x ^ 2)
  have c := sle (n := 4*nCell) fun n hn => mul_le_mul_of_nonneg_left (sum_le_sum (s := univ) fun (k : Fin 3) _ =>
    mul_le_mul_of_nonneg_right (f_cell n hn k k.2).2.2 (sq_nonneg ((dv k ψ).1 x))) (bx_nonneg n x)
  --> c : ∑ i ∈ range (4 * nCell), bx (blo i) (bhi i) x * ∑ i_1, cellU (i / 4) * sqr ((bhi i ↑i_1 - blo i ↑i_1) / 3.14) * ↑((dv i_1) ψ) x ^ 2 ≤ ∑ i ∈ range (4 * nCell), bx (blo i) (bhi i) x * ∑ i, epsC / 2 * ↑((dv i) ψ) x ^ 2
  simp only [sqr_eq, mul_assoc (cellU _), ← mul_sum, ← sum_mul] at c
  --> c : ∑ x_1 ∈ range (4 * nCell), bx (blo x_1) (bhi x_1) x * (cellU (x_1 / 4) * ∑ i, ((bhi x_1 ↑i - blo x_1 ↑i) / 3.14) ^ 2 * ↑((dv i) ψ) x ^ 2) ≤ (∑ i ∈ range (4 * nCell), bx (blo i) (bhi i) x) * (epsC / 2 * ∑ i, ↑((dv i) ψ) x ^ 2)
  simp only [ucr_eq, sum_add_distrib, ← mul_sum, sum_const, card_range, nsmul_eq_mul] at a
  --> a : (↑7 * uZero + ∑ x_1 ∈ range 7, es 0 (‖x - nucV x_1‖ ^ 2) + 11 * ∑ i ∈ range 7, es 1 (‖x - nucV i‖ ^ 2) - kapC) * ↑(vl ψ) x ^ 2 ≤ …
  have r (u b f s : ℝ) : u * (b * (f - s)) = u * b * f - b * (u * s) := by ring
  simp only [r, sum_sub_distrib, ← sum_mul, ← sq, pot]; push_cast at a; /-> a : (7 * uZero + … + … - kapC) * ↑(vl ψ) x ^ 2 ≤ …  ⊢ (long) -/ linarith

-- The one-electron basis and its matrices
structure Good1 (f : ℝ → ℝ) : Prop where
  int : Integrable f
  bd : ∃ C, ∀ x, ‖f x‖ ≤ C
def pf (f g h : ℝ → ℝ) (x : Space) : ℝ := f (x 0) * g (x 1) * h (x 2)
open Classical in
def toGS (f : Space → ℝ) : GS := if h : Good f then ⟨f, h⟩ else 0
lemma Good.val {f} (h : Good f) : (toGS f).1 = f := by simp [toGS, h]
lemma pf_good {f g h} (a : Good1 f) (b : Good1 g) (c : Good1 h) : Good (pf f g h) := by
  obtain ⟨a, A, hA⟩ := a; obtain ⟨b, B, hB⟩ := b; obtain ⟨c, C, hC⟩ := c
  --> a : Integrable f volume;  A : ℝ;  hA : ∀ (x : ℝ), ‖f x‖ ≤ A;  b : Integrable g volume;  B : ℝ
  --> hB : ∀ (x : ℝ), ‖g x‖ ≤ B;  c : Integrable h volume;  C : ℝ;  hC : ∀ (x : ℝ), ‖h x‖ ≤ C
  exact ⟨((hi a).three (hi b) (hi c)).int, _, fun x => norm_mul_le_of_le (norm_mul_le_of_le (hA _) (hB _)) (hC _)⟩
lemma quad_good {a : ℝ} (ha : 0 < a) (X c0 c1 c2 : ℝ) {f : ℝ → ℝ} (e : ∀ x, f x = (c0 + c1*(x-X) + c2*(x-X)^2) * g1 a X x) : Good1 f := by
  refine ⟨((quartic ha X c0 c1 c2 0 0).congr (by simp [e]) rfl).int, ‖c0‖ * 1 + ‖c1‖ * (1 + 1/a) + ‖c2‖ * (1/a), fun x => ?_⟩
  --> x : ℝ  ⊢ ‖f x‖ ≤ ‖c0‖ * 1 + ‖c1‖ * (1 + 1 / a) + ‖c2‖ * (1 / a)
  have p : 0 < g1 a X x := Real.exp_pos _
  have k : (a * (x-X)^2 + 1) * g1 a X x ≤ 1 := (mul_le_mul_of_nonneg_right (Real.add_one_le_exp _) p.le).trans (by simp [g1, ← Real.exp_add])
  have q : 0 ≤ (x-X)^2 * g1 a X x := by positivity
  have k0 : g1 a X x ≤ 1 := by nlinarith
  have k2 : (x-X)^2 * g1 a X x ≤ 1/a := (le_div_iff₀ ha).2 (by linarith)
  rw [e, add_mul, add_mul, mul_assoc, mul_assoc]
  --> ⊢ ‖c0 * g1 a X x + c1 * ((x - X) * g1 a X x) + c2 * ((x - X) ^ 2 * g1 a X x)‖ ≤ …
  refine norm_add_le_of_le (norm_add_le_of_le ?_ ?_) ?_ <;> refine norm_mul_le_of_le le_rfl ?_
  --> ⊢ ‖g1 a X x‖ ≤ 1
  · rwa [Real.norm_of_nonneg p.le]
  --> ⊢ ‖(x - X) * g1 a X x‖ ≤ 1 + 1 / a
  · rw [Real.norm_eq_abs, abs_le]; /-> ⊢ -(1 + 1 / a) ≤ (x - X) * g1 a X x ∧ (x - X) * g1 a X x ≤ 1 + 1 / a -/ constructor <;> linarith [mul_nonneg (sq_nonneg (x-X+1)) p.le, mul_nonneg (sq_nonneg (x-X-1)) p.le]
  --> ⊢ ‖(x - X) ^ 2 * g1 a X x‖ ≤ 1 / a
  · rwa [Real.norm_of_nonneg q]
lemma gd_good {a : ℝ} (ha : 0 < a) (n X) : Good1 (gd n a X) := quad_good ha X (1-n-2*a*n) 0 (4*a^2*n) fun x => by rw [gd]; /-> ⊢ (1 - ↑n + ↑n * (4 * a ^ 2 * (x - X) ^ 2 - 2 * a)) * g1 a X x = (1 - ↑n - 2 * a * ↑n + 0 * (x - X) + 4 * a ^ 2 * ↑n * (x - X) ^ 2) * g1 a X x -/ ring
@[simp] lemma gd0 (a X) : gd 0 a X = g1 a X := by ext x; /-> x : ℝ  ⊢ gd 0 a X x = g1 a X x -/ simp [gd]
lemma g1_good {a : ℝ} (ha : 0 < a) (X) : Good1 (g1 a X) := gd0 a X ▸ gd_good ha 0 X
def gp1 (a X x : ℝ) : ℝ := -2 * a * (x-X) * g1 a X x
lemma gp1_good {a : ℝ} (ha : 0 < a) (X) : Good1 (gp1 a X) := quad_good ha X 0 (-2*a) 0 fun x => by rw [gp1]; /-> ⊢ -2 * a * (x - X) * g1 a X x = (0 + -2 * a * (x - X) + 0 * (x - X) ^ 2) * g1 a X x -/ ring
lemma g1_der (a X x) : HasDerivAt (g1 a X) (gp1 a X x) x :=
  ((((hasDerivAt_id' x).sub_const X).pow 2).const_mul (-a)).exp.congr_deriv (by simp [gp1, g1]; ring)
lemma gp1_der (a X x) : HasDerivAt (gp1 a X) (gd 1 a X x) x :=
  ((((hasDerivAt_id' x).sub_const X).const_mul (-2*a)).mul (g1_der a X x)).congr_deriv (by simp [gp1, gd]; /-> ⊢ -(2 * a * g1 a X x) + 2 * a * (x - X) * (2 * a * (x - X) * g1 a X x) = (4 * a ^ 2 * (x - X) ^ 2 - 2 * a) * g1 a X x -/ ring)
lemma pf_der {f f' : ℝ → ℝ} (D : ∀ x, HasDerivAt f (f' x) x) (g h x) : HasLineDerivAt ℝ (pf f g h) (pf f' g h x) x (ek 0) ∧
    HasLineDerivAt ℝ (pf g f h) (pf g f' h x) x (ek 1) ∧ HasLineDerivAt ℝ (pf g h f) (pf g h f' x) x (ek 2) := by
  have E (y) : HasDerivAt (fun t => f (y + t)) (f' y) 0 := by simpa using (D (y+0)).comp_const_add y 0
  refine ⟨?_, ?_, ?_⟩
  --> ⊢ HasLineDerivAt ℝ (pf f g h) (pf f' g h x) x (ek 0)
  · simpa [HasLineDerivAt, pf, ek] using ((E (x 0)).mul_const (g (x 1))).mul_const (h (x 2))
  --> ⊢ HasLineDerivAt ℝ (pf g f h) (pf g f' h x) x (ek 1)
  · simpa [HasLineDerivAt, pf, ek] using ((E (x 1)).const_mul (g (x 0))).mul_const (h (x 2))
  --> ⊢ HasLineDerivAt ℝ (pf g h f) (pf g h f' x) x (ek 2)
  · simpa [HasLineDerivAt, pf, ek] using (E (x 2)).const_mul (g (x 0) * h (x 1))
def gg (i j k : ℕ) (a c X Y Z : ℝ) : GS := toGS (pf (gd i a X) (gd j a Y) (gd k c Z))
lemma gg_val {a c : ℝ} (ha : 0 < a) (hc : 0 < c) (i j k X Y Z) : (gg i j k a c X Y Z).1 = pf (gd i a X) (gd j a Y) (gd k c Z) :=
  (pf_good (gd_good ha ..) (gd_good ha ..) (gd_good hc ..)).val
lemma gg_sob {a c : ℝ} (ha : 0 < a) (hc : 0 < c) (X Y Z) : ∃ s : Sob, vl s = gg 0 0 0 a c X Y Z ∧ ∀ y, kin s y =
    -(1/2) * ip (gg 1 0 0 a c X Y Z + gg 0 1 0 a c X Y Z + gg 0 0 1 a c X Y Z) (vl y) := by
  let d : Fin 3 → GS := ![⟨_, pf_good (gp1_good ha X) (g1_good ha Y) (g1_good hc Z)⟩, ⟨_, pf_good (g1_good ha X) (gp1_good ha Y) (g1_good hc Z)⟩,
    ⟨_, pf_good (g1_good ha X) (g1_good ha Y) (gp1_good hc Z)⟩]
  refine ⟨⟨(gg 0 0 0 a c X Y Z, d), ?_, fun k => ⟨?_, fun x => ?_⟩⟩, rfl, fun y => ?_⟩
  --> ⊢ Continuous ↑(gg 0 0 0 a c X Y Z, d).1
  · simp only [gg_val ha hc, gd0]; unfold pf; /-> ⊢ Continuous fun x => g1 a X (x.ofLp 0) * g1 a Y (x.ofLp 1) * g1 c Z (x.ofLp 2) -/ fun_prop
  --> k : Fin 3  ⊢ Continuous ↑((gg 0 0 0 a c X Y Z, d).2 k)
  · fin_cases k <;> (show Continuous (pf _ _ _); unfold pf gp1; fun_prop)
  --> k : Fin 3;  x : Space
  --> ⊢ HasLineDerivAt ℝ (↑(gg 0 0 0 a c X Y Z, d).1) (↑((gg 0 0 0 a c X Y Z, d).2 k) x) x (ek k)
  · simp only [gg_val ha hc, gd0]; fin_cases k
    --> ⊢ HasLineDerivAt ℝ (pf (g1 a X) (g1 a Y) (g1 c Z)) (↑(d ((fun i => i) ⟨0, ⋯⟩)) x) x (ek ((fun i => i) ⟨0, ⋯⟩))
    exacts [(pf_der (g1_der _ _) _ _ x).1, (pf_der (g1_der _ _) _ _ x).2.1, (pf_der (g1_der _ _) _ _ x).2.2]
  --> y : ↥Sob  ⊢ kin ⟨(gg 0 0 0 a c X Y Z, d), ⋯⟩ y = …
  have P (k) (g : GS) (h : ∀ x, HasLineDerivAt ℝ (d k).1 (g.1 x) x (ek k)) : ip (d k) (dv k y) = -ip g (vl y) :=
    integral_bilinear_hasLineDerivAt_right_eq_neg_left_of_integrable (B := ContinuousLinearMap.mul ℝ ℝ) (ip_hi _ _).int (ip_hi _ _).int (ip_hi _ _).int (fun x _ => h x) fun x _ => dv_has y k x
  show 1/2 * ∑ k, ip (d k) (dv k y) = _
  --> ⊢ 1 / 2 * ∑ k, (ip (d k)) ((dv k) y) = …
  rw [Fin.sum_univ_three, P 0 (gg 1 0 0 a c X Y Z), P 1 (gg 0 1 0 a c X Y Z), P 2 (gg 0 0 1 a c X Y Z)]
  --> ⊢ 1 / 2 * (-(ip (gg 1 0 0 a c X Y Z)) (vl y) + -(ip (gg 0 1 0 a c X Y Z)) (vl y) + -(ip (gg 0 0 1 a c X Y Z)) (vl y)) = …
  · simp only [map_add, LinearMap.add_apply]; /-> ⊢ … = -(1 / 2) * ((ip (gg 1 0 0 a c X Y Z)) (vl y) + (ip (gg 0 1 0 a c X Y Z)) (vl y) + (ip (gg 0 0 1 a c X Y Z)) (vl y)) -/ ring
  --> ⊢ ∀ (x : Space), HasLineDerivAt ℝ (↑(d 2)) (↑(gg 0 0 1 a c X Y Z) x) x (ek 2)
  all_goals intro x; simp only [gg_val ha hc, gd0]
  --> x : Space  ⊢ HasLineDerivAt ℝ (↑(d 2)) (pf (g1 a X) (g1 a Y) (gd 1 c Z) x) x (ek 2)
  exacts [(pf_der (gp1_der _ _) _ _ x).2.2, (pf_der (gp1_der _ _) _ _ x).2.1, (pf_der (gp1_der _ _) _ _ x).1]
def heat1 (t : ℝ) (f : ℝ → ℝ) (x : ℝ) : ℝ := if 0 < t then (√(Real.pi / (1/(2*t))))⁻¹ * ∫ y, f y * g1 (1/(2*t)) x y else f x
lemma heat_pf (t f g h) : heat t (pf f g h) = pf (heat1 t f) (heat1 t g) (heat1 t h) := by
  ext x; simp only [heat, heat1, pf]; split_ifs with ht
  --> x : Space;  ht : 0 < t
  --> ⊢ ∫ (y : Space), f (y.ofLp 0) * g (y.ofLp 1) * h (y.ofLp 2) * hk t (x - y) = ((√(Real.pi / (1 / (2 * t))))⁻¹ * ∫ (y : ℝ), f y * g1 (1 / (2 * t)) (x.ofLp 0) y) * ((√(Real.pi / (1 / (2 * t))))⁻¹ * ∫ (y : ℝ), g y * g1 (1 / (2 * t)) (x.ofLp 1) y) * ((√(Real.pi / (1 / (2 * t))))⁻¹ * ∫ (y : ℝ), h y * g1 (1 / (2 * t)) (x.ofLp 2) y)
  · simp only [← integral_const_mul (√(Real.pi / (1/(2*t))))⁻¹]; rw [← int3]; congr 1; ext y
    --> y : Space
    --> ⊢ … = (√(Real.pi / (1 / (2 * t))))⁻¹ * (f (y.ofLp 0) * g1 (1 / (2 * t)) (x.ofLp 0) (y.ofLp 0)) * ((√(Real.pi / (1 / (2 * t))))⁻¹ * (g (y.ofLp 1) * g1 (1 / (2 * t)) (x.ofLp 1) (y.ofLp 1))) * ((√(Real.pi / (1 / (2 * t))))⁻¹ * (h (y.ofLp 2) * g1 (1 / (2 * t)) (x.ofLp 2) (y.ofLp 2)))
    rw [hk, show gs (1/(2*t)) 0 (x-y) = gs (1/(2*t)) x y by simp [gs, norm_sub_rev], gs_eq, p15_eq (by positivity)]; /-> ⊢ … * ((√(Real.pi / (1 / (2 * t))) * √(Real.pi / (1 / (2 * t))) * √(Real.pi / (1 / (2 * t))))⁻¹ * (… * … * …)) = (√(Real.pi / (1 / (2 * t))))⁻¹ * (f (y.ofLp 0) * g1 (1 / (2 * t)) (x.ofLp 0) (y.ofLp 0)) * ((√(Real.pi / (1 / (2 * t))))⁻¹ * (g (y.ofLp 1) * g1 (1 / (2 * t)) (x.ofLp 1) (y.ofLp 1))) * ((√(Real.pi / (1 / (2 * t))))⁻¹ * (h (y.ofLp 2) * g1 (1 / (2 * t)) (x.ofLp 2) (y.ofLp 2))) -/ ring
  --> x : Space;  ht : ¬0 < t
  --> ⊢ f (x.ofLp 0) * g (x.ofLp 1) * h (x.ofLp 2) = f (x.ofLp 0) * g (x.ofLp 1) * h (x.ofLp 2)
  · rfl
lemma heat1_g {t a : ℝ} (h : 0 ≤ t) (ha : 0 < a) (X x) : heat1 t (g1 a X) x = g1 (a/(1+2*a*t)) X x / √(1+2*a*t) := by
  rcases h.eq_or_lt with rfl | ht
  --> h : 0 ≤ 0  ⊢ heat1 0 (g1 a X) x = g1 (a / (1 + 2 * a * 0)) X x / √(1 + 2 * a * 0)
  · simp [heat1]
  --> ht : 0 < t
  have p : 0 < a + 1/(2*t) := by positivity
  simp only [heat1, ht, if_true, g1_mul p, integral_const_mul, (g1_hi p _).eq]
  --> ⊢ (√(Real.pi / (1 / (2 * t))))⁻¹ * (Real.exp (-(a * (1 / (2 * t)) / (a + 1 / (2 * t))) * (X - x) ^ 2) * √(Real.pi / (a + 1 / (2 * t)))) = …
  rw [show Real.pi/(a+1/(2*t)) = Real.pi/(1/(2*t))/(1+2*a*t) by field_simp; ring, show a*(1/(2*t))/(a+1/(2*t)) = a/(1+2*a*t) by field_simp; /-> ⊢ 1 + a * 2 * t = a * 2 * t + 1 -/ ring,
    Real.sqrt_div (x := Real.pi/(1/(2*t))) (by positivity), g1]
  --> ⊢ (√(Real.pi / (1 / (2 * t))))⁻¹ * (Real.exp (-(a / (1 + 2 * a * t)) * (X - x) ^ 2) * (√(Real.pi / (1 / (2 * t))) / √(1 + 2 * a * t))) = Real.exp (-(a / (1 + 2 * a * t)) * (x - X) ^ 2) / √(1 + 2 * a * t)
  have : √(Real.pi/(1/(2*t))) ≠ 0 := by positivity
  generalize √(Real.pi/(1/(2*t))) = s at *; rw [sub_sq_comm X x]; /-> s : ℝ;  this : s ≠ 0  ⊢ s⁻¹ * (… * (s / √(1 + 2 * a * t))) = Real.exp (-(a / (1 + 2 * a * t)) * (x - X) ^ 2) / √(1 + 2 * a * t) -/ field_simp
lemma erf_der (x) : HasDerivAt Numerics.erf (2/√Real.pi * Real.exp (-x^2)) x :=
  ((Continuous.integral_hasStrictDerivAt (f := fun t => Real.exp (-t^2)) (by fun_prop) 0 x).hasDerivAt).const_mul _
lemma Jv_ftc {F f : ℝ → ℝ} (D : ∀ x, HasDerivAt F (f x) x) (c : Continuous f) (l u) : Jv l u f = F u - F l :=
  intervalIntegral.integral_eq_sub_of_hasDerivAt (fun x _ => D x) (c.intervalIntegrable ..)
lemma ind_g {t a l u : ℝ} (h : 0 ≤ t) (ha : 0 < a) (hl : l < u) (X) : ∫ x, ind l u x * heat1 t (g1 a X) x = gerf t a X u - gerf t a X l := by
  simp only [heat1_g h ha, ind_int hl]
  --> ⊢ (Jv l u fun x => g1 (a / (1 + 2 * a * t)) X x / √(1 + 2 * a * t)) = gerf t a X u - gerf t a X l
  refine Jv_ftc (F := gerf t a X) (fun x => ?_) (by fun_prop) l u
  --> x : ℝ  ⊢ HasDerivAt (gerf t a X) (g1 (a / (1 + 2 * a * t)) X x / √(1 + 2 * a * t)) x
  refine (((erf_der _).comp x (((hasDerivAt_id' x).sub_const X).const_mul (√(a/(1+2*a*t))))).const_mul (√(cPi/a)/2)).congr_deriv ?_
  --> ⊢ √(cPi / a) / 2 * (2 / √Real.pi * Real.exp (-(√(a / (1 + 2 * a * t)) * (x - X)) ^ 2) * (√(a / (1 + 2 * a * t)) * 1)) = g1 (a / (1 + 2 * a * t)) X x / √(1 + 2 * a * t)
  rw [mul_pow, Real.sq_sqrt (by positivity), g1, neg_mul, cPi, Real.sqrt_div ha.le, Real.sqrt_div Real.pi_pos.le]; /-> ⊢ √Real.pi / √a / 2 * (2 / √Real.pi * Real.exp (-(a / (1 + 2 * a * t) * (x - X) ^ 2)) * (√a / √(1 + 2 * a * t) * 1)) = Real.exp (-(a / (1 + 2 * a * t) * (x - X) ^ 2)) / √(1 + 2 * a * t) -/ field_simp
lemma ind_good (l u) : Good1 (ind l u) :=
  ⟨((continuous_const (y := (1:ℝ))).integrableOn_Ioc (a := l) (b := u) |>.integrable_indicator measurableSet_Ioc).congr (.of_forall fun x => by simp [ind, Set.indicator]),
    1, fun x => by unfold ind; /-> ⊢ ‖if l < x ∧ x ≤ u then 1 else 0‖ ≤ 1 -/ split_ifs <;> simp⟩
def an4 (t l u a b : ℝ) : ℝ := anti t (u-a) + anti t (l-b) - anti t (u-b) - anti t (l-a)
lemma ind_ind {t l u a b : ℝ} (h : 0 ≤ t) (hl : l < u) (ha : a < b) : ∫ x, ind l u x * heat1 t (ind a b) x = an4 t l u a b := by
  rcases h.eq_or_lt with rfl | ht
  --> h : 0 ≤ 0  ⊢ ∫ (x : ℝ), ind l u x * heat1 0 (ind a b) x = an4 0 l u a b
  · have this (x : ℝ) : ind l u x * heat1 0 (ind a b) x = (Set.Ioc l u ∩ Set.Ioc a b).indicator 1 x := by
      simp only [heat1, lt_irrefl, if_false, ind, ite_zero_mul_ite_zero, mul_one, Set.indicator, Set.mem_inter_iff, Set.mem_Ioc, Pi.one_apply]
    simp only [this, Set.Ioc_inter_Ioc]; rw [integral_indicator_one measurableSet_Ioc, Real.volume_real_Ioc]
    --> ⊢ max (min u b - max l a) 0 = an4 0 l u a b
    simp only [an4, anti, if_true]; /-> ⊢ max (min u b - max l a) 0 = |u - a| / 2 + |l - b| / 2 - |u - b| / 2 - |l - a| / 2 -/ grind [abs, min_def, max_def]
  --> ht : 0 < t
  obtain ⟨s, hs, e⟩ : ∃ s : ℝ, 0 < s ∧ 2 * t = s^2 := ⟨√(2*t), by positivity, (Real.sq_sqrt (by positivity)).symm⟩
  have ce : Continuous Numerics.erf := continuous_iff_continuousAt.2 fun x => (erf_der x).continuousAt
  have E (x) : heat1 t (ind a b) x = Numerics.erf ((x-a)/s)/2 - Numerics.erf ((x-b)/s)/2 := by
    rw [heat1, if_pos ht, ind_int ha, ← Jv_mul, Jv_ftc (F := fun y => -(1/2) * Numerics.erf ((x-y)/s)) _ (by fun_prop)]
    --> ⊢ -(1 / 2) * erf ((x - b) / s) - -(1 / 2) * erf ((x - a) / s) = erf ((x - a) / s) / 2 - erf ((x - b) / s) / 2
    · ring
    --> ⊢ ∀ (x_1 : ℝ), HasDerivAt (fun y => -(1 / 2) * erf ((x - y) / s)) ((√(Real.pi / (1 / (2 * t))))⁻¹ * g1 (1 / (2 * t)) x x_1) x_1
    intro y
    --> y : ℝ
    --> ⊢ HasDerivAt (fun y => -(1 / 2) * erf ((x - y) / s)) ((√(Real.pi / (1 / (2 * t))))⁻¹ * g1 (1 / (2 * t)) x y) y
    refine (((erf_der _).comp y (((hasDerivAt_id' y).const_sub x).div_const s)).const_mul _).congr_deriv ?_
    --> ⊢ -(1 / 2) * (2 / √Real.pi * Real.exp (-((x - y) / s) ^ 2) * (-1 / s)) = (√(Real.pi / (1 / (2 * t))))⁻¹ * g1 (1 / (2 * t)) x y
    rw [e, div_div_eq_mul_div, div_one, Real.sqrt_mul Real.pi_pos.le, Real.sqrt_sq hs.le, g1, show -(1/s^2)*(y-x)^2 = -((x-y)/s)^2 by ring]; /-> ⊢ … = (√Real.pi * s)⁻¹ * Real.exp (-((x - y) / s) ^ 2) -/ ring
  have D (x) : HasDerivAt (anti t) (Numerics.erf (x/s)/2) x := by
    unfold anti; simp only [ht.ne', if_false, e, Real.sqrt_sq hs.le, sqr_eq, cIs]
    --> ⊢ HasDerivAt (fun x => x / 2 * erf (x / s) + s * (1 / √Real.pi) / 2 * Real.exp (-(x / s) ^ 2)) (erf (x / s) / 2) x
    have i := (hasDerivAt_id' x).div_const s
    --> i : HasDerivAt (fun x => x / s) (1 / s) x
    exact ((((hasDerivAt_id' x).div_const 2).mul ((erf_der _).comp x i)).add ((i.pow 2).neg.exp.const_mul _)).congr_deriv (by simp; field_simp; /-> ⊢ s * erf (x / s) * √Real.pi + 2 * x * Real.exp (-(x ^ 2 / s ^ 2)) + -(2 * x * Real.exp (-(x ^ 2 / s ^ 2))) = s * erf (x / s) * √Real.pi -/ ring)
  simp only [E, ind_int hl]
  --> ⊢ (Jv l u fun x => erf ((x - a) / s) / 2 - erf ((x - b) / s) / 2) = an4 t l u a b
  rw [Jv_ftc (F := fun x => anti t (x-a) - anti t (x-b)) (fun x => ((D _).comp_sub_const x a).sub ((D _).comp_sub_const x b)) (by fun_prop), an4]; /-> ⊢ anti t (u - a) - anti t (u - b) - (anti t (l - a) - anti t (l - b)) = anti t (u - a) + anti t (l - b) - anti t (u - b) - anti t (l - a) -/ ring
lemma anti_sub (t x y) : anti t (-x - -y) = anti t (x-y) := by
  have this (x : ℝ) : Numerics.erf (-x) = -Numerics.erf x := by
    have := intervalIntegral.integral_comp_neg (a := x) (b := 0) fun t => Real.exp (-t^2)
    --> this : ∫ (x : ℝ) in x..0, Real.exp (-(-x) ^ 2) = ∫ (x : ℝ) in -0..-x, Real.exp (-x ^ 2)
    simp only [neg_zero, neg_sq] at this
    --> this : ∫ (x : ℝ) in x..0, Real.exp (-x ^ 2) = ∫ (x : ℝ) in 0..-x, Real.exp (-x ^ 2)
    rw [Numerics.erf, Numerics.erf, ← this, intervalIntegral.integral_symm, mul_neg]
  rw [← neg_sub']; /-> ⊢ anti t (-(x - y)) = anti t (x - y) -/ simp only [anti, neg_div, this, abs_neg, sqr, neg_mul_neg]
lemma an4_neg (t l u a b) : an4 t (-u) (-l) a b = an4 t l u (-b) (-a) := by
  simp only [an4, ← anti_sub t u, ← anti_sub t l, neg_neg]; /-> ⊢ anti t (-l - a) + anti t (-u - b) - anti t (-l - b) - anti t (-u - a) = anti t (-u - b) + anti t (-l - a) - anti t (-u - a) - anti t (-l - b) -/ ring
def tm (t b : ℝ) (n i j k : ℕ) (a c X Y Z : ℝ) : GS := (opW t b (nuc n 0) a X * opW t b (nuc n 1) a Y * opW t b 0 c Z) •
  gg i j k (opE t b a) (opE t b c) (opX t b (nuc n 0) a X) (opX t b (nuc n 1) a Y) (opX t b 0 c Z)
lemma opE_pos {t b a : ℝ} (ht : 0 ≤ t) (hb : 0 ≤ b) (ha : 0 < a) : 0 < opE t b a := by unfold opE; /-> ⊢ 0 < a / (1 + 2 * a * t) + b -/ positivity
section
variable {a c : ℝ} (ha : 0 < a) (hc : 0 < c)
include ha hc
lemma tm_id (n i j k X Y Z) : tm 0 0 n i j k a c X Y Z = gg i j k a c X Y Z := by simp [tm, opW, opE, opX, ha.ne', hc.ne']
lemma tm_heat {t} (ht : 0 ≤ t) (n X Y Z) : tm t 0 n 0 0 0 a c X Y Z = heatL t (gg 0 0 0 a c X Y Z) := by
  have K {a} (ha : 0 < a) (p X x) : heat1 t (g1 a X) x = opW t 0 p a X * g1 (opE t 0 a) (opX t 0 p a X) x := by
    have : a/(1+2*a*t) ≠ 0 := by positivity
    simp only [heat1_g ht ha, opW, opE, opX, zero_mul, mul_zero, add_zero, zero_div, neg_zero, Real.exp_zero, mul_div_cancel_left₀ _ this]; /-> ⊢ g1 (a / (1 + 2 * a * t)) X x / √(1 + 2 * a * t) = 1 / √(1 + 2 * a * t) * g1 (a / (1 + 2 * a * t)) X x -/ ring
  ext x; simp only [tm, heatL, LinearMap.coe_mk, AddHom.coe_mk, Submodule.coe_smul, gg_val ha hc, gg_val (opE_pos ht le_rfl ha) (opE_pos ht le_rfl hc), heat_pf,
    Pi.smul_apply, pf, gd0, K ha (nuc n 0) X (x 0), K ha (nuc n 1) Y (x 1), K hc 0 Z (x 2), smul_eq_mul]; /-> x : Space  ⊢ (long) -/ ring
lemma tm_mul {b} (hb : 0 ≤ b) (n X Y Z) : tm 0 b n 0 0 0 a c X Y Z = mulL b (nucV n) (gg 0 0 0 a c X Y Z) := by
  have K {a} (ha : 0 < a) (p X x) : g1 a X x * g1 b p x = opW 0 b p a X * g1 (opE 0 b a) (opX 0 b p a X) x := by
    rw [g1_mul (by positivity)]; /-> ⊢ Real.exp (-(a * b / (a + b)) * (X - p) ^ 2) * g1 (a + b) ((a * X + b * p) / (a + b)) x = … -/ simp [opW, opE, opX, sqr_eq]
  ext x; simp only [tm, mulL, LinearMap.coe_mk, AddHom.coe_mk, Submodule.coe_smul, gg_val ha hc, gg_val (opE_pos le_rfl hb ha) (opE_pos le_rfl hb hc),
    Pi.smul_apply, pf, gd0, smul_eq_mul, abs_of_nonneg hb, gs_eq, nucV_ap, Fin.val_zero, Fin.val_one, Fin.val_two, show nuc n 2 = 0 from rfl]
  --> x : Space
  --> ⊢ opW 0 b (nuc n 0) a X * opW 0 b (nuc n 1) a Y * opW 0 b 0 c Z * (g1 (opE 0 b a) (opX 0 b (nuc n 0) a X) (x.ofLp 0) * g1 (opE 0 b a) (opX 0 b (nuc n 1) a Y) (x.ofLp 1) * g1 (opE 0 b c) (opX 0 b 0 c Z) (x.ofLp 2)) = g1 b (nuc n 0) (x.ofLp 0) * g1 b (nuc n 1) (x.ofLp 1) * g1 b 0 (x.ofLp 2) * (g1 a X (x.ofLp 0) * g1 a Y (x.ofLp 1) * g1 c Z (x.ofLp 2))
  linear_combination -congr($(K ha (nuc n 0) X (x 0)) * $(K ha (nuc n 1) Y (x 1)) * $(K hc 0 Z (x 2)))
end
def prf (a c X Y Z : ℝ) (w : ℕ) : GS := ∑ k ∈ range (oK w), oC w k • ∑ n ∈ range (oN w k), tm (oT w k) (oB w k) n (oD w k n 0) (oD w k n 1) (oZ w k) a c X Y Z
def Af (s y : Sob) : ℝ := cKin * kin s y - ip (vl y) (HS 2 (vl s)) - ip (vl y) (PS 0 (vl s)) - (lam + 7 * uZero) * ip (vl y) (vl s)
def Rel : Submodule ℝ (ℕ → GS) where
  carrier := {F | F 2 = PS 1 (F 0) ∧ F 3 = HS 4 (F 0) ∧ ∃ s, vl s = F 0 ∧ ∀ y, Af s y = ip (vl y) (F 1)}
  zero_mem' := ⟨by simp, by simp, 0, by simp, by simp [Af, kin]⟩
  add_mem' := fun ⟨a, b, s, c, d⟩ ⟨a', b', s', c', d'⟩ => ⟨by simp [a, a'], by simp [b, b'], s + s', by simp [c, c'], fun y => by
    --> ⊢ Af (s + s') y = (ip (vl y)) ((a✝ + b✝) 1)
    simp only [Pi.add_apply, map_add, ← d, ← d', Af, kin, LinearMap.add_apply, sum_add_distrib]; ring⟩
  smul_mem' := fun r _ ⟨a, b, s, c, d⟩ => ⟨by simp [a], by simp [b], r • s, by simp [c], fun y => by
    --> ⊢ Af (r • s) y = (ip (vl y)) ((r • x✝¹) 1)
    simp only [Pi.smul_apply, map_smul, ← d, Af, kin, LinearMap.smul_apply, smul_eq_mul, ← mul_sum]; /-> ⊢ cKin * (1 / 2 * (r * ∑ i, (ip ((dv i) s)) ((dv i) y))) - r * (ip (vl y)) ((HS 2) (vl s)) - r * (ip (vl y)) ((PS 0) (vl s)) - (lam + 7 * uZero) * (r * (ip (vl y)) (vl s)) = r * (cKin * (1 / 2 * ∑ i, (ip ((dv i) s)) ((dv i) y)) - (ip (vl y)) ((HS 2) (vl s)) - (ip (vl y)) ((PS 0) (vl s)) - (lam + 7 * uZero) * (ip (vl y)) (vl s)) -/ ring⟩
lemma prf_rel [HF] {a c : ℝ} (ha : 0 < a) (hc : 0 < c) (X Y Z) : prf a c X Y Z 0 = gg 0 0 0 a c X Y Z ∧ prf a c X Y Z ∈ Rel := by
  have e0 : prf a c X Y Z 0 = gg 0 0 0 a c X Y Z := by simp [prf, oK, oC, oN, oY, oT, oB, oD, oZ, tm_id ha hc]
  obtain ⟨s, h1, h2⟩ := gg_sob ha hc X Y Z
  --> s : ↥Sob;  h1 : vl s = gg 0 0 0 a c X Y Z
  --> h2 : ∀ (y : ↥Sob), kin s y = -(1 / 2) * (ip (gg 1 0 0 a c X Y Z + gg 0 1 0 a c X Y Z + gg 0 0 1 a c X Y Z)) (vl y)
  refine ⟨e0, ?_, ?_, s, h1.trans e0.symm, fun y => ?_⟩
  --> ⊢ prf a c X Y Z 2 = (PS 1) (prf a c X Y Z 0)
  · rw [e0, PS, LinearMap.sum_apply]; refine scg (n := exN 1) fun k hk => ?_
    --> k : ℕ;  hk : k < exN 1
    --> ⊢ oC 2 k • ∑ n ∈ range (oN 2 k), tm (oT 2 k) (oB 2 k) n (oD 2 k n 0) (oD 2 k n 1) (oZ 2 k) a c X Y Z = (exC 1 k • ∑ n ∈ range 7, mulL (exT 1 k) (nucV n)) (gg 0 0 0 a c X Y Z)
    simp [oC, oN, oY, oT, oB, oD, oZ, tm_mul ha hc (f_exT 1 (by omega) k hk)]
  --> ⊢ prf a c X Y Z 3 = (HS 4) (prf a c X Y Z 0)
  · rw [e0, HS, LinearMap.sum_apply]; refine scg (n := exN 4) fun k hk => ?_
    --> k : ℕ;  hk : k < exN 4
    --> ⊢ oC 3 k • ∑ n ∈ range (oN 3 k), tm (oT 3 k) (oB 3 k) n (oD 3 k n 0) (oD 3 k n 1) (oZ 3 k) a c X Y Z = (exC 4 k • heatL (exT 4 k)) (gg 0 0 0 a c X Y Z)
    simp [oC, oN, oY, oT, oB, oD, oZ, tm_heat ha hc (f_exT 4 (by omega) k hk)]
  --> y : ↥Sob  ⊢ Af s y = (ip (vl y)) (prf a c X Y Z 1)
  have : prf a c X Y Z 1 = -PS 0 (vl s) + (-HS 2 (vl s) - (lam + 7*uZero) • vl s) + (-cKin/2) • (gg 1 0 0 a c X Y Z + gg 0 1 0 a c X Y Z + gg 0 0 1 a c X Y Z) := by
    rw [prf, show oK 1 = exN 0 + exN 2 + 2 from rfl, sum_range_add, sum_range_add, h1]; congr 1; congr 1
    --> ⊢ ∑ x ∈ range (exN 0), oC 1 x • ∑ n ∈ range (oN 1 x), tm (oT 1 x) (oB 1 x) n (oD 1 x n 0) (oD 1 x n 1) (oZ 1 x) a c X Y Z = -(PS 0) (gg 0 0 0 a c X Y Z)
    · rw [PS, LinearMap.sum_apply, ← sum_neg_distrib]; refine scg fun k hk => ?_
      --> k : ℕ;  hk : k < exN 0
      --> ⊢ oC 1 k • ∑ n ∈ range (oN 1 k), tm (oT 1 k) (oB 1 k) n (oD 1 k n 0) (oD 1 k n 1) (oZ 1 k) a c X Y Z = -(exC 0 k • ∑ n ∈ range 7, mulL (exT 0 k) (nucV n)) (gg 0 0 0 a c X Y Z)
      simp [oC, oN, oY, oT, oB, oD, oZ, hk, tm_mul ha hc (f_exT 0 (by omega) k hk)]
    --> ⊢ ∑ x ∈ range (exN 2), oC 1 (exN 0 + x) • ∑ n ∈ range (oN 1 (exN 0 + x)), tm (oT 1 (exN 0 + x)) (oB 1 (exN 0 + x)) n (oD 1 (exN 0 + x) n 0) (oD 1 (exN 0 + x) n 1) (oZ 1 (exN 0 + x)) a c X Y Z = -(HS 2) (gg 0 0 0 a c X Y Z) - (lam + 7 * uZero) • gg 0 0 0 a c X Y Z
    · have z (f : GS) : heatL 0 f = f := by ext x; /-> x : Space  ⊢ ↑((heatL 0) f) x = ↑f x -/ simp [heatL, heat]
      rw [scg (g := fun k => (-exC 2 k - if k = 0 then lam + 7*uZero else 0) • heatL (exT 2 k) (gg 0 0 0 a c X Y Z))]
      --> ⊢ ∑ i ∈ range (exN 2), (-exC 2 i - if i = 0 then lam + 7 * uZero else 0) • (heatL (exT 2 i)) (gg 0 0 0 a c X Y Z) = …
      · simp [sub_smul, HS, f_tau0.1, f_tau0.2, z]
      --> ⊢ ∀ i < exN 2, oC 1 (exN 0 + i) • ∑ n ∈ range (oN 1 (exN 0 + i)), tm (oT 1 (exN 0 + i)) (oB 1 (exN 0 + i)) n (oD 1 (exN 0 + i) n 0) (oD 1 (exN 0 + i) n 1) (oZ 1 (exN 0 + i)) a c X Y Z = (-exC 2 i - if i = 0 then lam + 7 * uZero else 0) • (heatL (exT 2 i)) (gg 0 0 0 a c X Y Z)
      · intro k hk; /-> k : ℕ;  hk : k < exN 2  ⊢ oC 1 (exN 0 + k) • ∑ n ∈ range (oN 1 (exN 0 + k)), tm (oT 1 (exN 0 + k)) (oB 1 (exN 0 + k)) n (oD 1 (exN 0 + k) n 0) (oD 1 (exN 0 + k) n 1) (oZ 1 (exN 0 + k)) a c X Y Z = (-exC 2 k - if k = 0 then lam + 7 * uZero else 0) • (heatL (exT 2 k)) (gg 0 0 0 a c X Y Z) -/ simp [oC, oN, oY, oT, oB, oD, oZ, hk, dg, tm_heat ha hc (f_exT 2 (by omega) k hk)]
    --> ⊢ ∑ x ∈ range 2, oC 1 (exN 0 + exN 2 + x) • ∑ n ∈ range (oN 1 (exN 0 + exN 2 + x)), tm (oT 1 (exN 0 + exN 2 + x)) (oB 1 (exN 0 + exN 2 + x)) n (oD 1 (exN 0 + exN 2 + x) n 0) (oD 1 (exN 0 + exN 2 + x) n 1) (oZ 1 (exN 0 + exN 2 + x)) a c X Y Z = …
    · simp [sum_range_succ, oC, oN, oY, oT, oB, oD, oZ, add_assoc, tm_id ha hc]
  rw [this, Af, h2, ip_comm _ (vl y)]; simp only [map_add, map_sub, map_neg, map_smul, smul_eq_mul]; ring
lemma Af_comm [HF] (s y) : Af s y = Af y s := by
  simp only [Af, kin, HS_comm (f_exT 2 (by omega)) (vl y), PS_comm 0 (by omega) (vl y), ip_comm (vl y) (vl s), ip_comm (dv _ y)]
lemma oTB [HF] {w k} (hw : w < 4) (hk : k < oK w) : 0 ≤ oT w k ∧ 0 ≤ oB w k := by
  interval_cases w
  --> hw : 0 < 4;  hk : k < oK 0  ⊢ 0 ≤ oT 0 k ∧ 0 ≤ oB 0 k
  · simp [oT, oB, oY]
  --> hw : 1 < 4;  hk : k < oK 1  ⊢ 0 ≤ oT 1 k ∧ 0 ≤ oB 1 k
  · by_cases a : k < exN 0
    --> a : k < exN 0
    · simp [oT, oB, oY, a, f_exT 0 (by omega) k a]
    --> a : ¬k < exN 0
    by_cases b : k < exN 0 + exN 2
    --> b : k < exN 0 + exN 2
    · simp [oT, oB, oY, a, b, f_exT 2 (by omega) (k - exN 0) (by omega)]
    --> b : ¬k < exN 0 + exN 2
    by_cases c : k = exN 0 + exN 2 <;> simp [oT, oB, oY, a, b, c]
  --> hw : 2 < 4;  hk : k < oK 2  ⊢ 0 ≤ oT 2 k ∧ 0 ≤ oB 2 k
  · simp [oT, oB, oY, f_exT 1 (by omega) k hk]
  --> hw : 3 < 4;  hk : k < oK 3  ⊢ 0 ≤ oT 3 k ∧ 0 ≤ oB 3 k
  · simp [oT, oB, oY, f_exT 4 (by omega) k hk]
def eta (o z : ℕ) : ℕ → GS := ∑ i ∈ range (zK z), sgn (i * zP z) • prf (tA o) (zA z) (tX o 0) (tX o 1) (zZ z * sgn i)
lemma slow_eq {o w k p v l} (h : 0 < tE o w k + tE p v l) : slow o w k p v l = ∑ i ∈ range (oN w k), ∑ j ∈ range (oN v l), tW o w k i * tW p v l j *
    (ov1 (oD w k i 0 + oD v l j 0) (tE o w k) (tP o w k i 0) (tE p v l) (tP p v l j 0) * ov1 (oD w k i 1 + oD v l j 1) (tE o w k) (tP o w k i 1) (tE p v l) (tP p v l j 1)) := by
  simp only [slow, mul_sum]; sc; sc
  --> x✝² : x✝³ ∈ range (oN w k);  x✝ : x✝¹ ∈ range (oN v l)  ⊢ (long)
  have K (a b m x y) (s w : ℝ) (hs : 0 ≤ s) : s * (w * pol2 a b m x y) = w * (√s * pol a m x (Real.exp (-x)) * (√s * pol b m y (Real.exp (-y)))) := by
    rw [mul_mul_mul_comm (√s), Real.mul_self_sqrt hs]; simp only [pol2, pol, neg_add, Real.exp_add]; split_ifs <;> ring
  exact K _ _ _ _ _ _ _ (div_nonneg Real.pi_pos.le h.le)
lemma eta_ip [HF] {o y p z w v} (ho : 0 < tA o) (hy : 0 < zA y) (hp : 0 < tA p) (hz : 0 < zA z) (hw : w < 4) (hv : v < 4) :
    ip (eta o y w) (eta p z v) = ∑ k ∈ range (oK w), ∑ l ∈ range (oK v), slow o w k p v l * zov y w k z v l := by
  have E (o z w) : eta o z w = ∑ k ∈ range (oK w), ∑ n ∈ range (oN w k), ∑ i ∈ range (zK z), sgn (i * zP z) • oC w k •
      tm (oT w k) (oB w k) n (oD w k n 0) (oD w k n 1) (oZ w k) (tA o) (zA z) (tX o 0) (tX o 1) (zZ z * sgn i) := by
    simp only [eta, Finset.sum_apply, Pi.smul_apply, prf, smul_sum]; rw [sum_comm]; sc; /-> x✝ : x✝¹ ∈ range (oK w)  ⊢ ∑ x ∈ range (zK z), ∑ x_1 ∈ range (oN w x✝¹), sgn (x * zP z) • oC w x✝¹ • tm (oT w x✝¹) (oB w x✝¹) x_1 (oD w x✝¹ x_1 0) (oD w x✝¹ x_1 1) (oZ w x✝¹) (tA o) (zA z) (tX o 0) (tX o 1) (zZ z * sgn x) = ∑ n ∈ range (oN w x✝¹), ∑ i ∈ range (zK z), sgn (i * zP z) • oC w x✝¹ • tm (oT w x✝¹) (oB w x✝¹) n (oD w x✝¹ n 0) (oD w x✝¹ n 1) (oZ w x✝¹) (tA o) (zA z) (tX o 0) (tX o 1) (zZ z * sgn i) -/ rw [sum_comm]
  have S (m n) (f g : ℕ → GS) : ip (∑ i ∈ range m, f i) (∑ j ∈ range n, g j) = ∑ i ∈ range m, ∑ j ∈ range n, ip (f i) (g j) := by
    rw [LinearMap.map_sum₂]; /-> ⊢ ∑ i ∈ range m, (ip (f i)) (∑ j ∈ range n, g j) = ∑ i ∈ range m, ∑ j ∈ range n, (ip (f i)) (g j) -/ simp only [map_sum]
  rw [E, E, S]; refine scg fun k hk => scg fun l hl => ?_
  --> k : ℕ;  hk : k < oK w;  l : ℕ;  hl : l < oK v
  --> ⊢ (ip (∑ n ∈ range (oN w k), ∑ i ∈ range (zK y), sgn (i * zP y) • oC w k • tm (oT w k) (oB w k) n (oD w k n 0) (oD w k n 1) (oZ w k) (tA o) (zA y) (tX o 0) (tX o 1) (zZ y * sgn i))) (∑ n ∈ range (oN v l), ∑ i ∈ range (zK z), sgn (i * zP z) • oC v l • tm (oT v l) (oB v l) n (oD v l n 0) (oD v l n 1) (oZ v l) (tA p) (zA z) (tX p 0) (tX p 1) (zZ z * sgn i)) = slow o w k p v l * zov y w k z v l
  obtain ⟨t1, b1⟩ := oTB hw hk; obtain ⟨t2, b2⟩ := oTB hv hl
  --> t1 : 0 ≤ oT w k;  b1 : 0 ≤ oB w k;  t2 : 0 ≤ oT v l;  b2 : 0 ≤ oB v l
  have a1 := opE_pos t1 b1 ho; have c1 := opE_pos t1 b1 hy; have a2 := opE_pos t2 b2 hp; have c2 := opE_pos t2 b2 hz
  --> a1 : 0 < opE (oT w k) (oB w k) (tA o);  c1 : 0 < opE (oT w k) (oB w k) (zA y)
  --> a2 : 0 < opE (oT v l) (oB v l) (tA p);  c2 : 0 < opE (oT v l) (oB v l) (zA z)
  rw [S, slow_eq (add_pos a1 a2), sum_mul]; sc; rw [sum_mul]; sc; rw [S]; simp only [zov, mul_sum]; sc; sc
  --> x✝⁶ : x✝⁷ ∈ range (oN w k);  x✝⁴ : x✝⁵ ∈ range (oN v l);  x✝² : x✝³ ∈ range (zK y)
  --> x✝ : x✝¹ ∈ range (zK z)  ⊢ (long)
  have d (w k n d) : oD w k n d ≤ 1 := by unfold oD; /-> ⊢ (if oY w k = 2 ∧ n = d then 1 else 0) ≤ 1 -/ split_ifs <;> omega
  have d' (w k) : oZ w k ≤ 1 := by unfold oZ; /-> ⊢ (if oY w k = 3 then 1 else 0) ≤ 1 -/ split_ifs <;> omega
  have G {i j k i' j' k' : ℕ} {a c a' c' : ℝ} (X Y Z X' Y' Z') (h1 : i ≤ 1) (h2 : j ≤ 1) (h3 : k ≤ 1) (h4 : i' ≤ 1) (h5 : j' ≤ 1) (h6 : k' ≤ 1) (a1 : 0 < a) (c1 : 0 < c) (a2 : 0 < a') (c2 : 0 < c') :=
    (ip_hi (gg i j k a c X Y Z) (gg i' j' k' a' c' X' Y' Z')).uniq ((gd_hi a1 a2 h1 h4 X X').three (gd_hi a1 a2 h2 h5 Y Y') (gd_hi c1 c2 h3 h6 Z Z'))
      fun x => by simp only [gg_val a1 c1, gg_val a2 c2, pf]; ring
  --> G : ∀ {i j k i' j' k' : ℕ} {a c a' c' : ℝ} (X Y Z X' Y' Z' : ℝ), i ≤ 1 → j ≤ 1 → k ≤ 1 → i' ≤ 1 → j' ≤ 1 → k' ≤ 1 → 0 < a → 0 < c → 0 < a' → 0 < c' → (ip (gg i j k a c X Y Z)) (gg i' j' k' a' c' X' Y' Z') = ov1 (i + i') a X a' X' * ov1 (j + j') a Y a' Y' * ov1 (k + k') c Z c' Z'
  --> ⊢ (long)
  simp only [tm, map_smul, LinearMap.smul_apply, smul_eq_mul]
  rw [G _ _ _ _ _ _ (d ..) (d ..) (d' ..) (d ..) (d ..) (d' ..) a1 c1 a2 c2]; simp only [tW, tE, tP]; ring
lemma fast_eq [HF] {x k l} (ho : 0 < tA (tpA x)) (hp : 0 < tA (tpB x)) (hk : k < exN 0) (hl : l < exN 0) :
    slow (tpA x) 1 k (tpB x) 1 l = if k < l then fast x l k else fast x k l := by
  have u := f_exT 0 (by omega) k hk; have v := f_exT 0 (by omega) l hl
  --> u : 0 ≤ exT 0 k;  v : 0 ≤ exT 0 l
  have K (a b u v : ℝ) (ha : 0 < a) (hb : 0 < b) (hu : 0 ≤ u) (hv : 0 ≤ v) (X Y P R : ℝ) :
      a*u/(a+u) * sqr (X-P) + b*v/(b+v) * sqr (Y-R) + (a+u)*(b+v)/(a+u+(b+v)) * sqr ((a*X+u*P)/(a+u) - (b*Y+v*R)/(b+v)) =
      a*b/(a+b) * sqr (X-Y) + (a+b)*u/(a+b+u+v) * sqr ((a*X+b*Y)/(a+b)-P) + u*v/(a+b+u+v) * sqr (P-R) + (a+b)*v/(a+b+u+v) * sqr ((a*X+b*Y)/(a+b)-R) := by
    rw [show a+u+(b+v) = a+b+u+v by ring]; simp only [sqr]; field_simp; /-> ⊢ (a + b) * ((a * u * (X - P) ^ 2 * (b + v) + (a + u) * b * v * (Y - R) ^ 2) * (a + b + u + v) + ((b + v) * (a * X + u * P) - (a + u) * (b * Y + v * R)) ^ 2) = (a + u) * (b + v) * (a * b * (a + b + u + v) * (X - Y) ^ 2 + u * (a * X + b * Y - P * (a + b)) ^ 2 + u * v * (a + b) * (P - R) ^ 2 + v * (a * X + b * Y - R * (a + b)) ^ 2) -/ ring
  have : slow (tpA x) 1 k (tpB x) 1 l = ∑ i ∈ range 7, ∑ j ∈ range 7, tpw x / (tA (tpA x) + tA (tpB x) + exT 0 k + exT 0 l) *
      (Real.exp (-((tA (tpA x) + tA (tpB x)) * exT 0 k / (tA (tpA x) + tA (tpB x) + exT 0 k + exT 0 l)) * tpd x i) *
      (Real.exp (-(exT 0 k * exT 0 l / (tA (tpA x) + tA (tpB x) + exT 0 k + exT 0 l)) * nnd i j) *
      Real.exp (-((tA (tpA x) + tA (tpB x)) * exT 0 l / (tA (tpA x) + tA (tpB x) + exT 0 k + exT 0 l)) * tpd x j))) := by
    have P {k} (h : k < exN 0) : oN 1 k = 7 ∧ oT 1 k = 0 ∧ oB 1 k = exT 0 k ∧ ∀ n d, oD 1 k n d = 0 := by simp [oN, oT, oB, oD, oY, h]
    simp only [slow, P hk, P hl, mul_sum]; refine scg fun i _ => scg fun j _ => ?_
    --> i : ℕ;  x✝¹ : i < 7;  j : ℕ;  x✝ : j < 7
    --> ⊢ cPi / (tE (tpA x) 1 k + tE (tpB x) 1 l) * (tW (tpA x) 1 k i * tW (tpB x) 1 l j * pol2 (0 + 0) (0 + 0) (tE (tpA x) 1 k * tE (tpB x) 1 l / (tE (tpA x) 1 k + tE (tpB x) 1 l)) (tE (tpA x) 1 k * tE (tpB x) 1 l / (tE (tpA x) 1 k + tE (tpB x) 1 l) * sqr (tP (tpA x) 1 k i 0 - tP (tpB x) 1 l j 0)) (tE (tpA x) 1 k * tE (tpB x) 1 l / (tE (tpA x) 1 k + tE (tpB x) 1 l) * sqr (tP (tpA x) 1 k i 1 - tP (tpB x) 1 l j 1))) = …
    have R (s s' a b c d e f g h i : ℝ) (h1 : s = s') (h2 : a+b+(c+d)+e = f+(g+(h+i))) : cPi / s * (Real.exp a * Real.exp b * (Real.exp c * Real.exp d) * Real.exp e) =
        cPi * Real.exp f / s' * (Real.exp g * (Real.exp h * Real.exp i)) := by simp only [← Real.exp_add, h1, h2]; rw [Real.exp_add f]; /-> ⊢ cPi / s' * (Real.exp f * Real.exp (g + (h + i))) = cPi * Real.exp f / s' * Real.exp (g + (h + i)) -/ ring
    simp only [pol2, pol, tW, tP, tE, P hk, P hl, opW, opX, opE, mul_zero, add_zero, div_one, Real.sqrt_one, if_true, tpw, tpd, nnd, sum_range_succ, sum_range_zero, zero_add]
    refine R _ _ _ _ _ _ _ _ _ _ _ (by ring) ?_
    linear_combination -K _ _ _ _ ho hp u v (tX (tpA x) 0) (tX (tpB x) 0) (nuc i 0) (nuc j 0) - K _ _ _ _ ho hp u v (tX (tpA x) 1) (tX (tpB x) 1) (nuc i 1) (nuc j 1)
  rw [this]; split_ifs with h
  --> h : k < l
  --> ⊢ ∑ i ∈ range 7, ∑ j ∈ range 7, tpw x / (tA (tpA x) + tA (tpB x) + exT 0 k + exT 0 l) * (Real.exp (-((tA (tpA x) + tA (tpB x)) * exT 0 k / (tA (tpA x) + tA (tpB x) + exT 0 k + exT 0 l)) * tpd x i) * (Real.exp (-(exT 0 k * exT 0 l / (tA (tpA x) + tA (tpB x) + exT 0 k + exT 0 l)) * nnd i j) * Real.exp (-((tA (tpA x) + tA (tpB x)) * exT 0 l / (tA (tpA x) + tA (tpB x) + exT 0 k + exT 0 l)) * tpd x j))) = fast x l k
  · simp only [fast, e3, h.le, if_true, mul_sum, tA]; rw [sum_comm]; refine scg fun i _ => scg fun j _ => ?_
    --> i : ℕ;  x✝¹ : i < 7;  j : ℕ;  x✝ : j < 7  ⊢ (long)
    rw [add_right_comm _ (exT 0 l), mul_comm (exT 0 l), show nnd j i = nnd i j by simp only [nnd, sqr]; ring]; ring
  --> h : ¬k < l
  --> ⊢ ∑ i ∈ range 7, ∑ j ∈ range 7, tpw x / (tA (tpA x) + tA (tpB x) + exT 0 k + exT 0 l) * (Real.exp (-((tA (tpA x) + tA (tpB x)) * exT 0 k / (tA (tpA x) + tA (tpB x) + exT 0 k + exT 0 l)) * tpd x i) * (Real.exp (-(exT 0 k * exT 0 l / (tA (tpA x) + tA (tpB x) + exT 0 k + exT 0 l)) * nnd i j) * Real.exp (-((tA (tpA x) + tA (tpB x)) * exT 0 l / (tA (tpA x) + tA (tpB x) + exT 0 k + exT 0 l)) * tpd x j))) = fast x k l
  · simp only [fast, e3, not_lt.1 h, if_true, mul_sum, tA]
def Bm (m : ℕ) : (ℕ → GS) →ₗ[ℝ] (ℕ → GS) →ₗ[ℝ] ℝ := ip.compl₁₂ (LinearMap.proj (if m = 4 then 1 else 0)) (LinearMap.proj (if m = 4 then 1 else m))
lemma Bm_ap (m F G) : Bm m F G = ip (F (if m = 4 then 1 else 0)) (G (if m = 4 then 1 else m)) := rfl
def etb (i : ℕ) : ℕ → GS := eta (bO i) (bZ i)
def theta (j : ℕ) : ℕ → GS := ∑ g ∈ range 7, trig (jP j) (jM j * g) • etb (jI j g)
def zeta (k : ℕ) : ℕ → GS := ∑ i ∈ range (fN k), fC k i • theta (fI k i)
section
variable [HF]
lemma etb_rel {i} (h : i < nB) : etb i ∈ Rel := by
  unfold etb eta; /-> ⊢ ∑ i_1 ∈ range (zK (bZ i)), sgn (i_1 * zP (bZ i)) • prf (tA (bO i)) (zA (bZ i)) (tX (bO i) 0) (tX (bO i) 1) (zZ (bZ i) * sgn i_1) ∈ Rel -/ exact sum_mem fun _ _ => Rel.smul_mem _ (prf_rel (f_big i h).1 (f_big i h).2.1 ..).2
lemma etb0 {i} (h : i < nB) : etb i 0 = ∑ k ∈ range (zK (bZ i)), sgn (k * zP (bZ i)) • gg 0 0 0 (tA (bO i)) (zA (bZ i)) (tX (bO i) 0) (tX (bO i) 1) (zZ (bZ i) * sgn k) := by
  simp only [etb, eta, Finset.sum_apply, Pi.smul_apply, (prf_rel (f_big i h).1 (f_big i h).2.1 _ _ _).1]
lemma zeta_rel {k} (h : k < 2*nF) : zeta k ∈ Rel := sum_mem fun i hi => Rel.smul_mem _ (sum_mem fun g hg => Rel.smul_mem _
  (etb_rel (f_jI _ (f_fI k h i (mem_range.1 hi)) g (mem_range.1 hg))))
lemma bigt_eq {m i j} (hm : m < 5) (hi : i < nB) (hj : j < nB) : bigt m (max i j) (min i j) = Bm m (etb i) (etb j) := by
  wlog h : j ≤ i generalizing i j
  --> this : ∀ {i j : ℕ}, i < nB → j < nB → j ≤ i → bigt m (max i j) (min i j) = ((Bm m) (etb i)) (etb j)
  --> h : ¬j ≤ i
  · rw [max_comm, min_comm, this hj hi (by omega)]
    --> ⊢ ((Bm m) (etb j)) (etb i) = ((Bm m) (etb i)) (etb j)
    obtain ⟨a, b, s, c, d⟩ := etb_rel hi; obtain ⟨a', b', s', c', d'⟩ := etb_rel hj
    --> a : etb i 2 = (PS 1) (etb i 0);  b : etb i 3 = (HS 4) (etb i 0);  s : ↥Sob;  c : vl s = etb i 0
    --> d : ∀ (y : ↥Sob), Af s y = (ip (vl y)) (etb i 1);  a' : etb j 2 = (PS 1) (etb j 0)
    --> b' : etb j 3 = (HS 4) (etb j 0);  s' : ↥Sob;  c' : vl s' = etb j 0
    --> d' : ∀ (y : ↥Sob), Af s' y = (ip (vl y)) (etb j 1)
    interval_cases m <;> simp only [Bm_ap, Nat.reduceEqDiff, if_false, if_true]
    --> hm : 0 < 5
    --> this : ∀ {i j : ℕ}, i < nB → j < nB → j ≤ i → bigt 0 (max i j) (min i j) = ((Bm 0) (etb i)) (etb j)
    --> ⊢ (ip (etb j 0)) (etb i 0) = (ip (etb i 0)) (etb j 0)
    · exact ip_comm ..
    --> hm : 1 < 5
    --> this : ∀ {i j : ℕ}, i < nB → j < nB → j ≤ i → bigt 1 (max i j) (min i j) = ((Bm 1) (etb i)) (etb j)
    --> ⊢ (ip (etb j 0)) (etb i 1) = (ip (etb i 0)) (etb j 1)
    · rw [← c, ← c', ← d, ← d', Af_comm]
    --> hm : 2 < 5
    --> this : ∀ {i j : ℕ}, i < nB → j < nB → j ≤ i → bigt 2 (max i j) (min i j) = ((Bm 2) (etb i)) (etb j)
    --> ⊢ (ip (etb j 0)) (etb i 2) = (ip (etb i 0)) (etb j 2)
    · rw [a, a', PS_comm 1 (by omega)]
    --> hm : 3 < 5
    --> this : ∀ {i j : ℕ}, i < nB → j < nB → j ≤ i → bigt 3 (max i j) (min i j) = ((Bm 3) (etb i)) (etb j)
    --> ⊢ (ip (etb j 0)) (etb i 3) = (ip (etb i 0)) (etb j 3)
    · rw [b, b', HS_comm (f_exT 4 (by omega))]
    --> hm : 4 < 5
    --> this : ∀ {i j : ℕ}, i < nB → j < nB → j ≤ i → bigt 4 (max i j) (min i j) = ((Bm 4) (etb i)) (etb j)
    --> ⊢ (ip (etb j 1)) (etb i 1) = (ip (etb i 1)) (etb j 1)
    · exact ip_comm ..
  --> h : j ≤ i
  obtain ⟨a, b, c⟩ := f_big i hi; obtain ⟨a', b', -⟩ := f_big j hj; obtain ⟨c, d⟩ := c j (by omega)
  --> a : 0 < tA (bO i);  b : 0 < zA (bZ i)
  --> c✝ : ∀ j < i + 1, tpA (tpI (bO i) (bO j)) = bO i ∧ tpB (tpI (bO i) (bO j)) = bO j;  a' : 0 < tA (bO j)
  --> b' : 0 < zA (bZ j);  c : tpA (tpI (bO i) (bO j)) = bO i;  d : tpB (tpI (bO i) (bO j)) = bO j
  simp only [max_eq_left h, min_eq_right h, bigt, if_pos h, bigr, Bm_ap, etb]
  --> ⊢ (if m = 4 then ∑ x ∈ range (oK 1), ∑ x_1 ∈ range (oK 1), if x < x_1 ∧ x_1 < exN 0 then t2h (tpI (bO i) (bO j)) x_1 x * zta (bZ i) (bZ j) x x_1 else t2h (tpI (bO i) (bO j)) x x_1 * zta (bZ i) (bZ j) x x_1 else ∑ x ∈ range (oK m), t2b (tpI (bO i) (bO j)) m x * ztb (bZ i) (bZ j) m x) = (ip (eta (bO i) (bZ i) (if m = 4 then 1 else 0))) (eta (bO j) (bZ j) (if m = 4 then 1 else m))
  split_ifs with h4
  --> h4 : m = 4  ⊢ (∑ x ∈ range (oK 1), …) = (ip (eta (bO i) (bZ i) 1)) (eta (bO j) (bZ j) 1)
  · rw [eta_ip a b a' b' (by omega) (by omega)]; refine scg fun k _ => scg fun l _ => ?_
    --> k : ℕ;  x✝¹ : k < oK 1;  l : ℕ;  x✝ : l < oK 1
    --> ⊢ (if k < l ∧ l < exN 0 then t2h (tpI (bO i) (bO j)) l k * zta (bZ i) (bZ j) k l else t2h (tpI (bO i) (bO j)) k l * zta (bZ i) (bZ j) k l) = slow (bO i) 1 k (bO j) 1 l * zov (bZ i) 1 k (bZ j) 1 l
    rw [← ite_mul]; congr 1
    --> ⊢ (if k < l ∧ l < exN 0 then t2h (tpI (bO i) (bO j)) l k else t2h (tpI (bO i) (bO j)) k l) = slow (bO i) 1 k (bO j) 1 l
    by_cases e : k < exN 0 ∧ l < exN 0
    --> e : k < exN 0 ∧ l < exN 0
    · have := fast_eq (x := tpI (bO i) (bO j)) (by rwa [c]) (by rwa [d]) e.1 e.2
      --> this : slow (tpA (tpI (bO i) (bO j))) 1 k (tpB (tpI (bO i) (bO j))) 1 l = if k < l then fast (tpI (bO i) (bO j)) l k else fast (tpI (bO i) (bO j)) k l
      rw [c, d] at this; simp only [this, t2h, e, and_true, if_true]; /-> this : slow (bO i) 1 k (bO j) 1 l = if k < l then fast (tpI (bO i) (bO j)) l k else fast (tpI (bO i) (bO j)) k l  ⊢ (if k < l then if k ≤ l then fast (tpI (bO i) (bO j)) l k else 0 else if l ≤ k then fast (tpI (bO i) (bO j)) k l else 0) = if k < l then fast (tpI (bO i) (bO j)) l k else fast (tpI (bO i) (bO j)) k l -/ split_ifs <;> first | rfl | omega
    --> e : ¬(k < exN 0 ∧ l < exN 0)
    · rw [if_neg (by omega), t2h, if_neg e, c, d]
  --> h4 : ¬m = 4  ⊢ … = (ip (eta (bO i) (bZ i) 0)) (eta (bO j) (bZ j) m)
  · rw [eta_ip a b a' b' (by omega) (by omega), show oK 0 = 1 from rfl, sum_range_one]; refine scg fun l hl => ?_
    --> l : ℕ;  hl : l < oK m
    --> ⊢ t2b (tpI (bO i) (bO j)) m l * ztb (bZ i) (bZ j) m l = slow (bO i) 0 0 (bO j) m l * zov (bZ i) 0 0 (bZ j) m l
    rw [t2b, if_pos hl, c, d, ztb]
lemma mm_eq (m) {k l} (h : m < 5 ∧ k < 2*nF ∧ l < 2*nF ∧ (m = 0 ∨ (m = 3 ∧ l < nF) ∨ (m ≠ 3 ∧ nF ≤ l))) : mm m k l = Bm m (zeta k) (zeta l) := by
  obtain ⟨hm, hk, hl, h⟩ := h
  --> hm : m < 5;  hk : k < 2 * nF;  hl : l < 2 * nF;  h : m = 0 ∨ m = 3 ∧ l < nF ∨ m ≠ 3 ∧ nF ≤ l
  have L (n) (c : ℕ → ℝ) (F : ℕ → ℕ → GS) (G) : Bm m (∑ i ∈ range n, c i • F i) G = ∑ i ∈ range n, c i * Bm m (F i) G := by simp
  have R (n) (c : ℕ → ℝ) (F : ℕ → ℕ → GS) (G) : Bm m G (∑ i ∈ range n, c i • F i) = ∑ i ∈ range n, c i * Bm m G (F i) := by simp
  rw [mm, zeta, L]; refine scg fun i hi => congrArg _ ?_
  --> i : ℕ;  hi : i < fN k  ⊢ h3 m l (fI k i) = ((Bm m) (theta (fI k i))) (zeta l)
  rw [h3, if_pos h, zeta, R]; refine scg fun j hj => congrArg _ ?_
  --> j : ℕ;  hj : j < fN l  ⊢ h2 m (fI k i) (fI l j) = ((Bm m) (theta (fI k i))) (theta (fI l j))
  rw [h2, theta, L]; refine scg fun g hg => congrArg _ ?_
  --> g : ℕ;  hg : g < 7  ⊢ h1 m (fI l j) (jI (fI k i) g) = ((Bm m) (etb (jI (fI k i) g))) (theta (fI l j))
  rw [h1, theta, R]; refine scg fun g' hg' => congrArg _ ?_
  --> g' : ℕ;  hg' : g' < 7
  --> ⊢ bigt m (max (jI (fI k i) g) (jI (fI l j) g')) (min (jI (fI k i) g) (jI (fI l j) g')) = ((Bm m) (etb (jI (fI k i) g))) (etb (jI (fI l j) g'))
  exact bigt_eq hm (f_jI _ (f_fI k hk i hi) g hg) (f_jI _ (f_fI l hl j hj) g' hg')
def cell (n : ℕ) : GS := ⟨_, pf_good (ind_good (blo n 0) (bhi n 0)) (ind_good (blo n 1) (bhi n 1)) (ind_good (blo n 2) (bhi n 2))⟩
lemma cell_heat (n t) {F : GS} {f g h} (e : F.1 = pf f g h) : ip (cell n) (heatL t F) = (∫ x, ind (blo n 0) (bhi n 0) x * heat1 t f x) *
    (∫ x, ind (blo n 1) (bhi n 1) x * heat1 t g x) * ∫ x, ind (blo n 2) (bhi n 2) x * heat1 t h x := by
  rw [← (ip_hi _ _).eq, ← int3]; congr 1; ext x; simp only [cell, heatL, LinearMap.coe_mk, AddHom.coe_mk, e, heat_pf, pf]; /-> x : Space  ⊢ ind (blo n 0) (bhi n 0) (x.ofLp 0) * ind (blo n 1) (bhi n 1) (x.ofLp 1) * ind (blo n 2) (bhi n 2) (x.ofLp 2) * (heat1 t f (x.ofLp 0) * heat1 t g (x.ofLp 1) * heat1 t h (x.ofLp 2)) = ind (blo n 0) (bhi n 0) (x.ofLp 0) * heat1 t f (x.ofLp 0) * (ind (blo n 1) (bhi n 1) (x.ofLp 1) * heat1 t g (x.ofLp 1)) * (ind (blo n 2) (bhi n 2) (x.ofLp 2) * heat1 t h (x.ofLp 2)) -/ ring
lemma ck_eq {n k} (hn : n < 4*nCell) (hk : k < nCr) : ip (cell n) (HS 4 (zeta (2*nML+k) 0)) = ck n k := by
  have R (m) (c : ℕ → ℝ) (F : ℕ → ℕ → GS) : ip (cell n) (HS 4 ((∑ i ∈ range m, c i • F i) 0)) = ∑ i ∈ range m, c i * ip (cell n) (HS 4 (F i 0)) := by simp
  rw [zeta, R]; refine scg fun i hi => congrArg _ ?_
  --> i : ℕ;  hi : i < fN (2 * nML + k)
  --> ⊢ (ip (cell n)) ((HS 4) (theta (fI (2 * nML + k) i) 0)) = cj n (fI (2 * nML + k) i)
  rw [theta, R]; refine scg fun g hg => congrArg _ ?_
  --> g : ℕ;  hg : g < 7
  --> ⊢ (ip (cell n)) ((HS 4) (etb (jI (fI (2 * nML + k) i) g) 0)) = cb n (jI (fI (2 * nML + k) i) g)
  have h := f_jI _ (f_fI (2*nML+k) (by unfold nF; omega) i hi) g hg
  --> h : jI (fI (2 * nML + k) i) g < nB
  generalize jI (fI (2*nML+k) i) g = j at *
  --> j : ℕ;  h : j < nB  ⊢ (ip (cell n)) ((HS 4) (etb j 0)) = cb n j
  obtain ⟨a, b, -⟩ := f_big j h
  --> a : 0 < tA (bO j);  b : 0 < zA (bZ j)
  rw [HS_ip]; refine scg fun t ht => ?_
  --> t : ℕ;  ht : t < exN 4
  --> ⊢ exC 4 t * (ip (cell n)) ((heatL (exT 4 t)) (etb j 0)) = (ge2 0 (bO j) (ivE 0 (Numerics.box n 0) 1) t - ge2 0 (bO j) (ivE 0 (Numerics.box n 0) 0) t) * (ge2 1 (bO j) (ivE 1 (Numerics.box n 1) 1) t - ge2 1 (bO j) (ivE 1 (Numerics.box n 1) 0) t) * (gez (bZ j) (ivE 2 (Numerics.box n 2) 1) t - gez (bZ j) (ivE 2 (Numerics.box n 2) 0) t)
  have t0 := f_exT 4 (by omega) t ht; have l (d hd) := (f_cell n hn d hd).2.1
  --> t0 : 0 ≤ exT 4 t;  l : ∀ d < 3, blo n d < bhi n d
  simp only [etb0 h, map_sum, map_smul, smul_eq_mul, fun X Y Z t => cell_heat n t (gg_val a b 0 0 0 X Y Z), gd0, ind_g t0 a (l 0 (by omega)), ind_g t0 a (l 1 (by omega)), ind_g t0 b (l 2 (by omega))]
  --> ⊢ exC 4 t * ∑ x ∈ range (zK (bZ j)), sgn (x * zP (bZ j)) * ((gerf (exT 4 t) (tA (bO j)) (tX (bO j) 0) (bhi n 0) - gerf (exT 4 t) (tA (bO j)) (tX (bO j) 0) (blo n 0)) * (gerf (exT 4 t) (tA (bO j)) (tX (bO j) 1) (bhi n 1) - gerf (exT 4 t) (tA (bO j)) (tX (bO j) 1) (blo n 1)) * (gerf (exT 4 t) (zA (bZ j)) (zZ (bZ j) * sgn x) (bhi n 2) - gerf (exT 4 t) (zA (bZ j)) (zZ (bZ j) * sgn x) (blo n 2))) = …
  simp only [gez, mul_sum, ← sum_sub_distrib, ge2, blo, bhi, ivl, ivh]; sc; /-> x✝ : x✝¹ ∈ range (zK (bZ j))  ⊢ (long) -/ ring
lemma cc_eq {n m} (hn : n < 4*nCell) (hm : m < 4*nCell) : ip (cell n) (HS 4 (cell m)) =
    ∑ k ∈ range (exN 4), exC 4 k * (ii 0 (box n 0) (box m 0) k * ii 1 (box n 1) (box m 1) k * ii 2 (box n 2) (box m 2) k) := by
  rw [HS_ip]; refine scg fun t ht => ?_
  --> t : ℕ;  ht : t < exN 4
  --> ⊢ exC 4 t * (ip (cell n)) ((heatL (exT 4 t)) (cell m)) = exC 4 t * (ii 0 (Numerics.box n 0) (Numerics.box m 0) t * ii 1 (Numerics.box n 1) (Numerics.box m 1) t * ii 2 (Numerics.box n 2) (Numerics.box m 2) t)
  have l (d hd) := ind_ind (f_exT 4 (by omega) t ht) (f_cell n hn d hd).2.1 (f_cell m hm d hd).2.1
  --> l : ∀ d < 3, ∫ (x : ℝ), ind (blo n d) (bhi n d) x * heat1 (exT 4 t) (ind (blo m d) (bhi m d)) x = an4 (exT 4 t) (blo n d) (bhi n d) (blo m d) (bhi m d)
  rw [cell_heat n _ (F := cell m) rfl, l 0 (by omega), l 1 (by omega), l 2 (by omega)]; /-> ⊢ exC 4 t * (an4 (exT 4 t) (blo n 0) (bhi n 0) (blo m 0) (bhi m 0) * an4 (exT 4 t) (blo n 1) (bhi n 1) (blo m 1) (bhi m 1) * an4 (exT 4 t) (blo n 2) (bhi n 2) (blo m 2) (bhi m 2)) = … -/ rfl
def cellf (c n : ℕ) : GS := cw n • (cell (4*n) + sgn c • cell (4*n+1) + sgn (c/2) • cell (4*n+2) + (sgn c * sgn (c/2)) • cell (4*n+3))
lemma cellf_K {c d n m} (hc : c < 4) (hd : d < 4) (hn : n < nCell) (hm : m < nCell) : ip (cellf c n) (HS 4 (cellf d m)) = dg c d 1 * gp c n m := by
  obtain ⟨a1, a2, a3, a4, a5, a6, a7, p1, p2, p3, p4⟩ := f_mirr n hn
  --> a1 : Numerics.box (4 * n + 1) 0 = Numerics.box (4 * n) 0
  --> a2 : Numerics.box (4 * n + 2) 0 = Numerics.box (4 * n) 0
  --> a3 : Numerics.box (4 * n + 3) 0 = Numerics.box (4 * n) 0
  --> a4 : Numerics.box (4 * n + 1) 1 = Numerics.box (4 * n) 1
  --> a5 : Numerics.box (4 * n + 2) 1 = Numerics.box (4 * n + 3) 1
  --> a6 : Numerics.box (4 * n + 2) 2 = Numerics.box (4 * n) 2
  --> a7 : Numerics.box (4 * n + 1) 2 = Numerics.box (4 * n + 3) 2;  p1 : blo (4 * n + 3) 1 = -bhi (4 * n) 1
  --> p2 : bhi (4 * n + 3) 1 = -blo (4 * n) 1;  p3 : blo (4 * n + 3) 2 = -bhi (4 * n) 2
  --> p4 : bhi (4 * n + 3) 2 = -blo (4 * n) 2
  obtain ⟨b1, b2, b3, b4, b5, b6, b7, q1, q2, q3, q4⟩ := f_mirr m hm
  --> b1 : Numerics.box (4 * m + 1) 0 = Numerics.box (4 * m) 0
  --> b2 : Numerics.box (4 * m + 2) 0 = Numerics.box (4 * m) 0
  --> b3 : Numerics.box (4 * m + 3) 0 = Numerics.box (4 * m) 0
  --> b4 : Numerics.box (4 * m + 1) 1 = Numerics.box (4 * m) 1
  --> b5 : Numerics.box (4 * m + 2) 1 = Numerics.box (4 * m + 3) 1
  --> b6 : Numerics.box (4 * m + 2) 2 = Numerics.box (4 * m) 2
  --> b7 : Numerics.box (4 * m + 1) 2 = Numerics.box (4 * m + 3) 2;  q1 : blo (4 * m + 3) 1 = -bhi (4 * m) 1
  --> q2 : bhi (4 * m + 3) 1 = -blo (4 * m) 1;  q3 : blo (4 * m + 3) 2 = -bhi (4 * m) 2
  --> q4 : bhi (4 * m + 3) 2 = -blo (4 * m) 2
  have I (d n m k) : ii d (Numerics.box n d) (Numerics.box m d) k = an4 (exT 4 k) (blo n d) (bhi n d) (blo m d) (bhi m d) := rfl
  have M (d) (h : d = 1 ∨ d = 2) : (∀ k, ii d (Numerics.box (4*n+3) d) (Numerics.box (4*m+3) d) k = ii d (Numerics.box (4*n) d) (Numerics.box (4*m) d) k) ∧
      ∀ k, ii d (Numerics.box (4*n+3) d) (Numerics.box (4*m) d) k = ii d (Numerics.box (4*n) d) (Numerics.box (4*m+3) d) k := by
    rcases h with rfl | rfl <;> simp only [I, p1, p2, p3, p4, q1, q2, q3, q4, an4_neg, neg_neg, implies_true, and_self]
  have N {n} (h : n < nCell) : 4*n < 4*nCell ∧ 4*n+1 < 4*nCell ∧ 4*n+2 < 4*nCell ∧ 4*n+3 < 4*nCell := by omega
  simp only [cellf, map_add, map_smul, LinearMap.add_apply, LinearMap.smul_apply, smul_eq_mul, cc_eq, N hn, N hm, gp, mul_sum, ← sum_add_distrib]
  refine scg fun k _ => ?_
  --> k : ℕ;  x✝ : k < exN 4  ⊢ (long)
  simp only [a1, a2, a3, a4, a5, a6, a7, b1, b2, b3, b4, b5, b6, b7, M 1 (by omega), M 2 (by omega)]
  interval_cases c <;> interval_cases d <;> simp only [sgn, dg, Nat.reduceDiv, Nat.reduceMod, Nat.reduceEqDiff, if_true, if_false] <;> ring
lemma crude_alg (b : ℕ → ℕ → ℝ) : ∑ c ∈ range 4, Q nCell (gp c) (b c) (b c) ≤ ∑ c ∈ range 4, dot nCell (b c) (b c) +
    1.0001 * ∑ k ∈ range nCr, (∑ c ∈ range 4, dot nCell (b c) (cz c · k))^2 := by
  set B := ∑ c ∈ range 4, dot nCell (b c) (b c) with hB
  --> ⊢ ∑ c ∈ range 4, Q nCell (gp c) (b c) (b c) ≤ B + 1.0001 * ∑ k ∈ range nCr, (∑ c ∈ range 4, dot nCell (b c) fun x => cz c x k) ^ 2
  have B0 : 0 ≤ B := sum_nonneg fun _ _ => dot_nonneg ..
  obtain ⟨s0, s1, s2, n1, n2⟩ := f_cls2
  --> s0 : cSt 0 + cN 0 ≤ cSt 1;  s1 : cSt 1 + cN 1 ≤ cSt 2;  s2 : cSt 2 + cN 2 ≤ cSt 3;  n1 : nCr ≤ 500
  --> n2 : nCell ≤ 5000
  let T := fun k => 1.0001 * (∑ c ∈ range 4, dot nCell (b c) (cz c · k))^2 + 0.0000001 * B
  have K (c) (hc : c < 4) : Q nCell (gp c) (b c) (b c) ≤ 0.9999 * dot nCell (b c) (b c) + ∑ j ∈ range (cN c), T (cSt c + j) := by
    have := psdQ (f_cells c hc) (b c)
    --> this : 0 ≤ Q nCell (fun n m => if m < n then 2 * cent c n m else if m = n then cent c n m else 0) (b c) (b c)
    rw [Q_tri fun i hi j hj => by
      --> i : ℕ;  hi : i < nCell;  j : ℕ;  hj : j < nCell  ⊢ cent c i j = cent c j i
      have := HS_comm (f_exT 4 (by omega)) (cellf c i) (cellf c j)
      --> this : (ip (cellf c i)) ((HS 4) (cellf c j)) = (ip (cellf c j)) ((HS 4) (cellf c i))
      simp only [cellf_K hc hc hi hj, cellf_K hc hc hj hi, dg, if_true, one_mul] at this
      --> this : gp c i j = gp c j i
      simp only [cent, this, dg, eq_comm, mul_comm]] at this
    --> this : 0 ≤ Q nCell (cent c) (b c) (b c)
    unfold cent at this; simp only [Q_add, Q_sub, Q_dg, Q_sum, Q_one] at this
    --> this : 0 ≤ 0.9999 * dot nCell (b c) (b c) - Q nCell (gp c) (b c) (b c) + ∑ x ∈ range (cN c), (dot nCell (b c) fun i => cz c i (cSt c + x)) * dot nCell (b c) fun i => cz c i (cSt c + x)
    suffices ∑ j ∈ range (cN c), dot nCell (b c) (cz c · (cSt c + j)) * dot nCell (b c) (cz c · (cSt c + j)) ≤ ∑ j ∈ range (cN c), T (cSt c + j) by linarith
    refine sle fun j hj => ?_
    --> j : ℕ;  hj : j < cN c
    --> ⊢ ((dot nCell (b c) fun x => cz c x (cSt c + j)) * dot nCell (b c) fun x => cz c x (cSt c + j)) ≤ T (cSt c + j)
    have hk : cSt c + j < nCr := by have := (f_cls c hc).1; /-> this : cSt c + cN c ≤ nCr -/ omega
    have O : ∑ d ∈ (range 4).erase c, dot nCell (b d) (cz d · (cSt c + j)) ^ 2 ≤ B * (5000 * 0.00000001^2) := by
      rw [hB, sum_mul]
      --> ⊢ … ≤ ∑ i ∈ range 4, dot nCell (b i) (b i) * (5000 * 1e-8 ^ 2)
      refine le_trans (sum_le_sum fun d hd => ?_) (sum_le_sum_of_subset_of_nonneg (erase_subset c _) fun _ _ _ => mul_nonneg (dot_nonneg ..) (by norm_num))
      --> d : ℕ;  hd : d ∈ (range 4).erase c
      --> ⊢ (dot nCell (b d) fun x => cz d x (cSt c + j)) ^ 2 ≤ dot nCell (b d) (b d) * (5000 * 1e-8 ^ 2)
      rw [mem_erase, mem_range] at hd; obtain ⟨ne, hd⟩ := hd
      --> ne : d ≠ c;  hd : d < 4
      simp only [dot, ← sq]
      --> ⊢ (∑ x ∈ range nCell, b d x * cz d x (cSt c + j)) ^ 2 ≤ (∑ x ∈ range nCell, b d x ^ 2) * (5000 * 1e-8 ^ 2)
      refine (sum_mul_sq_le_sq_mul_sq ..).trans (mul_le_mul_of_nonneg_left ((sle (g := fun _ => 0.00000001^2) fun n hn => ?_).trans ?_) (by positivity))
      --> n : ℕ;  hn : n < nCell  ⊢ cz d n (cSt c + j) ^ 2 ≤ 1e-8 ^ 2
      · rw [← sq_abs]; gcongr
        --> ⊢ |cz d n (cSt c + j)| ≤ 1e-8
        refine ((f_cls d hd).2 n hn _ hk).resolve_left ?_
        --> ⊢ ¬(cSt d ≤ cSt c + j ∧ cSt c + j < cSt d + cN d)
        clear * - s0 s1 s2 hj ne hd hc
        interval_cases c <;> interval_cases d <;> omega
      --> ⊢ ∑ i ∈ range nCell, 1e-8 ^ 2 ≤ 5000 * 1e-8 ^ 2
      · simp only [sum_const, card_range, nsmul_eq_mul]; gcongr; /-> ⊢ ↑nCell ≤ 5000 -/ exact_mod_cast n2
    have C := sq_sum_le_card_mul_sum_sq (s := (range 4).erase c) (f := fun d => dot nCell (b d) (cz d · (cSt c + j)))
    --> C : (∑ i ∈ (range 4).erase c, dot nCell (b i) fun x => cz i x (cSt c + j)) ^ 2 ≤ ↑(#((range 4).erase c)) * ∑ i ∈ (range 4).erase c, (dot nCell (b i) fun x => cz i x (cSt c + j)) ^ 2
    rw [card_erase_of_mem (mem_range.2 hc), card_range] at C; push_cast at C
    --> C : (∑ i ∈ (range 4).erase c, dot nCell (b i) fun x => cz i x (cSt c + j)) ^ 2 ≤ 3 * ∑ i ∈ (range 4).erase c, (dot nCell (b i) fun x => cz i x (cSt c + j)) ^ 2
    simp only [T]; rw [← add_sum_erase _ _ (mem_range.2 hc)]
    --> ⊢ … ≤ 1.0001 * ((dot nCell (b c) fun x => cz c x (cSt c + j)) + ∑ x ∈ (range 4).erase c, dot nCell (b x) fun x_1 => cz x x_1 (cSt c + j)) ^ 2 + 1e-7 * B
    generalize ∑ d ∈ (range 4).erase c, dot nCell (b d) (cz d · (cSt c + j)) = e at *
    --> e : ℝ;  C : e ^ 2 ≤ 3 * ∑ i ∈ (range 4).erase c, (dot nCell (b i) fun x => cz i x (cSt c + j)) ^ 2
    --> ⊢ … ≤ 1.0001 * (… + e) ^ 2 + 1e-7 * B
    linarith [sq_nonneg (dot nCell (b c) (cz c · (cSt c + j)) + 10001 * e)]
  have := sle K
  --> this : ∑ i ∈ range 4, Q nCell (gp i) (b i) (b i) ≤ ∑ i ∈ range 4, (0.9999 * dot nCell (b i) (b i) + ∑ j ∈ range (cN i), T (cSt i + j))
  have mo {m n} (h : m ≤ n) : ∑ k ∈ range m, T k ≤ ∑ k ∈ range n, T k := sum_le_sum_of_subset_of_nonneg (range_mono h) fun _ _ _ => by positivity
  have m0 := mo s0; have m1 := mo s1; have m2 := mo s2; have m3 := mo (f_cls 3 (by omega)).1; have m4 := mo (Nat.zero_le (cSt 0))
  --> m0 : ∑ k ∈ range (cSt 0 + cN 0), T k ≤ ∑ k ∈ range (cSt 1), T k
  --> m1 : ∑ k ∈ range (cSt 1 + cN 1), T k ≤ ∑ k ∈ range (cSt 2), T k
  --> m2 : ∑ k ∈ range (cSt 2 + cN 2), T k ≤ ∑ k ∈ range (cSt 3), T k
  --> m3 : ∑ k ∈ range (cSt 3 + cN 3), T k ≤ ∑ k ∈ range nCr, T k
  --> m4 : ∑ k ∈ range 0, T k ≤ ∑ k ∈ range (cSt 0), T k
  rw [sum_range_add] at m0 m1 m2 m3
  --> m0 : ∑ x ∈ range (cSt 0), T x + ∑ x ∈ range (cN 0), T (cSt 0 + x) ≤ ∑ k ∈ range (cSt 1), T k
  --> m1 : ∑ x ∈ range (cSt 1), T x + ∑ x ∈ range (cN 1), T (cSt 1 + x) ≤ ∑ k ∈ range (cSt 2), T k
  --> m2 : ∑ x ∈ range (cSt 2), T x + ∑ x ∈ range (cN 2), T (cSt 2 + x) ≤ ∑ k ∈ range (cSt 3), T k
  --> m3 : ∑ x ∈ range (cSt 3), T x + ∑ x ∈ range (cN 3), T (cSt 3 + x) ≤ ∑ k ∈ range nCr, T k
  have e : ∑ k ∈ range nCr, T k = 1.0001 * ∑ k ∈ range nCr, (∑ c ∈ range 4, dot nCell (b c) (cz c · k))^2 + nCr * (0.0000001 * B) := by
    simp only [T]; /-> ⊢ ∑ x ∈ range nCr, (1.0001 * (∑ c ∈ range 4, dot nCell (b c) fun x_1 => cz c x_1 x) ^ 2 + 1e-7 * B) = … -/ rw [sum_add_distrib, ← mul_sum, sum_const, card_range, nsmul_eq_mul]
  rw [sum_add_distrib, ← mul_sum, ← hB] at this
  --> this : ∑ i ∈ range 4, Q nCell (gp i) (b i) (b i) ≤ 0.9999 * B + ∑ x ∈ range 4, ∑ j ∈ range (cN x), T (cSt x + j)
  have n : (nCr : ℝ) * B ≤ 500 * B := by gcongr; /-> ⊢ ↑nCr ≤ 500 -/ exact_mod_cast n1
  generalize ∑ k ∈ range nCr, (∑ c ∈ range 4, dot nCell (b c) (cz c · k))^2 = t at *
  --> t : ℝ;  e : ∑ k ∈ range nCr, T k = 1.0001 * t + ↑nCr * (1e-7 * B)
  --> ⊢ ∑ c ∈ range 4, Q nCell (gp c) (b c) (b c) ≤ B + 1.0001 * t
  simp only [sum_range_succ, sum_range_zero] at this m4 ⊢; linarith
lemma crude (R : Sob) : gam * ip (vl R) (vl R) + 11 * ip (vl R) (PS 1 (vl R)) ≤ Af R R + 2000 * ∑ k ∈ range nCr, ip (zeta (2*nML+k) 0) (vl R) ^ 2 := by
  let b := fun c n => ip (cellf c n) (vl R)
  let t := fun k => ∑ c ∈ range 4, dot nCell (b c) (cz c · k)
  obtain ⟨F, hF⟩ : ∃ F, F = ∑ c ∈ range 4, ∑ n ∈ range nCell, b c n • cellf c n := ⟨_, rfl⟩
  obtain ⟨Z, hZ⟩ : ∃ Z, Z = ∑ k ∈ range nCr, t k • zeta (2*nML+k) 0 := ⟨_, rfl⟩
  have D := dualF (f_exT 2 (by omega)) (f_exT 4 (by omega)) ineq2 (F - Z) R
  --> D : 2 * (ip (F - Z)) (vl R) ≤ (cKin - epsC) * kin R R + (-lam - gam - kapC) * (ip (vl R)) (vl R) + -1 * (ip (vl R)) ((HS 2) (vl R)) + (ip (F - Z)) ((HS 4) (F - Z))
  simp only [map_sub, LinearMap.sub_apply, HS_comm (f_exT 4 (by omega)) Z F] at D
  --> D : 2 * ((ip F) (vl R) - (ip Z) (vl R)) ≤ … + ((ip F) ((HS 4) F) - (ip F) ((HS 4) Z) - ((ip F) ((HS 4) Z) - (ip Z) ((HS 4) Z)))
  have e1 : ip F (vl R) = ∑ c ∈ range 4, dot nCell (b c) (b c) := by simp [hF, dot, b]
  have e2 : ip F (HS 4 F) = ∑ c ∈ range 4, Q nCell (gp c) (b c) (b c) := by
    rw [hF, LinearMap.map_sum₂]; refine scg fun c hc => ?_
    --> c : ℕ;  hc : c < 4
    --> ⊢ (ip (∑ n ∈ range nCell, b c n • cellf c n)) ((HS 4) (∑ c ∈ range 4, ∑ n ∈ range nCell, b c n • cellf c n)) = Q nCell (gp c) (b c) (b c)
    rw [map_sum (HS 4), map_sum (ip _), scg (g := fun d => dg c d 1 * Q nCell (gp c) (b c) (b d))]
    --> ⊢ ∑ i ∈ range 4, dg c i 1 * Q nCell (gp c) (b c) (b i) = Q nCell (gp c) (b c) (b c)
    · simp [dg, hc]
    --> ⊢ ∀ i < 4, … ((HS 4) (∑ n ∈ range nCell, b i n • cellf i n)) = dg c i 1 * Q nCell (gp c) (b c) (b i)
    intro d hd; rw [← Q_mul]
    --> d : ℕ;  hd : d < 4
    --> ⊢ … ((HS 4) (∑ n ∈ range nCell, b d n • cellf d n)) = Q nCell (fun i j => dg c d 1 * gp c i j) (b c) (b d)
    exact (Q_bil (ip.compl₂ (HS 4)) _ _).symm.trans (Q_congr fun n hn m hm => cellf_K hc hd hn hm)
  have e3 : ip F (HS 4 Z) = dot nCr t t := by
    simp only [hZ, map_sum, map_smul]; refine scg fun k hk => congrArg (t k * ·) ?_
    --> k : ℕ;  hk : k < nCr  ⊢ (ip F) ((HS 4) (zeta (2 * nML + k) 0)) = t k
    simp only [hF, LinearMap.map_sum₂, LinearMap.map_smul₂]; refine scg fun c _ => scg fun n hn => congrArg (b c n * ·) ?_
    --> c : ℕ;  x✝ : c < 4;  n : ℕ;  hn : n < nCell
    --> ⊢ (ip (cellf c n)) ((HS 4) (zeta (2 * nML + k) 0)) = (fun x => cz c x k) n
    simp (disch := omega) only [cellf, map_add, map_smul, LinearMap.add_apply, LinearMap.smul_apply, smul_eq_mul, ck_eq, cz]
  have e4 := psdQ f_kzz t
  --> e4 : 0 ≤ Q nCr (fun k l => dg k l 0.9994 - mm 3 (2 * nML + k) (2 * nML + l)) t t
  rw [Q_sub, Q_dg, Q_congr (b := fun k l => ip.compl₂ (HS 4) (zeta (2*nML+k) 0) (zeta (2*nML+l) 0)) fun k hk l hl => by
    --> e4 : 0 ≤ 0.9994 * dot nCr t t - Q nCr (fun k l => mm 3 (2 * nML + k) (2 * nML + l)) t t;  k : ℕ
    --> hk : k < nCr;  l : ℕ;  hl : l < nCr
    --> ⊢ mm 3 (2 * nML + k) (2 * nML + l) = ((ip.compl₂ (HS 4)) (zeta (2 * nML + k) 0)) (zeta (2 * nML + l) 0)
    rw [mm_eq 3 (by unfold nF; omega)]; exact congrArg (ip _) (zeta_rel (k := 2*nML+l) (by unfold nF; omega)).2.1, Q_bil, ← hZ, LinearMap.compl₂_apply] at e4
  --> e4 : 0 ≤ 0.9994 * dot nCr t t - (ip Z) ((HS 4) Z)
  have e5 : 2 * ip Z (vl R) ≤ 0.0005 * dot nCr t t + 2000 * ∑ k ∈ range nCr, ip (zeta (2*nML+k) 0) (vl R) ^ 2 := by
    simp only [hZ, LinearMap.map_sum₂, LinearMap.map_smul₂, dot, mul_sum, ← sum_add_distrib, smul_eq_mul]
    --> ⊢ ∑ i ∈ range nCr, 2 * (t i * (ip (zeta (2 * nML + i) 0)) (vl R)) ≤ ∑ x ∈ range nCr, (5e-4 * (t x * t x) + 2000 * (ip (zeta (2 * nML + x) 0)) (vl R) ^ 2)
    exact sle fun k _ => by linarith [sq_nonneg (t k - 2000 * ip (zeta (2*nML+k) 0) (vl R))]
  have e6 : _ ≤ _ + 1.0001 * ∑ k ∈ range nCr, t k ^ 2 := crude_alg b
  --> e6 : ∑ c ∈ range 4, Q nCell (gp c) (b c) (b c) ≤ ∑ c ∈ range 4, dot nCell (b c) (b c) + 1.0001 * ∑ k ∈ range nCr, t k ^ 2
  rw [show ∑ k ∈ range nCr, t k ^ 2 = dot nCr t t by simp only [dot, sq]] at e6
  --> e6 : ∑ c ∈ range 4, Q nCell (gp c) (b c) (b c) ≤ ∑ c ∈ range 4, dot nCell (b c) (b c) + 1.0001 * dot nCr t t
  have e7 : _ ≤ ∑ n ∈ range (4*nCell), cellU (n/4) * (ip (cell n) (vl R) ^ 2 / bvol n) + _ := tree_main R
  --> e7 : (7 * uZero - kapC) * (ip (vl R)) (vl R) + (ip (vl R)) ((PS 0) (vl R)) + 11 * (ip (vl R)) ((PS 1) (vl R)) ≤ ∑ n ∈ range (4 * nCell), cellU (n / 4) * ((ip (cell n)) (vl R) ^ 2 / bvol n) + epsC * kin R R
  have e8 : ∑ n ∈ range (4*nCell), cellU (n/4) * (ip (cell n) (vl R) ^ 2 / bvol n) = ∑ c ∈ range 4, dot nCell (b c) (b c) := by
    simp only [dot]; rw [sblock, sum_comm (s := range 4)]; refine scg fun n hn => ?_
    --> n : ℕ;  hn : n < nCell
    --> ⊢ ∑ j ∈ range 4, cellU ((4 * n + j) / 4) * ((ip (cell (4 * n + j))) (vl R) ^ 2 / bvol (4 * n + j)) = ∑ x ∈ range 4, b x n * b x n
    obtain ⟨a1, a2, a3, a4, a5, a6, a7, p1, p2, p3, p4⟩ := f_mirr n hn
    --> a1 : Numerics.box (4 * n + 1) 0 = Numerics.box (4 * n) 0
    --> a2 : Numerics.box (4 * n + 2) 0 = Numerics.box (4 * n) 0
    --> a3 : Numerics.box (4 * n + 3) 0 = Numerics.box (4 * n) 0
    --> a4 : Numerics.box (4 * n + 1) 1 = Numerics.box (4 * n) 1
    --> a5 : Numerics.box (4 * n + 2) 1 = Numerics.box (4 * n + 3) 1
    --> a6 : Numerics.box (4 * n + 2) 2 = Numerics.box (4 * n) 2
    --> a7 : Numerics.box (4 * n + 1) 2 = Numerics.box (4 * n + 3) 2;  p1 : blo (4 * n + 3) 1 = -bhi (4 * n) 1
    --> p2 : bhi (4 * n + 3) 1 = -blo (4 * n) 1;  p3 : blo (4 * n + 3) 2 = -bhi (4 * n) 2
    --> p4 : bhi (4 * n + 3) 2 = -blo (4 * n) 2
    have V (j) (hj : j < 4) : bvol (4*n+j) = bvol (4*n) := by
      simp only [blo, bhi] at p1 p2 p3 p4
      --> p1 : ivl 1 (Numerics.box (4 * n + 3) 1) = -ivh 1 (Numerics.box (4 * n) 1)
      --> p2 : ivh 1 (Numerics.box (4 * n + 3) 1) = -ivl 1 (Numerics.box (4 * n) 1)
      --> p3 : ivl 2 (Numerics.box (4 * n + 3) 2) = -ivh 2 (Numerics.box (4 * n) 2)
      --> p4 : ivh 2 (Numerics.box (4 * n + 3) 2) = -ivl 2 (Numerics.box (4 * n) 2)
      interval_cases j <;> simp only [bvol, blo, bhi, a1, a2, a3, a4, a5, a6, a7, p1, p2, p3, p4, add_zero, neg_sub_neg]
    have C := f_cell (4*n) (by omega)
    --> C : ∀ d < 3, 0 < cellU (4 * n / 4) ∧ blo (4 * n) d < bhi (4 * n) d ∧ cellU (4 * n / 4) * sqr ((bhi (4 * n) d - blo (4 * n) d) / 3.14) ≤ epsC / 2
    have u := (C 0 (by omega)).1; rw [show 4*n/4 = n by omega] at u
    --> u : 0 < cellU n
    have l (d hd) := sub_pos.2 (C d hd).2.1
    --> l : ∀ d < 3, 0 < bhi (4 * n) d - blo (4 * n) d
    have v : 0 < bvol (4*n) := mul_pos (mul_pos (l 0 (by omega)) (l 1 (by omega))) (l 2 (by omega))
    have w : cw n ^ 2 = cellU n / (4 * bvol (4*n)) := Real.sq_sqrt (show 0 ≤ cellU n / (4 * bvol (4*n)) by positivity)
    rw [scg (g := fun j => 4 * cw n ^ 2 * ip (cell (4*n+j)) (vl R) ^ 2) fun j hj => by rw [V j hj, show (4*n+j)/4 = n by omega, w]; /-> j : ℕ;  hj : j < 4  ⊢ cellU n * ((ip (cell (4 * n + j))) (vl R) ^ 2 / bvol (4 * n)) = 4 * (cellU n / (4 * bvol (4 * n))) * (ip (cell (4 * n + j))) (vl R) ^ 2 -/ ring]
    --> ⊢ ∑ i ∈ range 4, 4 * cw n ^ 2 * (ip (cell (4 * n + i))) (vl R) ^ 2 = ∑ x ∈ range 4, b x n * b x n
    simp [sum_range_succ, b, cellf, sgn]; ring
  rw [Af]; /-> ⊢ … ≤ cKin * kin R R - (ip (vl R)) ((HS 2) (vl R)) - (ip (vl R)) ((PS 0) (vl R)) - (lam + 7 * uZero) * (ip (vl R)) (vl R) + … -/ linarith
lemma one_body (ψ : Sob) (hc : HasCompactSupport (vl ψ).1) : lam * ip (vl ψ) (vl ψ) + ip (vl ψ) (HS 2 (vl ψ)) +
    ∑ p ∈ range 2, Q nML cm (fun a => ip (zeta (2*a+p) 0) (vl ψ)) (fun a => ip (zeta (2*a+p) 0) (vl ψ)) ≤ kin ψ ψ - ∫ x, Un x * ((vl ψ).1 x * (vl ψ).1 x) := by
  let b := fun k => ip (zeta k 0) (vl ψ)
  obtain ⟨F, hF⟩ : ∃ F, F = ∑ k ∈ range nF, b k • zeta (nF+k) := ⟨_, rfl⟩
  let f := fun k => ∑ j ∈ range nF, fmD k j • zeta j
  obtain ⟨G, hG⟩ : ∃ G, G = ∑ k ∈ range nF, b k • f k := ⟨_, rfl⟩
  obtain ⟨F2, -, s, F0, F1⟩ : F ∈ Rel := hF ▸ sum_mem fun k hk => Rel.smul_mem _ (zeta_rel (by have := mem_range.1 hk; /-> k : ℕ;  hk : k ∈ range nF;  this : k < nF  ⊢ nF + k < 2 * nF -/ omega))
  have q := psdQ f_qm b
  --> q : 0 ≤ Q nF (fun k l => qm k l - if k < 2 * nML ∧ l < 2 * nML ∧ k % 2 = l % 2 then cm (k / 2) (l / 2) else 0) b b
  have M (m) (h : m = 1 ∨ m = 2 ∨ m = 4) : Q nF (fun k l => mm m (nF+k) (nF+l)) b b = Bm m F F := by
    rw [hF, ← Q_bil]; /-> ⊢ Q nF (fun k l => mm m (nF + k) (nF + l)) b b = Q nF (fun i j => ((Bm m) (zeta (nF + i))) (zeta (nF + j))) b b -/ exact Q_congr fun k hk l hl => mm_eq m (by omega)
  have e1 : Q nF (fun k l => ∑ j ∈ range nF, fmD k j * um l j) b b = 2 * (ip (G 0) (vl ψ) - Bm 0 G F) + (2 * Bm 1 G F - Bm 0 G G) / gam := by
    have : ip (G 0) (vl ψ) = Q nF fmD b b := by simp [hG, f, Q_dot, dot, b]
    rw [this, hG, hF]; simp only [← Q_bil, ← Q_sub, ← Q_mul, ← Q_div, ← Q_add]; refine Q_congr fun k hk l hl => ?_
    --> k : ℕ;  hk : k < nF;  l : ℕ;  hl : l < nF
    --> ⊢ ∑ j ∈ range nF, fmD k j * um l j = 2 * (fmD k l - ((Bm 0) (f k)) (zeta (nF + l))) + (2 * ((Bm 1) (f k)) (zeta (nF + l)) - ((Bm 0) (f k)) (f l)) / gam
    have L (m G) : Bm m (f k) G = ∑ j ∈ range nF, fmD k j * Bm m (zeta j) G := by simp [f]
    rw [show fmD k l = ∑ j ∈ range nF, fmD k j * dg j l 1 by simp [dg, hl]]
    --> ⊢ ∑ j ∈ range nF, fmD k j * um l j = 2 * (∑ j ∈ range nF, fmD k j * dg j l 1 - ((Bm 0) (f k)) (zeta (nF + l))) + …
    simp only [L, ← sum_sub_distrib, mul_sum, sum_div, ← sum_add_distrib]; refine scg fun j hj => ?_
    --> j : ℕ;  hj : j < nF
    --> ⊢ fmD k j * um l j = 2 * (fmD k j * dg j l 1 - fmD k j * ((Bm 0) (zeta j)) (zeta (nF + l))) + (2 * (fmD k j * ((Bm 1) (zeta j)) (zeta (nF + l))) - fmD k j * ((Bm 0) (zeta j)) (f l)) / gam
    have : Bm 0 (zeta j) (f l) = ∑ i ∈ range nF, zz j i * fmD l i := by
      simp only [f, map_sum, map_smul]; /-> ⊢ ∑ x ∈ range nF, fmD l x • ((Bm 0) (zeta j)) (zeta x) = ∑ i ∈ range nF, zz j i * fmD l i -/ exact scg fun i hi => by rw [zz, mm_eq 0 (by omega), smul_eq_mul, mul_comm]
    rw [um, rm, mm_eq 0 (by omega), mm_eq 1 (by omega), this]; /-> ⊢ fmD k j * (2 * (dg j l 1 - ((Bm 0) (zeta j)) (zeta (nF + l))) + (2 * ((Bm 1) (zeta j)) (zeta (nF + l)) - ∑ j_1 ∈ range nF, zz j j_1 * fmD l j_1) / gam) = … + (… - fmD k j * ∑ i ∈ range nF, zz j i * fmD l i) / gam -/ ring
  have e2 : Q nF (fun k l => ∑ j ∈ range nCr, rm k (2*nML+j) * rm l (2*nML+j)) b b = ∑ k ∈ range nCr, ip (zeta (2*nML+k) 0) (vl (ψ - s)) ^ 2 := by
    simp only [Q_sum, Q_one, ← sq]; refine scg fun j hj => congrArg (· ^ 2) ?_
    --> j : ℕ;  hj : j < nCr
    --> ⊢ (dot nF b fun i => rm i (2 * nML + j)) = (ip (zeta (2 * nML + j) 0)) (vl (ψ - s))
    have h : 2*nML+j < nF := by unfold nF; /-> ⊢ 2 * nML + j < 2 * nML + nCr -/ omega
    simp only [dot, rm, mul_sub, sum_sub_distrib, map_sub]; congr 1
    --> ⊢ ∑ x ∈ range nF, b x * dg (2 * nML + j) x 1 = (ip (zeta (2 * nML + j) 0)) (vl ψ)
    · simp [dg, h, b]
    --> ⊢ ∑ x ∈ range nF, b x * mm 0 (2 * nML + j) (nF + x) = (ip (zeta (2 * nML + j) 0)) (vl s)
    · rw [F0, hF]; simp only [Finset.sum_apply, Pi.smul_apply, map_sum, map_smul]; /-> ⊢ … = ∑ x ∈ range nF, b x • (ip (zeta (2 * nML + j) 0)) (zeta (nF + x) 0) -/ exact scg fun k hk => congrArg (b k * ·) (mm_eq 0 (by omega))
  have e3 : Q nF (fun k l => if k < 2*nML ∧ l < 2*nML ∧ k%2 = l%2 then cm (k/2) (l/2) else 0) b b = ∑ p ∈ range 2, Q nML cm (fun a => b (2*a+p)) (fun a => b (2*a+p)) := by
    have le : 2*nML ≤ nF := by unfold nF; /-> ⊢ 2 * nML ≤ 2 * nML + nCr -/ omega
    rw [Q, scut le fun k hk _ => szero fun l _ => by rw [if_neg (by omega)]; /-> k : ℕ;  hk : 2 * nML ≤ k;  x✝¹ : k < nF;  l : ℕ;  x✝ : l < nF  ⊢ b k * 0 * b l = 0 -/ ring]
    --> ⊢ ∑ i ∈ range (2 * nML), ∑ i_1 ∈ range nF, (b i * if i < 2 * nML ∧ i_1 < 2 * nML ∧ i % 2 = i_1 % 2 then cm (i / 2) (i_1 / 2) else 0) * b i_1 = …
    rw [scg (g := fun k => ∑ l ∈ range (2*nML), b k * (if k%2 = l%2 then cm (k/2) (l/2) else 0) * b l) fun k hk => by
      --> k : ℕ;  hk : k < 2 * nML
      --> ⊢ ∑ i ∈ range nF, (b k * if k < 2 * nML ∧ i < 2 * nML ∧ k % 2 = i % 2 then cm (k / 2) (i / 2) else 0) * b i = ∑ l ∈ range (2 * nML), (b k * if k % 2 = l % 2 then cm (k / 2) (l / 2) else 0) * b l
      rw [scut le fun l hl _ => by rw [if_neg (by omega)]; ring]; /-> ⊢ ∑ i ∈ range (2 * nML), … = … -/ exact scg fun l hl => by simp only [hk, hl, true_and]]
    --> ⊢ ∑ i ∈ range (2 * nML), ∑ l ∈ range (2 * nML), (b i * if i % 2 = l % 2 then cm (i / 2) (l / 2) else 0) * b l = …
    have d (a : ℕ) : (2*a+1)/2 = a := by omega
    simp [sblock, sum_range_succ, Q, sum_add_distrib, d]
  simp only [qm, Q_sub, Q_add, Q_mul, Q_div, e1, e2, e3, M 1 (by omega), M 2 (by omega), M 4 (by omega), Bm_ap, Nat.reduceEqDiff, if_true, if_false, ← F0, F2] at q
  --> q : 0 ≤ 2 * ((ip (G 0)) (vl ψ) - (ip (G 0)) (vl s)) + (2 * (ip (G 0)) (F 1) - (ip (G 0)) (G 0)) / gam - 2000 * ∑ k ∈ range nCr, (ip (zeta (2 * nML + k) 0)) (vl (ψ - s)) ^ 2 - (ip (F 1)) (F 1) / gam + (ip (vl s)) (F 1) - 1.1 * (ip (vl s)) ((PS 1) (vl s)) - ∑ p ∈ range 2, Q nML cm (fun a => b (2 * a + p)) fun a => b (2 * a + p)
  have c := crude (ψ - s)
  --> c : gam * (ip (vl (ψ - s))) (vl (ψ - s)) + 11 * (ip (vl (ψ - s))) ((PS 1) (vl (ψ - s))) ≤ Af (ψ - s) (ψ - s) + 2000 * ∑ k ∈ range nCr, (ip (zeta (2 * nML + k) 0)) (vl (ψ - s)) ^ 2
  generalize ∑ k ∈ range nCr, ip (zeta (2*nML+k) 0) (vl (ψ - s)) ^ 2 = r at *
  --> r : ℝ;  e2 : Q nF (fun k l => ∑ j ∈ range nCr, rm k (2 * nML + j) * rm l (2 * nML + j)) b b = r
  --> q : 0 ≤ … - 2000 * r - (ip (F 1)) (F 1) / gam + (ip (vl s)) (F 1) - 1.1 * (ip (vl s)) ((PS 1) (vl s)) - …
  --> c : … ≤ Af (ψ - s) (ψ - s) + 2000 * r
  have A : Af (ψ - s) (ψ - s) = Af ψ ψ - Af s ψ - Af ψ s + Af s s := by simp only [Af, kin, map_sub, LinearMap.sub_apply, sum_sub_distrib]; ring
  rw [A, Af_comm ψ s, F1, F1, Af] at c
  --> c : … ≤ cKin * kin ψ ψ - (ip (vl ψ)) ((HS 2) (vl ψ)) - (ip (vl ψ)) ((PS 0) (vl ψ)) - (lam + 7 * uZero) * (ip (vl ψ)) (vl ψ) - (ip (vl ψ)) (F 1) - (ip (vl ψ)) (F 1) + (ip (vl s)) (F 1) + 2000 * r
  have S (g : GS) : 0 ≤ ip g (PS 1 g) := (PS_hi 1 (by omega) g g).eq ▸ integral_nonneg fun x => mul_nonneg (sum_nonneg fun _ _ => es_nonneg 1 (by omega) _) (mul_self_nonneg _)
  have S1 := S ((10:ℝ) • vl ψ - (11:ℝ) • vl s)
  --> S1 : 0 ≤ (ip (10 • vl ψ - 11 • vl s)) ((PS 1) (10 • vl ψ - 11 • vl s))
  have Y (u v : GS) : 0 ≤ gam * ip u u + 2 * ip u v + ip v v / gam := by
    have g := f_par.2.2
    --> g : 0 < gam
    refine (div_nonneg (ip_nonneg (gam • u + v)) g.le).trans_eq ?_
    --> ⊢ (ip (gam • u + v)) (gam • u + v) / gam = gam * (ip u) u + 2 * (ip u) v + (ip v) v / gam
    simp only [map_add, map_smul, LinearMap.add_apply, LinearMap.smul_apply, smul_eq_mul, ip_comm v u]; field_simp; /-> ⊢ gam * (gam * (ip u) u + (ip u) v) + (gam * (ip u) v + (ip v) v) = gam * (gam * (ip u) u + (ip u) v * 2) + (ip v) v -/ ring
  have Y1 := Y (vl ψ - vl s) (F 1 - G 0)
  --> Y1 : 0 ≤ gam * (ip (vl ψ - vl s)) (vl ψ - vl s) + 2 * (ip (vl ψ - vl s)) (F 1 - G 0) + (ip (F 1 - G 0)) (F 1 - G 0) / gam
  simp only [map_sub, map_smul, LinearMap.sub_apply, LinearMap.smul_apply, smul_eq_mul, ip_comm (vl _) (G 0), ip_comm (F 1) (G 0), cKin] at c S1 Y1
  --> c : gam * ((ip (vl ψ)) (vl ψ) - (ip (vl s)) (vl ψ) - ((ip (vl ψ)) (vl s) - (ip (vl s)) (vl s))) + 11 * ((ip (vl ψ)) ((PS 1) (vl ψ)) - (ip (vl s)) ((PS 1) (vl ψ)) - ((ip (vl ψ)) ((PS 1) (vl s)) - (ip (vl s)) ((PS 1) (vl s)))) ≤ 0.9999944 * kin ψ ψ - (ip (vl ψ)) ((HS 2) (vl ψ)) - (ip (vl ψ)) ((PS 0) (vl ψ)) - … - (ip (vl ψ)) (F 1) - (ip (vl ψ)) (F 1) + (ip (vl s)) (F 1) + 2000 * r
  --> S1 : 0 ≤ 10 * (10 * (ip (vl ψ)) ((PS 1) (vl ψ)) - 11 * (ip (vl s)) ((PS 1) (vl ψ))) - 11 * (10 * (ip (vl ψ)) ((PS 1) (vl s)) - 11 * (ip (vl s)) ((PS 1) (vl s)))
  --> Y1 : 0 ≤ gam * ((ip (vl ψ)) (vl ψ) - (ip (vl s)) (vl ψ) - ((ip (vl ψ)) (vl s) - (ip (vl s)) (vl s))) + 2 * ((ip (vl ψ)) (F 1) - (ip (vl s)) (F 1) - ((ip (G 0)) (vl ψ) - (ip (G 0)) (vl s))) + ((ip (F 1)) (F 1) - (ip (G 0)) (F 1) - ((ip (G 0)) (F 1) - (ip (G 0)) (G 0))) / gam
  linear_combination q + c + Y1 + (1/10) * S1 + nuc_le ψ hc
end

-- Combinations of Gaussians adapted to the symmetry of a regular heptagon
def ev {P : Type} (u : P →₀ ℂ) (f : P → ℂ) : ℂ := Finsupp.linearCombination ℂ f u
section
variable {P R : Type} (u : P →₀ ℂ) (v : R →₀ ℂ)
lemma ev_def (f) : ev u f = ∑ p ∈ u.support, u p * f p := rfl
lemma ev_suml {ι : Type} (s : Finset ι) (u : ι → P →₀ ℂ) (f) : ev (∑ i ∈ s, u i) f = ∑ i ∈ s, ev (u i) f := map_sum ..
lemma ev_smul (c : ℂ) (f) : ev (c • u) f = c * ev u f := map_smul ..
lemma ev_single (p : P) (f) : ev (Finsupp.single p 1) f = f p := by simp [ev]
lemma ev_sum {ι : Type} (s : Finset ι) (f : P → ι → ℂ) : ev u (fun p => ∑ i ∈ s, f p i) = ∑ i ∈ s, ev u (f · i) := by
  simp only [ev_def, mul_sum]; /-> ⊢ ∑ x ∈ u.support, ∑ i ∈ s, u x * f x i = ∑ i ∈ s, ∑ p ∈ u.support, u p * f p i -/ exact sum_comm
lemma ev_mul (c : ℂ) (f : P → ℂ) : ev u (fun p => c * f p) = c * ev u f := by simp only [ev_def, mul_sum, mul_left_comm]
lemma ev_mulr (c : ℂ) (f : P → ℂ) : ev u (fun p => f p * c) = ev u f * c := by simp only [ev_def, sum_mul, mul_assoc]
lemma ev_sub (f g : P → ℂ) : ev u (fun p => f p - g p) = ev u f - ev u g := by simp only [ev_def, mul_sub, sum_sub_distrib]
lemma ev_comm (f : P → R → ℂ) : ev u (fun p => ev v (f p)) = ev v fun q => ev u (f · q) := by simp only [ev_def v, ev_sum, ev_mul]
lemma HI.ev {α : Type*} [MeasureSpace α] {f : P → α → ℂ} {w : P → ℂ} (h : ∀ p, HI (f p) (w p)) : HI (fun x => ev u (f · x)) (ev u w) :=
  HI.sum _ fun p _ => (h p).cmul (u p)
def tens : P × R →₀ ℂ := ∑ p ∈ u.support, u p • ∑ q ∈ v.support, v q • Finsupp.single (p, q) 1
lemma ev_tens (f) : ev (tens u v) f = ev u fun p => ev v fun q => f (p, q) := by simp only [tens, ev_suml, ev_smul, ev_single]; /-> ⊢ ∑ x ∈ u.support, u x * ∑ x_1 ∈ v.support, v x_1 * f (x, x_1) = ev u fun p => ev v fun q => f (p, q) -/ rfl
end
def ez (g : ZMod 7) : ℂ := ZMod.stdAddChar g
lemma ez_add (a b) : ez (a + b) = ez a * ez b := AddChar.map_add_eq_mul ..
@[simp] lemma ez_zero : ez 0 = 1 := AddChar.map_zero_eq_one _
lemma ez_neg (a) : ez (-a) = conj (ez a) := AddChar.map_neg_eq_conj ..
lemma ez_nat (n : ℕ) : ez n = Complex.exp ((2 * Real.pi * n / 7 : ℝ) * Complex.I) := by
  have := ZMod.stdAddChar_coe (N := 7) n
  --> this : ZMod.stdAddChar ↑↑n = Complex.exp (2 * ↑Real.pi * Complex.I * ↑↑n / ↑7)
  push_cast at this ⊢; rw [ez, this]; congr 1; /-> this : ZMod.stdAddChar ↑n = Complex.exp (2 * ↑Real.pi * Complex.I * ↑n / 7)  ⊢ 2 * ↑Real.pi * Complex.I * ↑n / 7 = 2 * ↑Real.pi * ↑n / 7 * Complex.I -/ ring
lemma cs7_eq (n : ℕ) : cs7 (n % 7) = (ez n).re := by rw [← ZMod.natCast_mod n, ez_nat, Complex.exp_ofReal_mul_I_re]; /-> ⊢ cs7 (n % 7) = Real.cos (2 * Real.pi * ↑(n % 7) / 7) -/ rfl
lemma sn7_eq (n : ℕ) : sn7 (n % 7) = (ez n).im := by rw [← ZMod.natCast_mod n, ez_nat, Complex.exp_ofReal_mul_I_im]; /-> ⊢ sn7 (n % 7) = Real.sin (2 * Real.pi * ↑(n % 7) / 7) -/ rfl
def part (p : ℕ) (z : ℂ) : ℝ := if p = 0 then z.re else z.im
lemma trig_eq (p n) : trig p n = part p (ez n) := by simp only [trig, cs7_eq, sn7_eq, part]
lemma part_sum (p) (s : Finset ℕ) (f : ℕ → ℂ) : part p (∑ i ∈ s, f i) = ∑ i ∈ s, part p (f i) := by unfold part; split_ifs <;> simp
lemma part_mul (p) (r : ℝ) (z) : part p (r * z) = r * part p z := by unfold part; split_ifs <;> simp
lemma part_mulr (p) (r : ℝ) (z) : part p (z * r) = part p z * r := by unfold part; /-> ⊢ (if p = 0 then (z * ↑r).re else (z * ↑r).im) = (if p = 0 then z.re else z.im) * r -/ split_ifs <;> simp
lemma neg6 (n : ℕ) : ((6 * n % 7 : ℕ) : ZMod 7) = -n := by
  rw [eq_neg_iff_add_eq_zero, ← Nat.cast_add, ZMod.natCast_eq_zero_iff]; /-> ⊢ 7 ∣ 6 * n % 7 + n -/ omega
lemma sum7 {E : Type*} [AddCommMonoid E] (f : ZMod 7 → E) : ∑ g, f g = ∑ g ∈ range 7, f g := by
  rw [sum_range]; exact sum_congr rfl fun g _ => congrArg f (ZMod.natCast_zmod_val g).symm
lemma sgn_add (a b) : sgn (a + b) = sgn a * sgn b := by simp only [sgn_eq, pow_add]
@[simp] lemma sgn_zero : sgn 0 = 1 := rfl
def pt (r z : ℝ) (g : ZMod 7) : Space := !₂[r * (ez g).re, r * (ez g).im, z]
abbrev Iso := Space →ₗᵢ[ℝ] Space
def IsR (T : Iso) (h : ZMod 7) (j : ℕ) : Prop := ∀ r z g, T (pt r z g) = pt r (z * sgn j) (g + h)
def IsM (T : Iso) : Prop := ∀ r z g, T (pt r z g) = pt r z (-g)
lemma mkIso (c s e f : ℝ) (h : c*c + s*s = 1) (he : e^2 = 1) (hf : f^2 = 1) : ∃ T : Iso, ∀ x, T x = !₂[c * x 0 - s * x 1, e * (s * x 0 + c * x 1), f * x 2] := by
  refine ⟨⟨⟨⟨fun x => !₂[c * x 0 - s * x 1, e * (s * x 0 + c * x 1), f * x 2], fun x y => ?_⟩, fun a x => ?_⟩, fun x => ?_⟩, fun _ => rfl⟩
  --> x y : Space
  --> ⊢ !₂[c * (x + y).ofLp 0 - s * (x + y).ofLp 1, e * (s * (x + y).ofLp 0 + c * (x + y).ofLp 1), f * (x + y).ofLp 2] = … + !₂[c * y.ofLp 0 - s * y.ofLp 1, e * (s * y.ofLp 0 + c * y.ofLp 1), f * y.ofLp 2]
  · ext i; /-> i : Fin 3  ⊢ ….ofLp i = (… + …).ofLp i -/ fin_cases i <;> simp <;> ring
  --> a : ℝ;  x : Space
  --> ⊢ { toFun := fun x => …, map_add' := ⋯ }.toFun (a • x) = (RingHom.id ℝ) a • { toFun := fun x => !₂[c * x.ofLp 0 - s * x.ofLp 1, e * (s * x.ofLp 0 + c * x.ofLp 1), f * x.ofLp 2], map_add' := ⋯ }.toFun x
  · ext i; /-> i : Fin 3  ⊢ (… (a • x)).ofLp i = ((RingHom.id ℝ) a • …).ofLp i -/ fin_cases i <;> simp <;> ring
  --> x : Space  ⊢ ‖{ toFun := fun x => …, map_add' := ⋯, map_smul' := ⋯ } x‖ = ‖x‖
  · refine (sq_eq_sq₀ (norm_nonneg _) (norm_nonneg _)).1 ?_
    --> ⊢ … ^ 2 = ‖x‖ ^ 2
    simp [nsq, mul_pow, he, hf]; /-> ⊢ (c * x.ofLp 0 - s * x.ofLp 1) ^ 2 + (s * x.ofLp 0 + c * x.ofLp 1) ^ 2 = x.ofLp 0 ^ 2 + x.ofLp 1 ^ 2 -/ linear_combination (x 0 ^ 2 + x 1 ^ 2) * h
lemma exR (h j) : ∃ T, IsR T h j := by
  obtain ⟨T, e⟩ := mkIso (ez h).re (ez h).im 1 (sgn j) (by simpa [ez_neg] using congrArg Complex.re (ez_add h (-h)).symm) (by simp) (by unfold sgn; /-> ⊢ (if j % 2 = 0 then 1 else -1) ^ 2 = 1 -/ split_ifs <;> simp)
  --> T : Iso
  --> e : ∀ (x : Space), T x = !₂[(ez h).re * x.ofLp 0 - (ez h).im * x.ofLp 1, 1 * ((ez h).im * x.ofLp 0 + (ez h).re * x.ofLp 1), sgn j * x.ofLp 2]
  exact ⟨T, fun r z g => by rw [e]; ext i; /-> r z : ℝ;  g : ZMod 7;  i : Fin 3  ⊢ !₂[(ez h).re * (pt r z g).ofLp 0 - (ez h).im * (pt r z g).ofLp 1, 1 * ((ez h).im * (pt r z g).ofLp 0 + (ez h).re * (pt r z g).ofLp 1), sgn j * (pt r z g).ofLp 2].ofLp i = (pt r (z * sgn j) (g + h)).ofLp i -/ fin_cases i <;> simp [pt, ez_add] <;> ring⟩
lemma exM : ∃ T, IsM T := by
  obtain ⟨T, e⟩ := mkIso 1 0 (-1) 1 (by simp) (by simp) (by simp)
  --> T : Iso
  --> e : ∀ (x : Space), T x = !₂[1 * x.ofLp 0 - 0 * x.ofLp 1, -1 * (0 * x.ofLp 0 + 1 * x.ofLp 1), 1 * x.ofLp 2]
  exact ⟨T, fun r z g => by rw [e]; /-> r z : ℝ;  g : ZMod 7  ⊢ !₂[1 * (pt r z g).ofLp 0 - 0 * (pt r z g).ofLp 1, -1 * (0 * (pt r z g).ofLp 0 + 1 * (pt r z g).ofLp 1), 1 * (pt r z g).ofLp 2] = pt r z (-g) -/ simp [pt, ez_neg]⟩
class Act (P : Type) where act : Iso → P → P
export Act (act)
structure G1 where
  a : ℝ
  h : 0 < a
  A : Space
instance actG : Act G1 := ⟨fun T p => ⟨p.a, p.h, T p.A⟩⟩
instance actN : Act NNReal := ⟨fun _ p => p⟩
instance actP {P R : Type} [Act P] [Act R] : Act (P × R) := ⟨fun T p => (act T p.1, act T p.2)⟩
def chr (m p : ℕ) (g : ZMod 7) (k : ℕ) : ℂ := ez (m * g) * sgn (k * p)
lemma chr_add (m p n q g k) : chr (m+n) (p+q) g k = chr m p g k * chr n q g k := by simp [chr, add_mul, mul_add, ez_add, sgn_add]; /-> ⊢ ez (↑m * g) * ez (↑n * g) * (↑(sgn (k * p)) * ↑(sgn (k * q))) = ez (↑m * g) * ↑(sgn (k * p)) * (ez (↑n * g) * ↑(sgn (k * q))) -/ ring
section
variable {P R : Type} [Act P] [Act R] {m p n q : ℕ} {u : P →₀ ℂ} {v : R →₀ ℂ} {φ : P → ℂ}
def SymF (m p : ℕ) (u : P →₀ ℂ) : Prop := (∀ T h j, IsR T h j → ∀ f : P → ℂ, ev u f = chr m p h j * ev u fun x => f (act T x)) ∧
  ∀ T, IsM T → ∀ f : P → ℂ, conj (ev u f) = ev u fun x => conj (f (act T x))
def Cov (m p : ℕ) (φ : P → ℂ) : Prop := (∀ T h j, IsR T h j → ∀ x, φ (act T x) = chr m p h j * φ x) ∧ ∀ T, IsM T → ∀ x, conj (φ (act T x)) = φ x
lemma SymF.tens (a : SymF m p u) (b : SymF n q v) : SymF (m+n) (p+q) (tens u v) := by
  refine ⟨fun T h j r f => ?_, fun T r f => ?_⟩ <;> simp only [ev_tens]
  --> T : Iso;  h : ZMod 7;  j : ℕ;  r : IsR T h j;  f : P × R → ℂ
  --> ⊢ (ev u fun p => ev v fun q => f (p, q)) = chr (m + n) (p + q) h j * ev u fun p => ev v fun q => f (act T (p, q))
  · rw [a.1 T h j r, chr_add, mul_assoc, ← ev_mul u (chr n ..)]; congr 2; ext x; /-> x : P  ⊢ (ev v fun q => f (act T x, q)) = chr n q h j * ev v fun q => f (act T (x, q)) -/ exact b.1 T h j r _
  --> T : Iso;  r : IsM T;  f : P × R → ℂ
  --> ⊢ (starRingEnd ℂ) (ev u fun p => ev v fun q => f (p, q)) = ev u fun p => ev v fun q => (starRingEnd ℂ) (f (act T (p, q)))
  · rw [a.2 T r]; congr 1; ext x; /-> x : P  ⊢ (starRingEnd ℂ) (ev v fun q => f (act T x, q)) = ev v fun q => (starRingEnd ℂ) (f (act T (x, q))) -/ exact b.2 T r _
lemma SymF.comb {N : ℕ} (c : ℕ → ℝ) {u : ℕ → P →₀ ℂ} (a : ∀ i < N, SymF m p (u i)) : SymF m p (∑ i ∈ range N, (c i : ℂ) • u i) := by
  refine ⟨fun T h j r f => ?_, fun T r f => ?_⟩ <;> simp only [ev_suml, ev_smul, mul_sum, map_sum, map_mul, Complex.conj_ofReal] <;> refine scg fun i hi => ?_
  --> T : Iso;  h : ZMod 7;  j : ℕ;  r : IsR T h j;  f : P → ℂ;  i : ℕ;  hi : i < N
  --> ⊢ ↑(c i) * ev (u i) f = chr m p h j * (↑(c i) * ev (u i) fun x => f (act T x))
  · rw [(a i hi).1 T h j r]; /-> ⊢ ↑(c i) * (chr m p h j * ev (u i) fun x => f (act T x)) = … -/ ring
  --> T : Iso;  r : IsM T;  f : P → ℂ;  i : ℕ;  hi : i < N
  --> ⊢ ↑(c i) * (starRingEnd ℂ) (ev (u i) f) = ↑(c i) * ev (u i) fun x => (starRingEnd ℂ) (f (act T x))
  · rw [(a i hi).2 T r]
lemma SymF.cov (b : SymF n q v) (g : P → R → ℝ) (i : ∀ T x y, g (act T x) (act T y) = g x y) : Cov n q fun x => ev v fun y => g x y :=
  ⟨fun T h j r x => by simp only []; rw [b.1 T h j r]; simp only [i], fun T r x => by simp only []; rw [b.2 T r]; /-> ⊢ (ev v fun x_1 => (starRingEnd ℂ) ↑(g (act T x) (act T x_1))) = ev v fun y => ↑(g x y) -/ simp only [i, Complex.conj_ofReal]⟩
lemma SymF.real (a : SymF m p u) (b : Cov n q φ) : (ev u φ).im = 0 := by
  obtain ⟨T, r⟩ := exM; rw [← Complex.conj_eq_iff_im, a.2 T r]; /-> T : Iso;  r : IsM T  ⊢ (ev u fun x => (starRingEnd ℂ) (φ (act T x))) = ev u φ -/ simp only [b.2 T r]
lemma SymF.zero (a : SymF m p u) (b : Cov n q φ) (H : ¬ ((m+n) % 7 = 0 ∧ (p+q) % 2 = 0)) : ev u φ = 0 := by
  by_contra z
  --> z : ¬ev u φ = 0  ⊢ False
  have K (h j) : chr (m+n) (p+q) h j = 1 := by
    obtain ⟨T, r⟩ := exR h j
    --> T : Iso;  r : IsR T h j
    have := a.1 T h j r φ; simp only [b.1 T h j r, ev_mul, ← mul_assoc, ← chr_add] at this
    --> this : ev u φ = chr (m + n) (p + q) h j * ev u φ
    exact (mul_eq_right₀ z).1 this.symm
  refine H ⟨?_, ?_⟩
  --> ⊢ (m + n) % 7 = 0
  · have : ez (m+n : ℕ) = ez 0 := by simpa [chr] using K 1 0
    have := (ZMod.natCast_eq_zero_iff ..).1 (ZMod.injective_stdAddChar this); /-> this : 7 ∣ m + n -/ omega
  --> ⊢ (p + q) % 2 = 0
  · by_contra e; have := K 0 1; simp only [chr, sgn, one_mul, if_neg e] at this; /-> e : ¬(p + q) % 2 = 0;  this : ez (↑(m + n) * 0) * ↑(-1) = 1  ⊢ False -/ norm_num at this
def orb (N : ℕ) (z : ℝ) (m p : ℕ) (x : ZMod 7 → ℝ → P) : P →₀ ℂ := ∑ g, ez (m * g) • ∑ k ∈ range N, (sgn (k * p) : ℂ) • Finsupp.single (x g (z * sgn k)) 1
def Eqv (x : ZMod 7 → ℝ → P) : Prop := (∀ T h j, IsR T h j → ∀ g z, act T (x g z) = x (g + h) (z * sgn j)) ∧ ∀ T, IsM T → ∀ g z, act T (x g z) = x (-g) z
variable {N : ℕ} {z : ℝ} {x : ZMod 7 → ℝ → P}
lemma ev_orb (f) : ev (orb N z m p x) f = ∑ g, ez (m * g) * ∑ k ∈ range N, sgn (k * p) * f (x g (z * sgn k)) := by
  simp only [orb, ev_suml, ev_smul, ev_single]
lemma orb_sym (e : Eqv x) (H : N = 2 ∨ (N = 1 ∧ z = 0 ∧ p = 0)) : SymF m p (orb N z m p x) := by
  refine ⟨fun T h j r f => ?_, fun T r f => ?_⟩ <;> simp only [ev_orb]
  --> T : Iso;  h : ZMod 7;  j : ℕ;  r : IsR T h j;  f : P → ℂ
  --> ⊢ ∑ g, ez (↑m * g) * ∑ k ∈ range N, ↑(sgn (k * p)) * f (x g (z * sgn k)) = chr m p h j * ∑ g, ez (↑m * g) * ∑ k ∈ range N, ↑(sgn (k * p)) * f (act T (x g (z * sgn k)))
  · rw [← Equiv.sum_comp (Equiv.addRight h), mul_sum]; sc
    --> x✝ : x✝¹ ∈ univ
    --> ⊢ ez (↑m * (Equiv.addRight h) x✝¹) * ∑ k ∈ range N, ↑(sgn (k * p)) * f (x ((Equiv.addRight h) x✝¹) (z * sgn k)) = chr m p h j * (ez (↑m * x✝¹) * ∑ k ∈ range N, ↑(sgn (k * p)) * f (act T (x x✝¹ (z * sgn k))))
    simp only [e.1 T h j r, Equiv.coe_addRight, mul_add, ez_add, chr]
    --> ⊢ ez (↑m * x✝¹) * ez (↑m * h) * ∑ k ∈ range N, ↑(sgn (k * p)) * f (x (x✝¹ + h) (z * sgn k)) = ez (↑m * h) * ↑(sgn (j * p)) * (ez (↑m * x✝¹) * ∑ x_1 ∈ range N, ↑(sgn (x_1 * p)) * f (x (x✝¹ + h) (z * sgn x_1 * sgn j)))
    rcases H with rfl | ⟨rfl, rfl, rfl⟩
    --> ⊢ ez (↑m * x✝¹) * ez (↑m * h) * ∑ k ∈ range 2, … = ez (↑m * h) * ↑(sgn (j * p)) * (ez (↑m * x✝¹) * ∑ x_1 ∈ range 2, …)
    · rcases Nat.mod_two_eq_zero_or_one j with a | a <;> rcases Nat.mod_two_eq_zero_or_one p with b | b <;> simp [sum_range_succ, sgn, Nat.mul_mod, a, b] <;> ring
    --> ⊢ ez (↑m * x✝¹) * ez (↑m * h) * ∑ k ∈ range 1, ↑(sgn (k * 0)) * f (x (x✝¹ + h) (0 * sgn k)) = ez (↑m * h) * ↑(sgn (j * 0)) * (ez (↑m * x✝¹) * ∑ x_1 ∈ range 1, ↑(sgn (x_1 * 0)) * f (x (x✝¹ + h) (0 * sgn x_1 * sgn j)))
    · simp; /-> ⊢ ez (↑m * x✝¹) * ez (↑m * h) * f (x (x✝¹ + h) 0) = ez (↑m * h) * (ez (↑m * x✝¹) * f (x (x✝¹ + h) 0)) -/ ring
  --> T : Iso;  r : IsM T;  f : P → ℂ
  --> ⊢ (starRingEnd ℂ) (∑ g, ez (↑m * g) * ∑ k ∈ range N, ↑(sgn (k * p)) * f (x g (z * sgn k))) = ∑ g, ez (↑m * g) * ∑ k ∈ range N, ↑(sgn (k * p)) * (starRingEnd ℂ) (f (act T (x g (z * sgn k))))
  · rw [← Equiv.sum_comp (Equiv.neg _)]; /-> ⊢ (starRingEnd ℂ) (∑ i, ez (↑m * (Equiv.neg (ZMod 7)) i) * ∑ k ∈ range N, ↑(sgn (k * p)) * f (x ((Equiv.neg (ZMod 7)) i) (z * sgn k))) = … -/ simp [e.2 T r, ez_neg]
lemma orb_cov (e : Eqv x) (b : Cov n q φ) (H : (m+n) % 7 = 0 ∧ (p+q) % 2 = 0) : ev (orb N z m p x) φ = (7 * N : ℝ) * φ (x 0 z) := by
  have K (g k) : ez (m * g) * (sgn (k * p) * φ (x g (z * sgn k))) = φ (x 0 z) := by
    obtain ⟨T, r⟩ := exR g k
    --> T : Iso;  r : IsR T g k
    have := b.1 T g k r (x 0 z); rw [e.1 T g k r, zero_add] at this
    --> this : φ (x g (z * sgn k)) = chr n q g k * φ (x 0 z)
    rw [this, ← mul_assoc, ← mul_assoc, ← chr, ← chr_add, chr, ← ZMod.natCast_mod, H.1, sgn, Nat.mul_mod, H.2]; /-> ⊢ ez (↑0 * g) * ↑(if k % 2 * 0 % 2 = 0 then 1 else -1) * φ (x 0 z) = φ (x 0 z) -/ simp
  simp only [ev_orb, mul_sum, K]; /-> ⊢ ∑ x_1, ∑ x_2 ∈ range N, φ (x 0 z) = ↑(7 * ↑N) * φ (x 0 z) -/ simp [mul_assoc]
def Bar (u w : P →₀ ℂ) : Prop := ∀ f : P → ℂ, conj (ev u f) = ev w fun x => conj (f x)
lemma orb_bar (H : (n + m) % 7 = 0) : Bar (orb N z m p x) (orb N z n p x) := fun f => by
  --> ⊢ (starRingEnd ℂ) (ev (orb N z m p x) f) = ev (orb N z n p x) fun x => (starRingEnd ℂ) (f x)
  have : (n : ZMod 7) = -m := by rw [eq_neg_iff_add_eq_zero, ← Nat.cast_add, ZMod.natCast_eq_zero_iff]; /-> ⊢ 7 ∣ n + m -/ omega
  simp [ev_orb, this, ez_neg]
lemma Bar.tens {u' v'} (a : Bar u u') (b : Bar v v') : Bar (tens u v) (tens u' v') := fun f => by
  --> ⊢ (starRingEnd ℂ) (ev (H7.tens u v) f) = ev (H7.tens u' v') fun x => (starRingEnd ℂ) (f x)
  simp only [ev_tens]; rw [a]; congr 1; ext x; /-> x : P  ⊢ (starRingEnd ℂ) (ev v fun q => f (x, q)) = ev v' fun q => (starRingEnd ℂ) (f (x, q)) -/ exact b _
end
def mkG (a : ℝ) (A : Space) : G1 := ⟨if 0 < a then a else 1, by split_ifs <;> simp [*], A⟩
def ctr (p q : G1) : Space := mx (q.a / (p.a + q.a)) p.A q.A
lemma ctr_ap (p q : G1) (d) : ctr p q d = (p.a * p.A d + q.a * q.A d) / (p.a + q.a) := by
  have := add_pos p.h q.h; simp [ctr, mx]; field_simp; /-> this : 0 < p.a + q.a  ⊢ p.A.ofLp d * (p.a + q.a) + q.a * (q.A.ofLp d - p.A.ofLp d) = p.A.ofLp d * p.a + q.a * q.A.ofLp d -/ ring
lemma ctr_comm (p q) : ctr p q = ctr q p := by ext d; /-> d : Fin 3  ⊢ (ctr p q).ofLp d = (ctr q p).ofLp d -/ simp only [ctr_ap, add_comm]
lemma mx_act (T : Iso) (t A B) : mx t (T A) (T B) = T (mx t A B) := by simp [mx]
lemma nrm_act (T : Iso) (A B) : ‖T A - T B‖ = ‖A - B‖ := by rw [← map_sub, T.norm_map]
def ovp (t : ℝ) (p q : G1) : ℝ := hov t p.a q.a (‖p.A - q.A‖^2)
def I4 (pre ker : ℝ → ℝ) (p q r s : G1) : ℝ := ovp 0 p q * ovp 0 r s * (pre ((p.a+q.a)*(r.a+s.a)/((p.a+q.a)+(r.a+s.a))) *
  ker ((p.a+q.a)*(r.a+s.a)/((p.a+q.a)+(r.a+s.a)) * ‖ctr p q - ctr r s‖^2))
lemma ovp_comm (p q) : ovp 0 p q = ovp 0 q p := by simp [ovp, hov, norm_sub_rev, add_comm, mul_comm]
lemma I4_act (pre ker T p q r s) : I4 pre ker (act T p) (act T q) (act T r) (act T s) = I4 pre ker p q r s := by simp only [I4, ovp, ctr, act, mx_act, nrm_act]
def Q4 (pre ker : ℝ → ℝ) (a b c d : G1 →₀ ℂ) : ℂ := ev a fun p => ev b fun q => ev c fun r => ev d fun s => I4 pre ker p q r s
lemma Q4_12 (pre ker a b c d) : Q4 pre ker a b c d = Q4 pre ker b a c d := by
  rw [Q4, ev_comm]; congr 1; ext p; congr 1; ext q; /-> p q : G1  ⊢ (ev c fun r => ev d fun s => ↑(I4 pre ker q p r s)) = ev c fun r => ev d fun s => ↑(I4 pre ker p q r s) -/ simp only [I4, ovp_comm q p, ctr_comm q p, add_comm q.a p.a]
lemma Q4_sw (pre ker a b c d) : Q4 pre ker a b c d = Q4 pre ker c d a b := by
  simp only [Q4, ev_comm b c, ev_comm b d, ev_comm a c, ev_comm a d]; congr 1; ext p; congr 1; ext q; congr 1; ext r; congr 1; ext s
  --> p q r s : G1  ⊢ ↑(I4 pre ker r s p q) = ↑(I4 pre ker p q r s)
  rw [I4, I4, mul_comm (ovp 0 r s), mul_comm (r.a+s.a), add_comm (r.a+s.a), norm_sub_rev]
lemma Q4_34 (pre ker a b c d) : Q4 pre ker a b c d = Q4 pre ker a b d c := by rw [Q4_sw, Q4_12, Q4_sw]
lemma Q4_lin (pre ker) (N : ℕ) (k : ℕ → ℂ) (a : ℕ → G1 →₀ ℂ) (b c d) : Q4 pre ker (∑ i ∈ range N, k i • a i) b c d = ∑ i ∈ range N, k i * Q4 pre ker (a i) b c d := by
  simp only [Q4, ev_suml, ev_smul]
lemma Q4_cov (pre ker) {l p n q m r b c d} (x : SymF l p b) (y : SymF n q c) (z : SymF m r d) :
    Cov (l+(n+m)) (p+(q+r)) fun p => ev b fun q => ev c fun r => ev d fun s => I4 pre ker p q r s := by
  simpa only [ev_tens] using (x.tens (y.tens z)).cov (fun p q => I4 pre ker p q.1 q.2.1 q.2.2) fun T p q => I4_act ..
lemma sum3 (f : ℕ → ℝ) : ∑ d ∈ range 3, f d = f 0 + f 1 + f 2 := by simp [sum_range_succ]
def cas (z : ℂ) : ℝ := z.re + z.im
lemma hartley (n : ℕ) (Z : ℕ → ℂ) : ∑ g ∈ range 7, (cs7 (n*g%7) * cas (Z g) + sn7 (n*g%7) * cas (conj (Z g))) = cas (∑ g ∈ range 7, ez (n*g) * Z g) := by
  simp only [cas, Complex.re_sum, Complex.im_sum, ← sum_add_distrib, cs7_eq, sn7_eq]; sc; simp; /-> x✝ : x✝¹ ∈ range 7  ⊢ (ez (↑n * ↑x✝¹)).re * ((Z x✝¹).re + (Z x✝¹).im) + (ez (↑n * ↑x✝¹)).im * ((Z x✝¹).re + -(Z x✝¹).im) = (ez (↑n * ↑x✝¹)).re * (Z x✝¹).re - (ez (↑n * ↑x✝¹)).im * (Z x✝¹).im + ((ez (↑n * ↑x✝¹)).re * (Z x✝¹).im + (ez (↑n * ↑x✝¹)).im * (Z x✝¹).re) -/ ring
def o1 (w : ℕ) (p q : G1) : ℝ := if w = 0 then ovp 0 p q else if w = 1 then ovp 0 p q * (p.a*q.a/(p.a+q.a) * (3 - 2 * (p.a*q.a/(p.a+q.a)) * ‖p.A - q.A‖^2) -
  ∑ n ∈ range 7, preU (p.a+q.a) * kerU ((p.a+q.a) * ‖ctr p q - nucV n‖^2)) else ∑ n ∈ range (exN 3), exC 3 n * ovp (exT 3 n) p q

def prmU (s : ℕ) (g : ZMod 7) (z : ℝ) : G1 := mkG (sAU s) (pt (sRU s) z g)
def prU (s : ℕ) (g : ZMod 7) (k : ℕ) : G1 := prmU s g (sZU s * sgn k)
def shU (s m : ℕ) : G1 →₀ ℂ := orb (sKU s) (sZU s) m (sPU s) (prmU s)
def chiU (a : ℕ) : G1 →₀ ℂ := ∑ i ∈ range (noU a), (cfU a i : ℂ) • shU (soU a i) (labU a % 7)
def chbU (a : ℕ) : G1 →₀ ℂ := ∑ i ∈ range (noU a), (cfU a i : ℂ) • shU (soU a i) (13 * labU a % 7)
def cmatU (w a b : ℕ) : ℂ := ev (chbU a) fun p => ev (chiU b) fun q => o1 w p q
lemma prm_eqvU (s) : Eqv (prmU s) := ⟨fun T h j r g z => congrArg (mkG _) (r ..), fun T r g z => congrArg (mkG _) (r ..)⟩
lemma ev_shU (s m) (F : G1 → ℝ) : ev (shU s m) (fun p => F p) = ∑ g ∈ range 7, ez (m * g) * (∑ k ∈ range (sKU s), sgn (k * sPU s) * F (prU s g k) : ℝ) := by
  rw [shU, ev_orb, sum7]; push_cast; /-> ⊢ ∑ g ∈ range 7, ez (↑m * ↑g) * ∑ k ∈ range (sKU s), ↑(sgn (k * sPU s)) * ↑(F (prmU s (↑g) (sZU s * sgn k))) = ∑ x ∈ range 7, ez (↑m * ↑x) * ∑ x_1 ∈ range (sKU s), ↑(sgn (x_1 * sPU s)) * ↑(F (prU s (↑x) x_1)) -/ rfl
lemma ev_sh2U (s m t n) (F : G1 → G1 → ℝ) : ev (shU s m) (fun p => ev (shU t n) fun q => F p q) = ∑ g ∈ range 7, ∑ h ∈ range 7, ez (m * g + n * h : ℕ) *
    (∑ k ∈ range (sKU s), sgn (k * sPU s) * ∑ j ∈ range (sKU t), sgn (j * sPU t) * F (prU s g k) (prU t h j) : ℝ) := by
  simp only [ev_shU, ev_sum, ev_mul, mul_sum (range 7)]; rw [sum_comm]; sc; sc; simp only [Nat.cast_add, Nat.cast_mul, ez_add]; /-> x✝² : x✝³ ∈ range 7;  x✝ : x✝¹ ∈ range 7  ⊢ ez (↑n * ↑x✝¹) * (ez (↑m * ↑x✝³) * ↑(∑ k ∈ range (sKU s), sgn (k * sPU s) * ∑ k_1 ∈ range (sKU t), sgn (k_1 * sPU t) * F (prU s (↑x✝³) k) (prU t (↑x✝¹) k_1))) = ez (↑m * ↑x✝³) * ez (↑n * ↑x✝¹) * ↑(∑ k ∈ range (sKU s), sgn (k * sPU s) * ∑ k_1 ∈ range (sKU t), sgn (k_1 * sPU t) * F (prU s (↑x✝³) k) (prU t (↑x✝¹) k_1)) -/ ring
lemma chi_barU (a) : Bar (chiU a) (chbU a) := fun f => by
  --> ⊢ (starRingEnd ℂ) (ev (chiU a) f) = ev (chbU a) fun x => (starRingEnd ℂ) (f x)
  simp only [chiU, chbU, ev_suml, ev_smul, map_sum, map_mul, Complex.conj_ofReal]; sc; congr 1; /-> x✝ : x✝¹ ∈ range (noU a)  ⊢ (starRingEnd ℂ) (ev (shU (soU a x✝¹) (labU a % 7)) f) = ev (shU (soU a x✝¹) (13 * labU a % 7)) fun x => (starRingEnd ℂ) (f x) -/ exact orb_bar (by omega) f
section
variable [HF]
lemma sh_symU {s} (h : s < nSU) (m) : SymF m (sPU s) (shU s m) := orb_sym (prm_eqvU s) (f_shellU s h).2.2
lemma so_okU {a i} (h : i < noU a) : soU a i < nSU ∧ sPU (soU a i) = labU a % 2 := f_sIdU _ (by omega) i h
lemma chi_symU (a) : SymF (labU a % 7) (labU a % 2) (chiU a) := SymF.comb _ fun i h => (so_okU h).2 ▸ sh_symU (so_okU h).1 _
lemma chb_symU (a) : SymF (13 * labU a % 7) (labU a % 2) (chbU a) := SymF.comb _ fun i h => (so_okU h).2 ▸ sh_symU (so_okU h).1 _
lemma pr_aU {s} (h : s < nSU) (g k) : (prU s g k).a = sAU s := if_pos (f_shellU s h).1
lemma pr_AU (s) (g : ℕ) (k) (d : Fin 3) : (prU s g k).A d = posU s g k d := by fin_cases d <;> simp [prU, prmU, mkG, pt, posU, trig_eq, part]
lemma dis_eqU (s t) (g k h j : ℕ) : ‖(prU s g k).A - (prU t h j).A‖^2 = disU s t g k h j := by simp [nsq, pr_AU, disU, sum_range_succ, sqr_eq]
lemma pc_eqU {s t} (hs : s < nSU) (ht : t < nSU) (g k h j : ℕ) (d) : ctr (prU s g k) (prU t h j) d = pcU s t g k h j d := by
  rw [ctr_ap, pr_aU hs, pr_aU ht, pr_AU, pr_AU]; /-> ⊢ (sAU s * posU s g k ↑d + sAU t * posU t h j ↑d) / (sAU s + sAU t) = pcU s t g k h j ↑d -/ rfl
lemma mat_eqU (w p a b) : matU w p a b = part p (cmatU w a b) := by
  rw [cmatU, chbU, ev_suml, part_sum]; refine scg fun i hi => ?_
  --> i : ℕ;  hi : i < noU a
  --> ⊢ cfU a i * ∑ j ∈ range (noU b), cfU b j * onesU w p (13 * labU a % 7) (labU b % 7) (soU a i) (soU b j) = part p (ev (↑(cfU a i) • shU (soU a i) (13 * labU a % 7)) fun p => ev (chiU b) fun q => ↑(o1 w p q))
  simp only [ev_smul, chiU, ev_suml, ev_sum, ev_mul, part_sum, part_mul, ev_sh2U, part_mulr, ← trig_eq]
  --> ⊢ … = ∑ x ∈ range (noU b), cfU b x * (cfU a i * ∑ x_1 ∈ range 7, ∑ x_2 ∈ range 7, trig p (13 * labU a % 7 * x_1 + labU b % 7 * x_2) * ∑ k ∈ range (sKU (soU a i)), sgn (k * sPU (soU a i)) * ∑ j ∈ range (sKU (soU b x)), sgn (j * sPU (soU b x)) * o1 w (prU (soU a i) (↑x_1) k) (prU (soU b x) (↑x_2) j))
  rw [mul_sum]; refine scg fun j hj => ?_; rw [mul_left_comm]
  --> j : ℕ;  hj : j < noU b
  --> ⊢ cfU b j * (cfU a i * …) = cfU b j * (cfU a i * ∑ x ∈ range 7, ∑ x_1 ∈ range 7, trig p (13 * labU a % 7 * x + labU b % 7 * x_1) * ∑ k ∈ range (sKU (soU a i)), sgn (k * sPU (soU a i)) * ∑ j_1 ∈ range (sKU (soU b j)), sgn (j_1 * sPU (soU b j)) * o1 w (prU (soU a i) (↑x) k) (prU (soU b j) (↑x_1) j_1))
  have hs := (so_okU hi).1; have ht := (so_okU hj).1
  --> hs : soU a i < nSU;  ht : soU b j < nSU
  simp only [onesU, onerU, onepU, o1, ovp, dis_eqU, pr_aU hs, pr_aU ht]
  simp only [nsq, PiLp.sub_apply, pc_eqU hs ht, sum3, sqr_eq]; rfl
def rgU (s t u v : ℕ) (g h f : ZMod 7) : ℝ := ∑ k ∈ range (sKU t), sgn (k * sPU t) * ∑ i ∈ range (sKU u), sgn (i * sPU u) * ∑ j ∈ range (sKU v), sgn (j * sPU v) *
  I4 preU kerU (prU s 0 0) (prU t g k) (prU u h i) (prU v f j)
lemma hc_eqU {q s t u v k l n m} (hs : s < nSU) (ht : t < nSU) (hu : u < nSU) (hv : v < nSU)
    (e : pUU (qPU q) (qUU q) = s ∧ pVU (qPU q) (qUU q) = t ∧ pUU (qPU q) (qVU q) = u ∧ pVU (qPU q) (qVU q) = v)
    (H : (k+(l+(n+m))) % 7 = 0 ∧ (sPU s + (sPU t + (sPU u + sPU v))) % 2 = 0) :
    (hcU q l n m : ℂ) = Q4 preU kerU (shU s k) (shU t l) (shU u n) (shU v m) := by
  have R (g h f : ℕ) : rawU q g h f = rgU s t u v g h f := by
    simp only [rawU, e, ringU, rgU, mul_sum]; sc; sc; sc
    --> x✝⁴ : x✝⁵ ∈ range (sKU t);  x✝² : x✝³ ∈ range (sKU u);  x✝ : x✝¹ ∈ range (sKU v)  ⊢ (long)
    rw [show (0 : ZMod 7) = (0:ℕ) from rfl]
    simp only [I4, ovp, dis_eqU, pr_aU hs, pr_aU ht, pr_aU hu, pr_aU hv]
    simp only [nsq, PiLp.sub_apply, pc_eqU hs ht, pc_eqU hu hv, sqr_eq, pwU, zero_mul, sgn_zero, Fin.val_zero, Fin.val_one, Fin.val_two]
    generalize kerU _ = K; generalize preU _ = P; /-> K P : ℝ  ⊢ P * (1 * sgn (x✝⁵ * sPU t) * hov 0 (sAU s) (sAU t) (disU s t 0 0 g x✝⁵) * (sgn (x✝³ * sPU u) * sgn (x✝¹ * sPU v) * hov 0 (sAU u) (sAU v) (disU u v h x✝³ f x✝¹) * K)) = sgn (x✝⁵ * sPU t) * (sgn (x✝³ * sPU u) * (sgn (x✝¹ * sPU v) * (hov 0 (sAU s) (sAU t) (disU s t 0 0 g x✝⁵) * hov 0 (sAU u) (sAU v) (disU u v h x✝³ f x✝¹) * (P * K)))) -/ ring
  have N (g h f) : rgU s t u v (-g) (-h) (-f) = rgU s t u v g h f := by
    obtain ⟨T, r⟩ := exM
    --> T : Iso;  r : IsM T
    have A (s g k) : prU s (-g) k = act T (prU s g k) := ((prm_eqvU s).2 T r ..).symm
    rw [rgU, ← neg_zero (G := ZMod 7)]; simp only [A, I4_act]; /-> ⊢ ∑ x ∈ range (sKU t), sgn (x * sPU t) * ∑ x_1 ∈ range (sKU u), sgn (x_1 * sPU u) * ∑ x_2 ∈ range (sKU v), sgn (x_2 * sPU v) * I4 preU kerU (prU s 0 0) (prU t g x) (prU u h x_1) (prU v f x_2) = rgU s t u v g h f -/ rfl
  have A (g h m : ℕ) : haU q g h m = cas (∑ f ∈ range 7, ez (m*f) * rgU s t u v g h f) := by
    rw [← hartley]; /-> ⊢ haU q g h m = ∑ g_1 ∈ range 7, (cs7 (m * g_1 % 7) * cas ↑(rgU s t u v ↑g ↑h ↑g_1) + sn7 (m * g_1 % 7) * cas ((starRingEnd ℂ) ↑(rgU s t u v ↑g ↑h ↑g_1))) -/ simp only [haU, R, neg6, N, ite_self, Complex.conj_ofReal, cas, Complex.ofReal_re, Complex.ofReal_im, add_zero, add_mul]
  have B (g n m : ℕ) : hbU q g n m = cas (∑ h ∈ range 7, ez (n*h) * ∑ f ∈ range 7, ez (m*f) * rgU s t u v g h f) := by
    rw [← hartley]; /-> ⊢ hbU q g n m = ∑ g_1 ∈ range 7, (cs7 (n * g_1 % 7) * cas (∑ f ∈ range 7, ez (↑m * ↑f) * ↑(rgU s t u v ↑g ↑g_1 ↑f)) + sn7 (n * g_1 % 7) * cas ((starRingEnd ℂ) (∑ f ∈ range 7, ez (↑m * ↑f) * ↑(rgU s t u v ↑g ↑g_1 ↑f)))) -/ simp only [hbU, A, neg6, neg_mul, ez_neg, map_sum, map_mul, Complex.conj_ofReal]
  have C : hcU q l n m = 7 * sKU s * cas (∑ g ∈ range 7, ez (l*g) * ∑ h ∈ range 7, ez (n*h) * ∑ f ∈ range 7, ez (m*f) * rgU s t u v g h f) := by
    rw [← hartley]; /-> ⊢ hcU q l n m = 7 * ↑(sKU s) * ∑ g ∈ range 7, (cs7 (l * g % 7) * cas (∑ h ∈ range 7, …) + sn7 (l * g % 7) * cas ((starRingEnd ℂ) (∑ h ∈ range 7, ez (↑n * ↑h) * ∑ f ∈ range 7, ez (↑m * ↑f) * ↑(rgU s t u v ↑g ↑h ↑f)))) -/ simp only [hcU, e, B, neg6, neg_mul, ez_neg, map_sum, map_mul, Complex.conj_ofReal]
  have cv := Q4_cov preU kerU (sh_symU ht l) (sh_symU hu n) (sh_symU hv m)
  --> cv : Cov (l + (n + m)) (sPU t + (sPU u + sPU v)) fun p => ev (shU t l) fun q => ev (shU u n) fun r => ev (shU v m) fun s => ↑(I4 preU kerU p q r s)
  have im : (Q4 preU kerU (shU s k) (shU t l) (shU u n) (shU v m)).im = 0 := (sh_symU hs k).real cv
  have E : Q4 preU kerU (shU s k) (shU t l) (shU u n) (shU v m) = (7 * sKU s : ℝ) * ∑ g ∈ range 7, ez (l*g) * ∑ h ∈ range 7, ez (n*h) * ∑ f ∈ range 7, ez (m*f) * rgU s t u v g h f := by
    refine (orb_cov (prm_eqvU s) cv H).trans (congrArg _ ?_)
    --> ⊢ (ev (shU t l) fun q => ev (shU u n) fun r => ev (shU v m) fun s_1 => ↑(I4 preU kerU (prmU s 0 (sZU s)) q r s_1)) = …
    rw [show prmU s 0 (sZU s) = prU s 0 0 by simp [prU]]
    --> ⊢ (ev (shU t l) fun q => ev (shU u n) fun r => ev (shU v m) fun s_1 => ↑(I4 preU kerU (prU s 0 0) q r s_1)) = …
    simp only [ev_shU, ev_sum, ev_mul, mul_sum (range 7)]
    rw [sum_comm_cycle]; sc; rw [sum_comm]; sc; sc; rw [← rgU]; /-> x✝⁴ : x✝⁵ ∈ range 7;  x✝² : x✝³ ∈ range 7;  x✝ : x✝¹ ∈ range 7  ⊢ ez (↑m * ↑x✝¹) * (ez (↑n * ↑x✝³) * (ez (↑l * ↑x✝⁵) * ↑(rgU s t u v ↑x✝⁵ ↑x✝³ ↑x✝¹))) = ez (↑l * ↑x✝⁵) * (ez (↑n * ↑x✝³) * (ez (↑m * ↑x✝¹) * ↑(rgU s t u v ↑x✝⁵ ↑x✝³ ↑x✝¹))) -/ ring
  rw [C]; rw [E] at im ⊢
  --> im : (↑(7 * ↑(sKU s)) * ∑ g ∈ range 7, ez (↑l * ↑g) * ∑ h ∈ range 7, ez (↑n * ↑h) * ∑ f ∈ range 7, ez (↑m * ↑f) * ↑(rgU s t u v ↑g ↑h ↑f)).im = 0
  --> ⊢ ↑(7 * ↑(sKU s) * cas (∑ g ∈ range 7, ez (↑l * ↑g) * ∑ h ∈ range 7, ez (↑n * ↑h) * ∑ f ∈ range 7, ez (↑m * ↑f) * ↑(rgU s t u v ↑g ↑h ↑f))) = ↑(7 * ↑(sKU s)) * ∑ g ∈ range 7, ez (↑l * ↑g) * ∑ h ∈ range 7, ez (↑n * ↑h) * ∑ f ∈ range 7, ez (↑m * ↑f) * ↑(rgU s t u v ↑g ↑h ↑f)
  apply Complex.ext
  --> ⊢ (↑…).re = (↑(7 * ↑(sKU s)) * …).re
  · simp only [Complex.ofReal_re, Complex.re_ofReal_mul, Complex.im_ofReal_mul, cas] at im ⊢; /-> im : 7 * ↑(sKU s) * (∑ g ∈ range 7, …).im = 0  ⊢ 7 * ↑(sKU s) * (….re + (∑ g ∈ range 7, …).im) = 7 * ↑(sKU s) * (∑ g ∈ range 7, ez (↑l * ↑g) * ∑ h ∈ range 7, ez (↑n * ↑h) * ∑ f ∈ range 7, ez (↑m * ↑f) * ↑(rgU s t u v ↑g ↑h ↑f)).re -/ linarith
  --> ⊢ (↑…).im = (↑(7 * ↑(sKU s)) * …).im
  · exact im.symm
lemma fs_eqU {p s t u v k l n m} (hs : s < nSU) (ht : t < nSU) (hu : u < nSU) (hv : v ≤ u) (p1 : (sPU s + sPU t) % 2 = p) (p2 : (sPU u + sPU v) % 2 = p)
    (H : (k+l+n+m) % 7 = 0) : (fsU p s t (pIdU u v) k l n m : ℂ) = Q4 preU kerU (shU s k) (shU t l) (shU u n) (shU v m) := by
  wlog h : t ≤ s generalizing s t k l
  --> this : ∀ {s t k l : ℕ}, s < nSU → t < nSU → (sPU s + sPU t) % 2 = p → (k + l + n + m) % 7 = 0 → t ≤ s → ↑(fsU p s t (pIdU u v) k l n m) = Q4 preU kerU (shU s k) (shU t l) (shU u n) (shU v m)
  --> h : ¬t ≤ s
  · rw [Q4_12, ← this ht hs (by omega) (by omega) (by omega), fsU, fsU, if_neg h, if_pos (by omega)]
  --> h : t ≤ s
  obtain ⟨a1, a2⟩ := f_pIdU s hs t (by omega); obtain ⟨b1, b2⟩ := f_pIdU u hu v (by omega)
  --> a1 : pIdU s t < nPU ((sPU s + sPU t) % 2)
  --> a2 : pUU ((sPU s + sPU t) % 2) (pIdU s t) = s ∧ pVU ((sPU s + sPU t) % 2) (pIdU s t) = t
  --> b1 : pIdU u v < nPU ((sPU u + sPU v) % 2)
  --> b2 : pUU ((sPU u + sPU v) % 2) (pIdU u v) = u ∧ pVU ((sPU u + sPU v) % 2) (pIdU u v) = v
  rw [p1] at a1 a2; rw [p2] at b1 b2
  --> a1 : pIdU s t < nPU p;  a2 : pUU p (pIdU s t) = s ∧ pVU p (pIdU s t) = t;  b1 : pIdU u v < nPU p
  --> b2 : pUU p (pIdU u v) = u ∧ pVU p (pIdU u v) = v
  rw [fsU, if_pos h, fqU]; split_ifs with c
  --> c : pIdU u v ≤ pIdU s t
  --> ⊢ ↑(hcU (qIdU p (pIdU s t) (pIdU u v)) l n m) = Q4 preU kerU (shU s k) (shU t l) (shU u n) (shU v m)
  · exact hc_eqU hs ht hu (by omega) (by simp only [f_qIdU p (by omega) _ a1 (pIdU u v) (by omega), a2, b2, and_self]) (by omega)
  --> c : ¬pIdU u v ≤ pIdU s t
  --> ⊢ ↑(hcU (qIdU p (pIdU u v) (pIdU s t)) m k l) = Q4 preU kerU (shU s k) (shU t l) (shU u n) (shU v m)
  · rw [Q4_sw]; /-> ⊢ ↑(hcU (qIdU p (pIdU u v) (pIdU s t)) m k l) = Q4 preU kerU (shU u n) (shU v m) (shU s k) (shU t l) -/ exact hc_eqU hu (by omega) hs ht (by simp only [f_qIdU p (by omega) _ b1 (pIdU s t) (by omega), a2, b2, and_self]) (by omega)
lemma tb_eqU {x u v n m} (hu : u < nSU) (hv : v ≤ u) (p : (sPU u + sPU v + labU (acAU x) + labU (acCU x)) % 2 = 0) (H : (labU (acAU x) + 6 * (labU (acCU x) + m)) % 7 = n) :
    (tbU (pIdU u v) m x : ℂ) = Q4 preU kerU (chbU (acAU x)) (chiU (acCU x)) (shU u n) (shU v m) := by
  simp only [tbU, H]; rw [chbU, Q4_lin]; push_cast; refine scg fun i hi => congrArg _ ?_
  --> i : ℕ;  hi : i < noU (acAU x)
  --> ⊢ ↑(taU (pIdU u v) n m (soU (acAU x) i) (acCU x)) = Q4 preU kerU (shU (soU (acAU x) i) (13 * labU (acAU x) % 7)) (chiU (acCU x)) (shU u n) (shU v m)
  obtain ⟨s1, s2⟩ := so_okU hi
  --> s1 : soU (acAU x) i < nSU;  s2 : sPU (soU (acAU x) i) = labU (acAU x) % 2
  have e : (sPU u + sPU v) % 2 = (sPU (soU (acAU x) i) + labU (acCU x)) % 2 := by omega
  simp only [taU]; rw [if_pos (e ▸ (f_pIdU u hu v (by omega)).1), Q4_12, chiU, Q4_lin]; push_cast; refine scg fun j hj => congrArg _ ?_
  --> j : ℕ;  hj : j < noU (acCU x)
  --> ⊢ ↑(fsU ((sPU (soU (acAU x) i) + labU (acCU x)) % 2) (soU (acAU x) i) (soU (acCU x) j) (pIdU u v) (6 * (labU (acCU x) + n + m) % 7) (labU (acCU x) % 7) n m) = Q4 preU kerU (shU (soU (acCU x) j) (labU (acCU x) % 7)) … (shU u n) (shU v m)
  obtain ⟨t1, t2⟩ := so_okU hj
  --> t1 : soU (acCU x) j < nSU;  t2 : sPU (soU (acCU x) j) = labU (acCU x) % 2
  rw [Q4_12, show 6 * (labU (acCU x) + n + m) % 7 = 13 * labU (acAU x) % 7 by clear * - H; omega]
  --> ⊢ ↑(fsU … (soU (acAU x) i) (soU (acCU x) j) (pIdU u v) (13 * labU (acAU x) % 7) (labU (acCU x) % 7) n m) = Q4 preU kerU … (shU (soU (acCU x) j) (labU (acCU x) % 7)) (shU u n) (shU v m)
  exact fs_eqU s1 t1 hu hv (by omega) e (by clear * - H; /-> ⊢ (13 * labU (acAU x) % 7 + labU (acCU x) % 7 + n + m) % 7 = 0 -/ omega)
lemma eri_eqU {a b c d} (ha : a < nMU) (hc : c < nMU) :
    Q4 preU kerU (chbU a) (chiU c) (chbU b) (chiU d) = (if bl (labU a) (labU b) = bl (labU c) (labU d) then eriU a b c d else 0 : ℝ) := by
  split_ifs with H; swap
  --> H : ¬bl (labU a) (labU b) = bl (labU c) (labU d)
  --> ⊢ Q4 preU kerU (chbU a) (chiU c) (chbU b) (chiU d) = ↑0
  · exact (chb_symU a).zero (Q4_cov _ _ (chi_symU c) (chb_symU b) (chi_symU d)) (by unfold bl at H; /-> H : ¬(labU a + labU b) % 14 = (labU c + labU d) % 14  ⊢ ¬((13 * labU a % 7 + (labU c % 7 + (13 * labU b % 7 + labU d % 7))) % 7 = 0 ∧ (labU a % 2 + (labU c % 2 + (labU b % 2 + labU d % 2))) % 2 = 0) -/ omega)
  --> H : bl (labU a) (labU b) = bl (labU c) (labU d)
  --> ⊢ Q4 preU kerU (chbU a) (chiU c) (chbU b) (chiU d) = ↑(eriU a b c d)
  have K {a b c d} (ha : a < nMU) (hc : c ≤ a) (H : bl (labU a) (labU b) = bl (labU c) (labU d)) : (coreU a b c d : ℂ) = Q4 preU kerU (chbU a) (chiU c) (chbU b) (chiU d) := by
    obtain ⟨e1, e2⟩ := f_acIdU a ha c (by omega)
    --> e1 : acAU (acIdU a c) = a;  e2 : acCU (acIdU a c) = c
    rw [coreU]; generalize acIdU a c = x at *; subst e1 e2; unfold bl at H
    --> H✝ : bl (labU a) (labU b✝) = bl (labU c) (labU d✝);  x : ℕ;  ha : acAU x < nMU;  hc : acCU x ≤ acAU x
    --> H : (labU (acAU x) + labU b) % 14 = (labU (acCU x) + labU d) % 14
    --> ⊢ ↑(∑ j ∈ range (noU b), cfU b j * tcU x d j) = Q4 preU kerU (chbU (acAU x)) (chiU (acCU x)) (chbU b) (chiU d)
    rw [Q4_sw, chbU, Q4_lin]; push_cast; refine scg fun j hj => congrArg _ ?_
    --> j : ℕ;  hj : j < noU b
    --> ⊢ ↑(tcU x d j) = Q4 preU kerU (shU (soU b j) (13 * labU b % 7)) (chiU d) (chbU (acAU x)) (chiU (acCU x))
    obtain ⟨s1, s2⟩ := so_okU hj
    --> s1 : soU b j < nSU;  s2 : sPU (soU b j) = labU b % 2
    simp only [tcU]
    rw [show (labU (acCU x) + labU d + 13 * labU (acAU x)) % 14 = labU b % 14 by omega, show labU b % 14 % 2 = labU b % 2 by omega, show 13 * (labU b % 14) % 7 = 13 * labU b % 7 by omega,
      ← noU, if_pos hj, ← soU, Q4_12, chiU, Q4_lin]
    --> ⊢ ↑(∑ i ∈ range (noU d), cfU d i * if soU d i ≤ soU b j then tbU (pIdU (soU b j) (soU d i)) (labU d % 7) x else tbU (pIdU (soU d i) (soU b j)) (13 * labU b % 7) x) = ∑ i ∈ range (noU d), ↑(cfU d i) * Q4 preU kerU (shU (soU d i) (labU d % 7)) (shU (soU b j) (13 * labU b % 7)) (chbU (acAU x)) (chiU (acCU x))
    push_cast; refine scg fun i hi => congrArg _ ?_
    --> i : ℕ;  hi : i < noU d  ⊢ ↑(if soU d i ≤ soU b j then … else …) = …
    obtain ⟨t1, t2⟩ := so_okU hi
    --> t1 : soU d i < nSU;  t2 : sPU (soU d i) = labU d % 2
    rw [Q4_sw]; split_ifs with h
    --> h : soU d i ≤ soU b j
    --> ⊢ ↑(tbU (pIdU (soU b j) (soU d i)) (labU d % 7) x) = Q4 preU kerU (chbU (acAU x)) (chiU (acCU x)) (shU (soU d i) (labU d % 7)) (shU (soU b j) (13 * labU b % 7))
    · rw [Q4_34]; /-> ⊢ … = Q4 preU kerU (chbU (acAU x)) (chiU (acCU x)) (shU (soU b j) (13 * labU b % 7)) (shU (soU d i) (labU d % 7)) -/ exact tb_eqU s1 h (by omega) (by clear * - H; /-> ⊢ (labU (acAU x) + 6 * (labU (acCU x) + labU d % 7)) % 7 = 13 * labU b % 7 -/ omega)
    --> h : ¬soU d i ≤ soU b j
    --> ⊢ ↑(tbU (pIdU (soU d i) (soU b j)) (13 * labU b % 7) x) = Q4 preU kerU (chbU (acAU x)) (chiU (acCU x)) (shU (soU d i) (labU d % 7)) (shU (soU b j) (13 * labU b % 7))
    · exact tb_eqU t1 (by omega) (by omega) (by clear * - H; /-> ⊢ (labU (acAU x) + 6 * (labU (acCU x) + 13 * labU b % 7)) % 7 = labU d % 7 -/ omega)
  rw [eriU]; split_ifs with h
  --> h : c ≤ a  ⊢ Q4 preU kerU (chbU a) (chiU c) (chbU b) (chiU d) = ↑(coreU a b c d)
  · exact (K ha h H).symm
  --> h : ¬c ≤ a  ⊢ Q4 preU kerU (chbU a) (chiU c) (chbU b) (chiU d) = ↑(coreU c d a b)
  have B (a f) : conj (ev (chbU a) f) = ev (chiU a) fun x => conj (f x) := by
    rw [← Complex.conj_conj (ev (chiU a) _), chi_barU]; /-> ⊢ (starRingEnd ℂ) (ev (chbU a) f) = (starRingEnd ℂ) (ev (chbU a) fun x => (starRingEnd ℂ) ((starRingEnd ℂ) (f x))) -/ simp
  rw [← Complex.conj_ofReal, K hc (by omega) H.symm, Q4_12, Q4_34]; /-> ⊢ Q4 preU kerU (chiU c) (chbU a) (chiU d) (chbU b) = (starRingEnd ℂ) (Q4 preU kerU (chbU c) (chiU a) (chbU d) (chiU b)) -/ simp only [Q4, B, chi_barU _ _, Complex.conj_ofReal]
lemma eri_commU {a b c d} (ha : a < nMU) (hc : c < nMU) (H : bl (labU a) (labU b) = bl (labU c) (labU d)) : eriU a b c d = eriU c d a b := by
  have x := eri_eqU (b := b) (d := d) ha hc; have y := eri_eqU (b := d) (d := b) hc ha
  --> x : Q4 preU kerU (chbU a) (chiU c) (chbU b) (chiU d) = ↑(if bl (labU a) (labU b) = bl (labU c) (labU d) then eriU a b c d else 0)
  --> y : Q4 preU kerU (chbU c) (chiU a) (chbU d) (chiU b) = ↑(if bl (labU c) (labU d) = bl (labU a) (labU b) then eriU c d a b else 0)
  rw [if_pos H] at x; rw [if_pos H.symm] at y
  --> x : Q4 preU kerU (chbU a) (chiU c) (chbU b) (chiU d) = ↑(eriU a b c d)
  --> y : Q4 preU kerU (chbU c) (chiU a) (chbU d) (chiU b) = ↑(eriU c d a b)
  have B (a f) : conj (ev (chbU a) f) = ev (chiU a) fun x => conj (f x) := by
    rw [← Complex.conj_conj (ev (chiU a) _), chi_barU]; simp
  apply Complex.ofReal_injective
  --> ⊢ ↑(eriU a b c d) = ↑(eriU c d a b)
  rw [← x, ← Complex.conj_ofReal, ← y, Q4_12, Q4_34]; simp only [Q4, B, chi_barU _ _, Complex.conj_ofReal]
end
def prmL (s : ℕ) (g : ZMod 7) (z : ℝ) : G1 := mkG (sAL s) (pt (sRL s) z g)
def prL (s : ℕ) (g : ZMod 7) (k : ℕ) : G1 := prmL s g (sZL s * sgn k)
def shL (s m : ℕ) : G1 →₀ ℂ := orb (sKL s) (sZL s) m (sPL s) (prmL s)
def chiL (a : ℕ) : G1 →₀ ℂ := ∑ i ∈ range (noL a), (cfL a i : ℂ) • shL (soL a i) (labL a % 7)
def chbL (a : ℕ) : G1 →₀ ℂ := ∑ i ∈ range (noL a), (cfL a i : ℂ) • shL (soL a i) (13 * labL a % 7)
def cmatL (w a b : ℕ) : ℂ := ev (chbL a) fun p => ev (chiL b) fun q => o1 w p q
lemma prm_eqvL (s) : Eqv (prmL s) := ⟨fun T h j r g z => congrArg (mkG _) (r ..), fun T r g z => congrArg (mkG _) (r ..)⟩
lemma ev_shL (s m) (F : G1 → ℝ) : ev (shL s m) (fun p => F p) = ∑ g ∈ range 7, ez (m * g) * (∑ k ∈ range (sKL s), sgn (k * sPL s) * F (prL s g k) : ℝ) := by
  rw [shL, ev_orb, sum7]; push_cast; /-> ⊢ ∑ g ∈ range 7, ez (↑m * ↑g) * ∑ k ∈ range (sKL s), ↑(sgn (k * sPL s)) * ↑(F (prmL s (↑g) (sZL s * sgn k))) = ∑ x ∈ range 7, ez (↑m * ↑x) * ∑ x_1 ∈ range (sKL s), ↑(sgn (x_1 * sPL s)) * ↑(F (prL s (↑x) x_1)) -/ rfl
lemma ev_sh2L (s m t n) (F : G1 → G1 → ℝ) : ev (shL s m) (fun p => ev (shL t n) fun q => F p q) = ∑ g ∈ range 7, ∑ h ∈ range 7, ez (m * g + n * h : ℕ) *
    (∑ k ∈ range (sKL s), sgn (k * sPL s) * ∑ j ∈ range (sKL t), sgn (j * sPL t) * F (prL s g k) (prL t h j) : ℝ) := by
  simp only [ev_shL, ev_sum, ev_mul, mul_sum (range 7)]; rw [sum_comm]; sc; sc; simp only [Nat.cast_add, Nat.cast_mul, ez_add]; /-> x✝² : x✝³ ∈ range 7;  x✝ : x✝¹ ∈ range 7  ⊢ ez (↑n * ↑x✝¹) * (ez (↑m * ↑x✝³) * ↑(∑ k ∈ range (sKL s), sgn (k * sPL s) * ∑ k_1 ∈ range (sKL t), sgn (k_1 * sPL t) * F (prL s (↑x✝³) k) (prL t (↑x✝¹) k_1))) = ez (↑m * ↑x✝³) * ez (↑n * ↑x✝¹) * ↑(∑ k ∈ range (sKL s), sgn (k * sPL s) * ∑ k_1 ∈ range (sKL t), sgn (k_1 * sPL t) * F (prL s (↑x✝³) k) (prL t (↑x✝¹) k_1)) -/ ring
lemma chi_barL (a) : Bar (chiL a) (chbL a) := fun f => by
  --> ⊢ (starRingEnd ℂ) (ev (chiL a) f) = ev (chbL a) fun x => (starRingEnd ℂ) (f x)
  simp only [chiL, chbL, ev_suml, ev_smul, map_sum, map_mul, Complex.conj_ofReal]; sc; congr 1; /-> x✝ : x✝¹ ∈ range (noL a)  ⊢ (starRingEnd ℂ) (ev (shL (soL a x✝¹) (labL a % 7)) f) = ev (shL (soL a x✝¹) (13 * labL a % 7)) fun x => (starRingEnd ℂ) (f x) -/ exact orb_bar (by omega) f
section
variable [HF]
lemma sh_symL {s} (h : s < nSL) (m) : SymF m (sPL s) (shL s m) := orb_sym (prm_eqvL s) (f_shellL s h).2.2
lemma so_okL {a i} (h : i < noL a) : soL a i < nSL ∧ sPL (soL a i) = labL a % 2 := f_sIdL _ (by omega) i h
lemma chi_symL (a) : SymF (labL a % 7) (labL a % 2) (chiL a) := SymF.comb _ fun i h => (so_okL h).2 ▸ sh_symL (so_okL h).1 _
lemma chb_symL (a) : SymF (13 * labL a % 7) (labL a % 2) (chbL a) := SymF.comb _ fun i h => (so_okL h).2 ▸ sh_symL (so_okL h).1 _
lemma pr_aL {s} (h : s < nSL) (g k) : (prL s g k).a = sAL s := if_pos (f_shellL s h).1
lemma pr_AL (s) (g : ℕ) (k) (d : Fin 3) : (prL s g k).A d = posL s g k d := by fin_cases d <;> simp [prL, prmL, mkG, pt, posL, trig_eq, part]
lemma dis_eqL (s t) (g k h j : ℕ) : ‖(prL s g k).A - (prL t h j).A‖^2 = disL s t g k h j := by simp [nsq, pr_AL, disL, sum_range_succ, sqr_eq]
lemma pc_eqL {s t} (hs : s < nSL) (ht : t < nSL) (g k h j : ℕ) (d) : ctr (prL s g k) (prL t h j) d = pcL s t g k h j d := by
  rw [ctr_ap, pr_aL hs, pr_aL ht, pr_AL, pr_AL]; /-> ⊢ (sAL s * posL s g k ↑d + sAL t * posL t h j ↑d) / (sAL s + sAL t) = pcL s t g k h j ↑d -/ rfl
lemma mat_eqL (w p a b) : matL w p a b = part p (cmatL w a b) := by
  rw [cmatL, chbL, ev_suml, part_sum]; refine scg fun i hi => ?_
  --> i : ℕ;  hi : i < noL a
  --> ⊢ cfL a i * ∑ j ∈ range (noL b), cfL b j * onesL w p (13 * labL a % 7) (labL b % 7) (soL a i) (soL b j) = part p (ev (↑(cfL a i) • shL (soL a i) (13 * labL a % 7)) fun p => ev (chiL b) fun q => ↑(o1 w p q))
  simp only [ev_smul, chiL, ev_suml, ev_sum, ev_mul, part_sum, part_mul, ev_sh2L, part_mulr, ← trig_eq]
  --> ⊢ … = ∑ x ∈ range (noL b), cfL b x * (cfL a i * ∑ x_1 ∈ range 7, ∑ x_2 ∈ range 7, trig p (13 * labL a % 7 * x_1 + labL b % 7 * x_2) * ∑ k ∈ range (sKL (soL a i)), sgn (k * sPL (soL a i)) * ∑ j ∈ range (sKL (soL b x)), sgn (j * sPL (soL b x)) * o1 w (prL (soL a i) (↑x_1) k) (prL (soL b x) (↑x_2) j))
  rw [mul_sum]; refine scg fun j hj => ?_; rw [mul_left_comm]
  --> j : ℕ;  hj : j < noL b
  --> ⊢ cfL b j * (cfL a i * …) = cfL b j * (cfL a i * ∑ x ∈ range 7, ∑ x_1 ∈ range 7, trig p (13 * labL a % 7 * x + labL b % 7 * x_1) * ∑ k ∈ range (sKL (soL a i)), sgn (k * sPL (soL a i)) * ∑ j_1 ∈ range (sKL (soL b j)), sgn (j_1 * sPL (soL b j)) * o1 w (prL (soL a i) (↑x) k) (prL (soL b j) (↑x_1) j_1))
  have hs := (so_okL hi).1; have ht := (so_okL hj).1
  --> hs : soL a i < nSL;  ht : soL b j < nSL
  simp only [onesL, onerL, onepL, o1, ovp, dis_eqL, pr_aL hs, pr_aL ht]
  simp only [nsq, PiLp.sub_apply, pc_eqL hs ht, sum3, sqr_eq]; rfl
def rgL (s t u v : ℕ) (g h f : ZMod 7) : ℝ := ∑ k ∈ range (sKL t), sgn (k * sPL t) * ∑ i ∈ range (sKL u), sgn (i * sPL u) * ∑ j ∈ range (sKL v), sgn (j * sPL v) *
  I4 preL kerL (prL s 0 0) (prL t g k) (prL u h i) (prL v f j)
lemma hc_eqL {q s t u v k l n m} (hs : s < nSL) (ht : t < nSL) (hu : u < nSL) (hv : v < nSL)
    (e : pUL (qPL q) (qUL q) = s ∧ pVL (qPL q) (qUL q) = t ∧ pUL (qPL q) (qVL q) = u ∧ pVL (qPL q) (qVL q) = v)
    (H : (k+(l+(n+m))) % 7 = 0 ∧ (sPL s + (sPL t + (sPL u + sPL v))) % 2 = 0) :
    (hcL q l n m : ℂ) = Q4 preL kerL (shL s k) (shL t l) (shL u n) (shL v m) := by
  have R (g h f : ℕ) : rawL q g h f = rgL s t u v g h f := by
    simp only [rawL, e, ringL, rgL, mul_sum]; sc; sc; sc
    --> x✝⁴ : x✝⁵ ∈ range (sKL t);  x✝² : x✝³ ∈ range (sKL u);  x✝ : x✝¹ ∈ range (sKL v)  ⊢ (long)
    rw [show (0 : ZMod 7) = (0:ℕ) from rfl]
    simp only [I4, ovp, dis_eqL, pr_aL hs, pr_aL ht, pr_aL hu, pr_aL hv]
    simp only [nsq, PiLp.sub_apply, pc_eqL hs ht, pc_eqL hu hv, sqr_eq, pwL, zero_mul, sgn_zero, Fin.val_zero, Fin.val_one, Fin.val_two]
    generalize kerL _ = K; generalize preL _ = P; /-> K P : ℝ  ⊢ P * (1 * sgn (x✝⁵ * sPL t) * hov 0 (sAL s) (sAL t) (disL s t 0 0 g x✝⁵) * (sgn (x✝³ * sPL u) * sgn (x✝¹ * sPL v) * hov 0 (sAL u) (sAL v) (disL u v h x✝³ f x✝¹) * K)) = sgn (x✝⁵ * sPL t) * (sgn (x✝³ * sPL u) * (sgn (x✝¹ * sPL v) * (hov 0 (sAL s) (sAL t) (disL s t 0 0 g x✝⁵) * hov 0 (sAL u) (sAL v) (disL u v h x✝³ f x✝¹) * (P * K)))) -/ ring
  have N (g h f) : rgL s t u v (-g) (-h) (-f) = rgL s t u v g h f := by
    obtain ⟨T, r⟩ := exM
    --> T : Iso;  r : IsM T
    have A (s g k) : prL s (-g) k = act T (prL s g k) := ((prm_eqvL s).2 T r ..).symm
    rw [rgL, ← neg_zero (G := ZMod 7)]; simp only [A, I4_act]; /-> ⊢ ∑ x ∈ range (sKL t), sgn (x * sPL t) * ∑ x_1 ∈ range (sKL u), sgn (x_1 * sPL u) * ∑ x_2 ∈ range (sKL v), sgn (x_2 * sPL v) * I4 preL kerL (prL s 0 0) (prL t g x) (prL u h x_1) (prL v f x_2) = rgL s t u v g h f -/ rfl
  have A (g h m : ℕ) : haL q g h m = cas (∑ f ∈ range 7, ez (m*f) * rgL s t u v g h f) := by
    rw [← hartley]; /-> ⊢ haL q g h m = ∑ g_1 ∈ range 7, (cs7 (m * g_1 % 7) * cas ↑(rgL s t u v ↑g ↑h ↑g_1) + sn7 (m * g_1 % 7) * cas ((starRingEnd ℂ) ↑(rgL s t u v ↑g ↑h ↑g_1))) -/ simp only [haL, R, neg6, N, ite_self, Complex.conj_ofReal, cas, Complex.ofReal_re, Complex.ofReal_im, add_zero, add_mul]
  have B (g n m : ℕ) : hbL q g n m = cas (∑ h ∈ range 7, ez (n*h) * ∑ f ∈ range 7, ez (m*f) * rgL s t u v g h f) := by
    rw [← hartley]; /-> ⊢ hbL q g n m = ∑ g_1 ∈ range 7, (cs7 (n * g_1 % 7) * cas (∑ f ∈ range 7, ez (↑m * ↑f) * ↑(rgL s t u v ↑g ↑g_1 ↑f)) + sn7 (n * g_1 % 7) * cas ((starRingEnd ℂ) (∑ f ∈ range 7, ez (↑m * ↑f) * ↑(rgL s t u v ↑g ↑g_1 ↑f)))) -/ simp only [hbL, A, neg6, neg_mul, ez_neg, map_sum, map_mul, Complex.conj_ofReal]
  have C : hcL q l n m = 7 * sKL s * cas (∑ g ∈ range 7, ez (l*g) * ∑ h ∈ range 7, ez (n*h) * ∑ f ∈ range 7, ez (m*f) * rgL s t u v g h f) := by
    rw [← hartley]; /-> ⊢ hcL q l n m = 7 * ↑(sKL s) * ∑ g ∈ range 7, (cs7 (l * g % 7) * cas (∑ h ∈ range 7, …) + sn7 (l * g % 7) * cas ((starRingEnd ℂ) (∑ h ∈ range 7, ez (↑n * ↑h) * ∑ f ∈ range 7, ez (↑m * ↑f) * ↑(rgL s t u v ↑g ↑h ↑f)))) -/ simp only [hcL, e, B, neg6, neg_mul, ez_neg, map_sum, map_mul, Complex.conj_ofReal]
  have cv := Q4_cov preL kerL (sh_symL ht l) (sh_symL hu n) (sh_symL hv m)
  --> cv : Cov (l + (n + m)) (sPL t + (sPL u + sPL v)) fun p => ev (shL t l) fun q => ev (shL u n) fun r => ev (shL v m) fun s => ↑(I4 preL kerL p q r s)
  have im : (Q4 preL kerL (shL s k) (shL t l) (shL u n) (shL v m)).im = 0 := (sh_symL hs k).real cv
  have E : Q4 preL kerL (shL s k) (shL t l) (shL u n) (shL v m) = (7 * sKL s : ℝ) * ∑ g ∈ range 7, ez (l*g) * ∑ h ∈ range 7, ez (n*h) * ∑ f ∈ range 7, ez (m*f) * rgL s t u v g h f := by
    refine (orb_cov (prm_eqvL s) cv H).trans (congrArg _ ?_)
    --> ⊢ (ev (shL t l) fun q => ev (shL u n) fun r => ev (shL v m) fun s_1 => ↑(I4 preL kerL (prmL s 0 (sZL s)) q r s_1)) = …
    rw [show prmL s 0 (sZL s) = prL s 0 0 by simp [prL]]
    --> ⊢ (ev (shL t l) fun q => ev (shL u n) fun r => ev (shL v m) fun s_1 => ↑(I4 preL kerL (prL s 0 0) q r s_1)) = …
    simp only [ev_shL, ev_sum, ev_mul, mul_sum (range 7)]
    rw [sum_comm_cycle]; sc; rw [sum_comm]; sc; sc; rw [← rgL]; /-> x✝⁴ : x✝⁵ ∈ range 7;  x✝² : x✝³ ∈ range 7;  x✝ : x✝¹ ∈ range 7  ⊢ ez (↑m * ↑x✝¹) * (ez (↑n * ↑x✝³) * (ez (↑l * ↑x✝⁵) * ↑(rgL s t u v ↑x✝⁵ ↑x✝³ ↑x✝¹))) = ez (↑l * ↑x✝⁵) * (ez (↑n * ↑x✝³) * (ez (↑m * ↑x✝¹) * ↑(rgL s t u v ↑x✝⁵ ↑x✝³ ↑x✝¹))) -/ ring
  rw [C]; rw [E] at im ⊢
  --> im : (↑(7 * ↑(sKL s)) * ∑ g ∈ range 7, ez (↑l * ↑g) * ∑ h ∈ range 7, ez (↑n * ↑h) * ∑ f ∈ range 7, ez (↑m * ↑f) * ↑(rgL s t u v ↑g ↑h ↑f)).im = 0
  --> ⊢ ↑(7 * ↑(sKL s) * cas (∑ g ∈ range 7, ez (↑l * ↑g) * ∑ h ∈ range 7, ez (↑n * ↑h) * ∑ f ∈ range 7, ez (↑m * ↑f) * ↑(rgL s t u v ↑g ↑h ↑f))) = ↑(7 * ↑(sKL s)) * ∑ g ∈ range 7, ez (↑l * ↑g) * ∑ h ∈ range 7, ez (↑n * ↑h) * ∑ f ∈ range 7, ez (↑m * ↑f) * ↑(rgL s t u v ↑g ↑h ↑f)
  apply Complex.ext
  --> ⊢ (↑…).re = (↑(7 * ↑(sKL s)) * …).re
  · simp only [Complex.ofReal_re, Complex.re_ofReal_mul, Complex.im_ofReal_mul, cas] at im ⊢; /-> im : 7 * ↑(sKL s) * (∑ g ∈ range 7, …).im = 0  ⊢ 7 * ↑(sKL s) * (….re + (∑ g ∈ range 7, …).im) = 7 * ↑(sKL s) * (∑ g ∈ range 7, ez (↑l * ↑g) * ∑ h ∈ range 7, ez (↑n * ↑h) * ∑ f ∈ range 7, ez (↑m * ↑f) * ↑(rgL s t u v ↑g ↑h ↑f)).re -/ linarith
  --> ⊢ (↑…).im = (↑(7 * ↑(sKL s)) * …).im
  · exact im.symm
lemma fs_eqL {p s t u v k l n m} (hs : s < nSL) (ht : t < nSL) (hu : u < nSL) (hv : v ≤ u) (p1 : (sPL s + sPL t) % 2 = p) (p2 : (sPL u + sPL v) % 2 = p)
    (H : (k+l+n+m) % 7 = 0) : (fsL p s t (pIdL u v) k l n m : ℂ) = Q4 preL kerL (shL s k) (shL t l) (shL u n) (shL v m) := by
  wlog h : t ≤ s generalizing s t k l
  --> this : ∀ {s t k l : ℕ}, s < nSL → t < nSL → (sPL s + sPL t) % 2 = p → (k + l + n + m) % 7 = 0 → t ≤ s → ↑(fsL p s t (pIdL u v) k l n m) = Q4 preL kerL (shL s k) (shL t l) (shL u n) (shL v m)
  --> h : ¬t ≤ s
  · rw [Q4_12, ← this ht hs (by omega) (by omega) (by omega), fsL, fsL, if_neg h, if_pos (by omega)]
  --> h : t ≤ s
  obtain ⟨a1, a2⟩ := f_pIdL s hs t (by omega); obtain ⟨b1, b2⟩ := f_pIdL u hu v (by omega)
  --> a1 : pIdL s t < nPL ((sPL s + sPL t) % 2)
  --> a2 : pUL ((sPL s + sPL t) % 2) (pIdL s t) = s ∧ pVL ((sPL s + sPL t) % 2) (pIdL s t) = t
  --> b1 : pIdL u v < nPL ((sPL u + sPL v) % 2)
  --> b2 : pUL ((sPL u + sPL v) % 2) (pIdL u v) = u ∧ pVL ((sPL u + sPL v) % 2) (pIdL u v) = v
  rw [p1] at a1 a2; rw [p2] at b1 b2
  --> a1 : pIdL s t < nPL p;  a2 : pUL p (pIdL s t) = s ∧ pVL p (pIdL s t) = t;  b1 : pIdL u v < nPL p
  --> b2 : pUL p (pIdL u v) = u ∧ pVL p (pIdL u v) = v
  rw [fsL, if_pos h, fqL]; split_ifs with c
  --> c : pIdL u v ≤ pIdL s t
  --> ⊢ ↑(hcL (qIdL p (pIdL s t) (pIdL u v)) l n m) = Q4 preL kerL (shL s k) (shL t l) (shL u n) (shL v m)
  · exact hc_eqL hs ht hu (by omega) (by simp only [f_qIdL p (by omega) _ a1 (pIdL u v) (by omega), a2, b2, and_self]) (by omega)
  --> c : ¬pIdL u v ≤ pIdL s t
  --> ⊢ ↑(hcL (qIdL p (pIdL u v) (pIdL s t)) m k l) = Q4 preL kerL (shL s k) (shL t l) (shL u n) (shL v m)
  · rw [Q4_sw]; /-> ⊢ ↑(hcL (qIdL p (pIdL u v) (pIdL s t)) m k l) = Q4 preL kerL (shL u n) (shL v m) (shL s k) (shL t l) -/ exact hc_eqL hu (by omega) hs ht (by simp only [f_qIdL p (by omega) _ b1 (pIdL s t) (by omega), a2, b2, and_self]) (by omega)
lemma tb_eqL {x u v n m} (hu : u < nSL) (hv : v ≤ u) (p : (sPL u + sPL v + labL (acAL x) + labL (acCL x)) % 2 = 0) (H : (labL (acAL x) + 6 * (labL (acCL x) + m)) % 7 = n) :
    (tbL (pIdL u v) m x : ℂ) = Q4 preL kerL (chbL (acAL x)) (chiL (acCL x)) (shL u n) (shL v m) := by
  simp only [tbL, H]; rw [chbL, Q4_lin]; push_cast; refine scg fun i hi => congrArg _ ?_
  --> i : ℕ;  hi : i < noL (acAL x)
  --> ⊢ ↑(taL (pIdL u v) n m (soL (acAL x) i) (acCL x)) = Q4 preL kerL (shL (soL (acAL x) i) (13 * labL (acAL x) % 7)) (chiL (acCL x)) (shL u n) (shL v m)
  obtain ⟨s1, s2⟩ := so_okL hi
  --> s1 : soL (acAL x) i < nSL;  s2 : sPL (soL (acAL x) i) = labL (acAL x) % 2
  have e : (sPL u + sPL v) % 2 = (sPL (soL (acAL x) i) + labL (acCL x)) % 2 := by omega
  simp only [taL]; rw [if_pos (e ▸ (f_pIdL u hu v (by omega)).1), Q4_12, chiL, Q4_lin]; push_cast; refine scg fun j hj => congrArg _ ?_
  --> j : ℕ;  hj : j < noL (acCL x)
  --> ⊢ ↑(fsL ((sPL (soL (acAL x) i) + labL (acCL x)) % 2) (soL (acAL x) i) (soL (acCL x) j) (pIdL u v) (6 * (labL (acCL x) + n + m) % 7) (labL (acCL x) % 7) n m) = Q4 preL kerL (shL (soL (acCL x) j) (labL (acCL x) % 7)) … (shL u n) (shL v m)
  obtain ⟨t1, t2⟩ := so_okL hj
  --> t1 : soL (acCL x) j < nSL;  t2 : sPL (soL (acCL x) j) = labL (acCL x) % 2
  rw [Q4_12, show 6 * (labL (acCL x) + n + m) % 7 = 13 * labL (acAL x) % 7 by clear * - H; omega]
  --> ⊢ ↑(fsL … (soL (acAL x) i) (soL (acCL x) j) (pIdL u v) (13 * labL (acAL x) % 7) (labL (acCL x) % 7) n m) = Q4 preL kerL … (shL (soL (acCL x) j) (labL (acCL x) % 7)) (shL u n) (shL v m)
  exact fs_eqL s1 t1 hu hv (by omega) e (by clear * - H; /-> ⊢ (13 * labL (acAL x) % 7 + labL (acCL x) % 7 + n + m) % 7 = 0 -/ omega)
lemma eri_eqL {a b c d} (ha : a < nML) (hc : c < nML) :
    Q4 preL kerL (chbL a) (chiL c) (chbL b) (chiL d) = (if bl (labL a) (labL b) = bl (labL c) (labL d) then eriL a b c d else 0 : ℝ) := by
  split_ifs with H; swap
  --> H : ¬bl (labL a) (labL b) = bl (labL c) (labL d)
  --> ⊢ Q4 preL kerL (chbL a) (chiL c) (chbL b) (chiL d) = ↑0
  · exact (chb_symL a).zero (Q4_cov _ _ (chi_symL c) (chb_symL b) (chi_symL d)) (by unfold bl at H; /-> H : ¬(labL a + labL b) % 14 = (labL c + labL d) % 14  ⊢ ¬((13 * labL a % 7 + (labL c % 7 + (13 * labL b % 7 + labL d % 7))) % 7 = 0 ∧ (labL a % 2 + (labL c % 2 + (labL b % 2 + labL d % 2))) % 2 = 0) -/ omega)
  --> H : bl (labL a) (labL b) = bl (labL c) (labL d)
  --> ⊢ Q4 preL kerL (chbL a) (chiL c) (chbL b) (chiL d) = ↑(eriL a b c d)
  have K {a b c d} (ha : a < nML) (hc : c ≤ a) (H : bl (labL a) (labL b) = bl (labL c) (labL d)) : (coreL a b c d : ℂ) = Q4 preL kerL (chbL a) (chiL c) (chbL b) (chiL d) := by
    obtain ⟨e1, e2⟩ := f_acIdL a ha c (by omega)
    --> e1 : acAL (acIdL a c) = a;  e2 : acCL (acIdL a c) = c
    rw [coreL]; generalize acIdL a c = x at *; subst e1 e2; unfold bl at H
    --> H✝ : bl (labL a) (labL b✝) = bl (labL c) (labL d✝);  x : ℕ;  ha : acAL x < nML;  hc : acCL x ≤ acAL x
    --> H : (labL (acAL x) + labL b) % 14 = (labL (acCL x) + labL d) % 14
    --> ⊢ ↑(∑ j ∈ range (noL b), cfL b j * tcL x d j) = Q4 preL kerL (chbL (acAL x)) (chiL (acCL x)) (chbL b) (chiL d)
    rw [Q4_sw, chbL, Q4_lin]; push_cast; refine scg fun j hj => congrArg _ ?_
    --> j : ℕ;  hj : j < noL b
    --> ⊢ ↑(tcL x d j) = Q4 preL kerL (shL (soL b j) (13 * labL b % 7)) (chiL d) (chbL (acAL x)) (chiL (acCL x))
    obtain ⟨s1, s2⟩ := so_okL hj
    --> s1 : soL b j < nSL;  s2 : sPL (soL b j) = labL b % 2
    simp only [tcL]
    rw [show (labL (acCL x) + labL d + 13 * labL (acAL x)) % 14 = labL b % 14 by omega, show labL b % 14 % 2 = labL b % 2 by omega, show 13 * (labL b % 14) % 7 = 13 * labL b % 7 by omega,
      ← noL, if_pos hj, ← soL, Q4_12, chiL, Q4_lin]
    --> ⊢ ↑(∑ i ∈ range (noL d), cfL d i * if soL d i ≤ soL b j then tbL (pIdL (soL b j) (soL d i)) (labL d % 7) x else tbL (pIdL (soL d i) (soL b j)) (13 * labL b % 7) x) = ∑ i ∈ range (noL d), ↑(cfL d i) * Q4 preL kerL (shL (soL d i) (labL d % 7)) (shL (soL b j) (13 * labL b % 7)) (chbL (acAL x)) (chiL (acCL x))
    push_cast; refine scg fun i hi => congrArg _ ?_
    --> i : ℕ;  hi : i < noL d  ⊢ ↑(if soL d i ≤ soL b j then … else …) = …
    obtain ⟨t1, t2⟩ := so_okL hi
    --> t1 : soL d i < nSL;  t2 : sPL (soL d i) = labL d % 2
    rw [Q4_sw]; split_ifs with h
    --> h : soL d i ≤ soL b j
    --> ⊢ ↑(tbL (pIdL (soL b j) (soL d i)) (labL d % 7) x) = Q4 preL kerL (chbL (acAL x)) (chiL (acCL x)) (shL (soL d i) (labL d % 7)) (shL (soL b j) (13 * labL b % 7))
    · rw [Q4_34]; /-> ⊢ … = Q4 preL kerL (chbL (acAL x)) (chiL (acCL x)) (shL (soL b j) (13 * labL b % 7)) (shL (soL d i) (labL d % 7)) -/ exact tb_eqL s1 h (by omega) (by clear * - H; /-> ⊢ (labL (acAL x) + 6 * (labL (acCL x) + labL d % 7)) % 7 = 13 * labL b % 7 -/ omega)
    --> h : ¬soL d i ≤ soL b j
    --> ⊢ ↑(tbL (pIdL (soL d i) (soL b j)) (13 * labL b % 7) x) = Q4 preL kerL (chbL (acAL x)) (chiL (acCL x)) (shL (soL d i) (labL d % 7)) (shL (soL b j) (13 * labL b % 7))
    · exact tb_eqL t1 (by omega) (by omega) (by clear * - H; /-> ⊢ (labL (acAL x) + 6 * (labL (acCL x) + 13 * labL b % 7)) % 7 = labL d % 7 -/ omega)
  rw [eriL]; split_ifs with h
  --> h : c ≤ a  ⊢ Q4 preL kerL (chbL a) (chiL c) (chbL b) (chiL d) = ↑(coreL a b c d)
  · exact (K ha h H).symm
  --> h : ¬c ≤ a  ⊢ Q4 preL kerL (chbL a) (chiL c) (chbL b) (chiL d) = ↑(coreL c d a b)
  have B (a f) : conj (ev (chbL a) f) = ev (chiL a) fun x => conj (f x) := by
    rw [← Complex.conj_conj (ev (chiL a) _), chi_barL]; /-> ⊢ (starRingEnd ℂ) (ev (chbL a) f) = (starRingEnd ℂ) (ev (chbL a) fun x => (starRingEnd ℂ) ((starRingEnd ℂ) (f x))) -/ simp
  rw [← Complex.conj_ofReal, K hc (by omega) H.symm, Q4_12, Q4_34]; /-> ⊢ Q4 preL kerL (chiL c) (chbL a) (chiL d) (chbL b) = (starRingEnd ℂ) (Q4 preL kerL (chbL c) (chiL a) (chbL d) (chiL b)) -/ simp only [Q4, B, chi_barL _ _, Complex.conj_ofReal]
lemma eri_commL {a b c d} (ha : a < nML) (hc : c < nML) (H : bl (labL a) (labL b) = bl (labL c) (labL d)) : eriL a b c d = eriL c d a b := by
  have x := eri_eqL (b := b) (d := d) ha hc; have y := eri_eqL (b := d) (d := b) hc ha
  --> x : Q4 preL kerL (chbL a) (chiL c) (chbL b) (chiL d) = ↑(if bl (labL a) (labL b) = bl (labL c) (labL d) then eriL a b c d else 0)
  --> y : Q4 preL kerL (chbL c) (chiL a) (chbL d) (chiL b) = ↑(if bl (labL c) (labL d) = bl (labL a) (labL b) then eriL c d a b else 0)
  rw [if_pos H] at x; rw [if_pos H.symm] at y
  --> x : Q4 preL kerL (chbL a) (chiL c) (chbL b) (chiL d) = ↑(eriL a b c d)
  --> y : Q4 preL kerL (chbL c) (chiL a) (chbL d) (chiL b) = ↑(eriL c d a b)
  have B (a f) : conj (ev (chbL a) f) = ev (chiL a) fun x => conj (f x) := by
    rw [← Complex.conj_conj (ev (chiL a) _), chi_barL]; simp
  apply Complex.ofReal_injective
  --> ⊢ ↑(eriL a b c d) = ↑(eriL c d a b)
  rw [← x, ← Complex.conj_ofReal, ← y, Q4_12, Q4_34]; simp only [Q4, B, chi_barL _ _, Complex.conj_ofReal]
end

-- Five-electron coefficient tensors, and the integer Hamiltonian
abbrev T2 := ℕ → ℕ → ℝ
abbrev T4 := ℕ → ℕ → T2
abbrev T5 := ℕ → T4
def Sm (N : ℕ) (f : ℕ → ℝ) : ℝ := ∑ i ∈ range N, f i
lemma Sm_comm (M N) (f : T2) : (Sm M fun a => Sm N fun b => f a b) = Sm N fun b => Sm M fun a => f a b := sum_comm
lemma Sm_add (N) (f g : ℕ → ℝ) : (Sm N fun a => f a + g a) = Sm N f + Sm N g := sum_add_distrib
lemma Sm_sub (N) (f g : ℕ → ℝ) : (Sm N fun a => f a - g a) = Sm N f - Sm N g := sum_sub_distrib ..
lemma Sm_mul (N c) (f : ℕ → ℝ) : (Sm N fun a => c * f a) = c * Sm N f := (mul_sum ..).symm
lemma Sm_zero (N) : (Sm N fun _ => 0) = 0 := sum_const_zero
lemma Sc {N} {f g : ℕ → ℝ} (h : ∀ i, i < N → f i = g i) : Sm N f = Sm N g := scg h
def S2 (N : ℕ) (f : T2) : ℝ := Sm N fun a => Sm N fun b => f a b
def S3 (N : ℕ) (f : ℕ → T2) : ℝ := Sm N fun a => Sm N fun b => Sm N fun c => f a b c
def S5 (N : ℕ) (f : T5) : ℝ := S3 N fun a b c => S2 N (f a b c)
macro "ss" : tactic => `(tactic| simp only [S5, S3, S2, Sm_add, Sm_sub, Sm_mul, Sm_zero])
lemma S2c {N} {f g : T2} (h : ∀ a b, a < N → b < N → f a b = g a b) : S2 N f = S2 N g := Sc fun a x => Sc fun b y => h a b x y
lemma S3c {N} {f g : ℕ → T2} (h : ∀ a b c, a < N → b < N → c < N → f a b c = g a b c) : S3 N f = S3 N g := Sc fun a x => Sc fun b y => Sc fun c z => h a b c x y z
lemma S3l {N} {f g : ℕ → T2} (h : ∀ a b c, f a b c ≤ g a b c) : S3 N f ≤ S3 N g := sle fun a _ => sle fun b _ => sle fun c _ => h a b c
lemma S5c {N} {f g : T5} (h : ∀ a b c d e, a < N ∧ b < N ∧ c < N ∧ d < N ∧ e < N → f a b c d e = g a b c d e) : S5 N f = S5 N g :=
  S3c fun a b c x y z => S2c fun d e u v => h a b c d e ⟨x, y, z, u, v⟩
lemma S5l {N} {f g : T5} (h : ∀ a b c d e, f a b c d e ≤ g a b c d e) : S5 N f ≤ S5 N g := S3l fun a b c => sle fun d _ => sle fun e _ => h a b c d e
lemma S2_Sm (N M) (f : ℕ → T2) : (S2 N fun a b => Sm M (f a b)) = Sm M fun i => S2 N fun a b => f a b i := by simp only [S2, Sm_comm N M]
lemma S3_Sm (N M) (f : T4) : (S3 N fun a b c => Sm M (f a b c)) = Sm M fun i => S3 N fun a b c => f a b c i := by simp only [S3, Sm_comm N M]
lemma S2_S2 (N M) (f : T4) : (S2 N fun a b => S2 M (f a b)) = S2 M fun i j => S2 N fun a b => f a b i j := by simp only [S2, Sm_comm N M]
lemma S3_S2 (N M) (f : T5) : (S3 N fun a b c => S2 M (f a b c)) = S2 M fun i j => S3 N fun a b c => f a b c i j := by simp only [S3, S2, Sm_comm N M]
lemma S2_add (N) (f g : T2) : (S2 N fun a b => f a b + g a b) = S2 N f + S2 N g := by ss
lemma S2_sub (N) (f g : T2) : (S2 N fun a b => f a b - g a b) = S2 N f - S2 N g := by ss
lemma S2_mul (N k) (f : T2) : (S2 N fun a b => k * f a b) = k * S2 N f := by ss
lemma S3_add (N) (f g : ℕ → T2) : (S3 N fun a b c => f a b c + g a b c) = S3 N f + S3 N g := by ss
lemma S3_sub (N) (f g : ℕ → T2) : (S3 N fun a b c => f a b c - g a b c) = S3 N f - S3 N g := by ss
lemma S3_mul (N k) (f : ℕ → T2) : (S3 N fun a b c => k * f a b c) = k * S3 N f := by ss
lemma S2_tr (N) (f : T2) : S2 N f = S2 N fun a b => f b a := Sm_comm ..
lemma S5_aa (N) (f : T5) : (S3 N fun u v w => S2 N fun a b => f a b u v w) = S5 N f := S3_S2 ..
lemma S5_ab (N) (f : T5) : (S3 N fun u v w => S2 N fun a b => f a u v b w) = S5 N f :=
  (S3_Sm ..).trans (Sc fun _ _ => Sc fun _ _ => Sc fun _ _ => Sm_comm ..)
lemma S2_cut {M N} (l : M ≤ N) {f : T2} (h : ∀ a b, ¬ (a < M ∧ b < M) → f a b = 0) : S2 N f = S2 M f :=
  (scut l fun a _ _ => szero fun b _ => h a b (by omega)).trans (scg fun a _ => scut l fun b _ _ => h a b (by omega))
def Supp (M : ℕ) (f : T5) : Prop := ∀ a b c d e, ¬ (a < M ∧ b < M ∧ c < M ∧ d < M ∧ e < M) → f a b c d e = 0
lemma S5_cut {M N} (l : M ≤ N) {f : T5} (h : Supp M f) : S5 N f = S5 M f :=
  (scut l fun a _ _ => szero fun b _ => szero fun c _ => szero fun d _ => szero fun e _ => h a b c d e (by omega)).trans (scg fun a _ =>
    (S2_cut l fun b c _ => szero fun d _ => szero fun e _ => h a b c d e (by omega)).trans (S2c fun b c _ _ => S2_cut l fun d e _ => h a b c d e (by omega)))
def qf (M : ℕ) (W : T4) (x y : T2) : ℝ := S2 M fun a b => x a b * S2 M fun c d => W a b c d * y c d
lemma qf_eq (M W x y) : qf M W x y = S2 M fun a b => S2 M fun c d => W a b c d * (x a b * y c d) := by
  simp only [qf, ← S2_mul, mul_left_comm]
lemma qf_tr (M W x y) : qf M W x y = qf M (fun a b c d => W c d a b) y x := by rw [qf_eq, S2_S2, qf_eq]; /-> ⊢ (S2 M fun i j => S2 M fun a b => W a b i j * (x a b * y i j)) = S2 M fun a b => S2 M fun c d => W c d a b * (y a b * x c d) -/ simp only [mul_comm]
lemma qf_add (M) (W V : T4) (x y) : qf M (fun a b c d => W a b c d + V a b c d) x y = qf M W x y + qf M V x y := by simp only [qf_eq, add_mul, S2_add]
lemma qf_sub (M) (W V : T4) (x y) : qf M (fun a b c d => W a b c d - V a b c d) x y = qf M W x y - qf M V x y := by simp only [qf_eq, sub_mul, S2_sub]
lemma qf_congr {M} {W V : T4} {x y} (h : ∀ a b c d, a < M → b < M → c < M → d < M → W a b c d = V a b c d) : qf M W x y = qf M V x y :=
  S2c fun a b p q => congrArg _ (S2c fun c d r s => by rw [h a b c d p q r s])
structure Anti (x : T5) : Prop where
  p : ∀ a b c d e, x b a c d e = -x a b c d e
  q : ∀ a b c d e, x a c b d e = -x a b c d e
  r : ∀ a b c d e, x a b c e d = -x a b c d e
def EF (N : ℕ) (A B : T2 → T2 → ℝ) (x y : T5) : ℝ := 6 * (S3 N fun u v w => A (fun a b => x a u v b w) fun a b => y a u v b w) +
  3 * (S3 N fun u v w => B (fun a b => x a b u v w) fun a b => y a b u v w) + S3 N fun u v w => B (x u v w) (y u v w)
def asm (f g h : T5) : T5 := fun a b c d e => f a b c d e + f b c a d e + f c a b d e + f a c b e d + f b a c e d + f c b a e d + g a b c d e + g b c a d e + g c a b d e + h a b c d e
def Hop (M : ℕ) (W V : T4) (y : T5) : T5 := asm (fun a b c d e => S2 M fun i j => W a d i j * y i b c j e)
  (fun a b c d e => S2 M fun i j => V a b i j * y i j c d e) (fun a b c d e => S2 M fun i j => V d e i j * y a b c i j)
lemma S3_p (N) (f : ℕ → T2) : S3 N f = S3 N fun a b c => f b a c := Sm_comm ..
lemma S3_q (N) (f : ℕ → T2) : S3 N f = S3 N fun a b c => f a c b := Sc fun _ _ => Sm_comm ..
def ip5 (N : ℕ) (x y : T5) : ℝ := S5 N fun a b c d e => x a b c d e * y a b c d e
lemma EF_hop {x} (h : Anti x) {N M} (l : M ≤ N) {W V : T4} (zW : ∀ a b c d, ¬ (a < M ∧ b < M) → W a b c d = 0)
    (zV : ∀ a b c d, ¬ (a < M ∧ b < M) → V a b c d = 0) (y) : EF N (qf M W) (qf M V) x y = ip5 N x (Hop M W V y) := by
  have C {W : T4} (z : ∀ a b c d, ¬ (a < M ∧ b < M) → W a b c d = 0) : qf M W = fun x y => S2 N fun a b => x a b * S2 M fun c d => W a b c d * y c d := by
    funext x y; /-> h : Anti x✝;  x y : T2  ⊢ qf M W x y = S2 N fun a b => x a b * S2 M fun c d => W a b c d * y c d -/ exact (S2_cut l fun a b h => by simp [z _ _ _ _ h, S2, Sm]).symm
  have K (f g k : T5) : 6 * ip5 N x f + 3 * ip5 N x g + ip5 N x k = ip5 N x (asm f g k) := by
    have p (f : T5) : ip5 N x f = ip5 N x fun a b c d e => -f b a c d e := (S3_p ..).trans (S5c fun a b c d e _ => by simp only [h.p a b]; /-> a b c d e : ℕ;  x✝ : a < N ∧ b < N ∧ c < N ∧ d < N ∧ e < N  ⊢ -x a b c d e * f b a c d e = x a b c d e * -f b a c d e -/ ring)
    have q (f : T5) : ip5 N x f = ip5 N x fun a b c d e => -f a c b d e := (S3_q ..).trans (S5c fun a b c d e _ => by simp only [h.q a b c]; /-> a b c d e : ℕ;  x✝ : a < N ∧ b < N ∧ c < N ∧ d < N ∧ e < N  ⊢ -x a b c d e * f a c b d e = x a b c d e * -f a c b d e -/ ring)
    have r (f : T5) : ip5 N x f = ip5 N x fun a b c d e => -f a b c e d := (S3c fun _ _ _ _ _ _ => S2_tr ..).trans (S5c fun a b c d e _ => by simp only [h.r a b c d e]; /-> a b c d e : ℕ;  x✝ : a < N ∧ b < N ∧ c < N ∧ d < N ∧ e < N  ⊢ -x a b c d e * f a b c e d = x a b c d e * -f a b c e d -/ ring)
    have ad (f g : T5) : ip5 N x (fun a b c d e => f a b c d e + g a b c d e) = ip5 N x f + ip5 N x g := by simp only [ip5, mul_add]; /-> ⊢ (S5 N fun a b c d e => x a b c d e * f a b c d e + x a b c d e * g a b c d e) = (S5 N fun a b c d e => x a b c d e * f a b c d e) + S5 N fun a b c d e => x a b c d e * g a b c d e -/ ss
    have e1 (f) := (p f).trans (q _); have e2 (f) := (q f).trans (p _); have e3 := (p f).trans (r _); have e4 := (q f).trans (r _)
    --> e1 : ∀ (f : T5), ip5 N x f = ip5 N x fun a b c d e => - -f c a b d e
    --> e2 : ∀ (f : T5), ip5 N x f = ip5 N x fun a b c d e => - -f b c a d e
    --> e3 : ip5 N x f = ip5 N x fun a b c d e => - -f b a c e d
    --> e4 : ip5 N x f = ip5 N x fun a b c d e => - -f a c b e d
    have e5 := ((e1 f).trans (p _)).trans (r _)
    --> e5 : ip5 N x f = ip5 N x fun a b c d e => - - - -f c b a e d
    simp only [neg_neg] at e1 e2 e3 e4 e5
    --> e1 : ∀ (f : T5), ip5 N x f = ip5 N x fun a b c d e => f c a b d e
    --> e2 : ∀ (f : T5), ip5 N x f = ip5 N x fun a b c d e => f b c a d e
    --> e3 : ip5 N x f = ip5 N x fun a b c d e => f b a c e d
    --> e4 : ip5 N x f = ip5 N x fun a b c d e => f a c b e d
    --> e5 : ip5 N x f = ip5 N x fun a b c d e => f c b a e d
    unfold asm; simp only [ad]; /-> ⊢ … = (((((((ip5 N x f + ip5 N x fun a b c => f b c a) + ip5 N x fun a b c => f c a b) + ip5 N x fun a b c d e => f a c b e d) + ip5 N x fun a b c d e => f b a c e d) + ip5 N x fun a b c d e => f c b a e d) + ip5 N x g + ip5 N x fun a b c => g b c a) + ip5 N x fun a b c => g c a b) + ip5 N x k -/ linarith [e1 f, e2 f, e1 g, e2 g]
  rw [Hop, ← K, EF, ip5, ← S5_ab, ip5, ← S5_aa, C zW, C zV]; rfl
def alt (f : T5) : T5 := fun a b c d e => (f a b c d e + f b c a d e + f c a b d e - f a c b d e - f b a c d e - f c b a d e) -
  (f a b c e d + f b c a e d + f c a b e d - f a c b e d - f b a c e d - f c b a e d)
lemma S2_sort (N) {f : T2} (h : ∀ a b, f b a = f a b) (z : ∀ a, f a a = 0) : S2 N f = 2 * S2 N fun a b => if a < b then f a b else 0 := by
  rw [two_mul]; nth_rw 2 [S2_tr]; rw [← S2_add]; refine S2c fun a b _ _ => ?_
  --> a b : ℕ;  x✝¹ : a < N;  x✝ : b < N
  --> ⊢ f a b = (if b < a then f b a else 0) + if a < b then f a b else 0
  rcases lt_trichotomy a b with l | rfl | l
  --> l : a < b
  · simp [l, l.not_gt]
  --> ⊢ f a a = (if a < a then f a a else 0) + if a < a then f a a else 0
  · simp [z]
  --> l : b < a
  · simp [l, l.not_gt, h a b]
lemma S3_sort (N) {f : ℕ → T2} (p : ∀ a b c, f b a c = f a b c) (q : ∀ a b c, f a c b = f a b c) (z : ∀ a c, f a a c = 0) :
    S3 N f = 6 * ∑ c ∈ range N, ∑ b ∈ range c, ∑ a ∈ range b, f a b c := by
  obtain ⟨g, hg⟩ : ∃ g : ℕ → T2, ∀ a b c, g a b c = if a < b ∧ b < c then f a b c else 0 := ⟨_, fun _ _ _ => rfl⟩
  have e : (S3 N fun c b a => g a b c) = ∑ c ∈ range N, ∑ b ∈ range c, ∑ a ∈ range b, f a b c := by
    simp only [hg]
    --> ⊢ (S3 N fun c b a => if a < b ∧ b < c then f a b c else 0) = …
    exact scg fun c hc => (scut hc.le fun b _ _ => szero fun a _ => if_neg (by omega)).trans (scg fun b hb =>
      (scut (m := b) (by omega) fun a _ _ => if_neg (by omega)).trans (scg fun a ha => if_pos ⟨ha, hb⟩))
  have : S3 N f = S3 N fun a b c => g a b c + g b a c + g a c b + g c a b + g b c a + g c b a := S3c fun a b c _ _ _ => by
    --> a b c : ℕ;  x✝² : a < N;  x✝¹ : b < N;  x✝ : c < N
    --> ⊢ f a b c = g a b c + g b a c + g a c b + g c a b + g b c a + g c b a
    simp only [hg]
    --> ⊢ f a b c = (((((if a < b ∧ b < c then f a b c else 0) + if b < a ∧ a < c then f b a c else 0) + if a < c ∧ c < b then f a c b else 0) + if c < a ∧ a < b then f c a b else 0) + if b < c ∧ c < a then f b c a else 0) + if c < b ∧ b < a then f c b a else 0
    rw [p b c a, q b a c, p a c b, q a b c, p a b c]
    --> ⊢ f a b c = ((((… + if b < a ∧ a < c then f a b c else 0) + if a < c ∧ c < b then f a b c else 0) + if c < a ∧ a < b then f a b c else 0) + if b < c ∧ c < a then f a b c else 0) + if c < b ∧ b < a then f a b c else 0
    by_cases h : a = b ∨ a = c ∨ b = c
    --> h : a = b ∨ a = c ∨ b = c
    · have : f a b c = 0 := by
        rcases h with rfl | rfl | rfl
        --> ⊢ f a a c = 0
        exacts [z .., by rw [q, z], by rw [p, q, z]]
      simp [this]
    --> h : ¬(a = b ∨ a = c ∨ b = c)
    · split_ifs <;> first | omega | ring1
  have e1 := S3_p N g; have e2 := S3_q N g; have e3 := e1.trans (S3_q ..); have e4 := e2.trans (S3_p ..); have e5 := e3.trans (S3_p ..)
  --> e1 : S3 N g = S3 N fun a b c => g b a c;  e2 : S3 N g = S3 N fun a b c => g a c b
  --> e3 : S3 N g = S3 N fun a b c => g c a b;  e4 : S3 N g = S3 N fun a b c => g b c a
  --> e5 : S3 N g = S3 N fun a b c => g c b a
  simp only [S3_add] at this; /-> this : S3 N f = ((((S3 N g + S3 N fun a b => g b a) + S3 N fun a b c => g a c b) + S3 N fun a b c => g c a b) + S3 N fun a b c => g b c a) + S3 N fun a b c => g c b a -/ linarith
structure Even5 (x : T5) : Prop where
  p : ∀ a b c d e, x b a c d e = x a b c d e
  q : ∀ a b c d e, x a c b d e = x a b c d e
  r : ∀ a b c d e, x a b c e d = x a b c d e
lemma S5_sort (N) {x y w : T5} (hx : Anti x) (hy : Anti y) (hw : Even5 w) : (S5 N fun a b c d e => x a b c d e * y a b c d e / w a b c d e) =
    12 * ∑ c ∈ range N, ∑ b ∈ range c, ∑ a ∈ range b, S2 N fun d e => if d < e then x a b c d e * y a b c d e / w a b c d e else 0 := by
  rw [S5, S3_sort, show (12:ℝ) = 6 * 2 by norm_num, mul_assoc]
  --> ⊢ (6 * ∑ c ∈ range N, ∑ b ∈ range c, ∑ a ∈ range b, S2 N fun d e => …) = 6 * (2 * …)
  · congr 1; simp only [mul_sum]; refine scg fun c _ => scg fun b _ => scg fun a _ => S2_sort _ (fun d e => ?_) fun d => ?_
    --> c : ℕ;  x✝² : c < N;  b : ℕ;  x✝¹ : b < c;  a : ℕ;  x✝ : a < b;  d e : ℕ
    --> ⊢ x a b c e d * y a b c e d / w a b c e d = x a b c d e * y a b c d e / w a b c d e
    · rw [hx.r, hy.r, hw.r]; /-> ⊢ -x a b c d e * -y a b c d e / w a b c d e = x a b c d e * y a b c d e / w a b c d e -/ ring
    --> c : ℕ;  x✝² : c < N;  b : ℕ;  x✝¹ : b < c;  a : ℕ;  x✝ : a < b;  d : ℕ
    --> ⊢ x a b c d d * y a b c d d / w a b c d d = 0
    · rw [show x a b c d d = 0 by linarith [hx.r a b c d d]]; /-> ⊢ 0 * y a b c d d / w a b c d d = 0 -/ ring
  --> ⊢ ∀ (a b c : ℕ), (S2 N fun d e => x b a c d e * y b a c d e / w b a c d e) = S2 N fun d e => …
  · intro a b c; /-> a b c : ℕ -/ simp only [hx.p a b, hy.p a b, hw.p a b, neg_mul_neg]
  --> ⊢ ∀ (a b c : ℕ), (S2 N fun d e => x a c b d e * y a c b d e / w a c b d e) = S2 N fun d e => …
  · intro a b c; simp only [hx.q a b c, hy.q a b c, hw.q a b c, neg_mul_neg]
  --> ⊢ ∀ (a c : ℕ), (S2 N fun d e => x a a c d e * y a a c d e / w a a c d e) = 0
  · intro a c; refine szero fun d _ => szero fun e _ => ?_
    --> a c d : ℕ;  x✝¹ : d < N;  e : ℕ;  x✝ : e < N
    --> ⊢ (fun d e => x a a c d e * y a a c d e / w a a c d e) d e = 0
    simp [show x a a c d e = 0 by linarith [hx.p a a c d e]]
lemma hop_anti {y} (h : Anti y) (M W) {V : T4} (hV : ∀ a b c d, V b a d c = V a b c d) : Anti (Hop M W V y) := by
  have ng (f g : T2) (e : ∀ a b, f a b = -g a b) : S2 M f = -S2 M g := by rw [← neg_one_mul, ← S2_mul]; /-> ⊢ S2 M f = S2 M fun a b => -1 * g a b -/ exact S2c fun a b _ _ => by rw [e]; /-> a b : ℕ;  x✝¹ : a < M;  x✝ : b < M  ⊢ -g a b = -1 * g a b -/ ring
  have K (f g k : T5) (f1 : ∀ a b c d e, f a c b d e = -f a b c d e) (g1 : ∀ a b c d e, g b a c d e = -g a b c d e) (g2 : ∀ a b c d e, g a b c e d = -g a b c d e) (k1 : Anti k) : Anti (asm f g k) := by
    constructor <;> intro a b c d e <;> simp only [asm] <;> linarith [f1 a b c d e, f1 b a c d e, f1 c a b d e, f1 a b c e d, f1 b a c e d, f1 c a b e d,
      g1 a b c d e, g1 b c a d e, g1 a c b d e, g2 a b c d e, g2 b c a d e, g2 c a b d e, k1.p a b c d e, k1.q a b c d e, k1.r a b c d e]
  refine K _ _ _ ?_ ?_ ?_ ⟨?_, ?_, ?_⟩ <;> intro a b c d e
  --> a b c d e : ℕ  ⊢ (S2 M fun i j => W a d i j * y i c b j e) = -S2 M fun i j => W a d i j * y i b c j e
  · exact ng _ _ fun i j => by rw [h.q]; /-> i j : ℕ  ⊢ W a d i j * -y i b c j e = -(W a d i j * y i b c j e) -/ ring
  --> a b c d e : ℕ  ⊢ (S2 M fun i j => V b a i j * y i j c d e) = -S2 M fun i j => V a b i j * y i j c d e
  · exact (S2_tr ..).trans (ng _ _ fun i j => by rw [h.p, hV]; /-> i j : ℕ  ⊢ V a b i j * -y i j c d e = -(V a b i j * y i j c d e) -/ ring)
  --> a b c d e : ℕ  ⊢ (S2 M fun i j => V a b i j * y i j c e d) = -S2 M fun i j => V a b i j * y i j c d e
  · exact ng _ _ fun i j => by rw [h.r]; ring
  --> a b c d e : ℕ  ⊢ (S2 M fun i j => V d e i j * y b a c i j) = -S2 M fun i j => V d e i j * y a b c i j
  · exact ng _ _ fun i j => by rw [h.p]; /-> i j : ℕ  ⊢ V d e i j * -y a b c i j = -(V d e i j * y a b c i j) -/ ring
  --> a b c d e : ℕ  ⊢ (S2 M fun i j => V d e i j * y a c b i j) = -S2 M fun i j => V d e i j * y a b c i j
  · exact ng _ _ fun i j => by rw [h.q]; ring
  --> a b c d e : ℕ  ⊢ (S2 M fun i j => V e d i j * y a b c i j) = -S2 M fun i j => V d e i j * y a b c i j
  · exact (S2_tr ..).trans (ng _ _ fun i j => by rw [h.r, hV]; ring)
def fold (h : T2) (e : ℝ) : T4 := fun a b c d => (if b = d then h a c / 2 else 0) + if a = c then h b d / 3 - dg b d (e/6) else 0
def oneq (N M : ℕ) (h : T2) (e : ℝ) (x y : T2) : ℝ := (Sm N fun b => Q M h (x · b) (y · b)) / 2 + (Sm N fun a => Q M h (x a) (y a)) / 3 - e / 6 * S2 N fun a b => x a b * y a b
lemma qf_left (M) (h x y : T2) : qf M (fun a b c d => if b = d then h a c else 0) x y = Sm M fun b => Q M h (x · b) (y · b) := by
  rw [qf_eq, S2_tr]; refine Sc fun b hb => scg fun a _ => scg fun c _ => ?_; simp [Sm, hb]; /-> b : ℕ;  hb : b < M;  a : ℕ;  x✝¹ : a < M;  c : ℕ;  x✝ : c < M  ⊢ h a c * (x a b * y c b) = x a b * h a c * y c b -/ ring
lemma qf_swap (M) (W : T4) (x y : T2) : qf M (fun a b c d => W b a d c) x y = qf M W (fun a b => x b a) fun a b => y b a :=
  (S2_tr ..).trans (S2c fun _ _ _ _ => congrArg _ (S2_tr ..))
lemma qf_fold (M h e x y) : qf M (fold h e) x y = oneq M M h e x y := by
  unfold fold; rw [qf_add, qf_left M (fun a c => h a c / 2), qf_swap M (fun a b c d => if b = d then h a c / 3 - dg a c (e/6) else 0), qf_left M (fun a c => h a c / 3 - dg a c (e/6))]
  --> ⊢ ((Sm M fun b => Q M (fun a c => h a c / 2) (fun x_1 => x x_1 b) fun x => y x b) + Sm M fun b => Q M (fun a c => h a c / 3 - dg a c (e / 6)) (fun x_1 => x b x_1) fun x => y b x) = oneq M M h e x y
  simp only [Q_sub, Q_div, Q_dg, oneq, S2, Sm, sum_sub_distrib, ← sum_div, ← mul_sum, dot]; /-> ⊢ (∑ i ∈ range M, Q M h (fun x_1 => x x_1 i) fun x => y x i) / 2 + ((∑ i ∈ range M, Q M h (fun x_1 => x i x_1) fun x => y i x) / 3 - e / 6 * ∑ i ∈ range M, ∑ x_1 ∈ range M, x i x_1 * y i x_1) = (∑ i ∈ range M, Q M h (fun x_1 => x x_1 i) fun x => y x i) / 2 + (∑ x_1 ∈ range M, Q M h (x x_1) (y x_1)) / 3 - e / 6 * ∑ i ∈ range M, ∑ x_1 ∈ range M, x i x_1 * y i x_1 -/ ring
def sig (n : ℕ) : ℝ := if n % 3 = 0 then 0 else if n % 3 = 1 then 1 else -1
lemma sig_mul (a b) : sig (a*b) = sig a * sig b := by
  simp only [sig]; rw [Nat.mul_mod]; have := a.mod_lt three_pos; have := b.mod_lt three_pos
  interval_cases a % 3 <;> interval_cases b % 3 <;> norm_num
lemma sig_neg {a b} (h : (a+b) % 3 = 0) : sig b = -sig a := by simp only [sig]; /-> ⊢ (if b % 3 = 0 then 0 else if b % 3 = 1 then 1 else -1) = -if a % 3 = 0 then 0 else if a % 3 = 1 then 1 else -1 -/ split_ifs <;> first | omega | norm_num
lemma bl_lt (a b) : bl a b < 14 := Nat.mod_lt _ (by omega)
lemma bl_comm (a b) : bl a b = bl b a := by rw [bl, add_comm]; /-> ⊢ (b + a) % 14 = bl b a -/ rfl

def blkU (w : ℕ → T2) : T4 := fun a b c d => if bltU a b = bltU c d then w (bltU a b) (prIU 0 a b) (prIU 0 c d) else 0
def vecU (u : ℕ) (x : T2) (l i : ℕ) : ℝ := x (prAU u l i) (prBU u l i)
def wiU (u l i j : ℕ) : ℝ := ((wqU u l i j : ℝ) - 268435456) / sclU
def WWU (u : ℕ) : T4 := fun a b c d => if a < nMU ∧ b < nMU ∧ c < nMU ∧ d < nMU then blkU (wiU u) a b c d else 0
def psiU (v : ℕ) : T5 := fun a b c d e => if (a < nMU ∧ b < nMU ∧ c < nMU ∧ d < nMU ∧ e < nMU) ∧ (labU a + labU b + labU c + labU d + labU e) % 14 = vLU v ∧
  wtU a + wtU b + wtU c + wtU d + wtU e < vTU v then (cnU v a b c d e : ℝ) - 1048576 else 0
def resU (v : ℕ) : T5 := Hop nMU (WWU 0) (WWU 1) (psiU v)
lemma xs_eqU (n s) : xsU n s ≤ 2097152 ∧ (xsU n s : ℝ) - 1048576 = sig s * ((xsU n 1 : ℝ) - 1048576) := by
  simp only [xsU, sig, Nat.one_mod, one_ne_zero, if_false, if_true]
  generalize unzig _ _ _ = z; have := min_le_left 2097152 z; generalize min 2097152 z = y at this
  --> z y : ℕ;  this : y ≤ 2097152
  --> ⊢ (if s % 3 = 0 then 1048576 else if s % 3 = 1 then y else 2097152 - y) ≤ 2097152 ∧ ↑(if s % 3 = 0 then 1048576 else if s % 3 = 1 then y else 2097152 - y) - 1048576 = (if s % 3 = 0 then 0 else if s % 3 = 1 then 1 else -1) * (↑y - 1048576)
  split_ifs
  --> h✝ : s % 3 = 0  ⊢ 1048576 ≤ 2097152 ∧ ↑1048576 - 1048576 = 0 * (↑y - 1048576)
  · simp
  --> h✝¹ : ¬s % 3 = 0;  h✝ : s % 3 = 1  ⊢ y ≤ 2097152 ∧ ↑y - 1048576 = 1 * (↑y - 1048576)
  · simp [this]
  --> h✝¹ : ¬s % 3 = 0;  h✝ : ¬s % 3 = 1
  --> ⊢ 2097152 - y ≤ 2097152 ∧ ↑(2097152 - y) - 1048576 = -1 * (↑y - 1048576)
  · exact ⟨by omega, by rw [Nat.cast_sub this]; push_cast; /-> ⊢ 2097152 - ↑y - 1048576 = -1 * (↑y - 1048576) -/ ring⟩
lemma res_zeroU {v a b c d e} (h : ¬ ((a < nMU ∧ b < nMU ∧ c < nMU ∧ d < nMU ∧ e < nMU) ∧ (labU a + labU b + labU c + labU d + labU e) % 14 = vLU v)) : resU v a b c d e = 0 := by
  have K (u a b) (y : T2) (h : ∀ i j, a < nMU → b < nMU → (labU a + labU b) % 14 = (labU i + labU j) % 14 → y i j = 0) : (S2 nMU fun i j => WWU u a b i j * y i j) = 0 :=
    szero fun i _ => szero fun j _ => by
      --> h✝ : ¬((a✝ < nMU ∧ b✝ < nMU ∧ c < nMU ∧ d < nMU ∧ e < nMU) ∧ (labU a✝ + labU b✝ + labU c + labU d + labU e) % 14 = vLU v)
      --> u : ℕ;  y : T2
      --> h : ∀ (i j : ℕ), a < nMU → b < nMU → (labU a + labU b) % 14 = (labU i + labU j) % 14 → y i j = 0
      --> i : ℕ;  x✝¹ : i < nMU;  j : ℕ;  x✝ : j < nMU  ⊢ (fun i j => WWU u a b i j * y i j) i j = 0
      simp only [WWU, blkU]; split_ifs with p q
      --> p : a < nMU ∧ b < nMU ∧ i < nMU ∧ j < nMU;  q : bltU a b = bltU i j
      --> ⊢ wiU u (bltU a b) (prIU 0 a b) (prIU 0 i j) * y i j = 0
      · rw [h i j p.1 p.2.1 q, mul_zero]
      --> p : a < nMU ∧ b < nMU ∧ i < nMU ∧ j < nMU;  q : ¬bltU a b = bltU i j  ⊢ 0 * y i j = 0
      all_goals exact zero_mul _
  simp only [resU, Hop, asm]
  iterate 10 rw [K]
  --> ⊢ 0 + 0 + 0 + 0 + 0 + 0 + 0 + 0 + 0 + 0 = 0
  · simp
  --> ⊢ ∀ (i j : ℕ), d < nMU → e < nMU → (labU d + labU e) % 14 = (labU i + labU j) % 14 → psiU v a b c i j = 0
  all_goals exact fun i j _ _ _ => if_neg (by omega)
section
variable [HF]
lemma pAU {u l i} (hl : l < 14) (h : i < nPrU u l) (hu : u < 2 := by omega) : prAU u l i < nMU ∧ prBU u l i < nMU ∧ bltU (prAU u l i) (prBU u l i) = l ∧ prIU u (prAU u l i) (prBU u l i) = i := by
  obtain ⟨a, b, _, c⟩ := f_prAU u hu l hl i h; /-> a : prAU u l i < nMU;  b : prBU u l i < nMU;  left✝ : u = 0 ∨ prAU u l i < prBU u l i;  c : bl (labU (prAU u l i)) (labU (prBU u l i)) = l ∧ prIU u (prAU u l i) (prBU u l i) = i -/ exact ⟨a, b, c⟩
lemma pIU {a b} (x : a < nMU) (y : b < nMU) : prIU 0 a b < nPrU 0 (bltU a b) ∧ prAU 0 (bltU a b) (prIU 0 a b) = a ∧ prBU 0 (bltU a b) (prIU 0 a b) = b :=
  (f_prIU 0 (by omega) a x b y).resolve_left (by omega)
lemma plistU (u) {l} (hl : l < 14) (f : T2) (z : ∀ a b, a < nMU → b < nMU → bltU a b ≠ l ∨ (u = 1 ∧ b ≤ a) → f a b = 0) (hu : u < 2 := by omega) :
    S2 nMU f = ∑ i ∈ range (nPrU u l), f (prAU u l i) (prBU u l i) := by
  simp only [S2, Sm]; rw [← sum_product']; symm
  --> ⊢ ∑ i ∈ range (nPrU u l), f (prAU u l i) (prBU u l i) = ∑ x ∈ range nMU ×ˢ range nMU, f x.1 x.2
  refine sum_of_injOn (fun i => (prAU u l i, prBU u l i)) (fun i hi j hj e => ?_) (fun i hi => ?_) (fun ⟨a, b⟩ h n => ?_) fun _ _ => rfl
  --> i : ℕ;  hi : i ∈ ↑(range (nPrU u l));  j : ℕ;  hj : j ∈ ↑(range (nPrU u l))
  --> e : (fun i => (prAU u l i, prBU u l i)) i = (fun i => (prAU u l i, prBU u l i)) j  ⊢ i = j
  · simp only [Prod.mk.injEq] at e; /-> e : prAU u l i = prAU u l j ∧ prBU u l i = prBU u l j -/ rw [← (pAU hl (mem_range.1 hi)).2.2.2, e.1, e.2, (pAU hl (mem_range.1 hj)).2.2.2]
  --> i : ℕ;  hi : i ∈ ↑(range (nPrU u l))
  --> ⊢ (fun i => (prAU u l i, prBU u l i)) i ∈ ↑(range nMU ×ˢ range nMU)
  · simp [pAU hl (mem_range.1 hi) hu]
  --> x✝ : ℕ × ℕ;  a b : ℕ;  h : (a, b) ∈ range nMU ×ˢ range nMU
  --> n : (a, b) ∉ (fun i => (prAU u l i, prBU u l i)) '' ↑(range (nPrU u l))  ⊢ f (a, b).1 (a, b).2 = 0
  simp only [mem_product, mem_range] at h
  --> h : a < nMU ∧ b < nMU
  refine z a b h.1 h.2 ((f_prIU u hu a h.1 b h.2).symm.imp_left ?_)
  --> ⊢ prIU u a b < nPrU u (bl (labU a) (labU b)) ∧ prAU u (bl (labU a) (labU b)) (prIU u a b) = a ∧ prBU u (bl (labU a) (labU b)) (prIU u a b) = b → bltU a b ≠ l
  rintro ⟨p, q, r⟩ rfl; /-> p : prIU u a b < nPrU u (bl (labU a) (labU b));  q : prAU u (bl (labU a) (labU b)) (prIU u a b) = a;  r : prBU u (bl (labU a) (labU b)) (prIU u a b) = b;  hl : bltU a b < 14;  z : ∀ (a_1 b_1 : ℕ), a_1 < nMU → b_1 < nMU → bltU a_1 b_1 ≠ bltU a b ∨ u = 1 ∧ b_1 ≤ a_1 → f a_1 b_1 = 0;  n : (a, b) ∉ (fun i => (prAU u (bltU a b) i, prBU u (bltU a b) i)) '' ↑(range (nPrU u (bltU a b)))  ⊢ False -/ exact n ⟨_, mem_range.2 p, Prod.ext q r⟩
lemma plist1U {l} (hl : l < 14) (f : T2) (z : ∀ a b, bltU a b ≠ l → f a b = 0) : (S2 nMU fun a b => if a < b then f a b else 0) = ∑ i ∈ range (nPrU 1 l), f (prAU 1 l i) (prBU 1 l i) :=
  (plistU 1 hl _ fun a b _ _ h => ite_eq_right_iff.2 fun _ => z a b (by omega)).trans (scg fun i hi => if_pos ((f_prAU 1 (by omega) l hl i hi).2.2.1.resolve_left (by omega)))
lemma pallU (u) (f : T2) (z : ∀ a b, u = 1 ∧ b ≤ a → f a b = 0) (hu : u < 2 := by omega) : S2 nMU f = ∑ l ∈ range 14, ∑ i ∈ range (nPrU u l), f (prAU u l i) (prBU u l i) := by
  rw [S2c (g := fun a b => Sm 14 fun l => if bltU a b = l then f a b else 0) fun a b _ _ => by rw [Sm, sum_ite_eq, if_pos (mem_range.2 (show bltU a b < 14 from bl_lt ..))], S2_Sm]
  --> ⊢ (Sm 14 fun i => S2 nMU fun a b => if bltU a b = i then f a b else 0) = …
  exact scg fun l hl => (plistU u hl _ fun a b _ _ h => ite_eq_right_iff.2 fun _ => z a b (by omega)).trans (scg fun i hi => if_pos (pAU hl hi).2.2.1)
lemma qf_blockU (W : T4) (z : ∀ a b c d, bltU a b ≠ bltU c d → W a b c d = 0) (x y) : qf nMU W x y =
    ∑ l ∈ range 14, Q (nPrU 0 l) (fun i j => W (prAU 0 l i) (prBU 0 l i) (prAU 0 l j) (prBU 0 l j)) (vecU 0 x l) (vecU 0 y l) := by
  rw [qf, pallU 0 _ (by simp)]; refine scg fun l hl => ?_; rw [Q_dot]; refine scg fun i hi => congrArg _ (plistU 0 hl _ fun a b _ _ h => ?_)
  --> l : ℕ;  hl : l < 14;  i : ℕ;  hi : i < nPrU 0 l;  a b : ℕ;  x✝¹ : a < nMU;  x✝ : b < nMU
  --> h : bltU a b ≠ l ∨ 0 = 1 ∧ b ≤ a  ⊢ W (prAU 0 l i) (prBU 0 l i) a b * y a b = 0
  rw [z _ _ _ _ (by have := pAU hl hi; omega), zero_mul]
lemma qf_blkU (w x y) : qf nMU (blkU w) x y = ∑ l ∈ range 14, Q (nPrU 0 l) (w l) (vecU 0 x l) (vecU 0 y l) :=
  (qf_blockU _ (fun _ _ _ _ h => if_neg h) x y).trans (scg fun l hl => Q_congr fun i hi j hj => by simp only [blkU, pAU hl hi, pAU hl hj, if_true])
lemma qf_WWU (u x y) : qf nMU (WWU u) x y = qf nMU (blkU (wiU u)) x y := qf_congr fun a b c d p q r s => if_pos ⟨p, q, r, s⟩
lemma gg_eqU {l i j} (hl : l < 14) (hi : i < nPrU 0 l) (hj : j < nPrU 0 l) : ggU l i j = eriU (prAU 0 l i) (prBU 0 l i) (prAU 0 l j) (prBU 0 l j) := by
  rcases le_total j i with h | h
  --> h : j ≤ i
  · simp [ggU, gtU, h, hi]
  --> h : i ≤ j
  · rw [eri_commU (pAU hl hi).1 (pAU hl hj).1 ((pAU hl hi).2.2.1.trans (pAU hl hj).2.2.1.symm)]; /-> ⊢ ggU l i j = eriU (prAU 0 l j) (prBU 0 l j) (prAU 0 l i) (prBU 0 l i) -/ simp [ggU, gtU, h, hj]
lemma eri_blkU {a b c d} (p : a < nMU) (q : b < nMU) (r : c < nMU) (s : d < nMU) : Q4 preU kerU (chbU a) (chiU c) (chbU b) (chiU d) = blkU ggU a b c d := by
  rw [eri_eqU p r]; congr 1; refine ite_congr rfl (fun h => ?_) fun _ => rfl
  --> h : bltU a b = bltU c d  ⊢ eriU a b c d = ggU (bltU a b) (prIU 0 a b) (prIU 0 c d)
  have h : bltU a b = bltU c d := h
  have x := pIU p q; have y := pIU r s; rw [← h] at y
  --> x : prIU 0 a b < nPrU 0 (bltU a b) ∧ prAU 0 (bltU a b) (prIU 0 a b) = a ∧ prBU 0 (bltU a b) (prIU 0 a b) = b
  --> y : prIU 0 c d < nPrU 0 (bltU a b) ∧ prAU 0 (bltU a b) (prIU 0 c d) = c ∧ prBU 0 (bltU a b) (prIU 0 c d) = d
  rw [gg_eqU (l := bltU a b) (bl_lt ..) x.1 y.1]; /-> ⊢ eriU a b c d = eriU (prAU 0 (bltU a b) (prIU 0 a b)) (prBU 0 (bltU a b) (prIU 0 a b)) (prAU 0 (bltU a b) (prIU 0 c d)) (prBU 0 (bltU a b) (prIU 0 c d)) -/ simp only [x, y]
lemma wi_specU {u l} (hu : u < 2) (hl : l < 14) (x) : |Q (nPrU 0 l) (wiU u l) x x - Q (nPrU 0 l) (fun i j => wrU u l (max i j) (min i j)) x x -
    sideU * Q (nPrU 0 l) (fun i j => dg i j (4.59 * (mgU l i : ℝ) / sclU)) x x| ≤ Q (nPrU 0 l) (fun i j => dg i j (4.59 * (mgU l i : ℝ) / sclU)) x x := by
  have s : (0:ℝ) < sclU := Nat.cast_pos.2 f_sclU
  rw [sub_sub, ← Q_mul, ← Q_add]
  --> ⊢ |Q (nPrU 0 l) (wiU u l) x x - Q (nPrU 0 l) (fun i j => wrU u l (max i j) (min i j) + sideU * dg i j (4.59 * ↑(mgU l i) / ↑sclU)) x x| ≤ …
  refine (Q_harm (e := 1/2/sclU) (f_nPrU 0 (by omega) l hl) (fun i hi j hj => ?_) x (by positivity)).trans ?_
  --> i : ℕ;  hi : i < nPrU 0 l;  j : ℕ;  hj : j < nPrU 0 l
  --> ⊢ |wiU u l i j - (wrU u l (max i j) (min i j) + sideU * dg i j (4.59 * ↑(mgU l i) / ↑sclU))| ≤ 1 / 2 / ↑sclU
  · obtain ⟨a, b⟩ := f_wqU u hu l hl i hi j hj
    --> a : 0 < wqU u l i j;  b : wqU u l i j < 536870912
    simp only [wiU]; rw [wqU, whU, if_pos (by omega)] at a b ⊢
    --> a : 0 < quant ((wrU u l (max i j) (min i j) * ↑sclU + if max i j = min i j then sideU * 4.59 * ↑(mgU l (max i j)) else 0) + 268435456)
    --> b : quant ((wrU u l (max i j) (min i j) * ↑sclU + if max i j = min i j then sideU * 4.59 * ↑(mgU l (max i j)) else 0) + 268435456) < 536870912
    --> ⊢ |(↑(quant ((wrU u l (max i j) (min i j) * ↑sclU + if max i j = min i j then sideU * 4.59 * ↑(mgU l (max i j)) else 0) + 268435456)) - 268435456) / ↑sclU - …| ≤ 1 / 2 / ↑sclU
    refine le_trans (le_of_eq ?_) (div_le_div_of_nonneg_right (quant_spec a (by omega)) s.le)
    --> ⊢ … = |↑(quant ((wrU u l (max i j) (min i j) * ↑sclU + if max i j = min i j then sideU * 4.59 * ↑(mgU l (max i j)) else 0) + 268435456)) - ((wrU u l (max i j) (min i j) * ↑sclU + if max i j = min i j then sideU * 4.59 * ↑(mgU l (max i j)) else 0) + 268435456)| / ↑sclU
    generalize quant _ = z
    --> z : ℕ  ⊢ |(↑z - 268435456) / ↑sclU - …| = |↑z - …| / ↑sclU
    conv_rhs => rw [← abs_of_pos s, ← abs_div, abs_of_pos s]
    --> ⊢ … = |(↑z - …) / ↑sclU|
    congr 1; by_cases e : i = j
    --> e : i = j
    --> ⊢ (↑z - 268435456) / ↑sclU - (wrU u l (max i j) (min i j) + sideU * dg i j (4.59 * ↑(mgU l i) / ↑sclU)) = (↑z - ((wrU u l (max i j) (min i j) * ↑sclU + if max i j = min i j then sideU * 4.59 * ↑(mgU l (max i j)) else 0) + 268435456)) / ↑sclU
    · simp only [e, dg, max_self, min_self, if_true]; field_simp; /-> ⊢ ↑z - 268435456 - (↑sclU * wrU u l j j + sideU * 4.59 * ↑(mgU l j)) = ↑z - (↑sclU * wrU u l j j + sideU * 4.59 * ↑(mgU l j) + 268435456) -/ ring
    --> e : ¬i = j
    --> ⊢ (↑z - 268435456) / ↑sclU - (wrU u l (max i j) (min i j) + sideU * dg i j (4.59 * ↑(mgU l i) / ↑sclU)) = (↑z - ((wrU u l (max i j) (min i j) * ↑sclU + if max i j = min i j then sideU * 4.59 * ↑(mgU l (max i j)) else 0) + 268435456)) / ↑sclU
    · rw [dg, if_neg e, if_neg (by omega)]; field_simp; /-> ⊢ ↑z - 268435456 - ↑sclU * (wrU u l (max i j) (min i j) + sideU * 0) = ↑z - (↑sclU * wrU u l (max i j) (min i j) + 0 + 268435456) -/ ring
  --> ⊢ Q (nPrU 0 l) (fun i j => dg i j (1 / 2 / ↑sclU * 9 * (↑i + 1))) x x ≤ …
  · simp only [Q_dgf]; refine sle fun i _ => mul_le_mul_of_nonneg_right ?_ (mul_self_nonneg _)
    --> i : ℕ;  x✝ : i < nPrU 0 l  ⊢ 1 / 2 / ↑sclU * 9 * (↑i + 1) ≤ 4.59 * ↑(mgU l i) / ↑sclU
    have : (i:ℝ) + 1 ≤ mgU l i := by norm_cast; unfold mgU; /-> ⊢ i + 1 ≤ max i (swpU l i) + 1 -/ omega
    rw [div_mul_eq_mul_div, div_mul_eq_mul_div]; gcongr; /-> ⊢ 1 / 2 * 9 ≤ 4.59 -/ norm_num
lemma WW_swapU (a b c d) : WWU 1 b a d c = WWU 1 a b c d := by
  refine ite_congr (by simp only [eq_iff_iff]; omega) (fun ⟨p, q, r, s⟩ => ?_) fun _ => rfl
  --> x✝ : a < nMU ∧ b < nMU ∧ c < nMU ∧ d < nMU;  p : a < nMU;  q : b < nMU;  r : c < nMU;  s : d < nMU
  --> ⊢ blkU (wiU 1) b a d c = blkU (wiU 1) a b c d
  have C (a b) : bltU b a = bltU a b := bl_comm ..
  simp only [blkU, C a b, C c d]; refine ite_congr rfl (fun h => ?_) fun _ => rfl
  --> h : bltU a b = bltU c d
  --> ⊢ wiU 1 (bltU a b) (prIU 0 b a) (prIU 0 d c) = wiU 1 (bltU a b) (prIU 0 a b) (prIU 0 c d)
  have x := pIU p q; have y := pIU r s; rw [← h] at y
  --> x : prIU 0 a b < nPrU 0 (bltU a b) ∧ prAU 0 (bltU a b) (prIU 0 a b) = a ∧ prBU 0 (bltU a b) (prIU 0 a b) = b
  --> y : prIU 0 c d < nPrU 0 (bltU a b) ∧ prAU 0 (bltU a b) (prIU 0 c d) = c ∧ prBU 0 (bltU a b) (prIU 0 c d) = d
  have := f_wswU (bltU a b) (bl_lt ..) _ x.1 _ y.1
  --> this : wqU 1 (bltU a b) (swpU (bltU a b) (prIU 0 a b)) (swpU (bltU a b) (prIU 0 c d)) = wqU 1 (bltU a b) (prIU 0 a b) (prIU 0 c d)
  simp only [swpU, x, y] at this; /-> this : wqU 1 (bltU a b) (prIU 0 b a) (prIU 0 d c) = wqU 1 (bltU a b) (prIU 0 a b) (prIU 0 c d) -/ rw [wiU, this, wiU]
lemma psi_antiU {v} (hv : v < nVU) : Anti (psiU v) := by
  have K {p q : Prop} [Decidable p] [Decidable q] {x y : ℝ} (e : p ↔ q) (h : q → x = -y) : (if p then x else 0) = -if q then y else 0 := by
    by_cases k : q <;> simp [e, k, h]
  have X (n s t) := (xs_eqU n (s*t)).2
  --> X : ∀ (n s t : ℕ), ↑(xsU n (s * t)) - 1048576 = sig (s * t) * (↑(xsU n 1) - 1048576)
  constructor <;> intro a b c d e <;> refine K (by omega) fun ⟨⟨ha, hb, hc, hd, he⟩, _⟩ => ?_ <;> simp only [cnU, X, sig_mul] <;>
    obtain ⟨p, q, r, s⟩ := f_s3U v hv a ha b hb c hc
  --> a b c d e : ℕ
  --> x✝ : (a < nMU ∧ b < nMU ∧ c < nMU ∧ d < nMU ∧ e < nMU) ∧ (labU a + labU b + labU c + labU d + labU e) % 14 = vLU v ∧ wtU a + wtU b + wtU c + wtU d + wtU e < vTU v
  --> ha : a < nMU;  hb : b < nMU;  hc : c < nMU;  hd : d < nMU;  he : e < nMU
  --> right✝ : (labU a + labU b + labU c + labU d + labU e) % 14 = vLU v ∧ wtU a + wtU b + wtU c + wtU d + wtU e < vTU v
  --> p : (s3U c b a + s3U c a b) % 3 = 0;  q : (s3U c b a + s3U b c a) % 3 = 0
  --> r : o3U v c b a = o3U v c a b;  s : o3U v c b a = o3U v b c a
  --> ⊢ sig (s3U c a b) * sig (s2U e d) * (↑(xsU (o3U v c a b + prIU 1 e d) 1) - 1048576) = -(sig (s3U c b a) * sig (s2U e d) * (↑(xsU (o3U v c b a + prIU 1 e d) 1) - 1048576))
  · rw [sig_neg p, r]; /-> ⊢ -sig (s3U c b a) * sig (s2U e d) * … = -(sig (s3U c b a) * sig (s2U e d) * (↑(xsU (o3U v c a b + prIU 1 e d) 1) - 1048576)) -/ ring
  --> a b c d e : ℕ
  --> x✝ : (a < nMU ∧ b < nMU ∧ c < nMU ∧ d < nMU ∧ e < nMU) ∧ (labU a + labU b + labU c + labU d + labU e) % 14 = vLU v ∧ wtU a + wtU b + wtU c + wtU d + wtU e < vTU v
  --> ha : a < nMU;  hb : b < nMU;  hc : c < nMU;  hd : d < nMU;  he : e < nMU
  --> right✝ : (labU a + labU b + labU c + labU d + labU e) % 14 = vLU v ∧ wtU a + wtU b + wtU c + wtU d + wtU e < vTU v
  --> p : (s3U c b a + s3U c a b) % 3 = 0;  q : (s3U c b a + s3U b c a) % 3 = 0
  --> r : o3U v c b a = o3U v c a b;  s : o3U v c b a = o3U v b c a
  --> ⊢ sig (s3U b c a) * sig (s2U e d) * (↑(xsU (o3U v b c a + prIU 1 e d) 1) - 1048576) = -(sig (s3U c b a) * sig (s2U e d) * (↑(xsU (o3U v c b a + prIU 1 e d) 1) - 1048576))
  · rw [sig_neg q, s]; /-> ⊢ -sig (s3U c b a) * sig (s2U e d) * … = -(sig (s3U c b a) * sig (s2U e d) * (↑(xsU (o3U v b c a + prIU 1 e d) 1) - 1048576)) -/ ring
  --> a b c d e : ℕ
  --> x✝ : (a < nMU ∧ b < nMU ∧ c < nMU ∧ d < nMU ∧ e < nMU) ∧ (labU a + labU b + labU c + labU d + labU e) % 14 = vLU v ∧ wtU a + wtU b + wtU c + wtU d + wtU e < vTU v
  --> ha : a < nMU;  hb : b < nMU;  hc : c < nMU;  hd : d < nMU;  he : e < nMU
  --> right✝ : (labU a + labU b + labU c + labU d + labU e) % 14 = vLU v ∧ wtU a + wtU b + wtU c + wtU d + wtU e < vTU v
  --> p : (s3U c b a + s3U c a b) % 3 = 0;  q : (s3U c b a + s3U b c a) % 3 = 0
  --> r : o3U v c b a = o3U v c a b;  s : o3U v c b a = o3U v b c a
  --> ⊢ sig (s3U c b a) * sig (s2U d e) * (↑(xsU (o3U v c b a + prIU 1 d e) 1) - 1048576) = -(sig (s3U c b a) * sig (s2U e d) * (↑(xsU (o3U v c b a + prIU 1 e d) 1) - 1048576))
  · obtain ⟨p, q⟩ := f_s2U d hd e he; rw [sig_neg p, q]; /-> p : (s2U e d + s2U d e) % 3 = 0;  q : prIU 1 e d = prIU 1 d e  ⊢ sig (s3U c b a) * -sig (s2U e d) * … = -(sig (s3U c b a) * sig (s2U e d) * (↑(xsU (o3U v c b a + prIU 1 d e) 1) - 1048576)) -/ ring
lemma res_antiU {v} (hv : v < nVU) : Anti (resU v) := hop_anti (psi_antiU hv) _ _ WW_swapU
lemma row_eqU {u a b t} (hu : u < 2) (ha : a < nMU) (hb : b < nMU) (ht : t < 200) (y : T2) (X : ℕ → ℕ → ℕ) (hX : ∀ i j, X i j ≤ 2097152)
    (h : ∀ i j, i < nMU → j < nMU → (labU i + labU j) % 14 = (labU a + labU b) % 14 → y i j = if wtU i + wtU j < t then (X i j : ℝ) - 1048576 else 0) :
    ((∑ j ∈ range (cntU 0 (bltU a b) t), Numerics.term (wqU u (bltU a b) (prIU 0 a b) j) (X (prAU 0 (bltU a b) j) (prBU 0 (bltU a b) j)) + (3000 - cntU 0 (bltU a b) t) * 562949953421312 : ℕ) : ℝ) =
      2 * sclU * (S2 nMU fun i j => WWU u a b i j * y i j) + 1688849860263936000 := by
  have hl : bltU a b < 14 := bl_lt ..
  have s : (0:ℝ) < sclU := Nat.cast_pos.2 f_sclU
  obtain ⟨c1, c2⟩ := f_cntU 0 (by omega) _ hl t ht
  --> c1 : cntU 0 (bltU a b) t ≤ nPrU 0 (bltU a b)
  --> c2 : ∀ i < nPrU 0 (bltU a b), i < cntU 0 (bltU a b) t ∧ wtU (prAU 0 (bltU a b) i) + wtU (prBU 0 (bltU a b) i) < t ∨ cntU 0 (bltU a b) t ≤ i ∧ t ≤ wtU (prAU 0 (bltU a b) i) + wtU (prBU 0 (bltU a b) i)
  have Y {i} (hi : i < nPrU 0 (bltU a b)) := h _ _ (pAU hl hi).1 (pAU hl hi).2.1 (pAU hl hi).2.2.1
  --> Y : ∀ {i : ℕ}, i < nPrU 0 (bltU a b) → y (prAU 0 (bltU a b) i) (prBU 0 (bltU a b) i) = if wtU (prAU 0 (bltU a b) i) + wtU (prBU 0 (bltU a b) i) < t then ↑(X (prAU 0 (bltU a b) i) (prBU 0 (bltU a b) i)) - 1048576 else 0
  rw [plistU 0 hl _ fun c d _ _ h => by simp [WWU, blkU, show bltU a b ≠ bltU c d by omega],
    scut c1 fun i _ hi => by rw [Y hi, if_neg (by have := c2 i hi; omega), mul_zero], mul_sum,
    Nat.cast_add, Nat.cast_mul, Nat.cast_sub (c1.trans (f_nPrU 0 (by omega) _ hl)), Nat.cast_sum]
  --> ⊢ ∑ x ∈ range (cntU 0 (bltU a b) t), ↑(term (wqU u (bltU a b) (prIU 0 a b) x) (X (prAU 0 (bltU a b) x) (prBU 0 (bltU a b) x))) + (↑3000 - ↑(cntU 0 (bltU a b) t)) * ↑562949953421312 = ∑ i ∈ range (cntU 0 (bltU a b) t), 2 * ↑sclU * (WWU u a b (prAU 0 (bltU a b) i) (prBU 0 (bltU a b) i) * y (prAU 0 (bltU a b) i) (prBU 0 (bltU a b) i)) + 1688849860263936000
  have K (n : ℕ) (f g : ℕ → ℝ) (e : ∀ i < n, f i = g i + 562949953421312) : ∑ i ∈ range n, f i + (((3000:ℕ):ℝ) - n) * (562949953421312:ℕ) = ∑ i ∈ range n, g i + 1688849860263936000 := by
    rw [scg e]; simp [sum_add_distrib]; /-> ⊢ ∑ x ∈ range n, g x + ↑n * 562949953421312 + (3000 - ↑n) * 562949953421312 = ∑ x ∈ range n, g x + 1688849860263936000 -/ ring
  refine K _ _ _ fun i l => ?_
  --> i : ℕ;  l : i < cntU 0 (bltU a b) t
  --> ⊢ ↑(term (wqU u (bltU a b) (prIU 0 a b) i) (X (prAU 0 (bltU a b) i) (prBU 0 (bltU a b) i))) = … + 562949953421312
  have hi := l.trans_le c1
  --> hi : i < nPrU 0 (bltU a b)
  rw [Y hi, if_pos (by have := c2 i hi; omega)]; simp only [WWU, blkU, ha, hb, pAU hl hi, and_self, if_true, wiU, Numerics.term]
  --> ⊢ ↑(wqU u (bltU a b) (prIU 0 a b) i * X (prAU 0 (bltU a b) i) (prBU 0 (bltU a b) i) + (536870912 - wqU u (bltU a b) (prIU 0 a b) i) * (2097152 - X (prAU 0 (bltU a b) i) (prBU 0 (bltU a b) i))) = 2 * ↑sclU * ((↑(wqU u (bltU a b) (prIU 0 a b) i) - 268435456) / ↑sclU * (↑… - 1048576)) + 562949953421312
  push_cast [hX, (f_wqU u hu _ hl _ (pIU ha hb).1 i hi).2.le]; field_simp; /-> ⊢ ↑(wqU u (bltU a b) (prIU 0 a b) i) * … + (536870912 - ↑(wqU u (bltU a b) (prIU 0 a b) i)) * (2097152 - ↑(X (prAU 0 (bltU a b) i) (prBU 0 (bltU a b) i))) = 2 * (↑(wqU u (bltU a b) (prIU 0 a b) i) - 268435456) * (↑(X (prAU 0 (bltU a b) i) (prBU 0 (bltU a b) i)) - 1048576) + 562949953421312 -/ ring
lemma res_eqU {v a b c d e} (hv : v < nVU) (h : (a < nMU ∧ b < nMU ∧ c < nMU ∧ d < nMU ∧ e < nMU) ∧ (labU a + labU b + labU c + labU d + labU e) % 14 = vLU v) :
    resU v a b c d e = ((rrU v a b c d e : ℝ) - 16888498602639360000) / (2 * sclU) := by
  have t := (f_vTU v hv).1
  --> t : vTU v < 200
  let P := fun a b c d e => (a < nMU ∧ b < nMU ∧ c < nMU ∧ d < nMU ∧ e < nMU) ∧ (labU a + labU b + labU c + labU d + labU e) % 14 = vLU v
  have A (a b c d e) (h : P a b c d e) : (rabU v a b c d e : ℝ) = _ := row_eqU (u := 0) (t := vTU v - (wtU b + wtU c + wtU e)) (by omega) h.1.1 h.1.2.2.2.1 (by omega)
    (fun i j => psiU v i b c j e) (fun i j => cnU v i b c j e) (fun _ _ => (xs_eqU ..).1) fun i j _ _ _ => if_congr (by simp only [P] at h; clear t; omega) rfl rfl
  --> A : ∀ (a b c d e : ℕ), P a b c d e → ↑(rabU v a b c d e) = (2 * ↑sclU * S2 nMU fun i j => WWU 0 a d i j * psiU v i b c j e) + 1688849860263936000
  have B (a b c d e) (h : P a b c d e) : (raaU v a b c d e : ℝ) = _ := row_eqU (u := 1) (t := vTU v - (wtU c + wtU d + wtU e)) (by omega) h.1.1 h.1.2.1 (by omega)
    (fun i j => psiU v i j c d e) (fun i j => cnU v i j c d e) (fun _ _ => (xs_eqU ..).1) fun i j _ _ _ => if_congr (by simp only [P] at h; clear t; omega) rfl rfl
  --> B : ∀ (a b c d e : ℕ), P a b c d e → ↑(raaU v a b c d e) = (2 * ↑sclU * S2 nMU fun i j => WWU 1 a b i j * psiU v i j c d e) + 1688849860263936000
  have C : (rbbU v a b c d e : ℝ) = _ := row_eqU (u := 1) (t := vTU v - (wtU a + wtU b + wtU c)) (by omega) h.1.2.2.2.1 h.1.2.2.2.2 (by omega)
    (fun i j => psiU v a b c i j) (fun i j => cnU v a b c i j) (fun _ _ => (xs_eqU ..).1) fun i j _ _ _ => if_congr (by omega) rfl rfl
  --> C : ↑(rbbU v a b c d e) = (2 * ↑sclU * S2 nMU fun i j => WWU 1 d e i j * psiU v a b c i j) + 1688849860263936000
  have s : (0:ℝ) < sclU := Nat.cast_pos.2 f_sclU
  simp only [P] at A B
  --> A : ∀ (a b c d e : ℕ), (a < nMU ∧ b < nMU ∧ c < nMU ∧ d < nMU ∧ e < nMU) ∧ (labU a + labU b + labU c + labU d + labU e) % 14 = vLU v → …
  --> B : ∀ (a b c d e : ℕ), (a < nMU ∧ b < nMU ∧ c < nMU ∧ d < nMU ∧ e < nMU) ∧ (labU a + labU b + labU c + labU d + labU e) % 14 = vLU v → …
  simp (disch := omega) only [rrU, Nat.cast_add, A, B, C, resU, Hop, asm]; rw [eq_div_iff (by positivity)]; ring
lemma tgtU {v a b c i} (hv : v < nVU) (ha : a < b) (hb : b < c) (hc : c < nMU) (hi : i < nPrU 1 (ldeU v a b c)) :
    (a < nMU ∧ b < nMU ∧ c < nMU ∧ prAU 1 (ldeU v a b c) i < nMU ∧ prBU 1 (ldeU v a b c) i < nMU) ∧
    (labU a + labU b + labU c + labU (prAU 1 (ldeU v a b c) i) + labU (prBU 1 (ldeU v a b c) i)) % 14 = vLU v := by
  obtain ⟨p, q, r, -⟩ := pAU (l := ldeU v a b c) (Nat.mod_lt _ (by omega)) hi
  --> p : prAU 1 (ldeU v a b c) i < nMU;  q : prBU 1 (ldeU v a b c) i < nMU
  --> r : bltU (prAU 1 (ldeU v a b c) i) (prBU 1 (ldeU v a b c) i) = ldeU v a b c
  have := (f_vTU v hv).2
  --> this : vLU v < 14
  generalize prAU 1 _ i = d at *; generalize prBU 1 _ i = e at *
  --> d : ℕ;  p : d < nMU;  e : ℕ;  q : e < nMU;  r : bltU d e = ldeU v a b c
  --> ⊢ (a < nMU ∧ b < nMU ∧ c < nMU ∧ d < nMU ∧ e < nMU) ∧ (labU a + labU b + labU c + labU d + labU e) % 14 = vLU v
  simp only [bltU, bl, ldeU] at r; /-> r : (labU d + labU e) % 14 = (vLU v + 13 * (labU a + labU b + labU c)) % 14 -/ omega
lemma sortedU {v} (hv : v < nVU) {x w : T5} (hx : Anti x) (hw : Even5 w) : (S5 nMU fun a b c d e => x a b c d e * resU v a b c d e / w a b c d e) =
    12 * ∑ c ∈ range nMU, ∑ b ∈ range c, ∑ a ∈ range b, ∑ i ∈ range (nPrU 1 (ldeU v a b c)), vecU 1 (fun d e => x a b c d e * resU v a b c d e / w a b c d e) (ldeU v a b c) i := by
  rw [S5_sort _ hx (res_antiU hv) hw]; congr 1; sc; sc; sc
  --> x✝⁴ : x✝⁵ ∈ range nMU;  x✝² : x✝³ ∈ range x✝⁵;  x✝ : x✝¹ ∈ range x✝³
  --> ⊢ (S2 nMU fun d e => if d < e then x x✝¹ x✝³ x✝⁵ d e * resU v x✝¹ x✝³ x✝⁵ d e / w x✝¹ x✝³ x✝⁵ d e else 0) = ∑ i ∈ range (nPrU 1 (ldeU v x✝¹ x✝³ x✝⁵)), vecU 1 (fun d e => x x✝¹ x✝³ x✝⁵ d e * resU v x✝¹ x✝³ x✝⁵ d e / w x✝¹ x✝³ x✝⁵ d e) (ldeU v x✝¹ x✝³ x✝⁵) i
  refine plist1U (Nat.mod_lt _ (by omega)) _ fun d e h => ?_
  --> d e : ℕ;  h : bltU d e ≠ (vLU v + 13 * (labU x✝¹ + labU x✝³ + labU x✝⁵)) % 14
  --> ⊢ x x✝¹ x✝³ x✝⁵ d e * resU v x✝¹ x✝³ x✝⁵ d e / w x✝¹ x✝³ x✝⁵ d e = 0
  rw [res_zeroU (by simp only [bltU, bl] at h; omega)]; /-> ⊢ x x✝¹ x✝³ x✝⁵ d e * 0 / w x✝¹ x✝³ x✝⁵ d e = 0 -/ simp
lemma en_eqU {v} (hv : v < nVU) : ip5 nMU (psiU v) (resU v) = 12 * enU v := by
  have := sortedU hv (psi_antiU hv) (w := fun _ _ _ _ _ => 1) ⟨by simp, by simp, by simp⟩
  --> this : (S5 nMU fun a b c d e => psiU v a b c d e * resU v a b c d e / 1) = 12 * ∑ c ∈ range nMU, ∑ b ∈ range c, ∑ a ∈ range b, ∑ i ∈ range (nPrU 1 (ldeU v a b c)), vecU 1 (fun d e => psiU v a b c d e * resU v a b c d e / 1) (ldeU v a b c) i
  simp only [div_one] at this; rw [ip5, this]; congr 1
  --> this : (S5 nMU fun a b c d e => psiU v a b c d e * resU v a b c d e) = 12 * ∑ x ∈ range nMU, ∑ x_1 ∈ range x, ∑ x_2 ∈ range x_1, ∑ x_3 ∈ range (nPrU 1 (ldeU v x_2 x_1 x)), vecU 1 (fun d e => psiU v x_2 x_1 x d e * resU v x_2 x_1 x d e) (ldeU v x_2 x_1 x) x_3
  --> ⊢ ∑ x ∈ range nMU, ∑ x_1 ∈ range x, ∑ x_2 ∈ range x_1, ∑ x_3 ∈ range (nPrU 1 (ldeU v x_2 x_1 x)), vecU 1 (fun d e => psiU v x_2 x_1 x d e * resU v x_2 x_1 x d e) (ldeU v x_2 x_1 x) x_3 = enU v
  simp only [enU, encU, enrowU, sum_div, vecU]; refine scg fun c hc => scg fun b hb => scg fun a ha => ?_
  --> c : ℕ;  hc : c < nMU;  b : ℕ;  hb : b < c;  a : ℕ;  ha : a < b  ⊢ (long)
  obtain ⟨c1, c2⟩ := f_cntU 1 (by omega) (ldeU v a b c) (Nat.mod_lt _ (by omega)) (vTU v - (wtU a + wtU b + wtU c)) (by have := f_vTU v hv; /-> this : vTU v < 200 ∧ vLU v < 14  ⊢ vTU v - (wtU a + wtU b + wtU c) < 200 -/ omega)
  --> c1 : cntU 1 (ldeU v a b c) (vTU v - (wtU a + wtU b + wtU c)) ≤ nPrU 1 (ldeU v a b c)
  --> c2 : ∀ i < nPrU 1 (ldeU v a b c), i < cntU 1 (ldeU v a b c) (vTU v - (wtU a + wtU b + wtU c)) ∧ wtU (prAU 1 (ldeU v a b c) i) + wtU (prBU 1 (ldeU v a b c) i) < vTU v - (wtU a + wtU b + wtU c) ∨ cntU 1 (ldeU v a b c) (vTU v - (wtU a + wtU b + wtU c)) ≤ i ∧ vTU v - (wtU a + wtU b + wtU c) ≤ wtU (prAU 1 (ldeU v a b c) i) + wtU (prBU 1 (ldeU v a b c) i)
  --> ⊢ (long)
  rw [scut c1 fun i _ hi => by rw [psiU, if_neg fun h => by have := c2 i hi; have := h.2.2; omega, zero_mul]]
  refine scg fun i l => ?_
  --> i : ℕ;  l : i < cntU 1 (ldeU v a b c) (vTU v - (wtU a + wtU b + wtU c))
  --> ⊢ psiU v a b c (prAU 1 (ldeU v a b c) i) (prBU 1 (ldeU v a b c) i) * resU v a b c (prAU 1 (ldeU v a b c) i) (prBU 1 (ldeU v a b c) i) = (↑(cnU v a b c (prAU 1 (ldeU v a b c) i) (prBU 1 (ldeU v a b c) i)) - 1048576) * (↑(rrU v a b c (prAU 1 (ldeU v a b c) i) (prBU 1 (ldeU v a b c) i)) - 16888498602639360000) / (2 * ↑sclU)
  have hi := l.trans_le c1
  --> hi : i < nPrU 1 (ldeU v a b c)
  rw [res_eqU hv (tgtU hv ha hb hc hi), psiU, if_pos ⟨(tgtU hv ha hb hc hi).1, (tgtU hv ha hb hc hi).2, by have := c2 i hi; omega⟩, mul_div_assoc]
end
def blkL (w : ℕ → T2) : T4 := fun a b c d => if bltL a b = bltL c d then w (bltL a b) (prIL 0 a b) (prIL 0 c d) else 0
def vecL (u : ℕ) (x : T2) (l i : ℕ) : ℝ := x (prAL u l i) (prBL u l i)
def wiL (u l i j : ℕ) : ℝ := ((wqL u l i j : ℝ) - 268435456) / sclL
def WWL (u : ℕ) : T4 := fun a b c d => if a < nML ∧ b < nML ∧ c < nML ∧ d < nML then blkL (wiL u) a b c d else 0
def psiL (v : ℕ) : T5 := fun a b c d e => if (a < nML ∧ b < nML ∧ c < nML ∧ d < nML ∧ e < nML) ∧ (labL a + labL b + labL c + labL d + labL e) % 14 = vLL v ∧
  wtL a + wtL b + wtL c + wtL d + wtL e < vTL v then (cnL v a b c d e : ℝ) - 1048576 else 0
def resL (v : ℕ) : T5 := Hop nML (WWL 0) (WWL 1) (psiL v)
lemma xs_eqL (n s) : xsL n s ≤ 2097152 ∧ (xsL n s : ℝ) - 1048576 = sig s * ((xsL n 1 : ℝ) - 1048576) := by
  simp only [xsL, sig, Nat.one_mod, one_ne_zero, if_false, if_true]
  generalize unzig _ _ _ = z; have := min_le_left 2097152 z; generalize min 2097152 z = y at this
  --> z y : ℕ;  this : y ≤ 2097152
  --> ⊢ (if s % 3 = 0 then 1048576 else if s % 3 = 1 then y else 2097152 - y) ≤ 2097152 ∧ ↑(if s % 3 = 0 then 1048576 else if s % 3 = 1 then y else 2097152 - y) - 1048576 = (if s % 3 = 0 then 0 else if s % 3 = 1 then 1 else -1) * (↑y - 1048576)
  split_ifs
  --> h✝ : s % 3 = 0  ⊢ 1048576 ≤ 2097152 ∧ ↑1048576 - 1048576 = 0 * (↑y - 1048576)
  · simp
  --> h✝¹ : ¬s % 3 = 0;  h✝ : s % 3 = 1  ⊢ y ≤ 2097152 ∧ ↑y - 1048576 = 1 * (↑y - 1048576)
  · simp [this]
  --> h✝¹ : ¬s % 3 = 0;  h✝ : ¬s % 3 = 1
  --> ⊢ 2097152 - y ≤ 2097152 ∧ ↑(2097152 - y) - 1048576 = -1 * (↑y - 1048576)
  · exact ⟨by omega, by rw [Nat.cast_sub this]; push_cast; ring⟩
lemma res_zeroL {v a b c d e} (h : ¬ ((a < nML ∧ b < nML ∧ c < nML ∧ d < nML ∧ e < nML) ∧ (labL a + labL b + labL c + labL d + labL e) % 14 = vLL v)) : resL v a b c d e = 0 := by
  have K (u a b) (y : T2) (h : ∀ i j, a < nML → b < nML → (labL a + labL b) % 14 = (labL i + labL j) % 14 → y i j = 0) : (S2 nML fun i j => WWL u a b i j * y i j) = 0 :=
    szero fun i _ => szero fun j _ => by
      --> h✝ : ¬((a✝ < nML ∧ b✝ < nML ∧ c < nML ∧ d < nML ∧ e < nML) ∧ (labL a✝ + labL b✝ + labL c + labL d + labL e) % 14 = vLL v)
      --> u : ℕ;  y : T2
      --> h : ∀ (i j : ℕ), a < nML → b < nML → (labL a + labL b) % 14 = (labL i + labL j) % 14 → y i j = 0
      --> i : ℕ;  x✝¹ : i < nML;  j : ℕ;  x✝ : j < nML  ⊢ (fun i j => WWL u a b i j * y i j) i j = 0
      simp only [WWL, blkL]; split_ifs with p q
      --> p : a < nML ∧ b < nML ∧ i < nML ∧ j < nML;  q : bltL a b = bltL i j
      --> ⊢ wiL u (bltL a b) (prIL 0 a b) (prIL 0 i j) * y i j = 0
      · rw [h i j p.1 p.2.1 q, mul_zero]
      --> p : a < nML ∧ b < nML ∧ i < nML ∧ j < nML;  q : ¬bltL a b = bltL i j  ⊢ 0 * y i j = 0
      all_goals exact zero_mul _
  simp only [resL, Hop, asm]
  iterate 10 rw [K]
  --> ⊢ 0 + 0 + 0 + 0 + 0 + 0 + 0 + 0 + 0 + 0 = 0
  · simp
  --> ⊢ ∀ (i j : ℕ), d < nML → e < nML → (labL d + labL e) % 14 = (labL i + labL j) % 14 → psiL v a b c i j = 0
  all_goals exact fun i j _ _ _ => if_neg (by omega)
section
variable [HF]
lemma pAL {u l i} (hl : l < 14) (h : i < nPrL u l) (hu : u < 2 := by omega) : prAL u l i < nML ∧ prBL u l i < nML ∧ bltL (prAL u l i) (prBL u l i) = l ∧ prIL u (prAL u l i) (prBL u l i) = i := by
  obtain ⟨a, b, _, c⟩ := f_prAL u hu l hl i h; /-> a : prAL u l i < nML;  b : prBL u l i < nML;  left✝ : u = 0 ∨ prAL u l i < prBL u l i;  c : bl (labL (prAL u l i)) (labL (prBL u l i)) = l ∧ prIL u (prAL u l i) (prBL u l i) = i -/ exact ⟨a, b, c⟩
lemma pIL {a b} (x : a < nML) (y : b < nML) : prIL 0 a b < nPrL 0 (bltL a b) ∧ prAL 0 (bltL a b) (prIL 0 a b) = a ∧ prBL 0 (bltL a b) (prIL 0 a b) = b :=
  (f_prIL 0 (by omega) a x b y).resolve_left (by omega)
lemma plistL (u) {l} (hl : l < 14) (f : T2) (z : ∀ a b, a < nML → b < nML → bltL a b ≠ l ∨ (u = 1 ∧ b ≤ a) → f a b = 0) (hu : u < 2 := by omega) :
    S2 nML f = ∑ i ∈ range (nPrL u l), f (prAL u l i) (prBL u l i) := by
  simp only [S2, Sm]; rw [← sum_product']; symm
  --> ⊢ ∑ i ∈ range (nPrL u l), f (prAL u l i) (prBL u l i) = ∑ x ∈ range nML ×ˢ range nML, f x.1 x.2
  refine sum_of_injOn (fun i => (prAL u l i, prBL u l i)) (fun i hi j hj e => ?_) (fun i hi => ?_) (fun ⟨a, b⟩ h n => ?_) fun _ _ => rfl
  --> i : ℕ;  hi : i ∈ ↑(range (nPrL u l));  j : ℕ;  hj : j ∈ ↑(range (nPrL u l))
  --> e : (fun i => (prAL u l i, prBL u l i)) i = (fun i => (prAL u l i, prBL u l i)) j  ⊢ i = j
  · simp only [Prod.mk.injEq] at e; /-> e : prAL u l i = prAL u l j ∧ prBL u l i = prBL u l j -/ rw [← (pAL hl (mem_range.1 hi)).2.2.2, e.1, e.2, (pAL hl (mem_range.1 hj)).2.2.2]
  --> i : ℕ;  hi : i ∈ ↑(range (nPrL u l))
  --> ⊢ (fun i => (prAL u l i, prBL u l i)) i ∈ ↑(range nML ×ˢ range nML)
  · simp [pAL hl (mem_range.1 hi) hu]
  --> x✝ : ℕ × ℕ;  a b : ℕ;  h : (a, b) ∈ range nML ×ˢ range nML
  --> n : (a, b) ∉ (fun i => (prAL u l i, prBL u l i)) '' ↑(range (nPrL u l))  ⊢ f (a, b).1 (a, b).2 = 0
  simp only [mem_product, mem_range] at h
  --> h : a < nML ∧ b < nML
  refine z a b h.1 h.2 ((f_prIL u hu a h.1 b h.2).symm.imp_left ?_)
  --> ⊢ prIL u a b < nPrL u (bl (labL a) (labL b)) ∧ prAL u (bl (labL a) (labL b)) (prIL u a b) = a ∧ prBL u (bl (labL a) (labL b)) (prIL u a b) = b → bltL a b ≠ l
  rintro ⟨p, q, r⟩ rfl; /-> p : prIL u a b < nPrL u (bl (labL a) (labL b));  q : prAL u (bl (labL a) (labL b)) (prIL u a b) = a;  r : prBL u (bl (labL a) (labL b)) (prIL u a b) = b;  hl : bltL a b < 14;  z : ∀ (a_1 b_1 : ℕ), a_1 < nML → b_1 < nML → bltL a_1 b_1 ≠ bltL a b ∨ u = 1 ∧ b_1 ≤ a_1 → f a_1 b_1 = 0;  n : (a, b) ∉ (fun i => (prAL u (bltL a b) i, prBL u (bltL a b) i)) '' ↑(range (nPrL u (bltL a b)))  ⊢ False -/ exact n ⟨_, mem_range.2 p, Prod.ext q r⟩
lemma plist1L {l} (hl : l < 14) (f : T2) (z : ∀ a b, bltL a b ≠ l → f a b = 0) : (S2 nML fun a b => if a < b then f a b else 0) = ∑ i ∈ range (nPrL 1 l), f (prAL 1 l i) (prBL 1 l i) :=
  (plistL 1 hl _ fun a b _ _ h => ite_eq_right_iff.2 fun _ => z a b (by omega)).trans (scg fun i hi => if_pos ((f_prAL 1 (by omega) l hl i hi).2.2.1.resolve_left (by omega)))
lemma pallL (u) (f : T2) (z : ∀ a b, u = 1 ∧ b ≤ a → f a b = 0) (hu : u < 2 := by omega) : S2 nML f = ∑ l ∈ range 14, ∑ i ∈ range (nPrL u l), f (prAL u l i) (prBL u l i) := by
  rw [S2c (g := fun a b => Sm 14 fun l => if bltL a b = l then f a b else 0) fun a b _ _ => by rw [Sm, sum_ite_eq, if_pos (mem_range.2 (show bltL a b < 14 from bl_lt ..))], S2_Sm]
  --> ⊢ (Sm 14 fun i => S2 nML fun a b => if bltL a b = i then f a b else 0) = …
  exact scg fun l hl => (plistL u hl _ fun a b _ _ h => ite_eq_right_iff.2 fun _ => z a b (by omega)).trans (scg fun i hi => if_pos (pAL hl hi).2.2.1)
lemma qf_blockL (W : T4) (z : ∀ a b c d, bltL a b ≠ bltL c d → W a b c d = 0) (x y) : qf nML W x y =
    ∑ l ∈ range 14, Q (nPrL 0 l) (fun i j => W (prAL 0 l i) (prBL 0 l i) (prAL 0 l j) (prBL 0 l j)) (vecL 0 x l) (vecL 0 y l) := by
  rw [qf, pallL 0 _ (by simp)]; refine scg fun l hl => ?_; rw [Q_dot]; refine scg fun i hi => congrArg _ (plistL 0 hl _ fun a b _ _ h => ?_)
  --> l : ℕ;  hl : l < 14;  i : ℕ;  hi : i < nPrL 0 l;  a b : ℕ;  x✝¹ : a < nML;  x✝ : b < nML
  --> h : bltL a b ≠ l ∨ 0 = 1 ∧ b ≤ a  ⊢ W (prAL 0 l i) (prBL 0 l i) a b * y a b = 0
  rw [z _ _ _ _ (by have := pAL hl hi; omega), zero_mul]
lemma qf_blkL (w x y) : qf nML (blkL w) x y = ∑ l ∈ range 14, Q (nPrL 0 l) (w l) (vecL 0 x l) (vecL 0 y l) :=
  (qf_blockL _ (fun _ _ _ _ h => if_neg h) x y).trans (scg fun l hl => Q_congr fun i hi j hj => by simp only [blkL, pAL hl hi, pAL hl hj, if_true])
lemma qf_WWL (u x y) : qf nML (WWL u) x y = qf nML (blkL (wiL u)) x y := qf_congr fun a b c d p q r s => if_pos ⟨p, q, r, s⟩
lemma gg_eqL {l i j} (hl : l < 14) (hi : i < nPrL 0 l) (hj : j < nPrL 0 l) : ggL l i j = eriL (prAL 0 l i) (prBL 0 l i) (prAL 0 l j) (prBL 0 l j) := by
  rcases le_total j i with h | h
  --> h : j ≤ i
  · simp [ggL, gtL, h, hi]
  --> h : i ≤ j
  · rw [eri_commL (pAL hl hi).1 (pAL hl hj).1 ((pAL hl hi).2.2.1.trans (pAL hl hj).2.2.1.symm)]; /-> ⊢ ggL l i j = eriL (prAL 0 l j) (prBL 0 l j) (prAL 0 l i) (prBL 0 l i) -/ simp [ggL, gtL, h, hj]
lemma eri_blkL {a b c d} (p : a < nML) (q : b < nML) (r : c < nML) (s : d < nML) : Q4 preL kerL (chbL a) (chiL c) (chbL b) (chiL d) = blkL ggL a b c d := by
  rw [eri_eqL p r]; congr 1; refine ite_congr rfl (fun h => ?_) fun _ => rfl
  --> h : bltL a b = bltL c d  ⊢ eriL a b c d = ggL (bltL a b) (prIL 0 a b) (prIL 0 c d)
  have h : bltL a b = bltL c d := h
  have x := pIL p q; have y := pIL r s; rw [← h] at y
  --> x : prIL 0 a b < nPrL 0 (bltL a b) ∧ prAL 0 (bltL a b) (prIL 0 a b) = a ∧ prBL 0 (bltL a b) (prIL 0 a b) = b
  --> y : prIL 0 c d < nPrL 0 (bltL a b) ∧ prAL 0 (bltL a b) (prIL 0 c d) = c ∧ prBL 0 (bltL a b) (prIL 0 c d) = d
  rw [gg_eqL (l := bltL a b) (bl_lt ..) x.1 y.1]; /-> ⊢ eriL a b c d = eriL (prAL 0 (bltL a b) (prIL 0 a b)) (prBL 0 (bltL a b) (prIL 0 a b)) (prAL 0 (bltL a b) (prIL 0 c d)) (prBL 0 (bltL a b) (prIL 0 c d)) -/ simp only [x, y]
lemma wi_specL {u l} (hu : u < 2) (hl : l < 14) (x) : |Q (nPrL 0 l) (wiL u l) x x - Q (nPrL 0 l) (fun i j => wrL u l (max i j) (min i j)) x x -
    sideL * Q (nPrL 0 l) (fun i j => dg i j (4.59 * (mgL l i : ℝ) / sclL)) x x| ≤ Q (nPrL 0 l) (fun i j => dg i j (4.59 * (mgL l i : ℝ) / sclL)) x x := by
  have s : (0:ℝ) < sclL := Nat.cast_pos.2 f_sclL
  rw [sub_sub, ← Q_mul, ← Q_add]
  --> ⊢ |Q (nPrL 0 l) (wiL u l) x x - Q (nPrL 0 l) (fun i j => wrL u l (max i j) (min i j) + sideL * dg i j (4.59 * ↑(mgL l i) / ↑sclL)) x x| ≤ …
  refine (Q_harm (e := 1/2/sclL) (f_nPrL 0 (by omega) l hl) (fun i hi j hj => ?_) x (by positivity)).trans ?_
  --> i : ℕ;  hi : i < nPrL 0 l;  j : ℕ;  hj : j < nPrL 0 l
  --> ⊢ |wiL u l i j - (wrL u l (max i j) (min i j) + sideL * dg i j (4.59 * ↑(mgL l i) / ↑sclL))| ≤ 1 / 2 / ↑sclL
  · obtain ⟨a, b⟩ := f_wqL u hu l hl i hi j hj
    --> a : 0 < wqL u l i j;  b : wqL u l i j < 536870912
    simp only [wiL]; rw [wqL, whL, if_pos (by omega)] at a b ⊢
    --> a : 0 < quant ((wrL u l (max i j) (min i j) * ↑sclL + if max i j = min i j then sideL * 4.59 * ↑(mgL l (max i j)) else 0) + 268435456)
    --> b : quant ((wrL u l (max i j) (min i j) * ↑sclL + if max i j = min i j then sideL * 4.59 * ↑(mgL l (max i j)) else 0) + 268435456) < 536870912
    --> ⊢ |(↑(quant ((wrL u l (max i j) (min i j) * ↑sclL + if max i j = min i j then sideL * 4.59 * ↑(mgL l (max i j)) else 0) + 268435456)) - 268435456) / ↑sclL - …| ≤ 1 / 2 / ↑sclL
    refine le_trans (le_of_eq ?_) (div_le_div_of_nonneg_right (quant_spec a (by omega)) s.le)
    --> ⊢ … = |↑(quant ((wrL u l (max i j) (min i j) * ↑sclL + if max i j = min i j then sideL * 4.59 * ↑(mgL l (max i j)) else 0) + 268435456)) - ((wrL u l (max i j) (min i j) * ↑sclL + if max i j = min i j then sideL * 4.59 * ↑(mgL l (max i j)) else 0) + 268435456)| / ↑sclL
    generalize quant _ = z
    --> z : ℕ  ⊢ |(↑z - 268435456) / ↑sclL - …| = |↑z - …| / ↑sclL
    conv_rhs => rw [← abs_of_pos s, ← abs_div, abs_of_pos s]
    --> ⊢ … = |(↑z - …) / ↑sclL|
    congr 1; by_cases e : i = j
    --> e : i = j
    --> ⊢ (↑z - 268435456) / ↑sclL - (wrL u l (max i j) (min i j) + sideL * dg i j (4.59 * ↑(mgL l i) / ↑sclL)) = (↑z - ((wrL u l (max i j) (min i j) * ↑sclL + if max i j = min i j then sideL * 4.59 * ↑(mgL l (max i j)) else 0) + 268435456)) / ↑sclL
    · simp only [e, dg, max_self, min_self, if_true]; field_simp; /-> ⊢ ↑z - 268435456 - (↑sclL * wrL u l j j + sideL * 4.59 * ↑(mgL l j)) = ↑z - (↑sclL * wrL u l j j + sideL * 4.59 * ↑(mgL l j) + 268435456) -/ ring
    --> e : ¬i = j
    --> ⊢ (↑z - 268435456) / ↑sclL - (wrL u l (max i j) (min i j) + sideL * dg i j (4.59 * ↑(mgL l i) / ↑sclL)) = (↑z - ((wrL u l (max i j) (min i j) * ↑sclL + if max i j = min i j then sideL * 4.59 * ↑(mgL l (max i j)) else 0) + 268435456)) / ↑sclL
    · rw [dg, if_neg e, if_neg (by omega)]; field_simp; /-> ⊢ ↑z - 268435456 - ↑sclL * (wrL u l (max i j) (min i j) + sideL * 0) = ↑z - (↑sclL * wrL u l (max i j) (min i j) + 0 + 268435456) -/ ring
  --> ⊢ Q (nPrL 0 l) (fun i j => dg i j (1 / 2 / ↑sclL * 9 * (↑i + 1))) x x ≤ …
  · simp only [Q_dgf]; refine sle fun i _ => mul_le_mul_of_nonneg_right ?_ (mul_self_nonneg _)
    --> i : ℕ;  x✝ : i < nPrL 0 l  ⊢ 1 / 2 / ↑sclL * 9 * (↑i + 1) ≤ 4.59 * ↑(mgL l i) / ↑sclL
    have : (i:ℝ) + 1 ≤ mgL l i := by norm_cast; unfold mgL; /-> ⊢ i + 1 ≤ max i (swpL l i) + 1 -/ omega
    rw [div_mul_eq_mul_div, div_mul_eq_mul_div]; gcongr; norm_num
lemma WW_swapL (a b c d) : WWL 1 b a d c = WWL 1 a b c d := by
  refine ite_congr (by simp only [eq_iff_iff]; omega) (fun ⟨p, q, r, s⟩ => ?_) fun _ => rfl
  --> x✝ : a < nML ∧ b < nML ∧ c < nML ∧ d < nML;  p : a < nML;  q : b < nML;  r : c < nML;  s : d < nML
  --> ⊢ blkL (wiL 1) b a d c = blkL (wiL 1) a b c d
  have C (a b) : bltL b a = bltL a b := bl_comm ..
  simp only [blkL, C a b, C c d]; refine ite_congr rfl (fun h => ?_) fun _ => rfl
  --> h : bltL a b = bltL c d
  --> ⊢ wiL 1 (bltL a b) (prIL 0 b a) (prIL 0 d c) = wiL 1 (bltL a b) (prIL 0 a b) (prIL 0 c d)
  have x := pIL p q; have y := pIL r s; rw [← h] at y
  --> x : prIL 0 a b < nPrL 0 (bltL a b) ∧ prAL 0 (bltL a b) (prIL 0 a b) = a ∧ prBL 0 (bltL a b) (prIL 0 a b) = b
  --> y : prIL 0 c d < nPrL 0 (bltL a b) ∧ prAL 0 (bltL a b) (prIL 0 c d) = c ∧ prBL 0 (bltL a b) (prIL 0 c d) = d
  have := f_wswL (bltL a b) (bl_lt ..) _ x.1 _ y.1
  --> this : wqL 1 (bltL a b) (swpL (bltL a b) (prIL 0 a b)) (swpL (bltL a b) (prIL 0 c d)) = wqL 1 (bltL a b) (prIL 0 a b) (prIL 0 c d)
  simp only [swpL, x, y] at this; /-> this : wqL 1 (bltL a b) (prIL 0 b a) (prIL 0 d c) = wqL 1 (bltL a b) (prIL 0 a b) (prIL 0 c d) -/ rw [wiL, this, wiL]
lemma psi_antiL {v} (hv : v < nVL) : Anti (psiL v) := by
  have K {p q : Prop} [Decidable p] [Decidable q] {x y : ℝ} (e : p ↔ q) (h : q → x = -y) : (if p then x else 0) = -if q then y else 0 := by
    by_cases k : q <;> simp [e, k, h]
  have X (n s t) := (xs_eqL n (s*t)).2
  --> X : ∀ (n s t : ℕ), ↑(xsL n (s * t)) - 1048576 = sig (s * t) * (↑(xsL n 1) - 1048576)
  constructor <;> intro a b c d e <;> refine K (by omega) fun ⟨⟨ha, hb, hc, hd, he⟩, _⟩ => ?_ <;> simp only [cnL, X, sig_mul] <;>
    obtain ⟨p, q, r, s⟩ := f_s3L v hv a ha b hb c hc
  --> a b c d e : ℕ
  --> x✝ : (a < nML ∧ b < nML ∧ c < nML ∧ d < nML ∧ e < nML) ∧ (labL a + labL b + labL c + labL d + labL e) % 14 = vLL v ∧ wtL a + wtL b + wtL c + wtL d + wtL e < vTL v
  --> ha : a < nML;  hb : b < nML;  hc : c < nML;  hd : d < nML;  he : e < nML
  --> right✝ : (labL a + labL b + labL c + labL d + labL e) % 14 = vLL v ∧ wtL a + wtL b + wtL c + wtL d + wtL e < vTL v
  --> p : (s3L c b a + s3L c a b) % 3 = 0;  q : (s3L c b a + s3L b c a) % 3 = 0
  --> r : o3L v c b a = o3L v c a b;  s : o3L v c b a = o3L v b c a
  --> ⊢ sig (s3L c a b) * sig (s2L e d) * (↑(xsL (o3L v c a b + prIL 1 e d) 1) - 1048576) = -(sig (s3L c b a) * sig (s2L e d) * (↑(xsL (o3L v c b a + prIL 1 e d) 1) - 1048576))
  · rw [sig_neg p, r]; /-> ⊢ -sig (s3L c b a) * sig (s2L e d) * … = -(sig (s3L c b a) * sig (s2L e d) * (↑(xsL (o3L v c a b + prIL 1 e d) 1) - 1048576)) -/ ring
  --> a b c d e : ℕ
  --> x✝ : (a < nML ∧ b < nML ∧ c < nML ∧ d < nML ∧ e < nML) ∧ (labL a + labL b + labL c + labL d + labL e) % 14 = vLL v ∧ wtL a + wtL b + wtL c + wtL d + wtL e < vTL v
  --> ha : a < nML;  hb : b < nML;  hc : c < nML;  hd : d < nML;  he : e < nML
  --> right✝ : (labL a + labL b + labL c + labL d + labL e) % 14 = vLL v ∧ wtL a + wtL b + wtL c + wtL d + wtL e < vTL v
  --> p : (s3L c b a + s3L c a b) % 3 = 0;  q : (s3L c b a + s3L b c a) % 3 = 0
  --> r : o3L v c b a = o3L v c a b;  s : o3L v c b a = o3L v b c a
  --> ⊢ sig (s3L b c a) * sig (s2L e d) * (↑(xsL (o3L v b c a + prIL 1 e d) 1) - 1048576) = -(sig (s3L c b a) * sig (s2L e d) * (↑(xsL (o3L v c b a + prIL 1 e d) 1) - 1048576))
  · rw [sig_neg q, s]; /-> ⊢ -sig (s3L c b a) * sig (s2L e d) * … = -(sig (s3L c b a) * sig (s2L e d) * (↑(xsL (o3L v b c a + prIL 1 e d) 1) - 1048576)) -/ ring
  --> a b c d e : ℕ
  --> x✝ : (a < nML ∧ b < nML ∧ c < nML ∧ d < nML ∧ e < nML) ∧ (labL a + labL b + labL c + labL d + labL e) % 14 = vLL v ∧ wtL a + wtL b + wtL c + wtL d + wtL e < vTL v
  --> ha : a < nML;  hb : b < nML;  hc : c < nML;  hd : d < nML;  he : e < nML
  --> right✝ : (labL a + labL b + labL c + labL d + labL e) % 14 = vLL v ∧ wtL a + wtL b + wtL c + wtL d + wtL e < vTL v
  --> p : (s3L c b a + s3L c a b) % 3 = 0;  q : (s3L c b a + s3L b c a) % 3 = 0
  --> r : o3L v c b a = o3L v c a b;  s : o3L v c b a = o3L v b c a
  --> ⊢ sig (s3L c b a) * sig (s2L d e) * (↑(xsL (o3L v c b a + prIL 1 d e) 1) - 1048576) = -(sig (s3L c b a) * sig (s2L e d) * (↑(xsL (o3L v c b a + prIL 1 e d) 1) - 1048576))
  · obtain ⟨p, q⟩ := f_s2L d hd e he; rw [sig_neg p, q]; /-> p : (s2L e d + s2L d e) % 3 = 0;  q : prIL 1 e d = prIL 1 d e  ⊢ sig (s3L c b a) * -sig (s2L e d) * … = -(sig (s3L c b a) * sig (s2L e d) * (↑(xsL (o3L v c b a + prIL 1 d e) 1) - 1048576)) -/ ring
lemma res_antiL {v} (hv : v < nVL) : Anti (resL v) := hop_anti (psi_antiL hv) _ _ WW_swapL
lemma row_eqL {u a b t} (hu : u < 2) (ha : a < nML) (hb : b < nML) (ht : t < 200) (y : T2) (X : ℕ → ℕ → ℕ) (hX : ∀ i j, X i j ≤ 2097152)
    (h : ∀ i j, i < nML → j < nML → (labL i + labL j) % 14 = (labL a + labL b) % 14 → y i j = if wtL i + wtL j < t then (X i j : ℝ) - 1048576 else 0) :
    ((∑ j ∈ range (cntL 0 (bltL a b) t), Numerics.term (wqL u (bltL a b) (prIL 0 a b) j) (X (prAL 0 (bltL a b) j) (prBL 0 (bltL a b) j)) + (3000 - cntL 0 (bltL a b) t) * 562949953421312 : ℕ) : ℝ) =
      2 * sclL * (S2 nML fun i j => WWL u a b i j * y i j) + 1688849860263936000 := by
  have hl : bltL a b < 14 := bl_lt ..
  have s : (0:ℝ) < sclL := Nat.cast_pos.2 f_sclL
  obtain ⟨c1, c2⟩ := f_cntL 0 (by omega) _ hl t ht
  --> c1 : cntL 0 (bltL a b) t ≤ nPrL 0 (bltL a b)
  --> c2 : ∀ i < nPrL 0 (bltL a b), i < cntL 0 (bltL a b) t ∧ wtL (prAL 0 (bltL a b) i) + wtL (prBL 0 (bltL a b) i) < t ∨ cntL 0 (bltL a b) t ≤ i ∧ t ≤ wtL (prAL 0 (bltL a b) i) + wtL (prBL 0 (bltL a b) i)
  have Y {i} (hi : i < nPrL 0 (bltL a b)) := h _ _ (pAL hl hi).1 (pAL hl hi).2.1 (pAL hl hi).2.2.1
  --> Y : ∀ {i : ℕ}, i < nPrL 0 (bltL a b) → y (prAL 0 (bltL a b) i) (prBL 0 (bltL a b) i) = if wtL (prAL 0 (bltL a b) i) + wtL (prBL 0 (bltL a b) i) < t then ↑(X (prAL 0 (bltL a b) i) (prBL 0 (bltL a b) i)) - 1048576 else 0
  rw [plistL 0 hl _ fun c d _ _ h => by simp [WWL, blkL, show bltL a b ≠ bltL c d by omega],
    scut c1 fun i _ hi => by rw [Y hi, if_neg (by have := c2 i hi; omega), mul_zero], mul_sum,
    Nat.cast_add, Nat.cast_mul, Nat.cast_sub (c1.trans (f_nPrL 0 (by omega) _ hl)), Nat.cast_sum]
  --> ⊢ ∑ x ∈ range (cntL 0 (bltL a b) t), ↑(term (wqL u (bltL a b) (prIL 0 a b) x) (X (prAL 0 (bltL a b) x) (prBL 0 (bltL a b) x))) + (↑3000 - ↑(cntL 0 (bltL a b) t)) * ↑562949953421312 = ∑ i ∈ range (cntL 0 (bltL a b) t), 2 * ↑sclL * (WWL u a b (prAL 0 (bltL a b) i) (prBL 0 (bltL a b) i) * y (prAL 0 (bltL a b) i) (prBL 0 (bltL a b) i)) + 1688849860263936000
  have K (n : ℕ) (f g : ℕ → ℝ) (e : ∀ i < n, f i = g i + 562949953421312) : ∑ i ∈ range n, f i + (((3000:ℕ):ℝ) - n) * (562949953421312:ℕ) = ∑ i ∈ range n, g i + 1688849860263936000 := by
    rw [scg e]; simp [sum_add_distrib]; ring
  refine K _ _ _ fun i l => ?_
  --> i : ℕ;  l : i < cntL 0 (bltL a b) t
  --> ⊢ ↑(term (wqL u (bltL a b) (prIL 0 a b) i) (X (prAL 0 (bltL a b) i) (prBL 0 (bltL a b) i))) = … + 562949953421312
  have hi := l.trans_le c1
  --> hi : i < nPrL 0 (bltL a b)
  rw [Y hi, if_pos (by have := c2 i hi; omega)]; simp only [WWL, blkL, ha, hb, pAL hl hi, and_self, if_true, wiL, Numerics.term]
  --> ⊢ ↑(wqL u (bltL a b) (prIL 0 a b) i * X (prAL 0 (bltL a b) i) (prBL 0 (bltL a b) i) + (536870912 - wqL u (bltL a b) (prIL 0 a b) i) * (2097152 - X (prAL 0 (bltL a b) i) (prBL 0 (bltL a b) i))) = 2 * ↑sclL * ((↑(wqL u (bltL a b) (prIL 0 a b) i) - 268435456) / ↑sclL * (↑… - 1048576)) + 562949953421312
  push_cast [hX, (f_wqL u hu _ hl _ (pIL ha hb).1 i hi).2.le]; field_simp; /-> ⊢ ↑(wqL u (bltL a b) (prIL 0 a b) i) * … + (536870912 - ↑(wqL u (bltL a b) (prIL 0 a b) i)) * (2097152 - ↑(X (prAL 0 (bltL a b) i) (prBL 0 (bltL a b) i))) = 2 * (↑(wqL u (bltL a b) (prIL 0 a b) i) - 268435456) * (↑(X (prAL 0 (bltL a b) i) (prBL 0 (bltL a b) i)) - 1048576) + 562949953421312 -/ ring
lemma res_eqL {v a b c d e} (hv : v < nVL) (h : (a < nML ∧ b < nML ∧ c < nML ∧ d < nML ∧ e < nML) ∧ (labL a + labL b + labL c + labL d + labL e) % 14 = vLL v) :
    resL v a b c d e = ((rrL v a b c d e : ℝ) - 16888498602639360000) / (2 * sclL) := by
  have t := (f_vTL v hv).1
  --> t : vTL v < 200
  let P := fun a b c d e => (a < nML ∧ b < nML ∧ c < nML ∧ d < nML ∧ e < nML) ∧ (labL a + labL b + labL c + labL d + labL e) % 14 = vLL v
  have A (a b c d e) (h : P a b c d e) : (rabL v a b c d e : ℝ) = _ := row_eqL (u := 0) (t := vTL v - (wtL b + wtL c + wtL e)) (by omega) h.1.1 h.1.2.2.2.1 (by omega)
    (fun i j => psiL v i b c j e) (fun i j => cnL v i b c j e) (fun _ _ => (xs_eqL ..).1) fun i j _ _ _ => if_congr (by simp only [P] at h; clear t; omega) rfl rfl
  --> A : ∀ (a b c d e : ℕ), P a b c d e → ↑(rabL v a b c d e) = (2 * ↑sclL * S2 nML fun i j => WWL 0 a d i j * psiL v i b c j e) + 1688849860263936000
  have B (a b c d e) (h : P a b c d e) : (raaL v a b c d e : ℝ) = _ := row_eqL (u := 1) (t := vTL v - (wtL c + wtL d + wtL e)) (by omega) h.1.1 h.1.2.1 (by omega)
    (fun i j => psiL v i j c d e) (fun i j => cnL v i j c d e) (fun _ _ => (xs_eqL ..).1) fun i j _ _ _ => if_congr (by simp only [P] at h; clear t; omega) rfl rfl
  --> B : ∀ (a b c d e : ℕ), P a b c d e → ↑(raaL v a b c d e) = (2 * ↑sclL * S2 nML fun i j => WWL 1 a b i j * psiL v i j c d e) + 1688849860263936000
  have C : (rbbL v a b c d e : ℝ) = _ := row_eqL (u := 1) (t := vTL v - (wtL a + wtL b + wtL c)) (by omega) h.1.2.2.2.1 h.1.2.2.2.2 (by omega)
    (fun i j => psiL v a b c i j) (fun i j => cnL v a b c i j) (fun _ _ => (xs_eqL ..).1) fun i j _ _ _ => if_congr (by omega) rfl rfl
  --> C : ↑(rbbL v a b c d e) = (2 * ↑sclL * S2 nML fun i j => WWL 1 d e i j * psiL v a b c i j) + 1688849860263936000
  have s : (0:ℝ) < sclL := Nat.cast_pos.2 f_sclL
  simp only [P] at A B
  --> A : ∀ (a b c d e : ℕ), (a < nML ∧ b < nML ∧ c < nML ∧ d < nML ∧ e < nML) ∧ (labL a + labL b + labL c + labL d + labL e) % 14 = vLL v → …
  --> B : ∀ (a b c d e : ℕ), (a < nML ∧ b < nML ∧ c < nML ∧ d < nML ∧ e < nML) ∧ (labL a + labL b + labL c + labL d + labL e) % 14 = vLL v → …
  simp (disch := omega) only [rrL, Nat.cast_add, A, B, C, resL, Hop, asm]; rw [eq_div_iff (by positivity)]; ring
lemma tgtL {v a b c i} (hv : v < nVL) (ha : a < b) (hb : b < c) (hc : c < nML) (hi : i < nPrL 1 (ldeL v a b c)) :
    (a < nML ∧ b < nML ∧ c < nML ∧ prAL 1 (ldeL v a b c) i < nML ∧ prBL 1 (ldeL v a b c) i < nML) ∧
    (labL a + labL b + labL c + labL (prAL 1 (ldeL v a b c) i) + labL (prBL 1 (ldeL v a b c) i)) % 14 = vLL v := by
  obtain ⟨p, q, r, -⟩ := pAL (l := ldeL v a b c) (Nat.mod_lt _ (by omega)) hi
  --> p : prAL 1 (ldeL v a b c) i < nML;  q : prBL 1 (ldeL v a b c) i < nML
  --> r : bltL (prAL 1 (ldeL v a b c) i) (prBL 1 (ldeL v a b c) i) = ldeL v a b c
  have := (f_vTL v hv).2
  --> this : vLL v < 14
  generalize prAL 1 _ i = d at *; generalize prBL 1 _ i = e at *
  --> d : ℕ;  p : d < nML;  e : ℕ;  q : e < nML;  r : bltL d e = ldeL v a b c
  --> ⊢ (a < nML ∧ b < nML ∧ c < nML ∧ d < nML ∧ e < nML) ∧ (labL a + labL b + labL c + labL d + labL e) % 14 = vLL v
  simp only [bltL, bl, ldeL] at r; /-> r : (labL d + labL e) % 14 = (vLL v + 13 * (labL a + labL b + labL c)) % 14 -/ omega
lemma sortedL {v} (hv : v < nVL) {x w : T5} (hx : Anti x) (hw : Even5 w) : (S5 nML fun a b c d e => x a b c d e * resL v a b c d e / w a b c d e) =
    12 * ∑ c ∈ range nML, ∑ b ∈ range c, ∑ a ∈ range b, ∑ i ∈ range (nPrL 1 (ldeL v a b c)), vecL 1 (fun d e => x a b c d e * resL v a b c d e / w a b c d e) (ldeL v a b c) i := by
  rw [S5_sort _ hx (res_antiL hv) hw]; congr 1; sc; sc; sc
  --> x✝⁴ : x✝⁵ ∈ range nML;  x✝² : x✝³ ∈ range x✝⁵;  x✝ : x✝¹ ∈ range x✝³
  --> ⊢ (S2 nML fun d e => if d < e then x x✝¹ x✝³ x✝⁵ d e * resL v x✝¹ x✝³ x✝⁵ d e / w x✝¹ x✝³ x✝⁵ d e else 0) = ∑ i ∈ range (nPrL 1 (ldeL v x✝¹ x✝³ x✝⁵)), vecL 1 (fun d e => x x✝¹ x✝³ x✝⁵ d e * resL v x✝¹ x✝³ x✝⁵ d e / w x✝¹ x✝³ x✝⁵ d e) (ldeL v x✝¹ x✝³ x✝⁵) i
  refine plist1L (Nat.mod_lt _ (by omega)) _ fun d e h => ?_
  --> d e : ℕ;  h : bltL d e ≠ (vLL v + 13 * (labL x✝¹ + labL x✝³ + labL x✝⁵)) % 14
  --> ⊢ x x✝¹ x✝³ x✝⁵ d e * resL v x✝¹ x✝³ x✝⁵ d e / w x✝¹ x✝³ x✝⁵ d e = 0
  rw [res_zeroL (by simp only [bltL, bl] at h; omega)]; simp
lemma en_eqL {v} (hv : v < nVL) : ip5 nML (psiL v) (resL v) = 12 * enL v := by
  have := sortedL hv (psi_antiL hv) (w := fun _ _ _ _ _ => 1) ⟨by simp, by simp, by simp⟩
  --> this : (S5 nML fun a b c d e => psiL v a b c d e * resL v a b c d e / 1) = 12 * ∑ c ∈ range nML, ∑ b ∈ range c, ∑ a ∈ range b, ∑ i ∈ range (nPrL 1 (ldeL v a b c)), vecL 1 (fun d e => psiL v a b c d e * resL v a b c d e / 1) (ldeL v a b c) i
  simp only [div_one] at this; rw [ip5, this]; congr 1
  --> this : (S5 nML fun a b c d e => psiL v a b c d e * resL v a b c d e) = 12 * ∑ x ∈ range nML, ∑ x_1 ∈ range x, ∑ x_2 ∈ range x_1, ∑ x_3 ∈ range (nPrL 1 (ldeL v x_2 x_1 x)), vecL 1 (fun d e => psiL v x_2 x_1 x d e * resL v x_2 x_1 x d e) (ldeL v x_2 x_1 x) x_3
  --> ⊢ ∑ x ∈ range nML, ∑ x_1 ∈ range x, ∑ x_2 ∈ range x_1, ∑ x_3 ∈ range (nPrL 1 (ldeL v x_2 x_1 x)), vecL 1 (fun d e => psiL v x_2 x_1 x d e * resL v x_2 x_1 x d e) (ldeL v x_2 x_1 x) x_3 = enL v
  simp only [enL, encL, enrowL, sum_div, vecL]; refine scg fun c hc => scg fun b hb => scg fun a ha => ?_
  --> c : ℕ;  hc : c < nML;  b : ℕ;  hb : b < c;  a : ℕ;  ha : a < b  ⊢ (long)
  obtain ⟨c1, c2⟩ := f_cntL 1 (by omega) (ldeL v a b c) (Nat.mod_lt _ (by omega)) (vTL v - (wtL a + wtL b + wtL c)) (by have := f_vTL v hv; /-> this : vTL v < 200 ∧ vLL v < 14  ⊢ vTL v - (wtL a + wtL b + wtL c) < 200 -/ omega)
  --> c1 : cntL 1 (ldeL v a b c) (vTL v - (wtL a + wtL b + wtL c)) ≤ nPrL 1 (ldeL v a b c)
  --> c2 : ∀ i < nPrL 1 (ldeL v a b c), i < cntL 1 (ldeL v a b c) (vTL v - (wtL a + wtL b + wtL c)) ∧ wtL (prAL 1 (ldeL v a b c) i) + wtL (prBL 1 (ldeL v a b c) i) < vTL v - (wtL a + wtL b + wtL c) ∨ cntL 1 (ldeL v a b c) (vTL v - (wtL a + wtL b + wtL c)) ≤ i ∧ vTL v - (wtL a + wtL b + wtL c) ≤ wtL (prAL 1 (ldeL v a b c) i) + wtL (prBL 1 (ldeL v a b c) i)
  --> ⊢ (long)
  rw [scut c1 fun i _ hi => by rw [psiL, if_neg fun h => by have := c2 i hi; have := h.2.2; omega, zero_mul]]
  refine scg fun i l => ?_
  --> i : ℕ;  l : i < cntL 1 (ldeL v a b c) (vTL v - (wtL a + wtL b + wtL c))
  --> ⊢ psiL v a b c (prAL 1 (ldeL v a b c) i) (prBL 1 (ldeL v a b c) i) * resL v a b c (prAL 1 (ldeL v a b c) i) (prBL 1 (ldeL v a b c) i) = (↑(cnL v a b c (prAL 1 (ldeL v a b c) i) (prBL 1 (ldeL v a b c) i)) - 1048576) * (↑(rrL v a b c (prAL 1 (ldeL v a b c) i) (prBL 1 (ldeL v a b c) i)) - 16888498602639360000) / (2 * ↑sclL)
  have hi := l.trans_le c1
  --> hi : i < nPrL 1 (ldeL v a b c)
  rw [res_eqL hv (tgtL hv ha hb hc hi), psiL, if_pos ⟨(tgtL hv ha hb hc hi).1, (tgtL hv ha hb hc hi).2, by have := c2 i hi; omega⟩, mul_div_assoc]
end

-- The algebra of the two-body dual bound
def val (w : ℕ) (G : T4) (c d x y : T2) : ℝ := 2 * (S2 nML fun a b => x a b * c a b) + 2 * ∑ l ∈ range 14, dot nE (y l) (d l) - qf nML G x x -
  2 * (S2 nML fun a b => x a b * dot nE (y (bltL a b)) (xx w a b)) - ∑ l ∈ range 14, Q nE (ee w l) (y l) (y l)
def GK : T4 := fun a b c d => matL 2 0 a c * matL 0 0 b d - matL 2 1 a c * matL 0 1 b d
lemma qf_near {M : ℕ} {e : ℝ} {A B : T4} (h : ∀ a b c d, a < M → b < M → c < M → d < M → |A a b c d - B a b c d| ≤ e) (x) :
    qf M A x x - qf M B x x ≤ e * M^2 * S2 M fun a b => x a b * x a b := by
  rw [← qf_sub, qf_eq]
  --> ⊢ (S2 M fun a b => S2 M fun c d => (A a b c d - B a b c d) * (x a b * x c d)) ≤ …
  refine le_trans (b := S2 M fun a b => S2 M fun c d => e/2 * (x a b * x a b + x c d * x c d)) (sle fun a p => sle fun b q => sle fun c r => sle fun d s => ?_) ?_
  --> a : ℕ;  p : a < M;  b : ℕ;  q : b < M;  c : ℕ;  r : c < M;  d : ℕ;  s : d < M
  --> ⊢ (fun c d => …) c d ≤ (fun c d => e / 2 * (x a b * x a b + x c d * x c d)) c d
  · obtain ⟨u, v⟩ := abs_le.1 (h a b c d p q r s)
    --> u : -e ≤ A a b c d - B a b c d;  v : A a b c d - B a b c d ≤ e
    beta_reduce; /-> ⊢ (A a b c d - B a b c d) * (x a b * x c d) ≤ e / 2 * (x a b * x a b + x c d * x c d) -/ linarith [mul_nonneg (sub_nonneg.2 v) (sq_nonneg (x a b + x c d)), mul_nonneg (sub_nonneg.2 u) (sq_nonneg (x a b - x c d))]
  --> ⊢ (S2 M fun a b => S2 M fun c d => e / 2 * (x a b * x a b + x c d * x c d)) ≤ …
  have c (k : ℝ) : (S2 M fun _ _ => k) = M^2 * k := by simp [S2, Sm]; /-> ⊢ ↑M * (↑M * k) = ↑M ^ 2 * k -/ ring
  --> c : ∀ (k : ℝ), (S2 M fun x x_1 => k) = ↑M ^ 2 * k
  simp only [S2_mul M (e/2), S2_add]; simp only [c, S2_mul M (M^2)]; /-> ⊢ e / 2 * ((↑M ^ 2 * S2 M fun a b => x a b * x a b) + ↑M ^ 2 * S2 M fun a b => x a b * x a b) ≤ … -/ linarith
lemma dot_addl (n) (x y z : ℕ → ℝ) : dot n (fun i => x i + y i) z = dot n x z + dot n y z := by simp only [dot, add_mul, sum_add_distrib]
lemma dot_addr (n) (x y z : ℕ → ℝ) : dot n z (fun i => x i + y i) = dot n z x + dot n z y := by simp only [dot, mul_add, sum_add_distrib]
lemma cdot_eq (n a b : ℕ) (x y : ℕ → ℕ) : cdot (∑ i ∈ range n, x i * y i) (∑ i ∈ range n, x i) (∑ i ∈ range n, y i) a b n = ∑ i ∈ range n, ((x i : ℝ) - a) * ((y i : ℝ) - b) := by
  simp only [cdot, sub_mul, mul_sub, sum_sub_distrib, ← mul_sum, ← sum_mul, sum_const, card_range]; push_cast; /-> ⊢ ∑ x_1 ∈ range n, ↑(x x_1) * ↑(y x_1) - ↑a * ∑ x ∈ range n, ↑(y x) - ↑b * ∑ x_1 ∈ range n, ↑(x x_1) + ↑n * ↑a * ↑b = ∑ x_1 ∈ range n, ↑(x x_1) * ↑(y x_1) - ↑a * ∑ i ∈ range n, ↑(y i) - ((∑ i ∈ range n, ↑(x i)) * ↑b - ↑a * n • ↑b) -/ ring
section
variable [HF]
lemma valK (k) (c d w : T2) : ∃ x y, (Sm nML fun b => Q nML w1 (c · b) (c · b)) + ∑ l ∈ range 14, (2 * dot nR (w l) (fun r => dot nE (yk k l r) (d l)) -
    2 * dot nR (w l) (fun r => dot (nPrL 0 l) (vecL 0 (qk k r) l) (vecL 0 c l)) - Q nR (sk k l) (w l) (w l)) ≤ val 1 GK c d x y := by
  let p : T2 := fun a b => ∑ r ∈ range nR, w (bltL a b) r * pk k r a b
  let q : T2 := fun a b => ∑ r ∈ range nR, w (bltL a b) r * qk k r a b
  obtain ⟨x, hx⟩ : ∃ x : T2, x = fun a b => ∑ e ∈ range nML, (c e b - p e b) * w1 e a := ⟨_, rfl⟩
  refine ⟨x, fun l m => ∑ r ∈ range nR, w l r * yk k l r m, ?_⟩
  --> ⊢ … ≤ val 1 GK c d x fun l m => ∑ r ∈ range nR, w l r * yk k l r m
  have ws (a b) : w1 a b = w1 b a := by simp only [w1, max_comm, min_comm, eq_comm]
  have e1 (a b) : dot nML (w1 a) (p · b) = q a b := by
    simp only [q, p, dot, qk, mul_sum]; rw [sum_comm]; sc; refine scg fun e _ => ?_
    --> x✝¹ : x✝² ∈ range nR;  e : ℕ;  x✝ : e < nML
    --> ⊢ w1 a e * (w (bltL e b) x✝² * pk k x✝² e b) = w (bltL a b) x✝² * (w1 a e * pk k x✝² e b)
    by_cases h : labL a = labL e
    --> h : labL a = labL e
    · simp only [bltL, h]; /-> ⊢ w1 a e * (w (bl (labL e) (labL b)) x✝² * pk k x✝² e b) = w (bl (labL e) (labL b)) x✝² * (w1 a e * pk k x✝² e b) -/ ring
    --> h : ¬labL a = labL e
    · simp [w1, h]
  have e2 : qf nML GK x x ≤ Sm nML fun b => Q nML (fun a c => matL 2 0 a c + dg a c 0.000000001) (x · b) (x · b) := by
    have := qf_near (M := nML) (e := 1e-15) (A := GK) (B := fun a b c d => if b = d then matL 2 0 a c else 0) (fun a b c d p q r s => by
      --> hx : x = fun a b => ∑ e ∈ range nML, (c✝ e b - p✝ e b) * w1 e a
      --> e1 : ∀ (a b : ℕ), (dot nML (w1 a) fun x => p✝ x b) = q✝ a b;  a b c d : ℕ;  p : a < nML;  q : b < nML
      --> r : c < nML;  s : d < nML  ⊢ |GK a b c d - if b = d then matL 2 0 a c else 0| ≤ 1e-15
      obtain ⟨k1, k2⟩ := f_kL a p c r; have o := f_ovlL b q d s
      --> k1 : |matL 2 0 a c| ≤ 1000;  k2 : |matL 2 1 a c| ≤ 1e-18
      --> o : |matL 0 0 b d - dg b d 0.99999999999999999999| + |matL 0 1 b d| ≤ 1e-23
      have o1 : |matL 0 1 b d| ≤ 1e-19 := by linarith [abs_nonneg (matL 0 0 b d - dg b d 0.99999999999999999999)]
      have o2 : |matL 0 0 b d - dg b d 1| ≤ 1e-19 := by
        obtain ⟨u, v⟩ := abs_le.1 ((le_add_of_nonneg_right (abs_nonneg _)).trans o)
        --> u : -1e-23 ≤ matL 0 0 b d - dg b d 0.99999999999999999999
        --> v : matL 0 0 b d - dg b d 0.99999999999999999999 ≤ 1e-23
        rw [abs_le]; unfold dg at *; /-> o : |matL 0 0 b d - if b = d then 0.99999999999999999999 else 0| + |matL 0 1 b d| ≤ 1e-23;  u : -1e-23 ≤ matL 0 0 b d - if b = d then 0.99999999999999999999 else 0;  v : (matL 0 0 b d - if b = d then 0.99999999999999999999 else 0) ≤ 1e-23  ⊢ (-1e-19 ≤ matL 0 0 b d - if b = d then 1 else 0) ∧ (matL 0 0 b d - if b = d then 1 else 0) ≤ 1e-19 -/ split_ifs at * <;> constructor <;> linarith
      rw [show GK a b c d - (if b = d then matL 2 0 a c else 0) = matL 2 0 a c * (matL 0 0 b d - dg b d 1) - matL 2 1 a c * matL 0 1 b d by simp only [GK, dg]; /-> ⊢ (matL 2 0 a c * matL 0 0 b d - matL 2 1 a c * matL 0 1 b d - if b = d then matL 2 0 a c else 0) = matL 2 0 a c * (matL 0 0 b d - if b = d then 1 else 0) - matL 2 1 a c * matL 0 1 b d -/ split_ifs <;> ring]
      --> ⊢ |matL 2 0 a c * (matL 0 0 b d - dg b d 1) - matL 2 1 a c * matL 0 1 b d| ≤ 1e-15
      refine (abs_sub ..).trans ?_; rw [abs_mul, abs_mul]; grw [k1, k2, o1, o2]; norm_num) x
    --> this : qf nML GK x x - qf nML (fun a b c d => if b = d then matL 2 0 a c else 0) x x ≤ 1e-15 * ↑nML ^ 2 * S2 nML fun a b => x a b * x a b
    have n : 0 ≤ S2 nML fun a b => x a b * x a b := by unfold S2 Sm; /-> ⊢ 0 ≤ ∑ i ∈ range nML, (fun a => ∑ i ∈ range nML, (fun b => (fun a b => x a b * x a b) a b) i) i -/ exact sum_nonneg fun a _ => dot_nonneg nML (x a)
    have m : (nML:ℝ) ≤ 170 := by exact_mod_cast f_nML.2
    grw [m] at this; rw [qf_left] at this; rw [S2_tr] at n this; simp only [Q_add, Q_dg, Sm_add, Sm_mul]
    --> this : (qf nML GK x x - Sm nML fun b => Q nML (matL 2 0) (fun x_1 => x x_1 b) fun x_1 => x x_1 b) ≤ 1e-15 * 170 ^ 2 * S2 nML fun a b => x b a * x b a
    --> n : 0 ≤ S2 nML fun a b => x b a * x b a
    --> ⊢ qf nML GK x x ≤ (Sm nML fun a => Q nML (matL 2 0) (fun x_1 => x x_1 a) fun x_1 => x x_1 a) + 1e-9 * Sm nML fun a => dot nML (fun x_1 => x x_1 a) fun x_1 => x x_1 a
    change _ ≤ _ + _ * S2 nML fun a b => x b a * x b a; /-> ⊢ qf nML GK x x ≤ … + 1e-9 * S2 nML fun a b => x b a * x b a -/ linarith
  have e3 (b) : Q nML w1 (c · b) (c · b) - 2 * dot nML (q · b) (c · b) + dot nML (p · b) (q · b) ≤
      2 * dot nML (x · b) (c · b) - 2 * dot nML (x · b) (p · b) - Q nML (fun a c => matL 2 0 a c + dg a c 0.000000001) (x · b) (x · b) := by
    have h := psdQ f_w1 fun e => c e b - p e b
    --> h : 0 ≤ Q nML (fun a c => w1 a c - ∑ b ∈ range nML, w1 a b * kw b c) (fun e => c e b - p e b) fun e => c e b - p e b
    simp only [hx]; rw [Q_comb, dot_comb (x := fun e => c e b - p e b), dot_comb (x := fun e => c e b - p e b), ← Q_dot, ← Q_dot, dot_comm _ (q · b)]; simp only [← e1, ← Q_dot]
    --> ⊢ ((… - 2 * Q nML w1 (fun x => c x b) fun x => p x b) + Q nML w1 (fun x => p x b) fun x => p x b) ≤ ((2 * Q nML w1 (fun e => c e b - p e b) fun x => c x b) - 2 * Q nML w1 (fun e => c e b - p e b) fun x => p x b) - Q nML (fun r s => Q nML … (w1 r) (w1 s)) (fun e => c e b - p e b) fun e => c e b - p e b
    rw [Q_sub, Q_congr (a := fun a c => ∑ b ∈ range nML, _) (b := fun r s => Q nML (fun a c => matL 2 0 a c + dg a c 0.000000001) (w1 r) (w1 s)) fun r _ s _ => by
      --> h : 0 ≤ (Q nML w1 (fun e => c e b - p e b) fun e => c e b - p e b) - Q nML (fun a c => ∑ b ∈ range nML, w1 a b * kw b c) (fun e => c e b - p e b) fun e => c e b - p e b
      --> r : ℕ;  x✝¹ : r < nML;  s : ℕ;  x✝ : s < nML
      --> ⊢ ∑ b ∈ range nML, w1 r b * kw b s = Q nML (fun a c => matL 2 0 a c + dg a c 1e-9) (w1 r) (w1 s)
      simp only [Q_dot, dot, kw, ws s]] at h
    --> h : 0 ≤ (Q nML w1 (fun e => c e b - p e b) fun e => c e b - p e b) - Q nML (fun r s => Q nML (fun a c => matL 2 0 a c + dg a c 1e-9) (w1 r) (w1 s)) (fun e => c e b - p e b) fun e => c e b - p e b
    have s : Q nML w1 (p · b) (c · b) = Q nML w1 (c · b) (p · b) := by rw [Q_tr]; /-> ⊢ (Q nML (fun i j => w1 j i) (fun x => c x b) fun x => p x b) = Q nML w1 (fun x => c x b) fun x => p x b -/ exact Q_congr fun _ _ _ _ => ws ..
    have sl (x y z : ℕ → ℝ) : Q nML w1 (fun e => x e - y e) z = Q nML w1 x z - Q nML w1 y z := by simp only [Q, sub_mul, sum_sub_distrib]
    have sr (x y z : ℕ → ℝ) : Q nML w1 z (fun e => x e - y e) = Q nML w1 z x - Q nML w1 z y := by simp only [Q, mul_sub, sum_sub_distrib]
    simp only [sl, sr] at h ⊢; /-> h : 0 ≤ ((Q nML w1 (fun e => c e b) fun e => c e b) - Q nML w1 (fun e => c e b) fun e => p e b) - ((Q nML w1 (fun e => p e b) fun e => c e b) - Q nML w1 (fun e => p e b) fun e => p e b) - …  ⊢ … ≤ 2 * ((Q nML w1 (fun x => c x b) fun x => c x b) - Q nML w1 (fun x => p x b) fun x => c x b) - 2 * ((Q nML w1 (fun x => c x b) fun x => p x b) - Q nML w1 (fun x => p x b) fun x => p x b) - … -/ linarith
  have e4 : Sm nML _ ≤ Sm nML _ := sle fun b _ => e3 b
  --> e4 : (Sm nML fun b => ((Q nML w1 (fun x => c x b) fun x => c x b) - 2 * dot nML (fun x => q x b) fun x => c x b) + dot nML (fun x => p x b) fun x => q x b) ≤ Sm nML fun b => ((2 * dot nML (fun x_1 => x x_1 b) fun x => c x b) - 2 * dot nML (fun x_1 => x x_1 b) fun x => p x b) - Q nML (fun a c => matL 2 0 a c + dg a c 1e-9) (fun x_1 => x x_1 b) fun x_1 => x x_1 b
  have T (f g : T2) : (Sm nML fun b => dot nML (f · b) (g · b)) = S2 nML fun a b => f a b * g a b := sum_comm
  simp only [Sm_add, Sm_sub, Sm_mul, T] at e4
  --> e4 : (((Sm nML fun a => Q nML w1 (fun x => c x a) fun x => c x a) - 2 * S2 nML fun a b => q a b * c a b) + S2 nML fun a b => p a b * q a b) ≤ ((2 * S2 nML fun a b => x a b * c a b) - 2 * S2 nML fun a b => x a b * p a b) - Sm nML fun a => Q nML … (fun x_1 => x x_1 a) fun x_1 => x x_1 a
  have e5 : (S2 nML fun a b => q a b * c a b) = ∑ l ∈ range 14, dot nR (w l) fun r => dot (nPrL 0 l) (vecL 0 (qk k r) l) (vecL 0 c l) := by
    rw [pallL 0 _ (by simp)]; refine scg fun l hl => ?_; rw [← dot_comb]; /-> l : ℕ;  hl : l < 14  ⊢ ∑ i ∈ range (nPrL 0 l), q (prAL 0 l i) (prBL 0 l i) * c (prAL 0 l i) (prBL 0 l i) = dot (nPrL 0 l) (fun i => ∑ r ∈ range nR, w l r * vecL 0 (qk k r) l i) (vecL 0 c l) -/ exact scg fun i hi => by simp only [q, pAL hl hi, vecL]
  have e6 : (S2 nML fun a b => p a b * q a b) = ∑ l ∈ range 14, (Q nR (fun r s => Q nE (ee 1 l) (yk k l r) (yk k l s)) (w l) (w l) - Q nR (sk k l) (w l) (w l)) := by
    rw [pallL 0 _ (by simp)]; refine scg fun l hl => ?_; rw [← Q_sub]; simp only [sk, Q_dot (n := nE), dot, sub_sub_cancel, Q_sum, Q_one]
    --> l : ℕ;  hl : l < 14
    --> ⊢ ∑ i ∈ range (nPrL 0 l), p (prAL 0 l i) (prBL 0 l i) * q (prAL 0 l i) (prBL 0 l i) = ∑ x ∈ range (nPrL 0 l), (∑ x_1 ∈ range nR, w l x_1 * pk k x_1 (prAL 0 l x) (prBL 0 l x)) * ∑ x_1 ∈ range nR, w l x_1 * qk k x_1 (prAL 0 l x) (prBL 0 l x)
    exact scg fun i hi => by simp only [p, q, pAL hl hi]
  simp only [val, Q_comb, dot_comb, sum_sub_distrib, ← mul_sum] at e6 ⊢
  --> e6 : (S2 nML fun a b => p a b * q a b) = ∑ x ∈ range 14, Q nR (fun r s => Q nE (ee 1 x) (yk k x r) (yk k x s)) (w x) (w x) - ∑ x ∈ range 14, Q nR (sk k x) (w x) (w x)
  --> ⊢ (long)
  change _ ≤ _ - 2 * (S2 nML fun a b => x a b * p a b) - _
  linarith
def Yr (f s r i : ℕ) : ℝ := ((yy f s r i : ℝ) - 4194304) / 524288
def Gr (f s i j : ℕ) : ℝ := ((gq f s i j : ℝ) - 2147483648) / 134217728
lemma ygy {f s} (hf : f < 8) (hs : s < 2) (v) : Q (nRed f) (fun r t => Q (nRed f) (Gr f s) (Yr f s r) (Yr f s t)) v v ≤ dot (nRed f) v v := by
  have p := psdQ (f_ygy f hf s hs) v
  --> p : 0 ≤ Q (nRed f) (fun r t => dg r t (1 - 9 * (↑r + 1) / 4194304) - cdot (∑ i ∈ range (nRed f), yy f s r i * tq f s t i) (ysum f s r) (tqsum f s t) 4194304 2147483648 (nRed f) / 70368744177664) v v
  rw [Q_sub] at p
  --> p : 0 ≤ Q (nRed f) (fun r t => dg r t (1 - 9 * (↑r + 1) / 4194304)) v v - Q (nRed f) (fun r t => …) v v
  refine le_of_sub_nonneg (le_trans p ?_)
  --> ⊢ Q (nRed f) (fun r t => dg r t (1 - 9 * (↑r + 1) / 4194304)) v v - Q (nRed f) (fun r t => cdot (∑ i ∈ range (nRed f), yy f s r i * tq f s t i) (ysum f s r) (tqsum f s t) 4194304 2147483648 (nRed f) / 70368744177664) v v ≤ dot (nRed f) v v - …
  suffices ∀ B : T2, (∀ r < nRed f, ∀ t < nRed f, |Q (nRed f) (Gr f s) (Yr f s r) (Yr f s t) - B r t| ≤ 1/4194304) →
      Q (nRed f) (fun r t => dg r t (1 - 9 * (r+1) / 4194304)) v v - Q (nRed f) B v v ≤ dot (nRed f) v v - Q (nRed f) (fun r t => Q (nRed f) (Gr f s) (Yr f s r) (Yr f s t)) v v by
    --> this : ∀ (B : T2), (∀ r < nRed f, ∀ t < nRed f, |Q (nRed f) (Gr f s) (Yr f s r) (Yr f s t) - B r t| ≤ 1 / 4194304) → Q (nRed f) (fun r t => dg r t (1 - 9 * (↑r + 1) / 4194304)) v v - Q (nRed f) B v v ≤ dot (nRed f) v v - Q (nRed f) (fun r t => Q (nRed f) (Gr f s) (Yr f s r) (Yr f s t)) v v
    refine this _ fun r hr t ht => ?_
    --> r : ℕ;  hr : r < nRed f;  t : ℕ;  ht : t < nRed f
    --> ⊢ |… - cdot (∑ i ∈ range (nRed f), yy f s r i * tq f s t i) (ysum f s r) (tqsum f s t) 4194304 2147483648 (nRed f) / 70368744177664| ≤ 1 / 4194304
    rw [ysum, tqsum, cdot_eq, Q_dot, dot, sum_div, ← sum_sub_distrib]
    --> ⊢ |∑ x ∈ range (nRed f), (Yr f s r x * dot (nRed f) (Gr f s x) (Yr f s t) - (↑(yy f s r x) - ↑4194304) * (↑(tq f s t x) - ↑2147483648) / 70368744177664)| ≤ 1 / 4194304
    refine (abs_sum_le_sum_abs ..).trans ((sle (g := fun j => |(yy f s r j : ℝ) - 4194304| * (1/2/70368744177664)) fun j hj => ?_).trans ?_)
    --> j : ℕ;  hj : j < nRed f
    --> ⊢ |Yr f s r j * dot (nRed f) (Gr f s j) (Yr f s t) - (↑(yy f s r j) - ↑4194304) * (↑(tq f s t j) - ↑2147483648) / 70368744177664| ≤ |↑(yy f s r j) - 4194304| * (1 / 2 / 70368744177664)
    · obtain ⟨a, b⟩ := f_tq f hf s hs t ht j hj
      --> a : 0 < tq f s t j;  b : tq f s t j < 4294967295
      have : |(tq f s t j : ℝ) - _| ≤ _ := quant_spec a b
      --> this : |↑(tq f s t j) - (cdot (∑ i ∈ range (nRed f), yy f s t i * gq f s j i) (ysum f s t) (gsum f s j) 4194304 2147483648 (nRed f) / 524288 + 2147483648)| ≤ 1 / 2
      rw [ysum, gsum, cdot_eq, scg (g := fun i => 70368744177664 * (Gr f s j i * Yr f s t i)) fun i _ => by simp only [Gr, Yr]; push_cast; ring, ← mul_sum, ← dot] at this
      --> this : |↑(tq f s t j) - (70368744177664 * dot (nRed f) (Gr f s j) (Yr f s t) / 524288 + 2147483648)| ≤ 1 / 2
      have e : |(dot (nRed f) (Gr f s j) (Yr f s t) * 134217728 - (tq f s t j - 2147483648)) / 70368744177664| ≤ 1/2/70368744177664 := by
        rw [abs_le] at this ⊢; /-> this : -(1 / 2) ≤ … ∧ ↑(tq f s t j) - (70368744177664 * dot (nRed f) (Gr f s j) (Yr f s t) / 524288 + 2147483648) ≤ 1 / 2  ⊢ -(1 / 2 / 70368744177664) ≤ … ∧ (dot (nRed f) (Gr f s j) (Yr f s t) * 134217728 - (↑(tq f s t j) - 2147483648)) / 70368744177664 ≤ 1 / 2 / 70368744177664 -/ constructor <;> linarith [this.1, this.2]
      grw [← e, ← abs_mul]; apply le_of_eq; congr 1; rw [Yr]; push_cast; /-> ⊢ (↑(yy f s r j) - 4194304) / 524288 * dot (nRed f) (Gr f s j) (Yr f s t) - (↑(yy f s r j) - 4194304) * (↑(tq f s t j) - 2147483648) / 70368744177664 = (↑(yy f s r j) - 4194304) * ((dot (nRed f) (Gr f s j) (Yr f s t) * 134217728 - (↑(tq f s t j) - 2147483648)) / 70368744177664) -/ ring
    --> ⊢ ∑ i ∈ range (nRed f), |↑(yy f s r i) - 4194304| * (1 / 2 / 70368744177664) ≤ 1 / 4194304
    · rw [← sum_mul]; /-> ⊢ (∑ i ∈ range (nRed f), |↑(yy f s r i) - 4194304|) * (1 / 2 / 70368744177664) ≤ 1 / 4194304 -/ linarith [f_yone f hf s hs r hr]
  intro B h
  --> B : T2
  --> h : ∀ r < nRed f, ∀ t < nRed f, |Q (nRed f) (Gr f s) (Yr f s r) (Yr f s t) - B r t| ≤ 1 / 4194304
  have := (abs_le.1 (Q_harm (f_nRed f hf) h v)).2
  --> this : Q (nRed f) (fun i j => Q (nRed f) (Gr f s) (Yr f s i) (Yr f s j)) v v - Q (nRed f) B v v ≤ Q (nRed f) (fun i j => dg i j (1 / 4194304 * 9 * (↑i + 1))) v v
  have e : Q (nRed f) (fun r t => dg r t (1 - 9 * (r+1) / 4194304)) v v + Q (nRed f) (fun r t => dg r t (1/4194304 * 9 * (r+1))) v v = dot (nRed f) v v := by
    rw [Q_dgf, Q_dgf, ← sum_add_distrib]; sc; /-> x✝ : x✝¹ ∈ range (nRed f)  ⊢ (1 - 9 * (↑x✝¹ + 1) / 4194304) * (v x✝¹ * v x✝¹) + 1 / 4194304 * 9 * (↑x✝¹ + 1) * (v x✝¹ * v x✝¹) = v x✝¹ * v x✝¹ -/ ring
  linarith
lemma valY {l} (hl : l < 14) (c) : ∃ x, Q (nPrL 0 l) (wv l) c c ≤ 2 * dot (nPrL 0 l) x c - Q (nPrL 0 l) (ggL l) x x - 0.00001 * dot (nPrL 0 l) x x := by
  have hf : fo l < 8 := by unfold fo; /-> ⊢ (if l < 8 then l else 14 - l) < 8 -/ split_ifs <;> omega
  let push := fun (x : ℕ → ℝ) k => ∑ i ∈ range (nPrL 0 l), if red l i = k then x i else 0
  have P (x f) : dot (nRed (fo l)) (push x) f = ∑ i ∈ range (nPrL 0 l), x i * f (red l i) := by
    simp only [dot, push, sum_mul]; rw [sum_comm]; /-> ⊢ ∑ y ∈ range (nPrL 0 l), ∑ x_1 ∈ range (nRed (fo l)), (if red l y = x_1 then x y else 0) * f x_1 = … -/ exact scg fun i hi => by simp [f_red l hl i hi]
  have PQ (e x : ℕ → ℝ) (G : T2) : Q (nPrL 0 l) (fun i j => e i * e j * G (red l i) (red l j)) x x = Q (nRed (fo l)) G (push fun i => e i * x i) (push fun i => e i * x i) := by
    rw [Q_dot (a := G), P]; sc; rw [dot_comm, P, mul_sum]; sc; /-> x✝² : x✝³ ∈ range (nPrL 0 l);  x✝ : x✝¹ ∈ range (nPrL 0 l)  ⊢ x x✝³ * … x✝³ x✝¹ * x x✝¹ = e x✝³ * x x✝³ * (e x✝¹ * x x✝¹ * G (red l x✝³) (red l x✝¹)) -/ ring
  obtain ⟨v, hv⟩ : ∃ v : T2, ∀ s r, dot (nRed (fo l)) (Yr (fo l) s r) (push fun i => sgD s l i * c i) = v s r := ⟨_, fun _ _ => rfl⟩
  obtain ⟨ξ, hξ⟩ : ∃ ξ : T2, ∀ s, ξ s = fun k => ∑ r ∈ range (nRed (fo l)), v s r * Yr (fo l) s r k := ⟨_, fun _ => rfl⟩
  obtain ⟨x, hx⟩ : ∃ x : ℕ → ℝ, ∀ i, x i = ∑ s ∈ range 2, sgD s l i * ξ s (red l i) := ⟨_, fun _ => rfl⟩
  have e1 : Q (nPrL 0 l) (wv l) c c = ∑ s ∈ range 2, dot (nRed (fo l)) (v s) (v s) := by
    have w (s i j) : wwt (fo l) s (max i j) (min i j) = ∑ r ∈ range (nRed (fo l)), Yr (fo l) s r i * Yr (fo l) s r j := by
      rw [wwt, if_pos min_le_max, ytsum, ytsum, cdot_eq, sum_div]; sc
      --> x✝ : x✝¹ ∈ range (nRed (fo l))
      --> ⊢ (↑(yt (fo l) s (max i j) x✝¹) - ↑4194304) * (↑(yt (fo l) s (min i j) x✝¹) - ↑4194304) / 274877906944 = Yr (fo l) s x✝¹ i * Yr (fo l) s x✝¹ j
      rcases le_total i j with h | h <;> simp [h, Yr, yt] <;> ring
    unfold wv; rw [Q_sum]; refine scg fun s _ => ?_
    --> s : ℕ;  x✝ : s < 2
    --> ⊢ Q (nPrL 0 l) (fun i j => sgD s l i * sgD s l j * wwt (fo l) s (max (red l i) (red l j)) (min (red l i) (red l j))) c c = dot (nRed (fo l)) (v s) (v s)
    rw [PQ _ _ fun i j => wwt (fo l) s (max i j) (min i j)]; simp only [w, Q_sum, Q_one]; sc; /-> x✝ : x✝¹ ∈ range (nRed (fo l))  ⊢ dot (nRed (fo l)) (push fun i => sgD s l i * c i) (Yr (fo l) s x✝¹) * dot (nRed (fo l)) (push fun i => sgD s l i * c i) (Yr (fo l) s x✝¹) = v s x✝¹ * v s x✝¹ -/ rw [dot_comm, hv]
  have e2 : dot (nPrL 0 l) x c = ∑ s ∈ range 2, dot (nRed (fo l)) (v s) (v s) := by
    rw [dot]; simp only [hx, sum_mul]; rw [sum_comm]; refine scg fun s _ => ?_
    --> s : ℕ;  x✝ : s < 2
    --> ⊢ ∑ x ∈ range (nPrL 0 l), sgD s l x * ξ s (red l x) * c x = dot (nRed (fo l)) (v s) (v s)
    trans dot (nRed (fo l)) (ξ s) (push fun i => sgD s l i * c i)
    --> ⊢ … = dot (nRed (fo l)) (ξ s) (push fun i => sgD s l i * c i)
    · rw [dot_comm, P]; sc; /-> x✝ : x✝¹ ∈ range (nPrL 0 l)  ⊢ sgD s l x✝¹ * ξ s (red l x✝¹) * c x✝¹ = sgD s l x✝¹ * c x✝¹ * ξ s (red l x✝¹) -/ ring
    --> ⊢ dot (nRed (fo l)) (ξ s) (push fun i => sgD s l i * c i) = dot (nRed (fo l)) (v s) (v s)
    · rw [hξ, dot_comb]; /-> ⊢ (dot (nRed (fo l)) (v s) fun r => dot (nRed (fo l)) (Yr (fo l) s r) (push fun i => sgD s l i * c i)) = dot (nRed (fo l)) (v s) (v s) -/ simp only [hv]
  have e3 (s) (hs : s < 2) (k) (hk : k < nRed (fo l)) : push (fun i => sgE s l i * x i) k = ξ s k := by
    trans ∑ t ∈ range 2, (∑ i ∈ range (nPrL 0 l), if red l i = k then sgE s l i * sgD t l i else 0) * ξ t k
    --> ⊢ push (fun i => sgE s l i * x i) k = ∑ t ∈ range 2, (∑ i ∈ range (nPrL 0 l), if red l i = k then sgE s l i * sgD t l i else 0) * ξ t k
    · simp only [sum_mul]; rw [sum_comm]; sc; /-> x✝ : x✝¹ ∈ range (nPrL 0 l)  ⊢ (if red l x✝¹ = k then (fun i => sgE s l i * x i) x✝¹ else 0) = ∑ x ∈ range 2, (if red l x✝¹ = k then sgE s l x✝¹ * sgD x l x✝¹ else 0) * ξ x k -/ split_ifs with h <;> simp [hx, mul_sum, mul_assoc, h]
    --> ⊢ ∑ t ∈ range 2, (∑ i ∈ range (nPrL 0 l), if red l i = k then sgE s l i * sgD t l i else 0) * ξ t k = ξ s k
    rw [scg (g := fun t => dg s t 1 * ξ t k) fun t ht => ?_]
    --> ⊢ ∑ i ∈ range 2, dg s i 1 * ξ i k = ξ s k
    · simp [dg, -sum_range_succ]; /-> ⊢ 1 < s → 0 = ξ s k -/ omega
    --> t : ℕ;  ht : t < 2
    --> ⊢ (∑ i ∈ range (nPrL 0 l), if red l i = k then sgE s l i * sgD t l i else 0) * ξ t k = dg s t 1 * ξ t k
    rcases f_dual l hl s hs t ht k hk with h | h
    --> h : (∑ i ∈ range (nPrL 0 l), if red l i = k then sgE s l i * sgD t l i else 0) = dg s t 1
    · rw [h]
    --> h : ∀ r < nRed (fo l), yy (fo l) t r k = 4194304
    · rw [show ξ t k = 0 by rw [hξ]; exact szero fun r hr => by simp [Yr, h r hr]]; /-> ⊢ (∑ i ∈ range (nPrL 0 l), if red l i = k then sgE s l i * sgD t l i else 0) * 0 = dg s t 1 * 0 -/ simp
  have e4 := (abs_le.1 (Q_near (e := 1.07/134217728) (a := fun i j => ggL l i j + dg i j 0.000034) (b := fun i j => ∑ s ∈ range 2, sgE s l i * sgE s l j * Gr (fo l) s (red l i) (red l j))
    (f_nPrL 0 (by omega) l hl) (fun i hi j hj => by
      --> i : ℕ;  hi : i < nPrL 0 l;  j : ℕ;  hj : j < nPrL 0 l
      --> ⊢ |ggL l i j + dg i j 34e-6 - ∑ s ∈ range 2, sgE s l i * sgE s l j * Gr (fo l) s (red l i) (red l j)| ≤ 1.07 / 134217728
      have := abs_le.1 (f_gq l hl i hi j hj); rw [gm] at this
      --> this : -1.07 ≤ (ggL l i j + dg i j 34e-6) * 134217728 - ∑ s ∈ range 2, sgE s l i * sgE s l j * (↑(gq (fo l) s (red l i) (red l j)) - 2147483648) ∧ (ggL l i j + dg i j 34e-6) * 134217728 - ∑ s ∈ range 2, sgE s l i * sgE s l j * (↑(gq (fo l) s (red l i) (red l j)) - 2147483648) ≤ 1.07
      simp only [Gr, ← mul_div_assoc, ← sum_div]; rw [abs_le]; constructor <;> linarith [this.1, this.2]) x)).2
  --> e4 : Q (nPrL 0 l) (fun i j => ggL l i j + dg i j 34e-6) x x - Q (nPrL 0 l) (fun i j => ∑ s ∈ range 2, sgE s l i * sgE s l j * Gr (fo l) s (red l i) (red l j)) x x ≤ 1.07 / 134217728 * ↑3000 * dot (nPrL 0 l) x x
  rw [Q_add, Q_dg, Q_sum] at e4
  --> e4 : Q (nPrL 0 l) (ggL l) x x + 34e-6 * dot (nPrL 0 l) x x - ∑ k ∈ range 2, Q (nPrL 0 l) (fun i j => sgE k l i * sgE k l j * Gr (fo l) k (red l i) (red l j)) x x ≤ …
  have e5 : ∑ s ∈ range 2, Q (nPrL 0 l) (fun i j => sgE s l i * sgE s l j * Gr (fo l) s (red l i) (red l j)) x x ≤ ∑ s ∈ range 2, dot (nRed (fo l)) (v s) (v s) := sle fun s hs => by
    --> s : ℕ;  hs : s < 2
    --> ⊢ Q (nPrL 0 l) (fun i j => sgE s l i * sgE s l j * Gr (fo l) s (red l i) (red l j)) x x ≤ dot (nRed (fo l)) (v s) (v s)
    refine le_trans (le_of_eq ?_) (ygy hf hs (v s)); rw [PQ, ← Q_comb, ← hξ]
    --> ⊢ Q (nRed (fo l)) (Gr (fo l) s) (push fun i => sgE s l i * x i) (push fun i => sgE s l i * x i) = Q (nRed (fo l)) (Gr (fo l) s) (ξ s) (ξ s)
    exact scg fun i hi => scg fun j hj => by rw [e3 s hs i hi, e3 s hs j hj]
  exact ⟨x, by push_cast at e4; /-> e4 : … ≤ 1.07 / 134217728 * 3000 * dot (nPrL 0 l) x x -/ linarith [dot_nonneg (nPrL 0 l) x]⟩
lemma valV (c d w : T2) : ∃ x y, ∑ l ∈ range 14, (Q (nPrL 0 l) (wv l) (vecL 0 c l) (vecL 0 c l) + 2 * dot nR (w l) (fun r => dot nE (yvt l r) (d l)) +
    2 * dot nR (w l) (fun r => dot (nPrL 0 l) (xv l r) (vecL 0 c l)) - Q nR (sv l) (w l) (w l)) ≤ val 0 (blkL ggL) c d x y := by
  choose! z hz using fun l (hl : l < 14) => valY hl (vecL 0 c l)
  --> z : ℕ → ℕ → ℝ
  --> hz : ∀ l < 14, Q (nPrL 0 l) (wv l) (vecL 0 c l) (vecL 0 c l) ≤ 2 * dot (nPrL 0 l) (z l) (vecL 0 c l) - Q (nPrL 0 l) (ggL l) (z l) (z l) - 1e-5 * dot (nPrL 0 l) (z l) (z l)
  obtain ⟨u, hu⟩ : ∃ u : T2, ∀ l, u l = fun i => ∑ r ∈ range nR, w l r * xv l r i := ⟨_, fun _ => rfl⟩
  obtain ⟨p, hp⟩ : ∃ p : T2, ∀ l, p l = fun i => ∑ r ∈ range nR, w l r * pv l r i := ⟨_, fun _ => rfl⟩
  refine ⟨fun a b => z (bltL a b) (prIL 0 a b) + u (bltL a b) (prIL 0 a b), fun l m => ∑ r ∈ range nR, w l r * yvt l r m, ?_⟩
  --> ⊢ … ≤ val 0 (blkL ggL) c d (fun a b => z (bltL a b) (prIL 0 a b) + u (bltL a b) (prIL 0 a b)) fun l m => ∑ r ∈ range nR, w l r * yvt l r m
  rw [val, pallL 0 _ (by simp), pallL 0 _ (by simp), qf_blkL]; simp only [mul_sum (range 14), ← sum_add_distrib, ← sum_sub_distrib]
  refine sle fun l hl => ?_
  --> l : ℕ;  hl : l < 14  ⊢ (long)
  refine le_trans (b := 2 * dot (nPrL 0 l) (fun i => z l i + u l i) (vecL 0 c l) + 2 * dot nR (w l) (fun r => dot nE (yvt l r) (d l)) -
    Q (nPrL 0 l) (ggL l) (fun i => z l i + u l i) (fun i => z l i + u l i) - 2 * dot (nPrL 0 l) (fun i => z l i + u l i) (p l) -
    Q nR (fun r s => Q nE (ee 0 l) (yvt l r) (yvt l s)) (w l) (w l)) ?_ (le_of_eq ?_); swap
  · simp only [Q_comb, dot_comb]; congrm 2 * ?_ + _ - ?_ - 2 * ?_ - _
    --> ⊢ dot (nPrL 0 l) (fun i => z l i + u l i) (vecL 0 c l) = ∑ i ∈ range (nPrL 0 l), (z (bltL (prAL 0 l i) (prBL 0 l i)) (prIL 0 (prAL 0 l i) (prBL 0 l i)) + u (bltL (prAL 0 l i) (prBL 0 l i)) (prIL 0 (prAL 0 l i) (prBL 0 l i))) * c (prAL 0 l i) (prBL 0 l i)
    · exact scg fun i hi => by simp only [pAL hl hi, vecL]
    --> ⊢ (Q (nPrL 0 l) (ggL l) (fun i => z l i + u l i) fun i => z l i + u l i) = Q (nPrL 0 l) (ggL l) (vecL 0 … l) (vecL 0 (fun a b => z (bltL a b) (prIL 0 a b) + u (bltL a b) (prIL 0 a b)) l)
    · exact scg fun i hi => scg fun j hj => by simp only [pAL hl hi, pAL hl hj, vecL]
    --> ⊢ dot (nPrL 0 l) (fun i => z l i + u l i) (p l) = ∑ x ∈ range (nPrL 0 l), (z (bltL (prAL 0 l x) (prBL 0 l x)) (prIL 0 (prAL 0 l x) (prBL 0 l x)) + u (bltL (prAL 0 l x) (prBL 0 l x)) (prIL 0 (prAL 0 l x) (prBL 0 l x))) * dot nR (w (bltL (prAL 0 l x) (prBL 0 l x))) fun r => dot nE (yvt (bltL (prAL 0 l x) (prBL 0 l x)) r) (xx 0 (prAL 0 l x) (prBL 0 l x))
    · exact scg fun i hi => by simp only [pAL hl hi, hp]; /-> i : ℕ;  hi : i < nPrL 0 l  ⊢ (z l i + u l i) * ∑ r ∈ range nR, w l r * pv l r i = (z l i + u l i) * dot nR (w l) fun r => dot nE (yvt l r) (xx 0 (prAL 0 l i) (prBL 0 l i)) -/ rfl
  --> ⊢ … - Q nR (sv l) (w l) (w l) ≤ ((2 * dot (nPrL 0 l) (fun i => z l i + u l i) (vecL 0 c l) + 2 * dot nR (w l) fun r => dot nE (yvt l r) (d l)) - Q (nPrL 0 l) (ggL l) (fun i => z l i + u l i) fun i => z l i + u l i) - 2 * dot (nPrL 0 l) (fun i => z l i + u l i) (p l) - Q nR (fun r s => Q nE (ee 0 l) (yvt l r) (yvt l s)) (w l) (w l)
  obtain ⟨ρ, hρ⟩ : ∃ ρ : ℕ → ℝ, ρ = fun i => p l i + dot (nPrL 0 l) (ggL l i) (u l) := ⟨_, rfl⟩
  have e0 (i) : dot nR (w l) (rho l i) = ρ i := by
    simp only [hρ]; rw [dot_comm _ _ (u l), hu, dot_comb]; simp only [dot_comm _ (xv l _), hp]; /-> ⊢ dot nR (w l) (rho l i) = ∑ r ∈ range nR, w l r * pv l r i + dot nR (w l) fun r => dot (nPrL 0 l) (ggL l i) (xv l r) -/ exact dot_addr ..
  have e1 : Q nR (sv l) (w l) (w l) = Q nR (fun r s => Q nE (ee 0 l) (yvt l r) (yvt l s)) (w l) (w l) + (dot (nPrL 0 l) (u l) ρ + dot (nPrL 0 l) (p l) (u l) + 100000 * dot (nPrL 0 l) ρ ρ) := by
    unfold sv; rw [Q_add]; congr 1
    --> ⊢ Q nR (fun r s => ∑ m ∈ range nE, yvt l r m * ∑ n ∈ range nE, ee 0 l m n * yvt l s n) (w l) (w l) = …
    · simp only [Q_dot (n := nE), dot]
    --> ⊢ Q nR (fun r s => ∑ i ∈ range (nPrL 0 l), (xv l r i * rho l i s + pv l r i * xv l s i + 100000 * rho l i r * rho l i s)) (w l) (w l) = … + 100000 * dot (nPrL 0 l) ρ ρ
    rw [Q_sum]; simp only [Q_add, mul_assoc (100000:ℝ), Q_mul, Q_one, e0, sum_add_distrib, ← mul_sum, hu, hp]; /-> ⊢ (∑ x ∈ range (nPrL 0 l), (dot nR (w l) fun i => xv l i x) * ρ x + ∑ x ∈ range (nPrL 0 l), (dot nR (w l) fun i => pv l i x) * dot nR (w l) fun i => xv l i x) + 100000 * ∑ i ∈ range (nPrL 0 l), ρ i * ρ i = (dot (nPrL 0 l) (fun i => ∑ r ∈ range nR, w l r * xv l r i) ρ + dot (nPrL 0 l) (fun i => ∑ r ∈ range nR, w l r * pv l r i) fun i => ∑ r ∈ range nR, w l r * xv l r i) + 100000 * dot (nPrL 0 l) ρ ρ -/ rfl
  have e2 (x) : dot (nPrL 0 l) x ρ = dot (nPrL 0 l) x (p l) + Q (nPrL 0 l) (ggL l) x (u l) := by rw [hρ, dot_addr, Q_dot]
  have e3 : 2 * dot (nPrL 0 l) (z l) ρ ≤ 0.00001 * dot (nPrL 0 l) (z l) (z l) + 100000 * dot (nPrL 0 l) ρ ρ := by
    simp only [dot, mul_sum, ← sum_add_distrib]; /-> ⊢ ∑ i ∈ range (nPrL 0 l), 2 * (z l i * ρ i) ≤ ∑ x ∈ range (nPrL 0 l), (1e-5 * (z l x * z l x) + 100000 * (ρ x * ρ x)) -/ exact sle fun i _ => by linarith [sq_nonneg (z l i - 100000 * ρ i)]
  have s : Q (nPrL 0 l) (ggL l) (u l) (z l) = Q (nPrL 0 l) (ggL l) (z l) (u l) := by rw [Q_tr]; /-> ⊢ Q (nPrL 0 l) (fun i j => ggL l j i) (z l) (u l) = Q (nPrL 0 l) (ggL l) (z l) (u l) -/ exact Q_congr fun _ _ _ _ => by rw [ggL, ggL, max_comm, min_comm]
  have q (n G) (x y : ℕ → ℝ) : Q n G (fun i => x i + y i) (fun i => x i + y i) = Q n G x x + Q n G x y + Q n G y x + Q n G y y := by simp only [Q, ← sum_add_distrib]; sc; sc; /-> x✝² : x✝³ ∈ range n;  x✝ : x✝¹ ∈ range n  ⊢ (x x✝³ + y x✝³) * G x✝³ x✝¹ * (x x✝¹ + y x✝¹) = x x✝³ * G x✝³ x✝¹ * x x✝¹ + x x✝³ * G x✝³ x✝¹ * y x✝¹ + y x✝³ * G x✝³ x✝¹ * x x✝¹ + y x✝³ * G x✝³ x✝¹ * y x✝¹ -/ ring
  rw [← dot_comb (n := nPrL 0 l) nR (xv l), ← hu]; simp only [q, dot_addl]; /-> ⊢ … + 2 * dot (nPrL 0 l) (u l) (vecL 0 c l) - Q nR (sv l) (w l) (w l) ≤ (2 * (dot (nPrL 0 l) (z l) (vecL 0 c l) + dot (nPrL 0 l) (u l) (vecL 0 c l)) + …) - (Q (nPrL 0 l) (ggL l) (z l) (z l) + Q (nPrL 0 l) (ggL l) (z l) (u l) + Q (nPrL 0 l) (ggL l) (u l) (z l) + Q (nPrL 0 l) (ggL l) (u l) (u l)) - 2 * (dot (nPrL 0 l) (z l) (p l) + dot (nPrL 0 l) (u l) (p l)) - … -/ linarith [hz l hl, e2 (z l), e2 (u l), dot_comm (nPrL 0 l) (p l) (u l)]
lemma WW_le {u} (hu : u < 2) (c) : qf nML (WWL u) c c ≤ ∑ l ∈ range 14, Q (nPrL 0 l) (wrL u l) (vecL 0 c l) (vecL 0 c l) := by
  rw [qf_WWL, qf_blkL]; refine sle fun l hl => ?_
  --> l : ℕ;  hl : l < 14
  --> ⊢ Q (nPrL 0 l) (wiL u l) (vecL 0 c l) (vecL 0 c l) ≤ Q (nPrL 0 l) (wrL u l) (vecL 0 c l) (vecL 0 c l)
  have := (abs_le.1 (wi_specL hu hl (vecL 0 c l))).2
  --> this : Q (nPrL 0 l) (wiL u l) (vecL 0 c l) (vecL 0 c l) - Q (nPrL 0 l) (fun i j => wrL u l (max i j) (min i j)) (vecL 0 c l) (vecL 0 c l) - sideL * Q (nPrL 0 l) (fun i j => dg i j (4.59 * ↑(mgL l i) / ↑sclL)) (vecL 0 c l) (vecL 0 c l) ≤ Q (nPrL 0 l) (fun i j => dg i j (4.59 * ↑(mgL l i) / ↑sclL)) (vecL 0 c l) (vecL 0 c l)
  have F (h : T2) (s : ∀ a b, h a b = h b a) (e a b c d) : H7.fold h e a b c d = H7.fold h e c d a b := by simp only [H7.fold, s a c, s b d, dg, eq_comm]
  have s (i j) : wrL u l i j = wrL u l j i := by
    unfold wrL; congr 1
    --> ⊢ wv l i j = wv l j i
    · sc; /-> x✝ : x✝¹ ∈ range 2  ⊢ sgD x✝¹ l i * sgD x✝¹ l j * wwt (fo l) x✝¹ (max (red l i) (red l j)) (min (red l i) (red l j)) = sgD x✝¹ l j * sgD x✝¹ l i * wwt (fo l) x✝¹ (max (red l j) (red l i)) (min (red l j) (red l i)) -/ rw [max_comm, min_comm, mul_comm (sgD _ _ i)]
    --> ⊢ (if u = 0 then ∑ r ∈ range nR, dd l i r * dd l j r + foldW (prAL 0 l i) (prBL 0 l i) (prAL 0 l j) (prBL 0 l j) + foldL (prAL 0 l i) (prBL 0 l i) (prAL 0 l j) (prBL 0 l j) else 0) = if u = 0 then ∑ r ∈ range nR, dd l j r * dd l i r + foldW (prAL 0 l j) (prBL 0 l j) (prAL 0 l i) (prBL 0 l i) + foldL (prAL 0 l j) (prBL 0 l j) (prAL 0 l i) (prBL 0 l i) else 0
    congr 2
    --> ⊢ ∑ r ∈ range nR, dd l i r * dd l j r + foldW (prAL 0 l i) (prBL 0 l i) (prAL 0 l j) (prBL 0 l j) = ∑ r ∈ range nR, dd l j r * dd l i r + foldW (prAL 0 l j) (prBL 0 l j) (prAL 0 l i) (prBL 0 l i)
    · congr 1
      --> ⊢ ∑ r ∈ range nR, dd l i r * dd l j r = ∑ r ∈ range nR, dd l j r * dd l i r
      · simp only [mul_comm]
      --> ⊢ foldW (prAL 0 l i) (prBL 0 l i) (prAL 0 l j) (prBL 0 l j) = foldW (prAL 0 l j) (prBL 0 l j) (prAL 0 l i) (prBL 0 l i)
      · exact F w1 (fun a b => by simp only [w1, max_comm, min_comm, eq_comm]) 0 ..
    --> ⊢ foldL (prAL 0 l i) (prBL 0 l i) (prAL 0 l j) (prBL 0 l j) = foldL (prAL 0 l j) (prBL 0 l j) (prAL 0 l i) (prBL 0 l i)
    · exact F cm (fun a b => by simp only [cm, max_comm, min_comm, eq_comm]) eRel ..
  rw [Q_congr (a := fun i j => wrL u l _ _) (b := wrL u l) fun i _ j _ => by rcases le_total i j with h | h <;> simp [h, s j i], sideL] at this; /-> this : … - Q (nPrL 0 l) (wrL u l) (vecL 0 c l) (vecL 0 c l) - -1 * … ≤ … -/ linarith
lemma valSame (c d : T2) : ∃ x y, qf nML (WWL 1) c c ≤ val 0 (blkL ggL) c d x y := by
  obtain ⟨x, y, h⟩ := valV c d 0
  --> x y : T2
  --> h : ∑ l ∈ range 14, (((Q (nPrL 0 l) (wv l) (vecL 0 c l) (vecL 0 c l) + 2 * dot nR (0 l) fun r => dot nE (yvt l r) (d l)) + 2 * dot nR (0 l) fun r => dot (nPrL 0 l) (xv l r) (vecL 0 c l)) - Q nR (sv l) (0 l) (0 l)) ≤ val 0 (blkL ggL) c d x y
  exact ⟨x, y, (WW_le one_lt_two c).trans (le_trans (by simp [wrL, dot, Q]) h)⟩
lemma valOpp (c d : T2) : ∃ x y x1 y1 x2 y2, qf nML (WWL 0) c c - qf nML (H7.fold cm eRel) c c ≤ val 0 (blkL ggL) c d x y + val 1 GK c d x1 y1 / 2 +
    val 1 GK (fun a b => c b a) (fun l m => d l (eSw m)) x2 y2 / 3 := by
  obtain ⟨w, hw⟩ : ∃ w : T2, ∀ l r, dot (nPrL 0 l) (vecL 0 c l) (dd l · r) = w l r := ⟨_, fun _ _ => rfl⟩
  obtain ⟨x, y, h⟩ := valV c d w; obtain ⟨x1, y1, h1⟩ := valK 0 c d w; obtain ⟨x2, y2, h2⟩ := valK 1 (fun a b => c b a) (fun l m => d l (eSw m)) w
  --> x y : T2
  --> h : ∑ l ∈ range 14, (((Q (nPrL 0 l) (wv l) (vecL 0 c l) (vecL 0 c l) + 2 * dot nR (w l) fun r => dot nE (yvt l r) (d l)) + 2 * dot nR (w l) fun r => dot (nPrL 0 l) (xv l r) (vecL 0 c l)) - Q nR (sv l) (w l) (w l)) ≤ val 0 (blkL ggL) c d x y
  --> x1 y1 : T2
  --> h1 : (Sm nML fun b => Q nML w1 (fun x => c x b) fun x => c x b) + ∑ l ∈ range 14, (((2 * dot nR (w l) fun r => dot nE (yk 0 l r) (d l)) - 2 * dot nR (w l) fun r => dot (nPrL 0 l) (vecL 0 (qk 0 r) l) (vecL 0 c l)) - Q nR (sk 0 l) (w l) (w l)) ≤ val 1 GK c d x1 y1
  --> x2 y2 : T2
  --> h2 : (Sm nML fun b => Q nML w1 (fun x => c b x) fun x => c b x) + ∑ l ∈ range 14, (((2 * dot nR (w l) fun r => dot nE (yk 1 l r) fun m => d l (eSw m)) - 2 * dot nR (w l) fun r => dot (nPrL 0 l) (vecL 0 (qk 1 r) l) (vecL 0 (fun a b => c b a) l)) - Q nR (sk 1 l) (w l) (w l)) ≤ val 1 GK (fun a b => c b a) (fun l m => d l (eSw m)) x2 y2
  refine ⟨x, y, x1, y1, x2, y2, ?_⟩
  --> ⊢ qf nML (WWL 0) c c - qf nML (fold cm eRel) c c ≤ val 0 (blkL ggL) c d x y + val 1 GK c d x1 y1 / 2 + val 1 GK (fun a b => c b a) (fun l m => d l (eSw m)) x2 y2 / 3
  have F (h : T2) (s : ∀ a b, labL a ≠ labL b → h a b = 0) (e) := qf_blockL (H7.fold h e) (fun a b c d n => by
    --> hw : ∀ (l r : ℕ), (dot (nPrL 0 l) (vecL 0 c✝ l) fun x => dd l x r) = w l r
    --> h✝ : ∑ l ∈ range 14, (((Q (nPrL 0 l) (wv l) (vecL 0 c✝ l) (vecL 0 c✝ l) + 2 * dot nR (w l) fun r => dot nE (yvt l r) (d✝ l)) + 2 * dot nR (w l) fun r => dot (nPrL 0 l) (xv l r) (vecL 0 c✝ l)) - Q nR (sv l) (w l) (w l)) ≤ val 0 (blkL ggL) c✝ d✝ x y
    --> h1 : (Sm nML fun b => Q nML w1 (fun x => c✝ x b) fun x => c✝ x b) + ∑ l ∈ range 14, (((2 * dot nR (w l) fun r => dot nE (yk 0 l r) (d✝ l)) - 2 * dot nR (w l) fun r => dot (nPrL 0 l) (vecL 0 (qk 0 r) l) (vecL 0 c✝ l)) - Q nR (sk 0 l) (w l) (w l)) ≤ val 1 GK c✝ d✝ x1 y1
    --> h2 : (Sm nML fun b => Q nML w1 (fun x => c✝ b x) fun x => c✝ b x) + ∑ l ∈ range 14, (((2 * dot nR (w l) fun r => dot nE (yk 1 l r) fun m => d✝ l (eSw m)) - 2 * dot nR (w l) fun r => dot (nPrL 0 l) (vecL 0 (qk 1 r) l) (vecL 0 (fun a b => c✝ b a) l)) - Q nR (sk 1 l) (w l) (w l)) ≤ val 1 GK (fun a b => c✝ b a) (fun l m => d✝ l (eSw m)) x2 y2
    --> h : T2;  s : ∀ (a b : ℕ), labL a ≠ labL b → h a b = 0;  e : ℝ;  a b c d : ℕ;  n : bltL a b ≠ bltL c d
    --> ⊢ fold h e a b c d = 0
    simp only [bltL, bl] at n; simp only [H7.fold, dg]
    --> n : (labL a + labL b) % 14 ≠ (labL c + labL d) % 14
    --> ⊢ ((if b = d then h a c / 2 else 0) + if a = c then h b d / 3 - if b = d then e / 6 else 0 else 0) = 0
    split_ifs <;> subst_vars <;> first | omega | simp <;> exact s _ _ (by omega)) c c
  --> F : ∀ (h : T2), (∀ (a b : ℕ), labL a ≠ labL b → h a b = 0) → ∀ (e : ℝ), qf nML (fold h e) c c = ∑ l ∈ range 14, Q (nPrL 0 l) (fun i j => fold h e (prAL 0 l i) (prBL 0 l i) (prAL 0 l j) (prBL 0 l j)) (vecL 0 c l) (vecL 0 c l)
  have f1 := F cm (fun _ _ h => if_neg h) eRel; have f2 := F w1 (fun _ _ h => if_neg h) 0
  --> f1 : qf nML (fold cm eRel) c c = ∑ l ∈ range 14, Q (nPrL 0 l) (fun i j => fold cm eRel (prAL 0 l i) (prBL 0 l i) (prAL 0 l j) (prBL 0 l j)) (vecL 0 c l) (vecL 0 c l)
  --> f2 : qf nML (fold w1 0) c c = ∑ l ∈ range 14, Q (nPrL 0 l) (fun i j => fold w1 0 (prAL 0 l i) (prBL 0 l i) (prAL 0 l j) (prBL 0 l j)) (vecL 0 c l) (vecL 0 c l)
  rw [qf_fold, oneq] at f2
  --> f2 : ((Sm nML fun b => Q nML w1 (fun x => c x b) fun x => c x b) / 2 + (Sm nML fun a => Q nML w1 (c a) (c a)) / 3 - 0 / 6 * S2 nML fun a b => c a b * c a b) = …
  grw [← h, ← h1, ← h2, WW_le two_pos c, f1]
  have K (A B : ℝ) (f g v k1 k2 t : ℕ → ℝ) (e : A / 2 + B / 3 = ∑ l ∈ range 14, t l) (h : ∀ l < 14, f l - g l ≤ v l + k1 l / 2 + k2 l / 3 + t l) :
      ∑ l ∈ range 14, f l - ∑ l ∈ range 14, g l ≤ ∑ l ∈ range 14, v l + (A + ∑ l ∈ range 14, k1 l) / 2 + (B + ∑ l ∈ range 14, k2 l) / 3 := by
    have := sle h; simp only [sum_add_distrib, sum_sub_distrib, ← sum_div] at this; /-> this : ∑ x ∈ range 14, f x - ∑ x ∈ range 14, g x ≤ ∑ x ∈ range 14, v x + (∑ i ∈ range 14, k1 i) / 2 + (∑ i ∈ range 14, k2 i) / 3 + ∑ x ∈ range 14, t x -/ linarith
  rw [zero_div, zero_mul, sub_zero] at f2
  --> f2 : (Sm nML fun b => Q nML w1 (fun x => c x b) fun x => c x b) / 2 + (Sm nML fun a => Q nML w1 (c a) (c a)) / 3 = ∑ l ∈ range 14, Q (nPrL 0 l) (fun i j => fold w1 0 (prAL 0 l i) (prBL 0 l i) (prAL 0 l j) (prBL 0 l j)) (vecL 0 c l) (vecL 0 c l)
  --> ⊢ (long)
  refine K _ _ _ _ _ _ _ _ f2 fun l hl => ?_
  --> l : ℕ;  hl : l < 14  ⊢ (long)
  have p := psdQ (f_sbar l hl) (w l); simp only [Q_sub, Q_div, Q_dg] at p
  --> p : 0 ≤ 1 * dot nR (w l) (w l) - Q nR (sv l) (w l) (w l) - Q nR (sk 0 l) (w l) (w l) / 2 - Q nR (sk 1 l) (w l) (w l) / 3
  --> ⊢ (long)
  unfold wrL; simp only [if_true, Q_add, Q_sum, Q_one, hw, show foldW = H7.fold w1 0 from rfl, show foldL = H7.fold cm eRel from rfl]
  have L {u v1 v2 z : ℕ → ℝ} (e : ∀ r, u r + v1 r / 2 + v2 r / 3 = z r) : dot nR (w l) u + dot nR (w l) v1 / 2 + dot nR (w l) v2 / 3 = dot nR (w l) z := by
    simp only [dot, sum_div, ← sum_add_distrib, ← e]; sc; /-> x✝ : x✝¹ ∈ range nR  ⊢ w l x✝¹ * u x✝¹ + w l x✝¹ * v1 x✝¹ / 2 + w l x✝¹ * v2 x✝¹ / 3 = w l x✝¹ * (u x✝¹ + v1 x✝¹ / 2 + v2 x✝¹ / 3) -/ ring
  have a := L (u := fun r => dot nE (yvt l r) (d l)) (v1 := fun r => dot nE (yk 0 l r) (d l)) (v2 := fun r => dot nE (yk 1 l r) fun m => d l (eSw m)) (z := 0) fun r => by
    --> r : ℕ
    --> ⊢ dot nE (yvt l r) (d l) + dot nE (yk 0 l r) (d l) / 2 + (dot nE (yk 1 l r) fun m => d l (eSw m)) / 3 = 0 r
    have : dot nE (yk 1 l r) (fun m => d l (eSw m)) = dot nE (fun m => yk 1 l r (eSw m)) (d l) := by
      refine sum_nbij' eSw eSw ?_ ?_ ?_ ?_ ?_ <;> intro m hm <;> obtain ⟨-, -, -, p, q, -⟩ := f_ecg m (by simpa using hm) <;> simp [p, q]
    rw [this]; simp only [dot, sum_div, ← sum_add_distrib]; /-> ⊢ ∑ x ∈ range nE, (yvt l r x * d l x + yk 0 l r x * d l x / 2 + yk 1 l r (eSw x) * d l x / 3) = 0 r -/ exact szero fun m _ => by rw [yvt, yv]; /-> m : ℕ;  x✝ : m < nE  ⊢ -(yk 0 l r m / 2 + yk 1 l r (eSw m) / 3) * d l m + yk 0 l r m * d l m / 2 + yk 1 l r (eSw m) * d l m / 3 = 0 -/ ring
  --> a : (dot nR (w l) fun r => dot nE (yvt l r) (d l)) + (dot nR (w l) fun r => dot nE (yk 0 l r) (d l)) / 2 + (dot nR (w l) fun r => dot nE (yk 1 l r) fun m => d l (eSw m)) / 3 = dot nR (w l) 0
  --> ⊢ (long)
  have b := L (u := w l) (v1 := fun r => dot (nPrL 0 l) (vecL 0 (qk 0 r) l) (vecL 0 c l)) (v2 := fun r => dot (nPrL 0 l) (vecL 0 (qk 1 r) l) (vecL 0 (fun a b => c b a) l))
      (z := fun r => dot (nPrL 0 l) (xv l r) (vecL 0 c l)) fun r => by
    --> r : ℕ
    --> ⊢ w l r + dot (nPrL 0 l) (vecL 0 (qk 0 r) l) (vecL 0 c l) / 2 + dot (nPrL 0 l) (vecL 0 (qk 1 r) l) (vecL 0 (fun a b => c b a) l) / 3 = dot (nPrL 0 l) (xv l r) (vecL 0 c l)
    have S (f : T2) : (S2 nML fun a b => if bltL a b = l then f a b else 0) = ∑ i ∈ range (nPrL 0 l), vecL 0 f l i :=
      (plistL 0 hl _ fun a b _ _ h => if_neg (by omega)).trans (scg fun i hi => if_pos (pAL hl hi).2.2.1)
    have : dot (nPrL 0 l) (vecL 0 (qk 1 r) l) (vecL 0 (fun a b => c b a) l) = ∑ i ∈ range (nPrL 0 l), vecL 0 (fun a b => qk 1 r b a * c a b) l i :=
      (S fun a b => qk 1 r a b * c b a).symm.trans (by rw [← S, S2_tr]; simp only [bltL, bl_comm]; /-> ⊢ (S2 nML fun a b => if bl (labL a) (labL b) = l then qk 1 r b a * c a b else 0) = S2 nML fun a b => if bl (labL a) (labL b) = l then qk 1 r b a * c a b else 0 -/ rfl)
    rw [this, ← hw]; simp only [dot, sum_div, ← sum_add_distrib, vecL, dd]; sc; /-> x✝ : x✝¹ ∈ range (nPrL 0 l)  ⊢ c (prAL 0 l x✝¹) (prBL 0 l x✝¹) * (xv l r x✝¹ - qk 0 r (prAL 0 l x✝¹) (prBL 0 l x✝¹) / 2 - qk 1 r (prBL 0 l x✝¹) (prAL 0 l x✝¹) / 3) + qk 0 r (prAL 0 l x✝¹) (prBL 0 l x✝¹) * c (prAL 0 l x✝¹) (prBL 0 l x✝¹) / 2 + qk 1 r (prBL 0 l x✝¹) (prAL 0 l x✝¹) * c (prAL 0 l x✝¹) (prBL 0 l x✝¹) / 3 = xv l r x✝¹ * c (prAL 0 l x✝¹) (prBL 0 l x✝¹) -/ ring
  --> b : dot nR (w l) (w l) + (dot nR (w l) fun r => dot (nPrL 0 l) (vecL 0 (qk 0 r) l) (vecL 0 c l)) / 2 + (dot nR (w l) fun r => dot (nPrL 0 l) (vecL 0 (qk 1 r) l) (vecL 0 (fun a b => c b a) l)) / 3 = dot nR (w l) fun r => dot (nPrL 0 l) (xv l r) (vecL 0 c l)
  --> ⊢ (long)
  rw [show dot nR (w l) 0 = 0 by simp [dot]] at a
  --> a : (dot nR (w l) fun r => dot nE (yvt l r) (d l)) + (dot nR (w l) fun r => dot nE (yk 0 l r) (d l)) / 2 + (dot nR (w l) fun r => dot nE (yk 1 l r) fun m => d l (eSw m)) / 3 = 0
  --> ⊢ (long)
  rw [← dot]; linarith
end

-- The two-electron inequality in the continuum
abbrev P6 := (G1 × G1) × NNReal
abbrev Sp2 := Space × Space
def G1.f (p : G1) : Space → ℝ := gs p.a p.A
def e2 (p : P6) (x : Sp2) : ℝ := p.1.1.f x.1 * p.1.2.f x.2 * gs p.2 0 (x.1 - x.2)
@[fun_prop] lemma e2_cont (p) : Continuous (e2 p) := by unfold e2 G1.f; /-> ⊢ Continuous fun x => gs p.1.1.a p.1.1.A x.1 * gs p.1.2.a p.1.2.A x.2 * gs (↑p.2) 0 (x.1 - x.2) -/ fun_prop
def vV (a : ℝ) (A : Space) (b : ℝ) (B : Space) (e c : ℝ) (C : Space) (d : ℝ) (D : Space) (f : ℝ) : ℝ :=
  let m := (a+c)*(b+d)/((a+c)+(b+d)); let n := m+(e+f); let x := ‖mx (c/(a+c)) A C - mx (d/(b+d)) B D‖^2*m/n
  p15 (cPi2/(((a+c)+(b+d))*n)) * Real.exp (-(a*(c/(a+c))*‖A-C‖^2 + b*(d/(b+d))*‖B-D‖^2 + (e+f)*x)) * (preL n * kerL (m*x))
def vK (a : ℝ) (A : Space) (b : ℝ) (B : Space) (e c : ℝ) (C : Space) (d : ℝ) (D : Space) (f t : ℝ) : ℝ :=
  let i := e/(a+e); let j := f/(c+f); let p := a*i+b; let q := c*j+d; let P := mx (b/p) A B; let S := mx (d/q) C D; let R := mx (q/(p+q)) P S
  let m := (p+q)*(a+e)*(c+f); let w := 1/((p+q)*((a+e)+(c+f))+(a+e)*(c+f)*sqr (i-j)+2*t*m)
  p15 (cPi2*w) * Real.exp (-(a*i*(b/p)*‖A-B‖^2 + c*j*(d/q)*‖C-D‖^2 + p*(q/(p+q))*‖P-S‖^2 + m*‖mx i A R - mx j C R‖^2*w))
def g6 (w : ℕ) (p q : P6) : ℝ := if w = 0 then vV p.1.1.a p.1.1.A p.1.2.a p.1.2.A p.2 q.1.1.a q.1.1.A q.1.2.a q.1.2.A q.2 else
  ∑ n ∈ range (exN 3), exC 3 n * vK p.1.1.a p.1.1.A p.1.2.a p.1.2.A p.2 q.1.1.a q.1.1.A q.1.2.a q.1.2.A q.2 (exT 3 n)
lemma g6_act (w T p q) : g6 w (act T p) (act T q) = g6 w p q := by simp only [g6, vV, vK, act, mx_act, nrm_act]
lemma gV_hi (p q : P6) : HI (fun x : Sp2 => ‖x.1 - x.2‖ * (e2 p x * e2 q x)) (g6 0 p q) := by
  obtain ⟨⟨⟨a, ha, A⟩, ⟨b, hb, B⟩⟩, e⟩ := p; obtain ⟨⟨⟨c, hc, C⟩, ⟨d, hd, D⟩⟩, f⟩ := q
  --> e : NNReal;  a : ℝ;  ha : 0 < a;  A : Space;  b : ℝ;  hb : 0 < b;  B : Space;  f : NNReal;  c : ℝ
  --> hc : 0 < c;  C : Space;  d : ℝ;  hd : 0 < d;  D : Space
  --> ⊢ HI (fun x => ‖x.1 - x.2‖ * (e2 (({ a := a, h := ha, A := A }, { a := b, h := hb, A := B }), e) x * e2 (({ a := c, h := hc, A := C }, { a := d, h := hd, A := D }), f) x)) (g6 0 (({ a := a, h := ha, A := A }, { a := b, h := hb, A := B }), e) (({ a := c, h := hc, A := C }, { a := d, h := hd, A := D }), f))
  refine ((eriL_hi (add_pos ha hc) (add_pos hb hd) (c := e+f) (by positivity) (mx (c/(a+c)) A C) (mx (d/(b+d)) B D)).cmul (gs (a*c/(a+c)) C A * gs (b*d/(b+d)) D B)).congr (fun x => ?_) ?_
  --> x : Space × Space
  --> ⊢ … = gs (a * c / (a + c)) C A * gs (b * d / (b + d)) D B * (‖x.1 - x.2‖ * gs (↑e + ↑f) 0 (x.1 - x.2) * (gs (a + c) (mx (c / (a + c)) A C) x.1 * gs (b + d) (mx (d / (b + d)) B D) x.2))
  · have : gs e 0 (x.1-x.2) * gs f 0 (x.1-x.2) = gs (e+f) 0 (x.1-x.2) := by simp only [gs, ← Real.exp_add]; congr 1; /-> ⊢ -↑e * ‖x.1 - x.2 - 0‖ ^ 2 + -↑f * ‖x.1 - x.2 - 0‖ ^ 2 = -(↑e + ↑f) * ‖x.1 - x.2 - 0‖ ^ 2 -/ ring
    simp only [e2, G1.f]; /-> ⊢ ‖x.1 - x.2‖ * (gs a A x.1 * gs b B x.2 * gs (↑e) 0 (x.1 - x.2) * (gs c C x.1 * gs d D x.2 * gs (↑f) 0 (x.1 - x.2))) = … -/ linear_combination ‖x.1-x.2‖ * congr($(gs_mul (add_pos ha hc) A C x.1) * $(gs_mul (add_pos hb hd) B D x.2) * $this)
  · simp only [g6, if_true, vV, gs, neg_add, Real.exp_add, neg_mul, ← mul_div_assoc a c, ← mul_div_assoc b d]
    have R (a b c d e : ℝ) : a * (b*c*d) * e = b * c * (a*d*e) := by ring
    exact R _ _ _ _ _
lemma gV_prod (p q r s : G1) : g6 0 ((p, r), 0) ((q, s), 0) = I4 preL kerL p q r s := by
  have a := add_pos p.h q.h; have b := add_pos r.h s.h
  --> a : 0 < p.a + q.a;  b : 0 < r.a + s.a
  have m : (p.a+q.a)*(r.a+s.a)/(p.a+q.a+(r.a+s.a)) ≠ 0 := by positivity
  simp only [g6, if_true, vV, NNReal.coe_zero, add_zero, zero_mul, I4, ovp, hov0, mul_div_cancel_right₀ _ m, ctr]; congr 1
  --> ⊢ p15 (cPi2 / ((p.a + q.a + (r.a + s.a)) * ((p.a + q.a) * (r.a + s.a) / (p.a + q.a + (r.a + s.a))))) * Real.exp (-(p.a * (q.a / (p.a + q.a)) * ‖p.A - q.A‖ ^ 2 + r.a * (s.a / (r.a + s.a)) * ‖r.A - s.A‖ ^ 2)) = gs (p.a * q.a / (p.a + q.a)) q.A p.A * p15 (Real.pi / (p.a + q.a)) * (gs (r.a * s.a / (r.a + s.a)) s.A r.A * p15 (Real.pi / (r.a + s.a)))
  rw [mul_div_cancel₀ _ (add_pos a b).ne', cPi2, ← div_mul_div_comm, ← p15_mul (by positivity)]
  --> ⊢ p15 (Real.pi / (p.a + q.a)) * p15 (Real.pi / (r.a + s.a)) * … = …
  simp only [gs, neg_add, Real.exp_add, neg_mul, mul_div_assoc]; /-> ⊢ … * (Real.exp (-(p.a * (q.a / (p.a + q.a)) * ‖p.A - q.A‖ ^ 2)) * Real.exp (-(r.a * (s.a / (r.a + s.a)) * ‖r.A - s.A‖ ^ 2))) = Real.exp (-(p.a * (q.a / (p.a + q.a)) * ‖p.A - q.A‖ ^ 2)) * p15 (Real.pi / (p.a + q.a)) * (Real.exp (-(r.a * (s.a / (r.a + s.a)) * ‖r.A - s.A‖ ^ 2)) * p15 (Real.pi / (r.a + s.a))) -/ ring
lemma gK_prod (p q r s : G1) : g6 1 ((p, r), 0) ((q, s), 0) = o1 2 p q * o1 0 r s := by
  have b := add_pos r.h s.h
  --> b : 0 < r.a + s.a
  have m0 (A B) : mx 0 A B = A := by simp [mx]
  have m1 (A B) : mx 1 A B = B := by simp [mx]
  simp only [g6, o1, Nat.reduceEqDiff, if_true, if_false, sum_mul]; refine scg fun n _ => ?_; rw [mul_assoc]; congr 1
  --> n : ℕ;  x✝ : n < exN 3
  --> ⊢ vK p.a p.A r.a r.A (↑0) q.a q.A s.a s.A (↑0) (exT 3 n) = ovp (exT 3 n) p q * ovp 0 r s
  simp only [vK, NNReal.coe_zero, add_zero, zero_div, mul_zero, zero_mul, zero_add, sub_self, sqr, m0, div_self r.h.ne', div_self s.h.ne', m1, ovp, hov, cPi, cPi2]
  rw [mul_mul_mul_comm (p15 _), ← Real.exp_add, mul_comm (p15 _) (p15 _), p15_mul (by positivity),
    show (r.a+s.a)*(p.a+q.a)+2*exT 3 n*((r.a+s.a)*p.a*q.a) = (r.a+s.a)*(p.a+q.a+2*exT 3 n*p.a*q.a) by ring]
  generalize p.a+q.a+2*exT 3 n*p.a*q.a = z; generalize r.a + s.a = y at *
  --> z y : ℝ;  b : 0 < y
  --> ⊢ p15 (Real.pi * Real.pi * (1 / (y * z))) * Real.exp (-(r.a * (s.a / y) * ‖r.A - s.A‖ ^ 2 + y * p.a * q.a * ‖p.A - q.A‖ ^ 2 * (1 / (y * z)))) = p15 (Real.pi / y * (Real.pi / z)) * Real.exp (-(p.a * q.a / z) * ‖p.A - q.A‖ ^ 2 + -(r.a * s.a / y) * ‖r.A - s.A‖ ^ 2)
  congr 2
  --> ⊢ Real.pi * Real.pi * (1 / (y * z)) = Real.pi / y * (Real.pi / z)
  · ring
  --> ⊢ -… = -(p.a * q.a / z) * ‖p.A - q.A‖ ^ 2 + -(r.a * s.a / y) * ‖r.A - s.A‖ ^ 2
  · linear_combination -(p.a * q.a * ‖p.A - q.A‖^2 / z) * mul_inv_cancel₀ b.ne'
def gS (a : ℝ) (A : Space) : GS := gg 0 0 0 a a (A 0) (A 1) (A 2)
lemma gS_val {a} (h : 0 < a) (A x) : (gS a A).1 x = gs a A x := by simp only [gS, gg_val h h, gd0, pf, gs_eq]
lemma gS_heat {a b t} (ha : 0 < a) (hb : 0 < b) (ht : 0 ≤ t) (A B) : ip (gS a A) (heatL t (gS b B)) = hov t a b (‖A-B‖^2) := by
  refine ((ip_hi _ _).uniq ((gg_hi (a := a) (b := b/(1+2*b*t)) (by positivity) A B).cmul (p15 (1+2*b*t)⁻¹)) fun x => ?_).trans ?_
  --> x : Space
  --> ⊢ ↑(gS a A) x * ↑((heatL t) (gS b B)) x = p15 (1 + 2 * b * t)⁻¹ * (gs a A x * gs (b / (1 + 2 * b * t)) B x)
  · rw [gS_val ha, p15_eq (by positivity), Real.sqrt_inv]
    --> ⊢ gs a A x * ↑((heatL t) (gS b B)) x = (√(1 + 2 * b * t))⁻¹ * (√(1 + 2 * b * t))⁻¹ * (√(1 + 2 * b * t))⁻¹ * …
    simp only [heatL, LinearMap.coe_mk, AddHom.coe_mk, gS, gg_val hb hb, heat_pf, pf, gd0, heat1_g ht hb, gs_eq _ B]; /-> ⊢ gs a A x * (g1 (b / (1 + 2 * b * t)) (B.ofLp 0) (x.ofLp 0) / √(1 + 2 * b * t) * (g1 (b / (1 + 2 * b * t)) (B.ofLp 1) (x.ofLp 1) / √(1 + 2 * b * t)) * (g1 (b / (1 + 2 * b * t)) (B.ofLp 2) (x.ofLp 2) / √(1 + 2 * b * t))) = … * (gs a A x * (g1 (b / (1 + 2 * b * t)) (B.ofLp 0) (x.ofLp 0) * g1 (b / (1 + 2 * b * t)) (B.ofLp 1) (x.ofLp 1) * g1 (b / (1 + 2 * b * t)) (B.ofLp 2) (x.ofLp 2))) -/ ring
  --> ⊢ p15 (1 + 2 * b * t)⁻¹ * hov 0 a (b / (1 + 2 * b * t)) (‖A - B‖ ^ 2) = hov t a b (‖A - B‖ ^ 2)
  simp only [hov, mul_zero, zero_mul, add_zero]; rw [← mul_assoc, p15_mul (by positivity), show a + b/(1+2*b*t) = (a+b+2*t*a*b)/(1+2*b*t) by field_simp; /-> ⊢ a * (1 + b * 2 * t) + b = a + b + a * b * 2 * t -/ ring]
  --> ⊢ p15 ((1 + 2 * b * t)⁻¹ * (cPi / ((a + b + 2 * t * a * b) / (1 + 2 * b * t)))) * Real.exp (-(a * (b / (1 + 2 * b * t)) / ((a + b + 2 * t * a * b) / (1 + 2 * b * t))) * ‖A - B‖ ^ 2) = p15 (cPi / (a + b + 2 * t * a * b)) * Real.exp (-(a * b / (a + b + 2 * t * a * b)) * ‖A - B‖ ^ 2)
  congr 2 <;> field_simp
def slc (p : P6) (y : Space) : GS := (gs (p.1.1.a * (p.2/(p.1.1.a+p.2))) p.1.1.A y * p.1.2.f y) • gS (p.1.1.a + p.2) (mx (p.2/(p.1.1.a+p.2)) p.1.1.A y)
lemma slc_val (p y x) : (slc p y).1 x = e2 p (x, y) := by
  have h : 0 < p.1.1.a + p.2 := add_pos_of_pos_of_nonneg p.1.1.h p.2.2
  have := gs_mul h p.1.1.A y x
  --> this : gs p.1.1.a p.1.1.A x * gs (↑p.2) y x = gs (p.1.1.a * ↑p.2 / (p.1.1.a + ↑p.2)) y p.1.1.A * gs (p.1.1.a + ↑p.2) (mx (↑p.2 / (p.1.1.a + ↑p.2)) p.1.1.A y) x
  simp only [slc, Submodule.coe_smul, Pi.smul_apply, gS_val h, e2, smul_eq_mul]
  --> ⊢ gs (p.1.1.a * (↑p.2 / (p.1.1.a + ↑p.2))) p.1.1.A y * p.1.2.f y * gs (p.1.1.a + ↑p.2) (mx (↑p.2 / (p.1.1.a + ↑p.2)) p.1.1.A y) x = p.1.1.f x * p.1.2.f y * gs (↑p.2) 0 (x - y)
  simp only [G1.f, gs, sub_zero, norm_sub_rev p.1.1.A y, mul_div_assoc] at this ⊢
  --> this : Real.exp (-p.1.1.a * ‖x - p.1.1.A‖ ^ 2) * Real.exp (-↑p.2 * ‖x - y‖ ^ 2) = Real.exp (-(p.1.1.a * (↑p.2 / (p.1.1.a + ↑p.2))) * ‖y - p.1.1.A‖ ^ 2) * Real.exp (-(p.1.1.a + ↑p.2) * ‖x - mx (↑p.2 / (p.1.1.a + ↑p.2)) p.1.1.A y‖ ^ 2)
  --> ⊢ Real.exp (-… * ‖y - p.1.1.A‖ ^ 2) * Real.exp (-p.1.2.a * ‖y - p.1.2.A‖ ^ 2) * Real.exp (-(p.1.1.a + ↑p.2) * ‖x - mx (↑p.2 / (p.1.1.a + ↑p.2)) p.1.1.A y‖ ^ 2) = Real.exp (-p.1.1.a * ‖x - p.1.1.A‖ ^ 2) * Real.exp (-p.1.2.a * ‖y - p.1.2.A‖ ^ 2) * Real.exp (-↑p.2 * ‖x - y‖ ^ 2)
  rw [mul_right_comm, ← this, mul_right_comm]
lemma gK_hi [HF] (p q : P6) : HI (fun y => ip (slc p y) (HS 3 (slc q y))) (g6 1 p q) := by
  obtain ⟨⟨⟨a, ha, A⟩, ⟨b, hb, B⟩⟩, e⟩ := p; obtain ⟨⟨⟨c, hc, C⟩, ⟨d, hd, D⟩⟩, f⟩ := q
  --> e : NNReal;  a : ℝ;  ha : 0 < a;  A : Space;  b : ℝ;  hb : 0 < b;  B : Space;  f : NNReal;  c : ℝ
  --> hc : 0 < c;  C : Space;  d : ℝ;  hd : 0 < d;  D : Space
  --> ⊢ HI (fun y => (ip (slc (({ a := a, h := ha, A := A }, { a := b, h := hb, A := B }), e) y)) ((HS 3) (slc (({ a := c, h := hc, A := C }, { a := d, h := hd, A := D }), f) y))) (g6 1 (({ a := a, h := ha, A := A }, { a := b, h := hb, A := B }), e) (({ a := c, h := hc, A := C }, { a := d, h := hd, A := D }), f))
  simp only [HS_ip, g6, one_ne_zero, if_false]; refine HI.sum _ fun n hn => HI.cmul ?_ _
  --> n : ℕ;  hn : n ∈ range (exN 3)
  --> ⊢ HI (fun y => … ((heatL (exT 3 n)) …)) (vK a A b B (↑e) c C d D (↑f) (exT 3 n))
  have ht := f_exT 3 (by omega) n (mem_range.1 hn); generalize exT 3 n = t at *
  --> t : ℝ;  ht : 0 ≤ t  ⊢ HI (fun y => … ((heatL t) …)) (vK a A b B (↑e) c C d D (↑f) t)
  have hu : 0 < a + e := by positivity
  have hv : 0 < c + f := by positivity
  have hp : 0 < a * (e/(a+e)) + b := by positivity
  have hq : 0 < c * (f/(c+f)) + d := by positivity
  simp only [slc, map_smul, LinearMap.smul_apply, smul_eq_mul, gS_heat hu hv ht, vK, G1.f, gs_mul hp, gs_mul hq]
  generalize (e:ℝ)/(a+e) = i at *; generalize (f:ℝ)/(c+f) = j at *; generalize a + e = u at *; generalize c + f = v at *
  --> i : ℝ;  hp : 0 < a * i + b;  j : ℝ;  hq : 0 < c * j + d;  u : ℝ;  hu : 0 < u;  v : ℝ;  hv : 0 < v
  --> ⊢ (long)
  generalize a*i+b = p at *; generalize c*j+d = q at *; generalize mx (b/p) A B = P; generalize mx (d/q) C D = S
  --> p : ℝ;  hp : 0 < p;  q : ℝ;  hq : 0 < q;  P S : Space  ⊢ (long)
  have M := gs_mul (add_pos hp hq) P S; have hr := add_pos hp hq
  --> M : ∀ (x : Space), gs p P x * gs q S x = gs (p * q / (p + q)) S P * gs (p + q) (mx (q / (p + q)) P S) x
  --> hr : 0 < p + q  ⊢ (long)
  generalize mx (q/(p+q)) P S = R at *; generalize p + q = r at *
  --> R : Space;  r : ℝ;  hr : 0 < r
  --> M : ∀ (x : Space), gs p P x * gs q S x = gs (p * q / r) S P * gs r R x
  --> ⊢ HI (fun y => gs (c * j * d / q) D C * gs q S y * (gs (a * i * b / p) B A * gs p P y * hov t u v (‖mx i A y - mx j C y‖ ^ 2))) (p15 (cPi2 * (1 / (r * (u + v) + u * v * sqr (i - j) + 2 * t * (r * u * v)))) * Real.exp (-(a * i * (b / p) * ‖A - B‖ ^ 2 + c * j * (d / q) * ‖C - D‖ ^ 2 + p * (q / r) * ‖P - S‖ ^ 2 + r * u * v * ‖mx i A R - mx j C R‖ ^ 2 * (1 / (r * (u + v) + u * v * sqr (i - j) + 2 * t * (r * u * v))))))
  obtain ⟨w, hw⟩ : ∃ w, u+v+2*t*u*v = w := ⟨_, rfl⟩
  have w0 : 0 < w := by rw [← hw]; /-> ⊢ 0 < u + v + 2 * t * u * v -/ positivity
  rw [show r*(u+v)+u*v*sqr (i-j)+2*t*(r*u*v) = r*w+u*v*(i-j)^2 by rw [← hw, sqr]; /-> ⊢ r * (u + v) + u * v * ((i - j) * (i - j)) + 2 * t * (r * u * v) = r * (u + v + 2 * t * u * v) + u * v * (i - j) ^ 2 -/ ring]
  --> ⊢ HI … (p15 (cPi2 * (1 / (r * w + u * v * (i - j) ^ 2))) * Real.exp (-(… + … * (1 / (r * w + u * v * (i - j) ^ 2)))))
  have E (y) : mx i A y - mx j C y = (mx i A R - mx j C R) + (i-j) • (y-R) := by simp only [mx]; /-> ⊢ A + i • (y - A) - (C + j • (y - C)) = A + i • (R - A) - (C + j • (R - C)) + (i - j) • (y - R) -/ module
  generalize mx i A R - mx j C R = δ at *; simp only [E, hov, hw]; generalize i - j = k
  --> δ : Space;  E : ∀ (y : Space), mx i A y - mx j C y = δ + (i - j) • (y - R);  k : ℝ
  --> ⊢ HI (fun y => gs (c * j * d / q) D C * gs q S y * (gs (a * i * b / p) B A * gs p P y * (p15 (cPi / w) * Real.exp (-(u * v / w) * ‖δ + k • (y - R)‖ ^ 2)))) (p15 (cPi2 * (1 / (r * w + u * v * k ^ 2))) * Real.exp (-(… + r * u * v * ‖δ‖ ^ 2 * (1 / (r * w + u * v * k ^ 2)))))
  have z0 : 0 < r*w+u*v*k^2 := by positivity
  refine ((gs_hi (div_pos z0 w0) (R - (u*v*k/(r*w+u*v*k^2)) • δ)).cmul (p15 (cPi/w) *
    Real.exp (-(a*i*(b/p)*‖A-B‖^2 + c*j*(d/q)*‖C-D‖^2 + p*(q/r)*‖P-S‖^2 + r*u*v*‖δ‖^2*(1/(r*w+u*v*k^2)))))).congr (fun y => ?_) ?_
  --> y : Space
  --> ⊢ … = p15 (cPi / w) * … * gs ((r * w + u * v * k ^ 2) / w) (R - (u * v * k / (r * w + u * v * k ^ 2)) • δ) y
  · have K : r*‖y-R‖^2 + u*v/w*‖δ + k • (y-R)‖^2 = r*u*v*‖δ‖^2*(1/(r*w+u*v*k^2)) + (r*w+u*v*k^2)/w*‖y - (R - (u*v*k/(r*w+u*v*k^2)) • δ)‖^2 := by
      simp only [nsq, PiLp.sub_apply, PiLp.add_apply, PiLp.smul_apply, smul_eq_mul]; field_simp; ring
    have m := M y; simp only [gs, ← Real.exp_add, Real.exp_eq_exp] at m
    --> m : -p * ‖y - P‖ ^ 2 + -q * ‖y - S‖ ^ 2 = -(p * q / r) * ‖P - S‖ ^ 2 + -r * ‖y - R‖ ^ 2
    simp only [mul_left_comm _ (p15 _), mul_assoc (p15 _), gs, ← Real.exp_add]; congr 2; /-> ⊢ -(c * j * d / q) * ‖C - D‖ ^ 2 + -q * ‖y - S‖ ^ 2 + (-(a * i * b / p) * ‖A - B‖ ^ 2 + -p * ‖y - P‖ ^ 2 + -(u * v / w) * ‖δ + k • (y - R)‖ ^ 2) = -… + -((r * w + u * v * k ^ 2) / w) * ‖y - …‖ ^ 2 -/ linear_combination m - K
  --> ⊢ … * … = p15 (cPi / w) * Real.exp (-(a * i * (b / p) * ‖A - B‖ ^ 2 + c * j * (d / q) * ‖C - D‖ ^ 2 + p * (q / r) * ‖P - S‖ ^ 2 + r * u * v * ‖δ‖ ^ 2 * (1 / (r * w + u * v * k ^ 2)))) * p15 (Real.pi / ((r * w + u * v * k ^ 2) / w))
  · rw [mul_right_comm (p15 _), cPi, p15_mul (by positivity), cPi2]; congr 2; /-> ⊢ Real.pi * Real.pi * (1 / (r * w + u * v * k ^ 2)) = Real.pi / w * (Real.pi / ((r * w + u * v * k ^ 2) / w)) -/ field_simp
def pair (u v : G1 →₀ ℂ) : P6 →₀ ℂ := tens (tens u v) (Finsupp.single 0 1)
lemma ev_pair (u v f) : ev (pair u v) f = ev u fun p => ev v fun q => f ((p, q), 0) := by simp only [pair, ev_tens, ev_single]
def ecp (m : ℕ) (g : ZMod 7) (z : ℝ) : P6 := ((mkG (eA m 0) (pt (eR m 0) (eZ m 0 * z) g), mkG (eA m 1) (pt (eR m 1) (eZ m 1 * z) g)), (eC m).toNNReal)
lemma ecp_eqv (m) : Eqv (ecp m) := ⟨fun T h j r g z => by simp only [ecp, act, mkG, r _ _ _, mul_assoc], fun T r g z => by simp only [ecp, act, mkG, r _ _ _]⟩
def ecg (l m : ℕ) : P6 →₀ ℂ := orb 2 1 l l (ecp m)
def HG (w : ℕ) (u v : P6 →₀ ℂ) : ℂ := conj (ev u fun p => conj (ev v fun q => g6 w p q))
lemma g6_comm [HF] (w) (hw : w < 2) (p q) : g6 w p q = g6 w q p := by
  interval_cases w
  --> hw : 0 < 2  ⊢ g6 0 p q = g6 0 q p
  · exact (gV_hi p q).uniq (gV_hi q p) fun _ => by ring
  --> hw : 1 < 2  ⊢ g6 1 p q = g6 1 q p
  · exact (gK_hi p q).uniq (gK_hi q p) fun _ => HS_comm (f_exT 3 (by omega)) ..
lemma HG_comm [HF] (w) (hw : w < 2) (u v) : HG w u v = conj (HG w v u) := by
  simp only [HG, ev_def, map_sum, map_mul, Complex.conj_conj, Complex.conj_ofReal, mul_sum]; rw [sum_comm]; sc; sc; rw [g6_comm w hw]; /-> x✝³ : P6;  x✝² : x✝³ ∈ v.support;  x✝¹ : P6;  x✝ : x✝¹ ∈ u.support  ⊢ (starRingEnd ℂ) (u x✝¹) * (v x✝³ * ↑(g6 w x✝³ x✝¹)) = v x✝³ * ((starRingEnd ℂ) (u x✝¹) * ↑(g6 w x✝³ x✝¹)) -/ ring
lemma g6_ecp [HF] {m} (hm : m < nE) (w) (q : P6) : g6 w (ecp m 0 1) q = twoE w m q.1.1.a (q.1.1.A 0) (q.1.1.A 1) (q.1.1.A 2) q.1.2.a (q.1.2.A 0) (q.1.2.A 1) (q.1.2.A 2) q.2 := by
  obtain ⟨a, b, c, -⟩ := f_ecg m hm
  --> a : 0 < eA m 0;  b : 0 < eA m 1;  c : 0 ≤ eC m
  have n (A B : Space) : ‖A - B‖^2 = ds (A 0 - B 0) (A 1 - B 1) (A 2 - B 2) := by rw [nsq]; /-> ⊢ (A - B).ofLp 0 ^ 2 + (A - B).ofLp 1 ^ 2 + (A - B).ofLp 2 ^ 2 = … -/ simp [ds, sq]
  have x (t A B d) : mx t A B d = mix t (A d) (B d) := rfl
  have p (r z) : pt r z 0 0 = r ∧ pt r z 0 1 = 0 ∧ pt r z 0 2 = z := by simp [pt]
  simp only [g6, twoE, vV, vK, twoV, twoK, n, x, ecp, mkG, a, b, if_true, p, Real.coe_toNNReal _ c, mul_one]
lemma HG_ecg {n q v} (s : SymF n q v) (w l m) : HG w (ecg l m) v = if (13*l+n) % 7 = 0 ∧ (l+q) % 2 = 0 then ((14 * (ev v fun q => g6 w (ecp m 0 1) q).re : ℝ) : ℂ) else 0 := by
  have c := s.cov (g6 w) (g6_act w)
  --> c : Cov n q fun x => ev v fun y => ↑(g6 w x y)
  have o : SymF (13*l) l (orb 2 1 (13*l) l (ecp m)) := orb_sym (ecp_eqv m) (.inl rfl)
  rw [HG, ecg, orb_bar (n := 13*l) (by omega)]; simp only [Complex.conj_conj]; split_ifs with h
  --> h : (13 * l + n) % 7 = 0 ∧ (l + q) % 2 = 0
  --> ⊢ (ev (orb 2 1 (13 * l) l (ecp m)) fun x => ev v fun q => ↑(g6 w x q)) = …
  · apply Complex.ext
    --> ⊢ ….re = (↑…).re
    · rw [orb_cov (ecp_eqv m) c h]; /-> ⊢ (↑(7 * ↑2) * ev v fun y => ↑(g6 w (ecp m 0 1) y)).re = (↑(14 * (ev v fun q => ↑(g6 w (ecp m 0 1) q)).re)).re -/ norm_num
    --> ⊢ ….im = (↑…).im
    · exact o.real c
  --> h : ¬((13 * l + n) % 7 = 0 ∧ (l + q) % 2 = 0)
  --> ⊢ (ev (orb 2 1 (13 * l) l (ecp m)) fun x => ev v fun q => ↑(g6 w x q)) = 0
  · exact o.zero c h
def uP (a b : ℕ) : P6 →₀ ℂ := pair (chiL a) (chiL b)
section
variable [HF]
lemma HG_ee (w) {l k m n} (hl : l < 14) (hk : k < 14) (hm : m < nE) (hn : n < nE) : HG w (ecg l m) (ecg k n) = (dg l k (ee w l m n) : ℝ) := by
  rw [HG_ecg (v := ecg k n) (orb_sym (ecp_eqv n) (.inl rfl)), dg, apply_ite Complex.ofReal]
  --> ⊢ (if (13 * l + k) % 7 = 0 ∧ (l + k) % 2 = 0 then ↑(14 * (ev (ecg k n) fun q => ↑(g6 w (ecp m 0 1) q)).re) else 0) = if l = k then ↑(ee w l m n) else ↑0
  refine ite_congr (by simp only [eq_iff_iff]; omega) (fun e => ?_) fun _ => rfl
  --> e : l = k  ⊢ ↑(14 * (ev (ecg k n) fun q => ↑(g6 w (ecp m 0 1) q)).re) = ↑(ee w l m n)
  subst e; obtain ⟨a, b, c, -⟩ := f_ecg n hn
  --> hk : l < 14;  a : 0 < eA n 0;  b : 0 < eA n 1;  c : 0 ≤ eC n
  --> ⊢ ↑(14 * (ev (ecg l n) fun q => ↑(g6 w (ecp m 0 1) q)).re) = ↑(ee w l m n)
  rw [ee, ecg, ev_orb, sum7]; simp only [g6_ecp hm]; congr 2
  simp [eraw, ecp, mkG, a, b, c, pt, trig_eq, part]
lemma HG_ep (w a b) {l m} (hl : l < 14) (hm : m < nE) : HG w (ecg l m) (uP a b) = (dg l (bltL a b) (xx w a b m) : ℝ) := by
  have z : SymF 0 0 (Finsupp.single (0:NNReal) (1:ℂ)) := by constructor <;> simp [ev_single, chr, act]
  rw [HG_ecg (v := uP a b) (((chi_symL a).tens (chi_symL b)).tens z), dg, apply_ite Complex.ofReal]
  --> ⊢ (if (13 * l + (labL a % 7 + labL b % 7 + 0)) % 7 = 0 ∧ (l + (labL a % 2 + labL b % 2 + 0)) % 2 = 0 then ↑(14 * (ev (uP a b) fun q => ↑(g6 w (ecp m 0 1) q)).re) else 0) = if l = bltL a b then ↑(xx w a b m) else ↑0
  refine ite_congr (by simp only [eq_iff_iff, bltL, bl]; omega) (fun _ => ?_) fun _ => rfl
  --> x✝ : l = bltL a b  ⊢ ↑(14 * (ev (uP a b) fun q => ↑(g6 w (ecp m 0 1) q)).re) = ↑(xx w a b m)
  rw [xx]; congr 2; change part 0 _ = _
  --> ⊢ part 0 … = ∑ i ∈ range (noL a), cfL a i * xt w m b (labL a % 7) (soL a i)
  rw [uP, ev_pair, chiL, ev_suml, part_sum]; refine scg fun i hi => ?_
  --> i : ℕ;  hi : i < noL a
  --> ⊢ part 0 (ev (↑(cfL a i) • shL (soL a i) (labL a % 7)) fun p => ev (chiL b) fun q => ↑(g6 w (ecp m 0 1) ((p, q), 0))) = …
  simp only [ev_smul, chiL, ev_suml, ev_sum, ev_mul, part_sum, part_mul, ev_sh2L, part_mulr, ← trig_eq]
  --> ⊢ ∑ x ∈ range (noL b), cfL b x * (cfL a i * ∑ x_1 ∈ range 7, ∑ x_2 ∈ range 7, trig 0 (labL a % 7 * x_1 + labL b % 7 * x_2) * ∑ k ∈ range (sKL (soL a i)), sgn (k * sPL (soL a i)) * ∑ j ∈ range (sKL (soL b x)), sgn (j * sPL (soL b x)) * g6 w (ecp m 0 1) ((prL (soL a i) (↑x_1) k, prL (soL b x) (↑x_2) j), 0)) = …
  rw [xt, mul_sum]; refine scg fun j hj => ?_; rw [mul_left_comm]; congr 2
  --> j : ℕ;  hj : j < noL b
  --> ⊢ ∑ x ∈ range 7, ∑ x_1 ∈ range 7, trig 0 (labL a % 7 * x + labL b % 7 * x_1) * ∑ k ∈ range (sKL (soL a i)), sgn (k * sPL (soL a i)) * ∑ j_1 ∈ range (sKL (soL b j)), sgn (j_1 * sPL (soL b j)) * g6 w (ecp m 0 1) ((prL (soL a i) (↑x) k, prL (soL b j) (↑x_1) j_1), 0) = xsh w m (soL a i) (soL b j) (labL a % 7) (labL b % 7)
  have hs := (so_okL hi).1; have ht := (so_okL hj).1; generalize soL a i = s at *; generalize soL b j = t at *
  --> s : ℕ;  hs : s < nSL;  t : ℕ;  ht : t < nSL
  --> ⊢ ∑ x ∈ range 7, ∑ x_1 ∈ range 7, … * ∑ k ∈ range (sKL s), sgn (k * sPL s) * ∑ j ∈ range (sKL t), sgn (j * sPL t) * g6 w (ecp m 0 1) ((prL s (↑x) k, prL t (↑x_1) j), 0) = xsh w m s t (labL a % 7) (labL b % 7)
  let F := fun g h : ZMod 7 => ∑ k ∈ range (sKL s), sgn (k * sPL s) * ∑ j ∈ range (sKL t), sgn (j * sPL t) * g6 w (ecp m 0 1) ((prL s g k, prL t h j), 0)
  have R (g h : ℕ) : xraw w m s t g h = F g h := by simp only [F, g6_ecp hm, pr_aL hs, pr_aL ht, pr_AL]; /-> ⊢ xraw w m s t g h = ∑ x ∈ range (sKL s), sgn (x * sPL s) * ∑ x_1 ∈ range (sKL t), sgn (x_1 * sPL t) * twoE w m (sAL s) (posL s g x ↑0) (posL s g x ↑1) (posL s g x ↑2) (sAL t) (posL t h x_1 ↑0) (posL t h x_1 ↑1) (posL t h x_1 ↑2) ↑0 -/ rfl
  have N (g h) : F (-g) (-h) = F g h := by
    obtain ⟨T, r⟩ := exM
    --> T : Iso;  r : IsM T
    sc; congr 1; sc; congr 1; symm; rw [← g6_act w T, (ecp_eqv m).2 T r, neg_zero]; congr 1
    --> x✝² : x✝³ ∈ range (sKL s);  x✝ : x✝¹ ∈ range (sKL t)
    --> ⊢ act T ((prL s g x✝³, prL t h x✝¹), 0) = ((prL s (-g) x✝³, prL t (-h) x✝¹), 0)
    exact congr(Prod.mk (Prod.mk $((prm_eqvL s).2 T r _ _) $((prm_eqvL t).2 T r _ _)) (0:NNReal))
  simp only [xsh, R, neg6, N, ite_self]; /-> ⊢ … = ∑ x ∈ range 7, ∑ x_1 ∈ range 7, cs7 ((labL a % 7 * x + labL b % 7 * x_1) % 7) * F ↑x ↑x_1 -/ rfl
def GG (w : ℕ) : T4 := if w = 0 then blkL ggL else GK
lemma HG_pp {w a b c d} (hw : w < 2) (ha : a < nML) (hb : b < nML) (hc : c < nML) (hd : d < nML) : HG w (uP a b) (uP c d) = (GG w a b c d : ℝ) := by
  rw [HG, uP, ev_pair, chi_barL]; simp only [chi_barL b _, Complex.conj_conj, uP, ev_pair, ev_comm (chbL b) (chiL c)]
  --> ⊢ (ev (chbL a) fun x => ev (chiL c) fun q => ev (chbL b) fun x_1 => ev (chiL d) fun q_1 => ↑(g6 w ((x, x_1), 0) ((q, q_1), 0))) = ↑(GG w a b c d)
  interval_cases w
  --> hw : 0 < 2
  --> ⊢ (ev (chbL a) fun x => ev (chiL c) fun q => ev (chbL b) fun x_1 => ev (chiL d) fun q_1 => ↑(g6 0 ((x, x_1), 0) ((q, q_1), 0))) = ↑(GG 0 a b c d)
  · simp only [gV_prod]; /-> ⊢ (ev (chbL a) fun x => ev (chiL c) fun q => ev (chbL b) fun x_1 => ev (chiL d) fun q_1 => ↑(I4 preL kerL x q x_1 q_1)) = ↑(GG 0 a b c d) -/ exact eri_blkL ha hb hc hd
  --> hw : 1 < 2
  --> ⊢ (ev (chbL a) fun x => ev (chiL c) fun q => ev (chbL b) fun x_1 => ev (chiL d) fun q_1 => ↑(g6 1 ((x, x_1), 0) ((q, q_1), 0))) = ↑(GG 1 a b c d)
  have : (ev (chbL a) fun p => ev (chiL c) fun q => ev (chbL b) fun r => ev (chiL d) fun s => g6 1 ((p, r), 0) ((q, s), 0)).im = 0 := by
    simpa only [ev_tens] using (chb_symL a).real (((chi_symL c).tens ((chb_symL b).tens (chi_symL d))).cov (fun (p : G1) q => g6 1 ((p, q.2.1), 0) ((q.1, q.2.2), 0))
      fun T p q => g6_act 1 T ((p, q.2.1), 0) ((q.1, q.2.2), 0))
  refine Complex.ext ?_ this
  --> ⊢ ….re = (↑(GG 1 a b c d)).re
  simp only [gK_prod, Complex.ofReal_mul, ev_mul, ev_mulr]; /-> ⊢ ((ev (chbL a) fun p => ev (chiL c) fun p_1 => ↑(o1 2 p p_1)) * ev (chbL b) fun p => ev (chiL d) fun p_1 => ↑(o1 0 p p_1)).re = (↑(GG 1 a b c d)).re -/ simp [GG, GK, mat_eqL, part, cmatL]
lemma dual_val {w} (hw : w < 2) {z : P6 → ℝ} {E : ℝ}
    (h : ∀ (s : Finset P6) (x : P6 → ℝ), 2 * ∑ p ∈ s, x p * z p ≤ E + ∑ p ∈ s, x p * ∑ q ∈ s, x q * g6 w p q) (x y : ℕ → T2) :
    ∑ k ∈ range 2, val w (GG w) (fun a b => part k (ev (uP a b) (z ·))) (fun l m => part k (ev (ecg l m) (z ·))) (x k) (y k) ≤ E := by
  have D (u : P6 →₀ ℂ) : 2 * (ev u (z ·)).re ≤ E + (HG w u u).re := by
    have a := h u.support fun p => (u p).re
    --> a : 2 * ∑ p ∈ u.support, (u p).re * z p ≤ E + ∑ p ∈ u.support, (u p).re * ∑ q ∈ u.support, (u q).re * g6 w p q
    have b : 0 ≤ ∑ p ∈ u.support, (u p).im * ∑ q ∈ u.support, (u q).im * g6 w p q := by
      have k (t : ℝ) := h u.support fun p => t * (u p).im
      --> k : ∀ (t : ℝ), 2 * ∑ p ∈ u.support, t * (u p).im * z p ≤ E + ∑ p ∈ u.support, t * (u p).im * ∑ q ∈ u.support, t * (u q).im * g6 w p q
      have e (t : ℝ) : ∑ p ∈ u.support, t * (u p).im * ∑ q ∈ u.support, t * (u q).im * g6 w p q = t^2 * ∑ p ∈ u.support, (u p).im * ∑ q ∈ u.support, (u q).im * g6 w p q := by
        simp only [mul_sum]; sc; sc; /-> x✝³ : P6;  x✝² : x✝³ ∈ u.support;  x✝¹ : P6;  x✝ : x✝¹ ∈ u.support  ⊢ t * (u x✝³).im * (t * (u x✝¹).im * g6 w x✝³ x✝¹) = t ^ 2 * ((u x✝³).im * ((u x✝¹).im * g6 w x✝³ x✝¹)) -/ ring
      simp only [e] at k; generalize ∑ p ∈ u.support, (u p).im * ∑ q ∈ u.support, (u q).im * g6 w p q = B at *
      --> B : ℝ
      --> e : ∀ (t : ℝ), ∑ p ∈ u.support, t * (u p).im * ∑ q ∈ u.support, t * (u q).im * g6 w p q = t ^ 2 * B
      --> k : ∀ (t : ℝ), 2 * ∑ p ∈ u.support, t * (u p).im * z p ≤ E + t ^ 2 * B  ⊢ 0 ≤ B
      simp only [mul_assoc, ← mul_sum] at k
      --> k : ∀ (t : ℝ), 2 * (t * ∑ i ∈ u.support, (u i).im * z i) ≤ E + t ^ 2 * B
      by_contra! n; have E0 : 0 ≤ E := by simpa using k 0
      --> n : B < 0  ⊢ False
      have k1 := k (√((E+1) / -B)); have k2 := k (-√((E+1) / -B))
      --> k1 : 2 * (√((E + 1) / -B) * ∑ i ∈ u.support, (u i).im * z i) ≤ E + √((E + 1) / -B) ^ 2 * B
      --> k2 : 2 * (-√((E + 1) / -B) * ∑ i ∈ u.support, (u i).im * z i) ≤ E + (-√((E + 1) / -B)) ^ 2 * B
      have : √((E+1) / -B)^2 * B = -(E+1) := by rw [Real.sq_sqrt (div_nonneg (by linarith) (by linarith))]; have := n.ne; /-> this : B ≠ 0  ⊢ (E + 1) / -B * B = -(E + 1) -/ field_simp
      linarith
    simp only [HG, ev_def, map_sum, map_mul, Complex.conj_conj, Complex.re_sum, Complex.im_sum, Complex.mul_re, Complex.mul_im, Complex.ofReal_re, Complex.ofReal_im, Complex.conj_re, Complex.conj_im,
      mul_zero, sub_zero, zero_add, neg_mul, sub_neg_eq_add, sum_add_distrib]; /-> ⊢ 2 * ∑ x ∈ u.support, (u x).re * z x ≤ E + (∑ x ∈ u.support, (u x).re * ∑ x_1 ∈ u.support, (u x_1).re * g6 w x x_1 + ∑ x ∈ u.support, (u x).im * ∑ x_1 ∈ u.support, (u x_1).im * g6 w x x_1) -/ linarith
  have ea (u v : P6 →₀ ℂ) (f) : ev (u + v) f = ev u f + ev v f := map_add ..
  have L1 (u v t) : HG w (u + v) t = HG w u t + HG w v t := by simp only [HG, ea, map_add]
  have L2 (n) (u : ℕ → _) (t) : HG w (∑ i ∈ range n, u i) t = ∑ i ∈ range n, HG w (u i) t := by simp only [HG, ev_suml, map_sum]
  have R1 (u v t) : HG w t (u + v) = HG w t u + HG w t v := by rw [HG_comm w hw, L1, map_add, ← HG_comm w hw, ← HG_comm w hw]
  have R2 (n) (u : ℕ → _) (t) : HG w t (∑ i ∈ range n, u i) = ∑ i ∈ range n, HG w t (u i) := by simp only [HG, ev_suml, map_sum, ev_sum]
  have S (a b a' b' : ℝ) {u v} {g : ℝ} (e : HG w u v = g) : (HG w ((⟨a, -a'⟩ : ℂ) • u) ((⟨b, -b'⟩ : ℂ) • v)).re = a * (g * b) + a' * (g * b') := by
    have (c d : ℂ) : HG w (c • u) (d • v) = conj c * d * HG w u v := by simp only [HG, ev_smul, map_mul, ev_mul, Complex.conj_conj]; /-> ⊢ d * ((starRingEnd ℂ) c * (starRingEnd ℂ) (ev u fun p => (starRingEnd ℂ) (ev v fun q => ↑(g6 w p q)))) = (starRingEnd ℂ) c * d * (starRingEnd ℂ) (ev u fun p => (starRingEnd ℂ) (ev v fun q => ↑(g6 w p q))) -/ ring
    rw [this, e]; simp; /-> ⊢ (a * b + a' * b') * g = a * (g * b) + a' * (g * b') -/ ring
  obtain ⟨U, hU⟩ : ∃ U, U = ∑ a ∈ range nML, ∑ b ∈ range nML, (⟨x 0 a b, -x 1 a b⟩ : ℂ) • uP a b := ⟨_, rfl⟩
  obtain ⟨V, hV⟩ : ∃ V, V = ∑ l ∈ range 14, ∑ m ∈ range nE, (⟨y 0 l m, -y 1 l m⟩ : ℂ) • ecg l m := ⟨_, rfl⟩
  have two (f : ℕ → ℝ) : ∑ k ∈ range 2, f k = f 0 + f 1 := by simp [sum_range_succ]
  have e1 : (HG w U U).re = ∑ k ∈ range 2, qf nML (GG w) (x k) (x k) := by
    simp only [hU, L2]; simp only [R2, Complex.re_sum, two, qf, S2, Sm, mul_sum, ← sum_add_distrib]
    --> ⊢ ∑ x_1 ∈ range nML, ∑ x_2 ∈ range nML, ∑ x_3 ∈ range nML, ∑ i ∈ range nML, (HG w ({ re := x 0 x_1 x_2, im := -x 1 x_1 x_2 } • uP x_1 x_2) ({ re := x 0 x_3 i, im := -x 1 x_3 i } • uP x_3 i)).re = ∑ x_1 ∈ range nML, ∑ x_2 ∈ range nML, ∑ x_3 ∈ range nML, ∑ x_4 ∈ range nML, (x 0 x_1 x_2 * (GG w x_1 x_2 x_3 x_4 * x 0 x_3 x_4) + x 1 x_1 x_2 * (GG w x_1 x_2 x_3 x_4 * x 1 x_3 x_4))
    exact scg fun a ha => scg fun b hb => scg fun c hc => scg fun d hd => S _ _ _ _ (HG_pp hw ha hb hc hd)
  have e2 : (HG w V V).re = ∑ k ∈ range 2, ∑ l ∈ range 14, Q nE (ee w l) (y k l) (y k l) := by
    simp only [hV, L2]; simp only [R2, Complex.re_sum, two, Q, ← sum_add_distrib]
    --> ⊢ ∑ x ∈ range 14, ∑ x_1 ∈ range nE, ∑ x_2 ∈ range 14, ∑ i ∈ range nE, (HG w ({ re := y 0 x x_1, im := -y 1 x x_1 } • ecg x x_1) ({ re := y 0 x_2 i, im := -y 1 x_2 i } • ecg x_2 i)).re = ∑ x ∈ range 14, ∑ x_1 ∈ range nE, ∑ x_2 ∈ range nE, (y 0 x x_1 * ee w x x_1 x_2 * y 0 x x_2 + y 1 x x_1 * ee w x x_1 x_2 * y 1 x x_2)
    refine scg fun l hl => scg fun m hm => sum_comm.trans (scg fun n hn => ?_)
    --> l : ℕ;  hl : l < 14;  m : ℕ;  hm : m < nE;  n : ℕ;  hn : n < nE
    --> ⊢ ∑ x ∈ range 14, (HG w ({ re := y 0 l m, im := -y 1 l m } • ecg l m) ({ re := y 0 x n, im := -y 1 x n } • ecg x n)).re = y 0 l m * ee w l m n * y 0 l n + y 1 l m * ee w l m n * y 1 l n
    rw [scg fun k hk => S _ _ _ _ (HG_ee w hl hk hm hn)]; /-> ⊢ ∑ i ∈ range 14, (y 0 l m * (dg l i (ee w l m n) * y 0 i n) + y 1 l m * (dg l i (ee w l m n) * y 1 i n)) = … -/ simp [dg, sum_add_distrib, hl, mul_assoc]
  have e3 : (HG w U V).re = ∑ k ∈ range 2, S2 nML fun a b => x k a b * dot nE (y k (bltL a b)) (xx w a b) := by
    simp only [hU, L2]; simp only [hV, R2, Complex.re_sum, two, S2, Sm, dot, mul_sum, ← sum_add_distrib]
    --> ⊢ ∑ x_1 ∈ range nML, ∑ x_2 ∈ range nML, ∑ x_3 ∈ range 14, ∑ i ∈ range nE, (HG w ({ re := x 0 x_1 x_2, im := -x 1 x_1 x_2 } • uP x_1 x_2) ({ re := y 0 x_3 i, im := -y 1 x_3 i } • ecg x_3 i)).re = ∑ x_1 ∈ range nML, ∑ x_2 ∈ range nML, ∑ x_3 ∈ range nE, (x 0 x_1 x_2 * (y 0 (bltL x_1 x_2) x_3 * xx w x_1 x_2 x_3) + x 1 x_1 x_2 * (y 1 (bltL x_1 x_2) x_3 * xx w x_1 x_2 x_3))
    refine scg fun a _ => scg fun b _ => sum_comm.trans (scg fun m hm => ?_)
    --> a : ℕ;  x✝¹ : a < nML;  b : ℕ;  x✝ : b < nML;  m : ℕ;  hm : m < nE
    --> ⊢ ∑ x_1 ∈ range 14, (HG w ({ re := x 0 a b, im := -x 1 a b } • uP a b) ({ re := y 0 x_1 m, im := -y 1 x_1 m } • ecg x_1 m)).re = x 0 a b * (y 0 (bltL a b) m * xx w a b m) + x 1 a b * (y 1 (bltL a b) m * xx w a b m)
    rw [scg fun l hl => S _ _ _ _ (g := dg l (bltL a b) (xx w a b m)) (by rw [HG_comm w hw, HG_ep w a b hl hm, Complex.conj_ofReal])]
    --> ⊢ ∑ i ∈ range 14, (x 0 a b * (dg i (bltL a b) (xx w a b m) * y 0 i m) + x 1 a b * (dg i (bltL a b) (xx w a b m) * y 1 i m)) = …
    simp [dg, sum_add_distrib, show bltL a b < 14 from bl_lt ..]; /-> ⊢ x 0 a b * (xx w a b m * y 0 (bltL a b) m) + x 1 a b * (xx w a b m * y 1 (bltL a b) m) = … -/ ring
  have e4 : (ev U (z ·)).re = ∑ k ∈ range 2, S2 nML fun a b => x k a b * part k (ev (uP a b) (z ·)) := by simp [hU, two, ev_suml, ev_smul, S2, Sm, part, sum_add_distrib]
  have e5 : (ev V (z ·)).re = ∑ k ∈ range 2, ∑ l ∈ range 14, dot nE (y k l) fun m => part k (ev (ecg l m) (z ·)) := by simp [hV, two, ev_suml, ev_smul, dot, part, sum_add_distrib]
  have := D (U + V); simp only [ea, L1, R1, HG_comm w hw V U, Complex.add_re, Complex.conj_re] at this
  --> this : 2 * ((ev U fun x => ↑(z x)).re + (ev V fun x => ↑(z x)).re) ≤ E + ((HG w U U).re + (HG w U V).re + ((HG w U V).re + (HG w V V).re))
  simp only [two, val] at e1 e2 e3 e4 e5 ⊢; linarith
end
def orbf (u : G1 →₀ ℂ) (x : Space) : ℂ := ev u fun p => p.f x
@[fun_prop] lemma orbf_cont (u) : Continuous (orbf u) := by unfold orbf G1.f; simp only [ev_def]; /-> ⊢ Continuous fun x => ∑ p ∈ u.support, u p * ↑(gs p.a p.A x) -/ fun_prop
lemma CC.int {α E : Type*} [TopologicalSpace α] [MeasureSpace α] [OpensMeasurableSpace α] [IsFiniteMeasureOnCompacts (volume : Measure α)] [NormedAddCommGroup E] {f : α → E} (h : CC f) : Integrable f :=
  h.1.integrable_of_hasCompactSupport h.2
lemma CC.mul {α : Type*} [TopologicalSpace α] {f g : α → ℝ} (h : CC f) (c : Continuous g) : CC fun x => g x * f x := ⟨c.mul h.1, h.2.mul_left⟩
lemma CC.cmul {α : Type*} [TopologicalSpace α] {f : α → ℝ} {g : α → ℂ} (h : CC f) (c : Continuous g) : CC fun x => g x * f x :=
  ⟨c.mul (Complex.continuous_ofReal.comp h.1), (h.2.comp_left Complex.ofReal_zero).mul_left⟩
lemma CC.sq {α : Type*} [TopologicalSpace α] {f : α → ℝ} (h : CC f) : CC fun x => f x ^ 2 := by simpa only [pow_two] using h.mul h.1
lemma CC.par {α β E : Type*} [NormedAddCommGroup α] [NormedAddCommGroup β] [MeasureSpace α] [OpensMeasurableSpace α] [IsFiniteMeasureOnCompacts (volume : Measure α)]
    [NormedAddCommGroup E] [NormedSpace ℝ E] {f : α × β → E} (h : CC f) : CC fun y => ∫ x, f (x, y) := by
  constructor
  --> ⊢ Continuous[PseudoMetricSpace.toUniformSpace.toTopologicalSpace, PseudoMetricSpace.toUniformSpace.toTopologicalSpace] fun y => ∫ (x : α), f (x, y)
  · rw [← continuousOn_univ]
    --> ⊢ ContinuousOn (fun y => ∫ (x : α), f (x, y)) Set.univ
    exact continuousOn_integral_of_compact_support (h.2.image continuous_fst) (h.1.comp continuous_swap).continuousOn fun y x _ n => image_eq_zero_of_notMem_tsupport fun m => n ⟨_, m, rfl⟩
  --> ⊢ HasCompactSupport fun y => ∫ (x : α), f (x, y)
  · exact .intro (h.2.image continuous_snd) fun y n => by simp [fun x => image_eq_zero_of_notMem_tsupport (f := f) (x := (x, y)) fun m => n ⟨_, m, rfl⟩]
lemma CC.quad {α : Type*} [TopologicalSpace α] {f g : α → ℂ} (h : CC f) (k : CC g) (p) : CC fun x => part p (f x) * part p (g x) := by
  have c : Continuous (part p) := by unfold part; /-> ⊢ Continuous fun z => if p = 0 then z.re else z.im -/ split_ifs <;> fun_prop
  exact CC.mul ⟨c.comp k.1, k.2.comp_left (g := part p) (by simp [part])⟩ (c.comp h.1)
def CQ (c : ℕ → ℂ) : ℝ := ∑ p ∈ range 2, Q nML cm (fun a => part p (c a)) fun a => part p (c a)
def WQ (W : T4) (c : ℕ → ℕ → ℂ) : ℝ := ∑ p ∈ range 2, qf nML W (fun a b => part p (c a b)) fun a b => part p (c a b)
def Reg {α : Type*} [NormedAddCommGroup α] [NormedSpace ℝ α] (f : α → ℝ) : Prop := ContDiff ℝ (⊤ : ℕ∞) f ∧ HasCompactSupport f
lemma Reg.cc {α : Type*} [NormedAddCommGroup α] [NormedSpace ℝ α] {f : α → ℝ} (h : Reg f) : CC f := ⟨h.1.continuous, h.2⟩
lemma Reg.comp {α β : Type*} [NormedAddCommGroup α] [NormedSpace ℝ α] [NormedAddCommGroup β] [NormedSpace ℝ β] {f : α → ℝ} (h : Reg f) (e : β → α) (r : α → β)
    (l : ∀ x, r (e x) = x) (c : ContDiff ℝ (⊤ : ℕ∞) e := by fun_prop) (d : Continuous r := by fun_prop) : Reg fun x => f (e x) :=
  ⟨h.1.comp c, .intro (h.2.image d) fun x n => image_eq_zero_of_notMem_tsupport fun m => n ⟨_, m, l x⟩⟩
def kd {E : Type*} [NormedAddCommGroup E] [NormedSpace ℝ E] (f : Space → E) (x : Space) : ℝ := 1/2 * ∑ k, ‖lineDeriv ℝ f x (ek k)‖^2
def hd (ψ : Sp2 → ℝ) (x : Sp2) : ℝ := kd (fun t => ψ (t, x.2)) x.1 - Un x.1 * ψ x ^ 2
def C1 (ψ : Sp2 → ℝ) : ℝ := ∫ y, CQ fun a => ∫ x, orbf (chiL a) x * ψ (x, y)
def amp (ψ : Sp2 → ℝ) (a b : ℕ) : ℂ := ∫ x, orbf (chiL a) x.1 * orbf (chiL b) x.2 * ψ x
lemma CQ_int {α : Type*} [TopologicalSpace α] [MeasureSpace α] [OpensMeasurableSpace α] [IsFiniteMeasureOnCompacts (volume : Measure α)] {c : α → ℕ → ℂ} (h : ∀ a, CC (c · a)) : Integrable fun y => CQ (c y) :=
  integrable_finset_sum _ fun p _ => integrable_finset_sum _ fun a _ => integrable_finset_sum _ fun b _ => (((h a).quad (h b) p).int.const_mul (cm a b)).congr (.of_forall fun _ => by ring)
lemma hd_int {ψ : Sp2 → ℝ} (h : Reg ψ) : Integrable (hd ψ) := by
  have D (x : Sp2) (k) : lineDeriv ℝ (fun t => ψ (t, x.2)) x.1 (ek k) = fderiv ℝ ψ x (ek k, 0) := by
    rw [← (h.1.differentiable (by simp) x).lineDeriv_eq_fderiv]; obtain ⟨x, y⟩ := x; /-> x y : Space  ⊢ lineDeriv ℝ (fun t => ψ (t, (x, y).2)) (x, y).1 (ek k) = lineDeriv ℝ ψ (x, y) (ek k, 0) -/ simp [lineDeriv]
  refine Integrable.sub ?_ (h.cc.sq.int_mul (w := fun x => gs 1 0 x.1 * gs 1 0 x.2) (by fun_prop) (fun _ => (mul_pos (gs_pos ..) (gs_pos ..)).ne') ?_)
  --> ⊢ Integrable (fun x => kd (fun t => ψ (t, x.2)) x.1) volume
  · simp only [kd, D, Real.norm_eq_abs, sq_abs]
    --> ⊢ Integrable (fun x => 1 / 2 * ∑ x_1, (fderiv ℝ ψ x) (ek x_1, 0) ^ 2) volume
    exact (integrable_finset_sum _ fun k _ => (CC.sq ⟨(h.1.continuous_fderiv (by simp)).clm_apply continuous_const, h.2.fderiv_apply ℝ _⟩).int).const_mul _
  --> ⊢ Integrable (fun x => Un x.1 * (gs 1 0 x.1 * gs 1 0 x.2)) volume
  · simp only [Un, sum_mul, ← mul_assoc]; /-> ⊢ Integrable (fun x => ∑ i ∈ range 7, 1 / ‖x.1 - nucV i‖ * gs 1 0 x.1 * gs 1 0 x.2) volume -/ exact integrable_finset_sum _ fun n _ => ((nuc_hi one_pos 0 _).pmul (gs_hi one_pos 0)).int
lemma ee_int {ψ : Sp2 → ℝ} (h : Reg ψ) : Integrable fun x : Sp2 => 1 / ‖x.1 - x.2‖ * ψ x ^ 2 :=
  h.cc.sq.int_mul (by fun_prop) (fun _ => (mul_pos (gs_pos ..) (gs_pos ..)).ne') (eriU_hi one_pos one_pos 0 0).int
def zz6 (ψ : Sp2 → ℝ) (p : P6) : ℝ := ∫ x, e2 p x * ψ x
lemma amp_eq {ψ} (h : Reg ψ) (a b) : ev (uP a b) (zz6 ψ ·) = amp ψ a b := by
  refine ((HI.ev (uP a b) fun p => (hi (h.cc.mul (e2_cont p)).int).ofReal).congr (fun x => ?_) rfl).eq.symm
  --> x : Sp2  ⊢ orbf (chiL a) x.1 * orbf (chiL b) x.2 * ↑(ψ x) = ev (uP a b) fun x_1 => ↑(e2 x_1 x * ψ x)
  simp only [uP, ev_pair, e2, NNReal.coe_zero, show ∀ x, gs 0 0 x = 1 by simp [gs], mul_one, Complex.ofReal_one, Complex.ofReal_mul, ev_mul, ev_mulr, orbf]
lemma HI.fub {α β : Type*} [MeasureSpace α] [MeasureSpace β] [SigmaFinite (volume : Measure α)] [SigmaFinite (volume : Measure β)] {f : α × β → ℝ} {v} (h : HI f v) : HI (fun y => ∫ x, f (x, y)) v :=
  ⟨Integrable.integral_prod_right h.int, (integral_prod_symm f h.int).symm.trans h.eq⟩
lemma dualV {ψ} (h : Reg ψ) (s : Finset P6) (x : P6 → ℝ) : 2 * ∑ p ∈ s, x p * zz6 ψ p ≤ (∫ x : Sp2, 1 / ‖x.1 - x.2‖ * ψ x ^ 2) + ∑ p ∈ s, x p * ∑ q ∈ s, x q * g6 0 p q := by
  refine ((HI.sum s fun p _ => (hi (h.cc.mul (e2_cont p)).int).cmul (x p)).cmul 2).le_ae ((hi (ee_int h)).add (HI.sum s fun p _ => (HI.sum s fun q _ => (gV_hi p q).cmul (x q)).cmul (x p))) ?_
  --> ⊢ ∀ᵐ (x_1 : Sp2), 2 * ∑ i ∈ s, x i * (e2 i x_1 * ψ x_1) ≤ 1 / ‖x_1.1 - x_1.2‖ * ψ x_1 ^ 2 + ∑ i ∈ s, x i * ∑ i_1 ∈ s, x i_1 * (‖x_1.1 - x_1.2‖ * (e2 i x_1 * e2 i_1 x_1))
  have : ∀ᵐ t : Sp2, t.2 ≠ t.1 := (Measure.ae_prod_iff_ae_ae (isOpen_ne_fun continuous_snd continuous_fst).measurableSet).2 (.of_forall fun x => Measure.ae_ne volume x)
  filter_upwards [this] with t ht
  --> t : Sp2;  ht : t.2 ≠ t.1
  --> ⊢ 2 * ∑ i ∈ s, x i * (e2 i t * ψ t) ≤ 1 / ‖t.1 - t.2‖ * ψ t ^ 2 + ∑ i ∈ s, x i * ∑ i_1 ∈ s, x i_1 * (‖t.1 - t.2‖ * (e2 i t * e2 i_1 t))
  have r := norm_sub_pos_iff.2 ht.symm; generalize ‖t.1 - t.2‖ = d at *
  --> d : ℝ;  r : 0 < d
  --> ⊢ 2 * ∑ i ∈ s, x i * (e2 i t * ψ t) ≤ 1 / d * ψ t ^ 2 + ∑ i ∈ s, x i * ∑ i_1 ∈ s, x i_1 * (d * (e2 i t * e2 i_1 t))
  have e : ∑ p ∈ s, x p * ∑ q ∈ s, x q * (d * (e2 p t * e2 q t)) = d * ((∑ p ∈ s, x p * e2 p t) * ∑ p ∈ s, x p * e2 p t) := by rw [sum_mul_sum]; simp only [mul_sum]; sc; sc; /-> x✝³ : P6;  x✝² : x✝³ ∈ s;  x✝¹ : P6;  x✝ : x✝¹ ∈ s  ⊢ x x✝³ * (x x✝¹ * (d * (e2 x✝³ t * e2 x✝¹ t))) = d * (x x✝³ * e2 x✝³ t * (x x✝¹ * e2 x✝¹ t)) -/ ring
  rw [e]; simp only [← mul_assoc, ← sum_mul]; generalize ∑ p ∈ s, x p * e2 p t = u
  --> u : ℝ  ⊢ 2 * u * ψ t ≤ 1 / d * ψ t ^ 2 + d * u * u
  rw [← sub_nonneg]; /-> ⊢ 0 ≤ 1 / d * ψ t ^ 2 + d * u * u - 2 * u * ψ t -/ exact (div_nonneg (sq_nonneg (ψ t - d * u)) r.le).trans_eq (by field_simp; /-> ⊢ (ψ t - d * u) ^ 2 = ψ t ^ 2 + d ^ 2 * u ^ 2 - ψ t * d * u * 2 -/ ring)
section
variable [HF]
lemma zeta_link {a p} (ha : a < nML) (hp : p < 2) (x) : (zeta (2*a+p) 0).1 x = part p (orbf (chiL a) x) := by
  have l : 2*a+p < 2*nML := by omega
  have d : (2*a+p)/2 = a ∧ (2*a+p)%2 = p := by omega
  have R (m) (c : ℕ → ℝ) (F : ℕ → ℕ → GS) : ((∑ i ∈ range m, c i • F i) 0).1 x = ∑ i ∈ range m, c i * (F i 0).1 x := by simp
  rw [zeta, R, fN, if_pos l, d.1, orbf, chiL, ev_suml, part_sum]; refine scg fun i hi => ?_
  --> i : ℕ;  hi : i < noL a
  --> ⊢ fC (2 * a + p) i * ↑(theta (fI (2 * a + p) i) 0) x = part p (ev (↑(cfL a i) • shL (soL a i) (labL a % 7)) fun p => ↑(p.f x))
  simp only [fC, fI, l, d, hi, if_true, ev_smul, part_mul, ev_shL, part_sum, part_mulr]; congr 1
  --> ⊢ ↑(theta (lnk (soL a i) (labL a % 7) p) 0) x = ∑ x_1 ∈ range 7, part p (ez (↑(labL a % 7) * ↑x_1)) * ∑ k ∈ range (sKL (soL a i)), sgn (k * sPL (soL a i)) * (prL (soL a i) (↑x_1) k).f x
  have hs := (so_okL hi).1
  --> hs : soL a i < nSL
  have J := f_fI (2*a+p) (by unfold nF; omega) i (by simpa only [fN, l, d, if_true]); simp only [fI, l, d, hi, if_true] at J
  --> J : lnk (soL a i) (labL a % 7) p < nJ
  obtain ⟨m1, m2, H⟩ := f_lnk _ hs (labL a % 7) (by omega) p hp
  --> m1 : jM (lnk (soL a i) (labL a % 7) p) = labL a % 7;  m2 : jP (lnk (soL a i) (labL a % 7) p) = p
  rw [theta, R, m1, m2]; refine scg fun g hg => ?_
  --> g : ℕ;  hg : g < 7
  --> ⊢ trig p (labL a % 7 * g) * ↑(etb (jI (lnk (soL a i) (labL a % 7) p) g) 0) x = part p (ez (↑(labL a % 7) * ↑g)) * ∑ k ∈ range (sKL (soL a i)), sgn (k * sPL (soL a i)) * (prL (soL a i) (↑g) k).f x
  rw [trig_eq, Nat.cast_mul, etb0 (f_jI _ J g hg)]; congr 1
  --> ⊢ ↑(∑ k ∈ range (zK (bZ …)), sgn (k * zP (bZ (jI (lnk (soL a i) (labL a % 7) p) g))) • gg 0 0 0 (tA (bO (jI (lnk (soL a i) (labL a % 7) p) g))) (zA (bZ (jI (lnk (soL a i) (labL a % 7) p) g))) (tX (bO (jI (lnk (soL a i) (labL a % 7) p) g)) 0) (tX (bO (jI (lnk (soL a i) (labL a % 7) p) g)) 1) (zZ (bZ (jI (lnk (soL a i) (labL a % 7) p) g)) * sgn k)) x = …
  have A := (f_shellL _ hs).1
  --> A : 0 < sAL (soL a i)
  simp [tX, H g hg, gg_val A A, pf, G1.f, gs_eq, pr_aL hs, pr_AL, posL]
lemma slice_le {ψ : Space → ℝ} (h : Reg ψ) (f : GS) : 2 * ∫ x, f.1 x * ψ x ≤ (∫ x, kd ψ x - Un x * ψ x ^ 2) - lam * (∫ x, ψ x ^ 2) - CQ (fun a => ∫ x, orbf (chiL a) x * ψ x) + ip f (HS 3 f) := by
  have c (k) : CC fun x => fderiv ℝ ψ x (ek k) := ⟨(h.1.continuous_fderiv (by simp)).clm_apply continuous_const, h.2.fderiv_apply ℝ _⟩
  obtain ⟨s, rfl⟩ : ∃ s : Sob, (vl s).1 = ψ := ⟨⟨(⟨ψ, h.cc.good⟩, fun k => ⟨_, (c k).good⟩), h.cc.1, fun k => ⟨(c k).1, fun x => (h.1.differentiable (by simp) x).hasFDerivAt.hasLineDerivAt _⟩⟩, rfl⟩
  --> ⊢ 2 * ∫ (x : Space), ↑f x * ↑(vl s) x ≤ (((∫ (x : Space), kd (↑(vl s)) x - Un x * ↑(vl s) x ^ 2) - lam * ∫ (x : Space), ↑(vl s) x ^ 2) - CQ fun a => ∫ (x : Space), orbf (chiL a) x * ↑(↑(vl s) x)) + (ip f) ((HS 3) f)
  have o := one_body s h.2; have d := dualF (f_exT 2 (by omega)) (f_exT 3 (by omega)) ineq1 f s
  --> o : (lam * (ip (vl s)) (vl s) + (ip (vl s)) ((HS 2) (vl s)) + ∑ p ∈ range 2, Q nML cm (fun a => (ip (zeta (2 * a + p) 0)) (vl s)) fun a => (ip (zeta (2 * a + p) 0)) (vl s)) ≤ kin s s - ∫ (x : Space), Un x * (↑(vl s) x * ↑(vl s) x)
  --> d : 2 * (ip f) (vl s) ≤ 0 * kin s s + 0 * (ip (vl s)) (vl s) + 1 * (ip (vl s)) ((HS 2) (vl s)) + (ip f) ((HS 3) f)
  have k : HI (kd (vl s).1) (kin s s) := ((HI.sum univ fun k _ => ip_hi (dv k s) (dv k s)).cmul (1/2)).congr (fun x => by simp [kd, (dv_has s _ x).lineDeriv, sq]) rfl
  have e {a p} (ha : a < nML) (hp : p < 2) : part p (∫ x, orbf (chiL a) x * (vl s).1 x) = ip (zeta (2*a+p) 0) (vl s) := by
    have i := hi (h.cc.cmul (orbf_cont (chiL a))).int
    --> i : HI (fun x => orbf (chiL a) x * ↑(↑(vl s) x)) (∫ (x : Space), orbf (chiL a) x * ↑(↑(vl s) x))
    refine HI.uniq (f := fun x => part p (orbf (chiL a) x * (vl s).1 x)) ?_ (ip_hi _ _) fun x => by rw [zeta_link ha hp, part_mulr]
    --> ⊢ HI (fun x => part p (orbf (chiL a) x * ↑(↑(vl s) x))) (part p (∫ (x : Space), orbf (chiL a) x * ↑(↑(vl s) x)))
    unfold part; split_ifs; /-> h✝ : p = 0  ⊢ HI (fun x => (orbf (chiL a) x * ↑(↑(vl s) x)).re) (∫ (x : Space), orbf (chiL a) x * ↑(↑(vl s) x)).re -/ exacts [i.re, i.im]
  have : CQ (fun a => ∫ x, orbf (chiL a) x * (vl s).1 x) = ∑ p ∈ range 2, Q nML cm (fun a => ip (zeta (2*a+p) 0) (vl s)) (fun a => ip (zeta (2*a+p) 0) (vl s)) :=
    scg fun p hp => scg fun a ha => scg fun b hb => by simp only [e ha hp, e hb hp]
  rw [this, (k.sub (hi h.cc.sq.un)).eq]; simp only [sq, (ip_hi _ _).eq]; /-> ⊢ 2 * (ip f) (vl s) ≤ ((kin s s - ∫ (x : Space), Un x * (↑(vl s) x * ↑(vl s) x)) - lam * (ip (vl s)) (vl s) - ∑ p ∈ range 2, Q nML cm (fun a => (ip (zeta (2 * a + p) 0)) (vl s)) fun a => (ip (zeta (2 * a + p) 0)) (vl s)) + (ip f) ((HS 3) f) -/ linarith
lemma dualK {ψ} (h : Reg ψ) (s : Finset P6) (x : P6 → ℝ) : 2 * ∑ p ∈ s, x p * zz6 ψ p ≤ (∫ x, hd ψ x) - lam * (∫ x, ψ x ^ 2) - C1 ψ + ∑ p ∈ s, x p * ∑ q ∈ s, x q * g6 1 p q := by
  have c (a) := (h.cc.cmul (g := fun x => orbf (chiL a) x.1) (by fun_prop)).par
  --> c : ∀ (a : ℕ), CC fun y => ∫ (x : Space), orbf (chiL a) (x, y).1 * ↑(ψ (x, y))
  have C : HI (fun y => CQ fun a => ∫ x, orbf (chiL a) x * ψ (x, y)) (C1 ψ) := hi (CQ_int (c := fun y a => ∫ x, orbf (chiL a) x * ψ (x, y)) c)
  refine ((HI.sum s fun p _ => (hi (h.cc.mul (e2_cont p)).int).cmul (x p)).fub.cmul 2).le ((((hi (hd_int h)).fub.sub ((hi h.cc.sq.int).fub.cmul lam)).sub
    C).add (HI.sum s fun p _ => (HI.sum s fun q _ => (gK_hi p q).cmul (x q)).cmul (x p))) fun y => ?_
  --> y : Space
  --> ⊢ 2 * ∫ (x_1 : Space), ∑ i ∈ s, x i * (e2 i (x_1, y) * ψ (x_1, y)) ≤ (((∫ (x : Space), hd ψ (x, y)) - lam * ∫ (x : Space), ψ (x, y) ^ 2) - CQ fun a => ∫ (x : Space), orbf (chiL a) x * ↑(ψ (x, y))) + ∑ i ∈ s, x i * ∑ i_1 ∈ s, x i_1 * (ip (slc i y)) ((HS 3) (slc i_1 y))
  have := slice_le (h.comp (fun t => (t, y)) Prod.fst fun _ => rfl) (∑ p ∈ s, x p • slc p y)
  --> this : 2 * ∫ (x_1 : Space), ↑(∑ p ∈ s, x p • slc p y) x_1 * ψ (x_1, y) ≤ (((∫ (x : Space), kd (fun x => ψ (x, y)) x - Un x * ψ (x, y) ^ 2) - lam * ∫ (x : Space), ψ (x, y) ^ 2) - CQ fun a => ∫ (x : Space), orbf (chiL a) x * ↑(ψ (x, y))) + (ip (∑ p ∈ s, x p • slc p y)) ((HS 3) (∑ p ∈ s, x p • slc p y))
  rw [LinearMap.map_sum₂] at this; simp only [LinearMap.map_smul₂] at this
  --> this : … ≤ … + ∑ x_1 ∈ s, x x_1 • (ip (slc x_1 y)) ((HS 3) (∑ p ∈ s, x p • slc p y))
  simpa only [map_sum, map_smul, smul_eq_mul, Submodule.coe_sum, Submodule.coe_smul, Finset.sum_apply, Pi.smul_apply, slc_val, hd, sum_mul, mul_assoc] using this
lemma two_same {ψ} (h : Reg ψ) : WQ (WWL 1) (amp ψ) ≤ ∫ x : Sp2, 1 / ‖x.1 - x.2‖ * ψ x ^ 2 := by
  choose x y H using fun k => valSame (fun a b => part k (amp ψ a b)) fun l m => part k (ev (ecg l m) (zz6 ψ ·))
  --> x y : ℕ → T2
  --> H : ∀ (k : ℕ), (qf nML (WWL 1) (fun a b => part k (amp ψ a b)) fun a b => part k (amp ψ a b)) ≤ val 0 (blkL ggL) (fun a b => part k (amp ψ a b)) (fun l m => part k (ev (ecg l m) fun x => ↑(zz6 ψ x))) (x k) (y k)
  refine le_trans ?_ (dual_val two_pos (dualV h) x y); simp only [amp_eq h]; /-> ⊢ WQ (WWL 1) (amp ψ) ≤ ∑ x_1 ∈ range 2, val 0 (GG 0) (fun a b => part x_1 (amp ψ a b)) (fun l m => part x_1 (ev (ecg l m) fun x => ↑(zz6 ψ x))) (x x_1) (y x_1) -/ exact sle fun k _ => H k
def W0 : T4 := fun a b c d => WWL 0 a b c d - H7.fold cm eRel a b c d
lemma two_opp {ψ} (h : Reg ψ) : WQ W0 (amp ψ) + 1/2 * C1 ψ + 1/3 * C1 (fun x => ψ x.swap) + 5/6 * lam * (∫ x, ψ x ^ 2) ≤
    ∫ x : Sp2, 1/2 * hd ψ x + 1/3 * hd (fun x => ψ x.swap) x.swap + 1 / ‖x.1 - x.2‖ * ψ x ^ 2 := by
  have h' : Reg fun x : Sp2 => ψ x.swap := h.comp (fun x => (x.2, x.1)) Prod.swap fun _ => rfl
  have sw (f : Sp2 → ℝ) : ∫ x : Sp2, f x.swap = ∫ x, f x := integral_prod_swap f
  rw [((((hi (hd_int h)).cmul (1/2)).add (((hi (hd_int h')).comp (e := Prod.swap) Measure.measurePreserving_swap).cmul (1/3))).add (hi (ee_int h))).eq]
  --> ⊢ … ≤ ((1 / 2 * ∫ (x : Sp2), hd ψ x) + 1 / 3 * ∫ (x : Sp2), hd (fun x => ψ (Prod.swap x)) x) + ∫ (x : Sp2), 1 / ‖x.1 - x.2‖ * ψ x ^ 2
  choose x y x1 y1 x2 y2 H using fun k => valOpp (fun a b => part k (amp ψ a b)) fun l m => part k (ev (ecg l m) (zz6 ψ ·))
  --> x y x1 y1 x2 y2 : ℕ → T2
  have a := dual_val two_pos (dualV h) x y; have b := dual_val one_lt_two (dualK h) x1 y1; have c := dual_val one_lt_two (dualK h') x2 y2
  --> a : ∑ k ∈ range 2, val 0 (GG 0) (fun a b => part k (ev (uP a b) fun x => ↑(zz6 ψ x))) (fun l m => part k (ev (ecg l m) fun x => ↑(zz6 ψ x))) (x k) (y k) ≤ ∫ (x : Sp2), 1 / ‖x.1 - x.2‖ * ψ x ^ 2
  --> b : ∑ k ∈ range 2, val 1 (GG 1) (fun a b => part k (ev (uP a b) fun x => ↑(zz6 ψ x))) (fun l m => part k (ev (ecg l m) fun x => ↑(zz6 ψ x))) (x1 k) (y1 k) ≤ ((∫ (x : Sp2), hd ψ x) - lam * ∫ (x : Sp2), ψ x ^ 2) - C1 ψ
  --> c : ∑ k ∈ range 2, val 1 (GG 1) (fun a b => part k (ev (uP a b) fun x => ↑(zz6 (fun x => ψ (Prod.swap x)) x))) (fun l m => part k (ev (ecg l m) fun x => ↑(zz6 (fun x => ψ (Prod.swap x)) x))) (x2 k) (y2 k) ≤ ((∫ (x : Sp2), hd (fun x => ψ (Prod.swap x)) x) - lam * ∫ (x : Sp2), ψ (Prod.swap x) ^ 2) - C1 fun x => ψ (Prod.swap x)
  have e1 (a b) : amp (fun x => ψ x.swap) a b = amp ψ b a := (integral_prod_swap _).symm.trans (by simp only [Prod.fst_swap, Prod.snd_swap, Prod.swap_swap, amp, mul_comm (orbf (chiL a) _)]; /-> a b : ℕ  ⊢ ∫ (z : Space × Space), orbf (chiL b) z.1 * orbf (chiL a) z.2 * ↑(ψ z) ∂volume.prod volume = ∫ (x : Sp2), orbf (chiL b) x.1 * orbf (chiL a) x.2 * ↑(ψ x) -/ rfl)
  have e2 (l m) (hm : m < nE) : ev (ecg l m) (zz6 (fun x => ψ x.swap) ·) = ev (ecg l (eSw m)) (zz6 ψ ·) := by
    obtain ⟨-, -, -, p, q, r⟩ := f_ecg m hm; obtain ⟨-, -, -, -, -, -, s1, s2, s3⟩ := f_ecg _ p; rw [q] at s1 s2 s3
    --> p : eSw m < nE;  q : eSw (eSw m) = m
    --> r : eC (eSw m) = eC m ∧ eA (eSw m) 0 = eA m 1 ∧ eR (eSw m) 0 = eR m 1 ∧ eZ (eSw m) 0 = eZ m 1
    --> s1 : eA m 0 = eA (eSw m) 1;  s2 : eR m 0 = eR (eSw m) 1;  s3 : eZ m 0 = eZ (eSw m) 1
    have z (g z) : zz6 (fun x => ψ x.swap) (ecp m g z) = zz6 ψ (ecp (eSw m) g z) := by
      rw [zz6, ← sw, zz6]; congr 1; ext x; simp only [e2, ecp, r, ← s1, ← s2, ← s3, Prod.fst_swap, Prod.snd_swap, Prod.swap_swap, gs, sub_zero, norm_sub_rev x.2 x.1]; /-> a : ∑ k ∈ range 2, val 0 (GG 0) … … (x✝ k) (y k) ≤ …;  x : Sp2  ⊢ (mkG (eA m 0) (pt (eR m 0) (eZ m 0 * z) g)).f x.2 * (mkG (eA m 1) (pt (eR m 1) (eZ m 1 * z) g)).f x.1 * Real.exp (-↑(eC m).toNNReal * ‖x.1 - x.2‖ ^ 2) * ψ x = (mkG (eA m 1) (pt (eR m 1) (eZ m 1 * z) g)).f x.1 * (mkG (eA m 0) (pt (eR m 0) (eZ m 0 * z) g)).f x.2 * Real.exp (-↑(eC m).toNNReal * ‖x.1 - x.2‖ ^ 2) * ψ x -/ ring
    simp only [ecg, ev_orb, z]
  have e3 (k c x y) : val 1 GK c (fun l m => part k (ev (ecg l m) (zz6 (fun x => ψ x.swap) ·))) x y = val 1 GK c (fun l m => part k (ev (ecg l (eSw m)) (zz6 ψ ·))) x y := by
    unfold val; congrm _ + 2 * ?_ - _ - _ - _; /-> ⊢ ∑ l ∈ range 14, dot nE (y l) (… l) = ∑ l ∈ range 14, dot nE (y l) (… l) -/ exact scg fun l _ => scg fun m hm => by simp only [e2 l m hm]
  simp only [amp_eq h, amp_eq h', GG, one_ne_zero, if_true, if_false, e1, e3, sw fun x => ψ x ^ 2] at a b c
  --> a : ∑ x_1 ∈ range 2, val 0 (blkL ggL) (fun a b => part x_1 (amp ψ a b)) (fun l m => part x_1 (ev (ecg l m) fun x => ↑(zz6 ψ x))) (x x_1) (y x_1) ≤ …
  --> b : ∑ x ∈ range 2, val 1 GK (fun a b => part x (amp ψ a b)) (fun l m => part x (ev (ecg l m) fun x => ↑(zz6 ψ x))) (x1 x) (y1 x) ≤ …
  --> c : ∑ x ∈ range 2, val 1 GK (fun a b => part x (amp ψ b a)) (fun l m => part x (ev (ecg l (eSw m)) fun x => ↑(zz6 ψ x))) (x2 x) (y2 x) ≤ (… - lam * ∫ (x : Sp2), ψ x ^ 2) - C1 fun x => ψ (Prod.swap x)
  have := sle (n := 2) fun k _ => H k
  simp only [sum_add_distrib, ← sum_div, ← qf_sub] at this
  unfold WQ W0; /-> ⊢ ((∑ p ∈ range 2, qf nML (fun a b c d => WWL 0 a b c d - fold cm eRel a b c d) (fun a b => part p (amp ψ a b)) fun a b => part p (amp ψ a b)) + 1 / 2 * C1 ψ + 1 / 3 * C1 fun x => ψ (Prod.swap x)) + 5 / 6 * lam * ∫ (x : Sp2), ψ x ^ 2 ≤ … -/ linarith
end

-- Fermionic positivity conditions, and Temple's inequality for the finite model
def S4 (M : ℕ) (f : T4) : ℝ := S2 M fun a b => S2 M (f a b)
lemma sw0 (M) (f : T4) : S4 M f = S4 M fun a b c d => f b a c d := Sm_comm ..
lemma sw1 (M) (f : T4) : S4 M f = S4 M fun a b c d => f a c b d := Sc fun _ _ => Sm_comm ..
lemma sw2 (M) (f : T4) : S4 M f = S4 M fun a b c d => f a b d c := Sc fun _ _ => Sc fun _ _ => Sm_comm ..
lemma pm_cabd (M) (f : T4) : S4 M f = S4 M fun a b c d => f c a b d := by refine (sw0 ..).trans ?_; refine (sw1 ..).trans ?_; /-> ⊢ (S4 M fun a b c d => f c a b d) = S4 M fun a b c d => f c a b d -/ rfl
lemma pm_dabc (M) (f : T4) : S4 M f = S4 M fun a b c d => f d a b c := by refine (sw0 ..).trans ?_; refine (sw1 ..).trans ?_; refine (sw2 ..).trans ?_; /-> ⊢ (S4 M fun a b c d => f d a b c) = S4 M fun a b c d => f d a b c -/ rfl
lemma pm_cdab (M) (f : T4) : S4 M f = S4 M fun a b c d => f c d a b := by refine (sw1 ..).trans ?_; refine (sw0 ..).trans ?_; refine (sw2 ..).trans ?_; refine (sw1 ..).trans ?_; /-> ⊢ (S4 M fun a b c d => f c d a b) = S4 M fun a b c d => f c d a b -/ rfl
lemma pm_cadb (M) (f : T4) : S4 M f = S4 M fun a b c d => f c a d b := by refine (sw0 ..).trans ?_; refine (sw2 ..).trans ?_; refine (sw1 ..).trans ?_; /-> ⊢ (S4 M fun a b c d => f c a d b) = S4 M fun a b c d => f c a d b -/ rfl
lemma pm_cbda (M) (f : T4) : S4 M f = S4 M fun a b c d => f c b d a := by refine (sw0 ..).trans ?_; refine (sw2 ..).trans ?_; refine (sw1 ..).trans ?_; refine (sw0 ..).trans ?_; /-> ⊢ (S4 M fun a b c d => f c b d a) = S4 M fun a b c d => f c b d a -/ rfl
lemma pm_bcad (M) (f : T4) : S4 M f = S4 M fun a b c d => f b c a d := by refine (sw1 ..).trans ?_; refine (sw0 ..).trans ?_; /-> ⊢ (S4 M fun a b c d => f b c a d) = S4 M fun a b c d => f b c a d -/ rfl
lemma pm_cbad (M) (f : T4) : S4 M f = S4 M fun a b c d => f c b a d := by refine (sw0 ..).trans ?_; refine (sw1 ..).trans ?_; refine (sw0 ..).trans ?_; /-> ⊢ (S4 M fun a b c d => f c b a d) = S4 M fun a b c d => f c b a d -/ rfl
lemma pm_bcda (M) (f : T4) : S4 M f = S4 M fun a b c d => f b c d a := by refine (sw2 ..).trans ?_; refine (sw1 ..).trans ?_; refine (sw0 ..).trans ?_; /-> ⊢ (S4 M fun a b c d => f b c d a) = S4 M fun a b c d => f b c d a -/ rfl
abbrev Fk := Finset ℕ → ℝ
def jw (p : ℕ) (S : Finset ℕ) : ℝ := ∏ q ∈ S, if q < p then -1 else 1
lemma jw_sq (p S) : jw p S * jw p S = 1 := by rw [jw, ← prod_mul_distrib]; exact prod_eq_one fun _ _ => by split_ifs <;> simp
lemma jw_ins {q S} (h : q ∉ S) (p) : jw p (insert q S) = (if q < p then -1 else 1) * jw p S := prod_insert h
def an (p : ℕ) : Fk →ₗ[ℝ] Fk := ⟨⟨fun f S => if p ∈ S then 0 else jw p S * f (insert p S), fun f g => by ext S; /-> S : Finset ℕ  ⊢ (if p ∈ S then 0 else jw p S * (f + g) (insert p S)) = ((fun S => if p ∈ S then 0 else jw p S * f (insert p S)) + fun S => if p ∈ S then 0 else jw p S * g (insert p S)) S -/ by_cases h : p ∈ S <;> simp [h, mul_add]⟩,
  fun c f => by ext S; /-> S : Finset ℕ  ⊢ { toFun := fun f S => if p ∈ S then 0 else jw p S * f (insert p S), map_add' := ⋯ }.toFun (c • f) S = ((RingHom.id ℝ) c • { toFun := fun f S => if p ∈ S then 0 else jw p S * f (insert p S), map_add' := ⋯ }.toFun f) S -/ simp [mul_left_comm]⟩
def cr (p : ℕ) : Fk →ₗ[ℝ] Fk := ⟨⟨fun f S => if p ∈ S then jw p S * f (S.erase p) else 0, fun f g => by ext S; /-> S : Finset ℕ  ⊢ (if p ∈ S then jw p S * (f + g) (S.erase p) else 0) = ((fun S => if p ∈ S then jw p S * f (S.erase p) else 0) + fun S => if p ∈ S then jw p S * g (S.erase p) else 0) S -/ by_cases h : p ∈ S <;> simp [h, mul_add]⟩,
  fun c f => by ext S; /-> S : Finset ℕ  ⊢ { toFun := fun f S => if p ∈ S then jw p S * f (S.erase p) else 0, map_add' := ⋯ }.toFun (c • f) S = ((RingHom.id ℝ) c • { toFun := fun f S => if p ∈ S then jw p S * f (S.erase p) else 0, map_add' := ⋯ }.toFun f) S -/ simp [mul_left_comm]⟩
lemma an_an (p q f) : an p (an q f) = -an q (an p f) := by
  ext S; by_cases e : p = q
  --> S : Finset ℕ;  e : p = q  ⊢ (an p) ((an q) f) S = (-(an q) ((an p) f)) S
  · simp [an, e]
  --> S : Finset ℕ;  e : ¬p = q  ⊢ (an p) ((an q) f) S = (-(an q) ((an p) f)) S
  by_cases a : p ∈ S <;> by_cases b : q ∈ S <;> simp [an, a, b, e, Ne.symm e, jw_ins, insert_comm q p]
  --> a : p ∉ S;  b : q ∉ S
  --> ⊢ (if p < q then -(jw p S * (jw q S * f (insert p (insert q S)))) else jw p S * (jw q S * f (insert p (insert q S)))) = -if q < p then -(jw q S * (jw p S * f (insert p (insert q S)))) else jw q S * (jw p S * f (insert p (insert q S)))
  split_ifs <;> first | omega | ring1
lemma an_cr (p q f) : an p (cr q f) = dg p q 1 • f - cr q (an p f) := by
  ext S; by_cases e : p = q
  --> S : Finset ℕ;  e : p = q  ⊢ (an p) ((cr q) f) S = (dg p q 1 • f - (cr q) ((an p) f)) S
  · subst e; by_cases a : p ∈ S
    --> a : p ∈ S  ⊢ (an p) ((cr p) f) S = (dg p p 1 • f - (cr p) ((an p) f)) S
    · obtain ⟨T, h, rfl⟩ : ∃ T, p ∉ T ∧ S = insert p T := ⟨S.erase p, by simp, (insert_erase a).symm⟩
      --> ⊢ (an p) ((cr p) f) (insert p T) = (dg p p 1 • f - (cr p) ((an p) f)) (insert p T)
      simp [an, cr, dg, h, jw_ins, ← mul_assoc, jw_sq]
    --> a : p ∉ S  ⊢ (an p) ((cr p) f) S = (dg p p 1 • f - (cr p) ((an p) f)) S
    · simp [an, cr, dg, a, jw_ins, ← mul_assoc, jw_sq]
  --> S : Finset ℕ;  e : ¬p = q  ⊢ (an p) ((cr q) f) S = (dg p q 1 • f - (cr q) ((an p) f)) S
  by_cases b : q ∈ S
  --> b : q ∈ S
  · obtain ⟨T, h, rfl⟩ : ∃ T, q ∉ T ∧ S = insert q T := ⟨S.erase q, by simp, (insert_erase b).symm⟩
    --> ⊢ (an p) ((cr q) f) (insert q T) = (dg p q 1 • f - (cr q) ((an p) f)) (insert q T)
    by_cases a : p ∈ T <;> simp [an, cr, dg, a, h, e, Ne.symm e, jw_ins, erase_insert_of_ne e]
    --> a : p ∉ T
    --> ⊢ (if p < q then -if q < p then -(jw p T * (jw q T * f (insert p T))) else jw p T * (jw q T * f (insert p T)) else if q < p then -(jw p T * (jw q T * f (insert p T))) else jw p T * (jw q T * f (insert p T))) = -(jw q T * (jw p T * f (insert p T)))
    split_ifs <;> first | omega | ring1
  --> b : q ∉ S
  · simp [an, cr, dg, b, e, Ne.symm e]
def fp (N : ℕ) : Fk →ₗ[ℝ] Fk →ₗ[ℝ] ℝ := ∑ S ∈ (range (2*N)).powerset, (LinearMap.mul ℝ ℝ).compl₁₂ (LinearMap.proj S) (LinearMap.proj S)
lemma fp_ap (N f g) : fp N f g = ∑ S ∈ (range (2*N)).powerset, f S * g S := by simp [fp]
lemma fp_comm (N f g) : fp N f g = fp N g f := by simp only [fp_ap, mul_comm]
lemma fp_pos (N f) : 0 ≤ fp N f f := by rw [fp_ap]; /-> ⊢ 0 ≤ ∑ S ∈ (range (2 * N)).powerset, f S * f S -/ exact sum_nonneg fun _ _ => mul_self_nonneg _
lemma fp_cr {N p} (h : p < 2*N) (f g) : fp N (cr p f) g = fp N f (an p g) := by
  rw [fp_ap, fp_ap, ← insert_erase (mem_range.2 h), sum_powerset_insert (by simp), sum_powerset_insert (by simp), ← sum_add_distrib, ← sum_add_distrib]
  --> ⊢ ∑ x ∈ ((range (2 * N)).erase p).powerset, ((cr p) f x * g x + (cr p) f (insert p x) * g (insert p x)) = ∑ x ∈ ((range (2 * N)).erase p).powerset, (f x * (an p) g x + f (insert p x) * (an p) g (insert p x))
  refine sum_congr rfl fun S hS => ?_
  --> S : Finset ℕ;  hS : S ∈ ((range (2 * N)).erase p).powerset
  --> ⊢ (cr p) f S * g S + (cr p) f (insert p S) * g (insert p S) = f S * (an p) g S + f (insert p S) * (an p) g (insert p S)
  have : p ∉ S := fun k => by simpa using mem_powerset.1 hS k
  simp [an, cr, this, jw_ins]; /-> ⊢ jw p S * f S * g (insert p S) = f S * (jw p S * g (insert p S)) -/ ring
def An (s a : ℕ) := an (2*a+s)
def Cr (s a : ℕ) := cr (2*a+s)
lemma An_An (s a t b f) : An s a (An t b f) = -An t b (An s a f) := an_an ..
lemma An_Cr {s t} (hs : s < 2) (ht : t < 2) (a b f) : An s a (Cr t b f) = (dg s t 1 * dg a b 1) • f - Cr t b (An s a f) := by
  rw [An, Cr, an_cr]; congr 2; simp only [dg]; /-> ⊢ (if 2 * a + s = 2 * b + t then 1 else 0) = (if s = t then 1 else 0) * if a = b then 1 else 0 -/ split_ifs <;> first | omega | simp
lemma fp_Cr {N s a} (hs : s < 2) (h : a < N) (f g) : fp N (Cr s a f) g = fp N f (An s a g) := fp_cr (by omega) ..
lemma fp_Cr' {N s a} (hs : s < 2) (h : a < N) (f g) : fp N f (Cr s a g) = fp N (An s a f) g := by rw [fp_comm, fp_Cr hs h, fp_comm]
def Cs (N s : ℕ) (f : ℕ → Fk) : Fk := ∑ a ∈ range N, Cr s a (f a)
lemma An_Cs {N s t a} (hs : s < 2) (ht : t < 2) (h : a < N) (f) : An s a (Cs N t f) = dg s t 1 • f a - Cs N t fun b => An s a (f b) := by
  simp only [Cs, map_sum, An_Cr hs ht, sum_sub_distrib, mul_smul, ← smul_sum]; /-> ⊢ dg s t 1 • ∑ x ∈ range N, dg a x 1 • f x - ∑ x ∈ range N, (Cr t x) ((An s a) (f x)) = dg s t 1 • f a - ∑ x ∈ range N, (Cr t x) ((An s a) (f x)) -/ simp [dg, h]
def Num (N : ℕ) (n : ℕ → ℝ) (f : Fk) : Prop := ∀ s < 2, Cs N s (fun a => An s a f) = n s • f
lemma Num.an {N n f t b} (h : Num N n f) (ht : t < 2) (hb : b < N) : Num N (fun s => n s - dg t s 1) (An t b f) := fun s hs => by
  --> ⊢ (Cs N s fun a => (An s a) ((An t b) f)) = (fun s => n s - dg t s 1) s • (An t b) f
  have := congrArg (An t b) (h s hs)
  --> this : (An t b) (Cs N s fun a => (An s a) f) = (An t b) (n s • f)
  rw [An_Cs ht hs hb, map_smul] at this; rw [sub_smul, ← this]; simp [Cs, An_An t b]
  --> this : (dg t s 1 • (An s b) f - Cs N s fun b_1 => (An t b) ((An s b_1) f)) = n s • (An t b) f
  --> ⊢ ∑ x ∈ range N, (Cr s x) ((An s x) ((An t b) f)) = dg t s 1 • (An s b) f + ∑ x ∈ range N, (Cr s x) ((An s x) ((An t b) f)) - dg t s 1 • (An t b) f
  by_cases e : t = s <;> simp [dg, e]
lemma Num.fp {N n f} (h : Num N n f) (s) (hs : s < 2) (g) : (Sm N fun a => fp N (An s a f) (An s a g)) = n s * fp N f g := by
  rw [← smul_eq_mul, ← LinearMap.map_smul₂, ← h s hs, Cs, LinearMap.map_sum₂]; /-> ⊢ (Sm N fun a => ((H7.fp N) ((An s a) f)) ((An s a) g)) = ∑ i ∈ range N, ((H7.fp N) ((Cr s i) ((An s i) f))) g -/ exact scg fun a ha => (fp_Cr hs ha ..).symm
lemma mkState (N : ℕ) {x : T5} (h : Anti x) : ∃ Ω vac, Num N (fun s => 3 - s) Ω ∧ fp N vac vac = 1 ∧
    ∀ a b c d e, a < N → b < N → c < N → d < N → e < N → An 1 e (An 1 d (An 0 c (An 0 b (An 0 a Ω)))) = (12 * x a b c d e) • vac := by
  obtain ⟨vac, v1, v0⟩ : ∃ v : Fk, fp N v v = 1 ∧ ∀ s a, An s a v = 0 := ⟨fun S => if S = ∅ then 1 else 0, by simp [fp_ap], fun s a => by ext S; /-> s a : ℕ;  S : Finset ℕ  ⊢ (An s a) (fun S => if S = ∅ then 1 else 0) S = 0 S -/ simp [An, an]⟩
  let w4 := fun a b c d => Cs N 1 fun e => x a b c d e • vac
  let w3 := fun a b c => Cs N 1 (w4 a b c)
  let w2 := fun a b => Cs N 0 (w3 a b)
  let w1 := fun a => Cs N 0 (w2 a)
  have L {s} {f g : ℕ → Fk} (k : ℝ) (e : ∀ a < N, f a = k • g a) : Cs N s f = k • Cs N s g := by
    rw [Cs, Cs, smul_sum]; /-> ⊢ ∑ a ∈ range N, (Cr s a) (f a) = ∑ x ∈ range N, k • (Cr s x) (g x) -/ exact scg fun a ha => by rw [e a ha, map_smul]
  have K {s a} {f : ℕ → ℕ → Fk} (k : ℝ) (hs : s < 2) (ha : a < N) (e : ∀ b, An s a (Cs N s (f b)) = k • f b a) (n : ∀ b, f b a = (-1:ℝ) • f a b) :
      An s a (Cs N s fun b => Cs N s (f b)) = (k+1) • Cs N s (f a) := by
    rw [An_Cs hs hs ha, L (f := fun b => An s a (Cs N s (f b))) (g := f a) (-k) fun b _ => by rw [e, n]; module]; simp only [dg, if_true]; /-> ⊢ 1 • Cs N s (f a) - -k • Cs N s (f a) = (k + 1) • Cs N s (f a) -/ module
  have e4 (a b c d e) (he : e < N) : An 1 e (w4 a b c d) = (1:ℝ) • x a b c d e • vac := by
    simp only [w4]; rw [An_Cs (by omega) (by omega) he]; /-> ⊢ (dg 1 1 1 • x a b c d e • vac - Cs N 1 fun b_1 => (An 1 e) (x a b c d b_1 • vac)) = 1 • x a b c d e • vac -/ simp [v0, Cs, dg]
  have e3 (a b c d) (hd : d < N) : An 1 d (w3 a b c) = (1+1:ℝ) • w4 a b c d := K 1 (by omega) hd (fun e => e4 a b c e d hd) fun e => by rw [h.r]; /-> a b c d : ℕ;  hd : d < N;  e : ℕ  ⊢ -x a b c d e • vac = -1 • x a b c d e • vac -/ module
  have z3 (a b c p) (hp : p < N) : An 0 p (w3 a b c) = 0 := by
    simp only [w3, w4, An_Cs two_pos one_lt_two hp]; /-> ⊢ ((dg 0 1 1 • Cs N 1 fun e => x a b c p e • vac) - Cs N 1 fun b_1 => dg 0 1 1 • x a b c b_1 p • vac - Cs N 1 fun b_2 => (An 0 p) (x a b c b_1 b_2 • vac)) = 0 -/ simp [dg, Cs, v0]
  have e2 (a b c) (hc : c < N) : An 0 c (w2 a b) = (1:ℝ) • w3 a b c := by
    simp only [w2]; rw [An_Cs (by omega) (by omega) hc]; /-> ⊢ (dg 0 0 1 • w3 a b c - Cs N 0 fun b_1 => (An 0 c) (w3 a b b_1)) = 1 • w3 a b c -/ simp [z3 _ _ _ _ hc, Cs, dg]
  have e1 (a b) (hb : b < N) : An 0 b (w1 a) = (1+1:ℝ) • w2 a b := K 1 (by omega) hb (fun c => e2 a c b hb) fun c => L _ fun d _ => L _ fun e _ => by rw [h.q]; /-> a b : ℕ;  hb : b < N;  c d : ℕ;  x✝¹ : d < N;  e : ℕ;  x✝ : e < N  ⊢ -x a b c d e • vac = -1 • x a b c d e • vac -/ module
  have e0 (a) (ha : a < N) : An 0 a (Cs N 0 w1) = (1+1+1:ℝ) • w1 a := K _ (by omega) ha (fun b => e1 b a ha) fun b => L _ fun c _ => L _ fun d _ => L _ fun e _ => by rw [h.p]; /-> a : ℕ;  ha : a < N;  b c : ℕ;  x✝² : c < N;  d : ℕ;  x✝¹ : d < N;  e : ℕ;  x✝ : e < N  ⊢ -x a b c d e • vac = -1 • x a b c d e • vac -/ module
  refine ⟨Cs N 0 w1, vac, fun s hs => ?_, v1, fun a b c d e ha hb hc hd he => ?_⟩
  --> s : ℕ;  hs : s < 2  ⊢ (Cs N s fun a => (An s a) (Cs N 0 w1)) = (fun s => 3 - ↑s) s • Cs N 0 w1
  · interval_cases s
    --> hs : 0 < 2  ⊢ (Cs N 0 fun a => (An 0 a) (Cs N 0 w1)) = (fun s => 3 - ↑s) 0 • Cs N 0 w1
    · exact L _ fun a ha => by rw [e0 a ha]; /-> a : ℕ;  ha : a < N  ⊢ (1 + 1 + 1) • w1 a = (fun s => 3 - ↑s) 0 • w1 a -/ norm_num
    --> hs : 1 < 2  ⊢ (Cs N 1 fun a => (An 1 a) (Cs N 0 w1)) = (fun s => 3 - ↑s) 1 • Cs N 0 w1
    have cc (a b f) : Cr 1 b (Cr 0 a f) = -Cr 0 a (Cr 1 b f) := by
      ext S; obtain ⟨n, hn⟩ := S.exists_nat_subset_range
      --> S : Finset ℕ;  n : ℕ;  hn : S ⊆ range n  ⊢ (Cr 1 b) ((Cr 0 a) f) S = (-(Cr 0 a) ((Cr 1 b) f)) S
      have E (g : Fk) : g S = fp (n+a+b+1) g fun T => if T = S then 1 else 0 := by simp [fp_ap, hn.trans (range_mono (show n ≤ 2*(n+a+b+1) by omega))]
      rw [E (Cr 1 b _), E (-_)]; /-> ⊢ (((fp (n + a + b + 1)) ((Cr 1 b) ((Cr 0 a) f))) fun T => if T = S then 1 else 0) = ((fp (n + a + b + 1)) (-(Cr 0 a) ((Cr 1 b) f))) fun T => if T = S then 1 else 0 -/ simp (disch := omega) only [map_neg, LinearMap.neg_apply, fp_Cr, An_An 0 a]
    have U {f : ℕ → Fk} (e : ∀ a, Cs N 1 (fun d => An 1 d (f a)) = (1+1:ℝ) • f a) : Cs N 1 (fun d => An 1 d (Cs N 0 f)) = (1+1:ℝ) • Cs N 0 f := by
      rw [← L _ fun a _ => e a, L (g := fun d => Cs N 0 fun a => An 1 d (f a)) (-1) fun d hd => by rw [An_Cs one_lt_two two_pos hd]; /-> d : ℕ;  hd : d < N  ⊢ (dg 1 0 1 • f d - Cs N 0 fun b => (An 1 d) (f b)) = -1 • Cs N 0 fun a => (An 1 d) (f a) -/ simp [dg]]
      --> ⊢ (-1 • Cs N 1 fun d => Cs N 0 fun a => (An 1 d) (f a)) = Cs N 0 fun a => Cs N 1 fun d => (An 1 d) (f a)
      simp only [Cs, map_sum, cc, sum_neg_distrib, neg_smul, one_smul, neg_neg]; /-> ⊢ ∑ x ∈ range N, ∑ x_1 ∈ range N, (Cr 0 x_1) ((Cr 1 x) ((An 1 x) (f x_1))) = ∑ x ∈ range N, ∑ x_1 ∈ range N, (Cr 0 x) ((Cr 1 x_1) ((An 1 x_1) (f x))) -/ exact sum_comm
    rw [U (f := w1) fun a => U fun b => U fun c => L _ (e3 a b c)]; /-> ⊢ (1 + 1) • Cs N 0 w1 = (fun s => 3 - ↑s) 1 • Cs N 0 w1 -/ norm_num
  --> a b c d e : ℕ;  ha : a < N;  hb : b < N;  hc : c < N;  hd : d < N;  he : e < N
  --> ⊢ (An 1 e) ((An 1 d) ((An 0 c) ((An 0 b) ((An 0 a) (Cs N 0 w1))))) = (12 * x a b c d e) • vac
  · simp only [e0 _ ha, e1 _ _ hb, e2 _ _ _ hc, e3 _ _ _ _ hd, e4 _ _ _ _ _ he, map_smul]; /-> ⊢ (1 + 1 + 1) • (1 + 1) • 1 • (1 + 1) • 1 • x a b c d e • vac = (12 * x a b c d e) • vac -/ module
def gm1 (N : ℕ) (Ω : Fk) (s : ℕ) : T2 := fun a c => fp N (An s a Ω) (An s c Ω)
def gm2 (N : ℕ) (Ω : Fk) (s t : ℕ) : T4 := fun a b c d => fp N (An t b (An s a Ω)) (An t d (An s c Ω))
def P2 (M : ℕ) (z g : T2) : ℝ := S2 M fun a c => z a c * g a c
def P4 (M : ℕ) (z g : T4) : ℝ := S4 M fun a b c d => z a b c d * g a b c d
lemma psd_fp {M X} (h : psd M X) (N) (v : ℕ → Fk) : 0 ≤ P2 M X fun a c => fp N (v a) (v c) := by
  simp only [P2, S2, Sm, fp_ap, mul_sum]; rw [sum_comm_cycle]
  --> ⊢ 0 ≤ ∑ z ∈ (range (2 * N)).powerset, ∑ x ∈ range M, ∑ y ∈ range M, X x y * (v x z * v y z)
  exact sum_nonneg fun S _ => (h (v · S)).trans_eq (by sc; sc; /-> S : Finset ℕ;  x✝⁴ : S ∈ (range (2 * N)).powerset;  x✝² : x✝³ ∈ range M;  x✝ : x✝¹ ∈ range M  ⊢ v x✝³ S * X x✝³ x✝¹ * v x✝¹ S = X x✝³ x✝¹ * (v x✝³ S * v x✝¹ S) -/ ring)
lemma gram_pos {ι : Type} (N) (s : Finset ι) (b p : ι → ℕ) (v : ι → Fk) : 0 ≤ ∑ i ∈ s, ∑ j ∈ s, (if b i = b j then gx (b i / 2) (p i) (p j) else 0) * fp N (v i) (v j) := by
  refine (sum_nonneg (s := s.image b) fun β _ => sum_nonneg (s := range (blkR (β/2))) fun k _ => fp_pos N (∑ i ∈ s, (if b i = β then fac (β/2) (p i) k else 0) • v i)).trans_eq ?_
  --> ⊢ ∑ i ∈ image b s, ∑ i_1 ∈ range (blkR (i / 2)), ((fp N) (∑ i_2 ∈ s, (if b i_2 = i then fac (i / 2) (p i_2) i_1 else 0) • v i_2)) (∑ i_2 ∈ s, (if b i_2 = i then fac (i / 2) (p i_2) i_1 else 0) • v i_2) = …
  simp only [LinearMap.map_sum₂, LinearMap.map_smul₂]; simp only [map_sum, map_smul, smul_eq_mul, mul_sum]
  --> ⊢ ∑ x ∈ image b s, ∑ x_1 ∈ range (blkR (x / 2)), ∑ x_2 ∈ s, ∑ i ∈ s, (if b x_2 = x then fac (x / 2) (p x_2) x_1 else 0) * ((if b i = x then fac (x / 2) (p i) x_1 else 0) * ((fp N) (v x_2)) (v i)) = …
  simp only [sum_comm (s := range _) (t := s), sum_comm (s := s.image b) (t := s)]
  --> ⊢ ∑ x ∈ s, ∑ y ∈ s, ∑ x_1 ∈ image b s, ∑ x_2 ∈ range (blkR (x_1 / 2)), (if b x = x_1 then fac (x_1 / 2) (p x) x_2 else 0) * ((if b y = x_1 then fac (x_1 / 2) (p y) x_2 else 0) * ((fp N) (v x)) (v y)) = …
  refine sum_congr rfl fun i hi => ?_; sc
  --> i : ι;  hi : i ∈ s;  x✝¹ : ι;  x✝ : x✝¹ ∈ s
  --> ⊢ ∑ x ∈ image b s, ∑ x_1 ∈ range (blkR (x / 2)), (if b i = x then fac (x / 2) (p i) x_1 else 0) * ((if b x✝¹ = x then fac (x / 2) (p x✝¹) x_1 else 0) * ((fp N) (v i)) (v x✝¹)) = (if b i = b x✝¹ then gx (b i / 2) (p i) (p x✝¹) else 0) * ((fp N) (v i)) (v x✝¹)
  rw [sum_eq_single_of_mem (b i) (mem_image_of_mem b hi) fun β _ h => by simp [h.symm]]
  --> ⊢ ∑ x ∈ range (blkR (b i / 2)), (if b i = b i then fac (b i / 2) (p i) x else 0) * ((if b x✝¹ = b i then fac (b i / 2) (p x✝¹) x else 0) * ((fp N) (v i)) (v x✝¹)) = …
  simp only [if_true, eq_comm (b := b i)]; /-> ⊢ ∑ x ∈ range (blkR (b i / 2)), fac (b i / 2) (p i) x * ((if b i = b x✝¹ then fac (b i / 2) (p x✝¹) x else 0) * ((fp N) (v i)) (v x✝¹)) = … -/ split_ifs <;> simp [gx, sum_mul, mul_assoc]
lemma S4_add (M) (f g : T4) : (S4 M fun a b c d => f a b c d + g a b c d) = S4 M f + S4 M g := by simp only [S4, S2_add]
lemma S4_sub (M) (f g : T4) : (S4 M fun a b c d => f a b c d - g a b c d) = S4 M f - S4 M g := by simp only [S4, S2_sub]
lemma S4_mul (M k) (f : T4) : (S4 M fun a b c d => k * f a b c d) = k * S4 M f := by simp only [S4, S2_mul]
lemma S4c {M} {f g : T4} (h : ∀ a b c d, a < M → b < M → c < M → d < M → f a b c d = g a b c d) : S4 M f = S4 M g := S2c fun a b p q => S2c fun c d r s => h a b c d p q r s
lemma ctr1 (M) (g : T4) (γ : T2) : (S4 M fun a c p s => g a c p s * (dg p s 1 * γ a c)) = P2 M (fun a c => Sm M fun p => g a c p p) γ :=
  S2c fun a c _ _ => by simp only [S2, Sm, sum_mul]; /-> ⊢ ∑ i ∈ range M, ∑ x ∈ range M, g a c i x * (dg i x 1 * γ a c) = ∑ i ∈ range M, g a c i i * γ a c -/ exact scg fun p hp => by simp [dg, hp]
lemma P2_dg (M) (γ : T2) : P2 M (fun a c => dg a c 1) γ = Sm M fun a => γ a a := Sc fun a h => by simp [Sm, dg, h]
lemma P2_dg' (M k) (γ : T2) : P2 M γ (fun a c => dg a c 1 * k) = k * Sm M fun a => γ a a := by rw [← Sm_mul]; /-> ⊢ (P2 M γ fun a c => dg a c 1 * k) = Sm M fun a => k * γ a a -/ exact Sc fun a h => by simp [Sm, dg, h, mul_comm]
lemma P2_add (M) (f g γ : T2) : P2 M (fun a c => f a c + g a c) γ = P2 M f γ + P2 M g γ := by simp only [P2, add_mul, S2_add]
lemma P2_sub (M) (f g γ : T2) : P2 M (fun a c => f a c - g a c) γ = P2 M f γ - P2 M g γ := by simp only [P2, sub_mul, S2_sub]
lemma P2_mul (M k) (f γ : T2) : P2 M (fun a c => k * f a c) γ = k * P2 M f γ := by simp only [P2, mul_assoc, S2_mul]
lemma P2_neg (M) (f γ : T2) : P2 M (fun a c => -f a c) γ = -P2 M f γ := by simpa using P2_mul M (-1) f γ
lemma sos_pos [HF] {N Ω} (l : nML ≤ N) (hn : Num N (fun s => 3 - s) Ω) : 0 ≤ S2 2 fun s t => z0 s t * fp N Ω Ω + P2 nML (z1 s t) (gm1 N Ω s) + P2 nML (z1t s t) (gm1 N Ω t) + P4 nML (z2 s t) (gm2 N Ω s t) := by
  have dc (a b) : dg a b 1 = dg b a 1 := by simp only [dg, eq_comm]
  have d1 (a) : dg a a 1 = 1 := if_pos rfl
  have GA := gram_pos N (range 2 ×ˢ range nML ×ˢ range nML) (fun i => rowB 0 i.1 i.1 i.2.1 i.2.2) (fun i => rowP 0 i.1 i.1 i.2.1 i.2.2) fun i => Cr i.1 i.2.1 (An i.1 i.2.2 Ω)
  --> GA : 0 ≤ ∑ i ∈ range 2 ×ˢ range nML ×ˢ range nML, ∑ j ∈ range 2 ×ˢ range nML ×ˢ range nML, (if rowB 0 i.1 i.1 i.2.1 i.2.2 = rowB 0 j.1 j.1 j.2.1 j.2.2 then gx (rowB 0 i.1 i.1 i.2.1 i.2.2 / 2) (rowP 0 i.1 i.1 i.2.1 i.2.2) (rowP 0 j.1 j.1 j.2.1 j.2.2) else 0) * ((fp N) ((Cr i.1 i.2.1) ((An i.1 i.2.2) Ω))) ((Cr j.1 j.2.1) ((An j.1 j.2.2) Ω))
  simp only [sum_product] at GA; simp only [sum_comm (s := range nML) (t := range 2)] at GA
  --> GA : 0 ≤ ∑ x ∈ range 2, ∑ y ∈ range 2, ∑ x_1 ∈ range nML, ∑ x_2 ∈ range nML, ∑ x_3 ∈ range nML, ∑ x_4 ∈ range nML, (if rowB 0 x x x_1 x_2 = rowB 0 y y x_3 x_4 then gx (rowB 0 x x x_1 x_2 / 2) (rowP 0 x x x_1 x_2) (rowP 0 y y x_3 x_4) else 0) * ((fp N) ((Cr x x_1) ((An x x_2) Ω))) ((Cr y x_3) ((An y x_4) Ω))
  rw [S2]; simp only [Sm]; refine GA.trans (sle fun s hs => sle fun t ht => ?_)
  --> s : ℕ;  hs : s < 2;  t : ℕ;  ht : t < 2
  --> ⊢ ∑ x ∈ range nML, ∑ x_1 ∈ range nML, ∑ x_2 ∈ range nML, ∑ x_3 ∈ range nML, (if rowB 0 s s x x_1 = rowB 0 t t x_2 x_3 then gx (rowB 0 s s x x_1 / 2) (rowP 0 s s x x_1) (rowP 0 t t x_2 x_3) else 0) * ((fp N) ((Cr s x) ((An s x_1) Ω))) ((Cr t x_2) ((An t x_3) Ω)) ≤ …
  have GP (k) (v : ℕ → ℕ → Fk) : 0 ≤ S4 nML fun p q x y => gram k s t p q s t x y * fp N (v p q) (v x y) := by
    have := gram_pos N (range nML ×ˢ range nML) (fun i => rowB k s t i.1 i.2) (fun i => rowP k s t i.1 i.2) fun i => v i.1 i.2
    --> this : 0 ≤ ∑ i ∈ range nML ×ˢ range nML, ∑ j ∈ range nML ×ˢ range nML, (if rowB k s t i.1 i.2 = rowB k s t j.1 j.2 then gx (rowB k s t i.1 i.2 / 2) (rowP k s t i.1 i.2) (rowP k s t j.1 j.2) else 0) * ((fp N) (v i.1 i.2)) (v j.1 j.2)
    simp only [sum_product] at this; /-> this : 0 ≤ ∑ x ∈ range nML, ∑ x_1 ∈ range nML, ∑ x_2 ∈ range nML, ∑ x_3 ∈ range nML, (if rowB k s t x x_1 = rowB k s t x_2 x_3 then gx (rowB k s t x x_1 / 2) (rowP k s t x x_1) (rowP k s t x_2 x_3) else 0) * ((fp N) (v x x_1)) (v x_2 x_3) -/ exact this
  have A : (S4 nML fun p q x y => gram 0 s s p q t t x y * fp N (Cr s p (An s q Ω)) (Cr t x (An t y Ω))) =
      S4 nML fun p q x y => dg s t 1 * (gram 0 s s p q t t x y * (dg p x 1 * gm1 N Ω s q y)) + gram 0 s s p q t t x y * gm2 N Ω s t q x p y := S4c fun p q x y _ _ _ _ => by
    --> p q x y : ℕ;  x✝³ : p < nML;  x✝² : q < nML;  x✝¹ : x < nML;  x✝ : y < nML
    --> ⊢ gram 0 s s p q t t x y * ((fp N) ((Cr s p) ((An s q) Ω))) ((Cr t x) ((An t y) Ω)) = dg s t 1 * (gram 0 s s p q t t x y * (dg p x 1 * gm1 N Ω s q y)) + gram 0 s s p q t t x y * gm2 N Ω s t q x p y
    rw [fp_Cr hs (by omega), An_Cr hs ht, map_sub, map_smul, fp_Cr' ht (by omega), An_An s p, map_neg, gm1, gm2]
    --> ⊢ gram 0 s s p q t t x y * ((dg s t 1 * dg p x 1) • ((fp N) ((An s q) Ω)) ((An t y) Ω) - -((fp N) ((An t x) ((An s q) Ω))) ((An t y) ((An s p) Ω))) = dg s t 1 * (gram 0 s s p q t t x y * (dg p x 1 * ((fp N) ((An s q) Ω)) ((An s y) Ω))) + gram 0 s s p q t t x y * ((fp N) ((An t x) ((An s q) Ω))) ((An t y) ((An s p) Ω))
    by_cases e : s = t
    --> e : s = t
    · subst e; rw [smul_eq_mul]; /-> ht : s < 2;  GP : ∀ (k : ℕ) (v : ℕ → ℕ → Fk), 0 ≤ S4 nML fun p q x y => gram k s s p q s s x y * ((fp N) (v p q)) (v x y)  ⊢ gram 0 s s p q s s x y * (dg s s 1 * dg p x 1 * ((fp N) ((An s q) Ω)) ((An s y) Ω) - -((fp N) ((An s x) ((An s q) Ω))) ((An s y) ((An s p) Ω))) = dg s s 1 * (gram 0 s s p q s s x y * …) + gram 0 s s p q s s x y * ((fp N) ((An s x) ((An s q) Ω))) ((An s y) ((An s p) Ω)) -/ ring
    --> e : ¬s = t
    · simp [dg, e]
  rw [S4_add, S4_mul, pm_cadb _ (fun p q x y => _ * (dg p x 1 * _)), ctr1, pm_cabd _ (fun p q x y => _ * gm2 N Ω s t q x p y)] at A
  --> A : … = dg s t 1 * P2 nML (fun a c => Sm nML fun p => gram 0 s s p a t t p c) (gm1 N Ω s) + S4 nML fun a b c d => gram 0 s s c a t t b d * gm2 N Ω s t a b c d
  have B := (GP 1 fun p q => Cr t p (An s q Ω)).trans_eq (S4c (g := fun p q x y => gram 1 s t p q s t x y * (dg p x 1 * gm1 N Ω s q y) - gram 1 s t p q s t x y * gm2 N Ω s t q x y p) fun p q x y _ _ _ _ => by
    --> p q x y : ℕ;  x✝³ : p < nML;  x✝² : q < nML;  x✝¹ : x < nML;  x✝ : y < nML
    --> ⊢ gram 1 s t p q s t x y * ((fp N) ((Cr t p) ((An s q) Ω))) ((Cr t x) ((An s y) Ω)) = gram 1 s t p q s t x y * (dg p x 1 * gm1 N Ω s q y) - gram 1 s t p q s t x y * gm2 N Ω s t q x y p
    rw [fp_Cr ht (by omega), An_Cr ht ht, map_sub, map_smul, fp_Cr' ht (by omega), gm1, gm2, d1, smul_eq_mul]; /-> ⊢ gram 1 s t p q s t x y * (1 * dg p x 1 * ((fp N) ((An s q) Ω)) ((An s y) Ω) - ((fp N) ((An t x) ((An s q) Ω))) ((An t p) ((An s y) Ω))) = gram 1 s t p q s t x y * (dg p x 1 * ((fp N) ((An s q) Ω)) ((An s y) Ω)) - gram 1 s t p q s t x y * ((fp N) ((An t x) ((An s q) Ω))) ((An t p) ((An s y) Ω)) -/ ring)
  --> B : 0 ≤ S4 nML fun p q x y => gram 1 s t p q s t x y * (dg p x 1 * gm1 N Ω s q y) - gram 1 s t p q s t x y * gm2 N Ω s t q x y p
  rw [S4_sub, pm_cadb, ctr1, pm_dabc] at B
  --> B : 0 ≤ P2 nML (fun a c => Sm nML fun p => gram 1 s t p a s t p c) (gm1 N Ω s) - S4 nML fun a b c d => gram 1 s t d a s t b c * gm2 N Ω s t a b c d
  have C := (GP 2 fun p q => Cr s p (Cr t q Ω)).trans_eq (S4c (g := fun p q x y =>
      gram 2 s t p q s t x y * (dg p x 1 * (dg q y 1 * fp N Ω Ω)) - dg s t 1 * (gram 2 s t p q s t x y * (dg q x 1 * (dg y p 1 * fp N Ω Ω))) -
      gram 2 s t p q s t x y * (dg p x 1 * gm1 N Ω t y q) - gram 2 s t p q s t x y * (dg q y 1 * gm1 N Ω s x p) +
      dg s t 1 * (gram 2 s t p q s t x y * (dg p y 1 * gm1 N Ω s x q)) + dg s t 1 * (gram 2 s t p q s t x y * (dg q x 1 * gm1 N Ω s y p)) +
      gram 2 s t p q s t x y * gm2 N Ω s t x y p q) fun p q x y _ _ _ _ => by
    --> p q x y : ℕ;  x✝³ : p < nML;  x✝² : q < nML;  x✝¹ : x < nML;  x✝ : y < nML  ⊢ (long)
    rw [fp_Cr hs (by omega), fp_Cr ht (by omega)]
    simp only [An_Cr, hs, ht, map_sub, map_smul]
    simp (disch := omega) only [fp_Cr', d1, dc t s, dc y p, gm1, gm2, smul_eq_mul]
    by_cases e : s = t
    --> e : s = t  ⊢ (long)
    · subst e; rw [d1]; ring
    --> e : ¬s = t  ⊢ (long)
    · rw [show dg s t 1 = 0 from if_neg e]; ring)
  simp only [S4_add, S4_sub, S4_mul] at C
  rw [pm_cadb, ctr1, pm_bcda, ctr1, pm_cbda, ctr1, pm_bcad, ctr1, pm_cbad, ctr1, pm_bcda, ctr1, pm_cdab, P2_dg', P2_dg', Sm_comm] at C
  obtain ⟨K, rfl⟩ := Nat.exists_eq_add_of_le l
  --> K : ℕ;  l : nML ≤ nML + K;  hn : Num (nML + K) (fun s => 3 - ↑s) Ω
  --> GA : 0 ≤ ∑ x ∈ range 2, ∑ y ∈ range 2, ∑ x_1 ∈ range nML, ∑ x_2 ∈ range nML, ∑ x_3 ∈ range nML, ∑ x_4 ∈ range nML, … * ((fp (nML + K)) ((Cr x x_1) ((An x x_2) Ω))) ((Cr y x_3) ((An y x_4) Ω))
  --> GP : ∀ (k : ℕ) (v : ℕ → ℕ → Fk), 0 ≤ S4 nML fun p q x y => gram k s t p q s t x y * ((fp (nML + K)) (v p q)) (v x y)
  --> A : (S4 nML fun p q x y => gram 0 s s p q t t x y * ((fp (nML + K)) ((Cr s p) ((An s q) Ω))) ((Cr t x) ((An t y) Ω))) = dg s t 1 * P2 nML … (gm1 (nML + K) Ω s) + S4 nML fun a b c d => gram 0 s s c a t t b d * gm2 (nML + K) Ω s t a b c d
  --> B : 0 ≤ P2 nML … (gm1 (nML + K) Ω s) - S4 nML fun a b c d => gram 1 s t d a s t b c * gm2 (nML + K) Ω s t a b c d
  --> ⊢ ∑ x ∈ range nML, ∑ x_1 ∈ range nML, ∑ x_2 ∈ range nML, ∑ x_3 ∈ range nML, … * ((fp (nML + K)) ((Cr s x) ((An s x_1) Ω))) ((Cr t x_2) ((An t x_3) Ω)) ≤ z0 s t * ((fp (nML + K)) Ω) Ω + P2 nML (z1 s t) (gm1 (nML + K) Ω s) + P2 nML (z1t s t) (gm1 (nML + K) Ω t) + P4 nML (z2 s t) (gm2 (nML + K) Ω s t)
  have sp (f) : Sm (nML+K) f = Sm nML f + Sm K fun i => f (nML+i) := sum_range_add ..
  have T {s t} (hs : s < 2) (ht : t < 2) (a c) (ha : a < nML+K) : (Sm (nML+K) fun b => gm2 (nML+K) Ω s t a b c b) = nn s t * gm1 (nML+K) Ω s a c := (hn.an hs ha).fp t ht _
  have X : 0 ≤ Sm K fun b => P2 nML (xmD s t) fun a c => gm2 (nML+K) Ω s t a (nML+b) c (nML+b) := by unfold Sm; /-> ⊢ 0 ≤ ∑ i ∈ range K, (fun b => P2 nML (xmD s t) fun a c => gm2 (nML + K) Ω s t a (nML + b) c (nML + b)) i -/ exact sum_nonneg fun b _ => psd_fp (f_xm s hs t ht).2 _ _
  have X' : (Sm (nML+K) fun b => P2 nML (xmD s t) fun a c => gm2 (nML+K) Ω s t a b c b) = nn s t * P2 nML (xmD s t) (gm1 (nML+K) Ω s) := by
    simp only [P2]; rw [← S2_Sm, ← S2_mul]; /-> ⊢ (S2 nML fun a b => Sm (nML + K) fun b_1 => xmD s t a b * gm2 (nML + K) Ω s t a b_1 b b_1) = S2 nML fun a b => nn s t * (xmD s t a b * gm1 (nML + K) Ω s a b) -/ exact S2c fun a c _ _ => by rw [Sm_mul, T hs ht a c (by omega)]; /-> a c : ℕ;  x✝¹ : a < nML;  x✝ : c < nML  ⊢ xmD s t a c * (nn s t * gm1 (nML + K) Ω s a c) = nn s t * (xmD s t a c * gm1 (nML + K) Ω s a c) -/ ring
  rw [sp] at X'
  --> X' : ((Sm nML …) + Sm K fun i => P2 nML (xmD s t) fun a c => gm2 (nML + K) Ω s t a (nML + i) c (nML + i)) = …
  have O : 0 ≤ (3 - s) * nn s t * fp (nML+K) Ω Ω - nn s t * (Sm nML fun a => gm1 (nML+K) Ω s a a) - nn t s * (Sm nML fun a => gm1 (nML+K) Ω t a a) + S2 nML fun a b => gm2 (nML+K) Ω s t a b a b := by
    have o0 : 0 ≤ S2 K fun a b => gm2 (nML+K) Ω s t (nML+a) (nML+b) (nML+a) (nML+b) := by unfold S2 Sm; /-> ⊢ 0 ≤ ∑ i ∈ range K, (fun a => ∑ i ∈ range K, (fun b => (fun a b => …) a b) i) i -/ exact sum_nonneg fun _ _ => sum_nonneg fun _ _ => fp_pos ..
    have o1 := Sc (N := K) fun a ha => T hs ht (nML+a) (nML+a) (by omega)
    --> o1 : (Sm K fun a => Sm (nML + K) fun b => gm2 (nML + K) Ω s t (nML + a) b (nML + a) b) = Sm K fun a => nn s t * gm1 (nML + K) Ω s (nML + a) (nML + a)
    have o2 := Sc (N := nML) fun a ha => T ht hs a a (by omega)
    --> o2 : (Sm nML fun a => Sm (nML + K) fun b => gm2 (nML + K) Ω t s a b a b) = Sm nML fun a => nn t s * gm1 (nML + K) Ω t a a
    have o3 : Sm _ (fun a => gm1 (nML+K) Ω s a a) = _ := hn.fp s hs Ω
    --> o3 : (Sm (nML + K) fun a => gm1 (nML + K) Ω s a a) = (3 - ↑s) * ((fp (nML + K)) Ω) Ω
    have e (a b) : gm2 (nML+K) Ω t s a b a b = gm2 (nML+K) Ω s t b a b a := by simp [gm2, An_An s b t a]
    rw [Sm_comm] at o2; simp only [e, sp, Sm_add, Sm_mul, S2] at o0 o1 o2 o3 ⊢
    --> o0 : 0 ≤ Sm K fun a => Sm K fun b => gm2 (nML + K) Ω s t (nML + a) (nML + b) (nML + a) (nML + b)
    --> o1 : ((Sm K fun a => Sm nML …) + Sm K fun a => Sm K fun i => gm2 (nML + K) Ω s t (nML + a) (nML + i) (nML + a) (nML + i)) = nn s t * Sm K fun a => …
    --> o2 : ((Sm nML fun b => Sm nML fun a => gm2 (nML + K) Ω s t b a b a) + Sm K fun i => Sm nML fun a => gm2 (nML + K) Ω s t (nML + i) a (nML + i) a) = nn t s * Sm nML fun a => gm1 (nML + K) Ω t a a
    --> o3 : ((Sm nML fun a => gm1 (nML + K) Ω s a a) + Sm K fun i => gm1 (nML + K) Ω s (nML + i) (nML + i)) = (3 - ↑s) * ((fp (nML + K)) Ω) Ω
    --> ⊢ 0 ≤ … + Sm nML fun a => Sm nML fun b => gm2 (nML + K) Ω s t a b a b
    linear_combination o0 + o1 - o2 + nn s t * o3
  have Z2 : P4 nML (z2 s t) (gm2 (nML+K) Ω s t) = P4 nML (fun a b c d => gram 0 s s c a t t b d - gram 1 s t d a s t b c + gram 2 s t c d s t a b) (gm2 (nML+K) Ω s t) +
      Sm nML fun b => P2 nML (fun a c => dg a c (omD s t) - xmD s t a c) fun a c => gm2 (nML+K) Ω s t a b c b := by
    simp only [P4, z2, add_mul _ (ite _ _ _), S4_add]; congr 1
    --> ⊢ (S4 nML fun a b c d => (if b = d then dg a c (omD s t) - xmD s t a c else 0) * gm2 (nML + K) Ω s t a b c d) = …
    exact (S2_tr ..).trans (Sc fun b hb => Sc fun a _ => Sc fun c _ => by simp [Sm, hb])
  have dm (a c) : dg a c (omD s t) = omD s t * dg a c 1 := by simp [dg]
  refine A.trans_le ?_
  --> ⊢ (dg s t 1 * P2 nML (fun a c => Sm nML fun p => gram 0 s s p a t t p c) (gm1 (nML + K) Ω s) + S4 nML fun a b c d => gram 0 s s c a t t b d * gm2 (nML + K) Ω s t a b c d) ≤ …
  rw [Z2]; unfold z1 z1t z0
  simp only [← Sm.eq_1, dm, Sm_add, Sm_sub, Sm_mul, P2_add, P2_sub, P2_mul, P2_neg, P2_dg, P4, add_mul, sub_mul, S4_add, S4_sub]
  rw [S2_tr, S2] at O
  --> O : 0 ≤ … + Sm nML fun a => Sm nML fun b => gm2 (nML + K) Ω s t b a b a  ⊢ (long)
  linarith [mul_nonneg (f_xm s hs t ht).1 O]
def Fm (N : ℕ) (x y : T5) : ℝ := EF N (fun x y => qf nML (WWL 0) x y - oneq nML nML cm eRel x y + oneq N nML cm eRel x y) (qf nML (WWL 1)) x y
def dl (a : ℕ) : ℝ := if a < nML then ((dn a : ℝ) - muN) / 1024 else 0
section
variable [HF]
lemma z2_zero {s t a b c d} (hs : s < 2) (ht : t < 2) (ha : a < nML) (hb : b < nML) (hc : c < nML) (hd : d < nML) (h : bltL a b ≠ bltL c d) : z2 s t a b c d = 0 := by
  simp only [bltL, bl] at h
  --> h : (labL a + labL b) % 14 ≠ (labL c + labL d) % 14
  have R := fun k s t p q a b c d e => f_rowL k a s b t c p d q e
  --> R : ∀ (k s t p q : ℕ), k < 3 → s < 2 → t < 2 → p < nML → q < nML → blkLab (rowB k s t p q) = ((if k = 2 then labL p else 13 * labL p) + labL q) % 14
  simp only [z2, gram]
  --> ⊢ ((((if rowB 0 s s c a = rowB 0 t t b d then gx (rowB 0 s s c a / 2) (rowP 0 s s c a) (rowP 0 t t b d) else 0) - if rowB 1 s t d a = rowB 1 s t b c then gx (rowB 1 s t d a / 2) (rowP 1 s t d a) (rowP 1 s t b c) else 0) + if rowB 2 s t c d = rowB 2 s t a b then gx (rowB 2 s t c d / 2) (rowP 2 s t c d) (rowP 2 s t a b) else 0) + if b = d then dg a c (omD s t) - xmD s t a c else 0) = 0
  iterate 3 rw [if_neg (c := rowB _ _ _ _ _ = _) fun e => by
    have := congrArg blkLab e; simp (disch := omega) only [R, Nat.reduceEqDiff, if_true, if_false] at this; clear * - this h; omega]
  --> ⊢ (0 - 0 + 0 + if b = d then dg a c (omD s t) - xmD s t a c else 0) = 0
  split_ifs with e
  --> e : b = d  ⊢ 0 - 0 + 0 + (dg a c (omD s t) - xmD s t a c) = 0
  · subst e; rw [dg, if_neg (by rintro rfl; omega), (f_xml s hs t ht a ha c hc).resolve_left (by omega)]; /-> hd : b < nML;  h : (labL a + labL b) % 14 ≠ (labL c + labL b) % 14  ⊢ 0 - 0 + 0 + (0 - 0) = 0 -/ ring
  --> e : ¬b = d  ⊢ 0 - 0 + 0 + 0 = 0
  · ring
lemma qf_cut (W : T4) (x y) : qf nML W x y = qf nML (fun a b c d => if a < nML ∧ b < nML ∧ c < nML ∧ d < nML then W a b c d else 0) x y :=
  qf_congr fun a b c d p q r s => (if_pos ⟨p, q, r, s⟩).symm
lemma zab_pos (x) : 0 ≤ qf nML (fun a b c d => WWL 0 a b c d - fold cm eRel a b c d - z2 0 1 a b c d - z2 1 0 b a d c) x x := by
  rw [qf_cut, qf_blockL]
  --> ⊢ 0 ≤ ∑ l ∈ range 14, Q (nPrL 0 l) (fun i j => if prAL 0 l i < nML ∧ prBL 0 l i < nML ∧ prAL 0 l j < nML ∧ prBL 0 l j < nML then WWL 0 (prAL 0 l i) (prBL 0 l i) (prAL 0 l j) (prBL 0 l j) - fold cm eRel (prAL 0 l i) (prBL 0 l i) (prAL 0 l j) (prBL 0 l j) - z2 0 1 (prAL 0 l i) (prBL 0 l i) (prAL 0 l j) (prBL 0 l j) - z2 1 0 (prBL 0 l i) (prAL 0 l i) (prBL 0 l j) (prAL 0 l j) else 0) (vecL 0 x l) (vecL 0 x l)
  · refine sum_nonneg fun l hl => ?_; rw [mem_range] at hl
    --> l : ℕ;  hl : l < 14
    --> ⊢ 0 ≤ Q (nPrL 0 l) (fun i j => if prAL 0 l i < nML ∧ prBL 0 l i < nML ∧ prAL 0 l j < nML ∧ prBL 0 l j < nML then WWL 0 (prAL 0 l i) (prBL 0 l i) (prAL 0 l j) (prBL 0 l j) - fold cm eRel (prAL 0 l i) (prBL 0 l i) (prAL 0 l j) (prBL 0 l j) - z2 0 1 (prAL 0 l i) (prBL 0 l i) (prAL 0 l j) (prBL 0 l j) - z2 1 0 (prBL 0 l i) (prAL 0 l i) (prBL 0 l j) (prAL 0 l j) else 0) (vecL 0 x l) (vecL 0 x l)
    rw [Q_congr (b := zab l) fun i hi j hj => by simp only [WWL, H7.blkL, pAL hl hi, pAL hl hj, and_self, if_true, zab, wl, wiL, iScl, mul_one_div]; /-> i : ℕ;  hi : i < nPrL 0 l;  j : ℕ;  hj : j < nPrL 0 l  ⊢ (↑(wqL 0 l i j) - 268435456) / ↑sclL - … - … - … = (↑(wqL 0 l i j) - 268435456) / ↑sclL - foldL (prAL 0 l i) (prBL 0 l i) (prAL 0 l j) (prBL 0 l j) - z2 0 1 (prAL 0 l i) (prBL 0 l i) (prAL 0 l j) (prBL 0 l j) - z2 1 0 (prBL 0 l i) (prAL 0 l i) (prBL 0 l j) (prAL 0 l j) -/ rfl]
    --> ⊢ 0 ≤ Q (nPrL 0 l) (zab l) (vecL 0 x l) (vecL 0 x l)
    generalize vecL 0 x l = y
    --> y : ℕ → ℝ  ⊢ 0 ≤ Q (nPrL 0 l) (zab l) y y
    have P (l h) := psdQ (f_zab l h) y; simp only [Q_sub, Q_dg] at P
    --> P : ∀ l < 8, 0 ≤ Q (nPrL 0 l) (zab l) y y - 3e-6 * dot (nPrL 0 l) y y
    by_cases h : l < 8
    --> h : l < 8
    · linarith [P l h, dot_nonneg (nPrL 0 l) y]
    --> h : ¬l < 8
    obtain ⟨k, rfl⟩ := Nat.exists_eq_add_of_le (not_lt.1 h)
    --> k : ℕ;  hl : 8 + k < 14;  h : ¬8 + k < 8  ⊢ 0 ≤ Q (nPrL 0 (8 + k)) (zab (8 + k)) y y
    obtain ⟨e, n⟩ := f_zrev k (by omega)
    --> e : nPrL 0 (8 + k) = nPrL 0 (6 - k)
    --> n : ∀ i < nPrL 0 (8 + k), ∀ j < nPrL 0 (8 + k), |zab (8 + k) i j - zab (6 - k) i j| ≤ 1e-9
    have := (abs_le.1 (Q_near (f_nPrL 0 (by omega) _ hl) n y)).1
    --> this : -(1e-9 * ↑3000 * dot (nPrL 0 (8 + k)) y y) ≤ Q (nPrL 0 (8 + k)) (zab (8 + k)) y y - Q (nPrL 0 (8 + k)) (zab (6 - k)) y y
    have p := P (6-k) (by omega); rw [← e] at p; push_cast at this; /-> this : -(1e-9 * 3000 * dot (nPrL 0 (8 + k)) y y) ≤ …;  p : 0 ≤ Q (nPrL 0 (8 + k)) (zab (6 - k)) y y - 3e-6 * dot (nPrL 0 (8 + k)) y y -/ linarith
  --> ⊢ ∀ (a b c d : ℕ), bltL a b ≠ bltL c d → (if a < nML ∧ b < nML ∧ c < nML ∧ d < nML then … else 0) = 0
  intro a b c d h; refine ite_eq_right_iff.2 fun ⟨p, q, r, s⟩ => ?_
  --> a b c d : ℕ;  h : bltL a b ≠ bltL c d;  x✝ : a < nML ∧ b < nML ∧ c < nML ∧ d < nML;  p : a < nML
  --> q : b < nML;  r : c < nML;  s : d < nML
  --> ⊢ WWL 0 a b c d - fold cm eRel a b c d - z2 0 1 a b c d - z2 1 0 b a d c = 0
  rw [z2_zero (by omega) (by omega) p q r s h, z2_zero (by omega) (by omega) q p s r (by simpa only [bltL, bl_comm] using h)]
  --> ⊢ WWL 0 a b c d - fold cm eRel a b c d - 0 - 0 = 0
  simp only [WWL, H7.blkL, h, if_false, ite_self, H7.fold, cm, dg]; simp only [bltL, bl] at h
  --> h : (labL a + labL b) % 14 ≠ (labL c + labL d) % 14
  --> ⊢ 0 - ((if b = d then (if labL a = labL c then cmD (max a c) (min a c) else 0) / 2 else 0) + if a = c then (if labL b = labL d then cmD (max b d) (min b d) else 0) / 3 - if b = d then eRel / 6 else 0 else 0) - 0 - 0 = 0
  split_ifs <;> subst_vars <;> first | omega | simp
lemma zss_pos {s} (hs : s < 2) {x : T2} (h : ∀ a b, x b a = -x a b) : 0 ≤ qf nML (fun a b c d => 0.5 * WWL 1 a b c d - z2 s s a b c d) x x := by
  obtain ⟨Z, hZ⟩ : ∃ Z : T4, Z = fun a b c d => 0.5 * WWL 1 a b c d - z2 s s a b c d := ⟨_, rfl⟩
  have K (f : T2) : (S2 nML fun a b => x a b * f a b) = S2 nML fun a b => if a < b then x a b * (f a b - f b a) else 0 := by
    have e := S2_sort nML (f := fun a b => x a b * (f a b - f b a)) (fun a b => by rw [h a b]; ring) (by simp)
    --> e : (S2 nML fun a b => x a b * (f a b - f b a)) = 2 * S2 nML fun a b => if a < b then x a b * (f a b - f b a) else 0
    have : (S2 nML fun a b => x a b * (f a b - f b a)) = (S2 nML fun a b => x a b * f a b) + S2 nML fun a b => x b a * f b a := by
      rw [← S2_add]; /-> ⊢ (S2 nML fun a b => x a b * (f a b - f b a)) = S2 nML fun a b => x a b * f a b + x b a * f b a -/ exact S2c fun a b _ _ => by rw [h a b]; /-> a b : ℕ;  x✝¹ : a < nML;  x✝ : b < nML  ⊢ x a b * (f a b - f b a) = x a b * f a b + -x a b * f b a -/ ring
    linarith [S2_tr nML fun a b => x a b * f a b]
  have C (a b) : bltL b a = bltL a b := bl_comm ..
  rw [← hZ, qf, K, pallL 1 _ fun a b k => if_neg (by omega)]
  --> ⊢ 0 ≤ ∑ l ∈ range 14, ∑ i ∈ range (nPrL 1 l), if prAL 1 l i < prBL 1 l i then x (prAL 1 l i) (prBL 1 l i) * ((S2 nML fun c d => Z (prAL 1 l i) (prBL 1 l i) c d * x c d) - S2 nML fun c d => Z (prBL 1 l i) (prAL 1 l i) c d * x c d) else 0
  refine sum_nonneg fun l hl => ?_; rw [mem_range] at hl
  --> l : ℕ;  hl : l < 14
  --> ⊢ 0 ≤ ∑ i ∈ range (nPrL 1 l), if prAL 1 l i < prBL 1 l i then x (prAL 1 l i) (prBL 1 l i) * ((S2 nML fun c d => Z (prAL 1 l i) (prBL 1 l i) c d * x c d) - S2 nML fun c d => Z (prBL 1 l i) (prAL 1 l i) c d * x c d) else 0
  refine (psdQ (f_zss l hl s hs) (vecL 1 x l)).trans_eq ?_
  --> ⊢ Q (nPrL 1 l) (fun i j => za s (prAL 1 l i) (prBL 1 l i) (prAL 1 l j) (prBL 1 l j)) (vecL 1 x l) (vecL 1 x l) = …
  rw [Q_dot]; refine scg fun i hi => ?_
  --> i : ℕ;  hi : i < nPrL 1 l  ⊢ vecL 1 x l i * (fun i => dot (nPrL 1 l) (fun j => …) (vecL 1 x l)) i = …
  have lt {i} (hi : i < nPrL 1 l) := (f_prAL 1 (by omega) l hl i hi).2.2.1.resolve_left (by omega)
  --> lt : ∀ {i : ℕ}, i < nPrL 1 l → prAL 1 l i < prBL 1 l i
  obtain ⟨ha, hb, e, -⟩ := pAL hl hi
  --> ha : prAL 1 l i < nML;  hb : prBL 1 l i < nML;  e : bltL (prAL 1 l i) (prBL 1 l i) = l
  rw [if_pos (lt hi)]; refine congrArg _ ?_
  --> ⊢ (fun i => dot (nPrL 1 l) (fun j => za s (prAL 1 l i) (prBL 1 l i) (prAL 1 l j) (prBL 1 l j)) (vecL 1 x l)) i = (S2 nML fun c d => Z (prAL 1 l i) (prBL 1 l i) c d * x c d) - S2 nML fun c d => Z (prBL 1 l i) (prAL 1 l i) c d * x c d
  simp only []; generalize prAL 1 l i = a at *; generalize prBL 1 l i = b at *
  --> a : ℕ;  ha : a < nML;  b : ℕ;  hb : b < nML;  e : bltL a b = l
  --> ⊢ dot (nPrL 1 l) (fun j => za s a b (prAL 1 l j) (prBL 1 l j)) (vecL 1 x l) = (S2 nML fun c d => Z a b c d * x c d) - S2 nML fun c d => Z b a c d * x c d
  rw [← S2_sub]; simp only [← sub_mul]; simp only [mul_comm _ (x _ _)]
  --> ⊢ … = S2 nML fun a_1 b_1 => x a_1 b_1 * (Z a b a_1 b_1 - Z b a a_1 b_1)
  rw [K, plistL 1 hl]
  --> ⊢ … = ∑ i ∈ range (nPrL 1 l), if prAL 1 l i < prBL 1 l i then x (prAL 1 l i) (prBL 1 l i) * (Z a b (prAL 1 l i) (prBL 1 l i) - Z b a (prAL 1 l i) (prBL 1 l i) - (Z a b (prBL 1 l i) (prAL 1 l i) - Z b a (prBL 1 l i) (prAL 1 l i))) else 0
  · refine scg fun j hj => ?_
    --> j : ℕ;  hj : j < nPrL 1 l
    --> ⊢ … j * vecL 1 x l j = if prAL 1 l j < prBL 1 l j then x (prAL 1 l j) (prBL 1 l j) * (Z a b (prAL 1 l j) (prBL 1 l j) - Z b a (prAL 1 l j) (prBL 1 l j) - (Z a b (prBL 1 l j) (prAL 1 l j) - Z b a (prBL 1 l j) (prAL 1 l j))) else 0
    obtain ⟨hc, hd, e', -⟩ := pAL hl hj
    --> hc : prAL 1 l j < nML;  hd : prBL 1 l j < nML;  e' : bltL (prAL 1 l j) (prBL 1 l j) = l
    simp only [if_pos (lt hj), vecL]; generalize prAL 1 l j = c at *; generalize prBL 1 l j = d at *
    --> c : ℕ;  hc : c < nML;  d : ℕ;  hd : d < nML;  e' : bltL c d = l
    --> ⊢ za s a b c d * x c d = x c d * (Z a b c d - Z b a c d - (Z a b d c - Z b a d c))
    simp only [hZ, za, zs, WWL, H7.blkL, ha, hb, hc, hd, C a b, C c d, e, e', and_self, if_true, wl, wiL, iScl]; ring
  --> ⊢ ∀ (a_1 b_1 : ℕ), a_1 < nML → b_1 < nML → bltL a_1 b_1 ≠ l ∨ 1 = 1 ∧ b_1 ≤ a_1 → (if a_1 < b_1 then x a_1 b_1 * (Z a b a_1 b_1 - Z b a a_1 b_1 - (Z a b b_1 a_1 - Z b a b_1 a_1)) else 0) = 0
  intro c d hc hd k; refine ite_eq_right_iff.2 fun _ => ?_
  --> c d : ℕ;  hc : c < nML;  hd : d < nML;  k : bltL c d ≠ l ∨ 1 = 1 ∧ d ≤ c;  x✝ : c < d
  --> ⊢ x c d * (Z a b c d - Z b a c d - (Z a b d c - Z b a d c)) = 0
  have n : bltL a b ≠ bltL c d := by omega
  have z {a b c d} (ha : a < nML) (hb : b < nML) (hc : c < nML) (hd : d < nML) (h : bltL a b ≠ bltL c d) : Z a b c d = 0 := by
    simp [hZ, z2_zero hs hs ha hb hc hd h, WWL, H7.blkL, h]
  rw [z ha hb hc hd n, z hb ha hc hd (by rwa [C a b]), z ha hb hd hc (by rwa [C c d]), z hb ha hd hc (by rwa [C a b, C c d])]; /-> ⊢ x c d * (0 - 0 - (0 - 0)) = 0 -/ ring
lemma gap_ineq {N x} (l : nML ≤ N) (h : Anti x) : (S5 N fun a b c d e => (4 * muN / 1024 + dl a + dl b + dl c + dl d + dl e) * (x a b c d e * x a b c d e)) ≤ Fm N x x := by
  obtain ⟨Ω, vac, hn, v1, A⟩ := mkState N h
  --> Ω vac : Fk;  hn : Num N (fun s => 3 - ↑s) Ω;  v1 : ((fp N) vac) vac = 1
  --> A : ∀ (a b c d e : ℕ), a < N → b < N → c < N → d < N → e < N → (An 1 e) ((An 1 d) ((An 0 c) ((An 0 b) ((An 0 a) Ω)))) = (12 * x a b c d e) • vac
  have M {n f} (k : Num N n f) (g r s t) (hr : r < 2) (hs : s < 2) (ht : t < 2) : (S3 N fun u v w => fp N (An t w (An s v (An r u f))) (An t w (An s v (An r u g)))) =
      (n t - dg r t 1 - dg s t 1) * ((n s - dg r s 1) * (n r * fp N f g)) := by
    rw [← k.fp r hr, ← Sm_mul, ← Sm_mul]; refine Sc fun u hu => ?_
    --> u : ℕ;  hu : u < N
    --> ⊢ (Sm N fun b => Sm N fun c => (fun u v w => …) u b c) = (n t - dg r t 1 - dg s t 1) * ((n s - dg r s 1) * ((fp N) ((An r u) f)) ((An r u) g))
    rw [← (k.an hr hu).fp s hs, ← Sm_mul]; /-> ⊢ … = Sm N fun a => (n t - dg r t 1 - dg s t 1) * ((fp N) ((An s a) ((An r u) f))) ((An s a) ((An r u) g)) -/ exact Sc fun v hv => ((k.an hr hu).an hs hv).fp t ht _
  have PQ (Z D : T4) (k : ℝ) (y : T5) (e : ∀ a b c d, a < N → b < N → c < N → d < N → D a b c d = k * S3 N fun u v w => y u v w a b * y u v w c d) :
      P4 nML Z D = k * S3 N fun u v w => qf nML Z (y u v w) (y u v w) := by
    simp only [qf_eq, S3_S2, S3_mul]; rw [← S4, ← S4_mul]; /-> ⊢ P4 nML Z D = S4 nML fun a b c d => k * (Z a b c d * S3 N fun a_1 b_1 c_1 => y a_1 b_1 c_1 a b * y a_1 b_1 c_1 c d) -/ exact S4c fun a b c d _ _ _ _ => by rw [e] <;> first | omega | ring1
  have V (a b : ℝ) : fp N ((12*a) • vac) ((12*b) • vac) = 144 * (a*b) := by simp [v1]; /-> ⊢ 12 * b * (12 * a) = 144 * (a * b) -/ ring
  have D01 (a b c d) (ha : a < N) (hb : b < N) (hc : c < N) (hd : d < N) : gm2 N Ω 0 1 a b c d = 72 * S3 N fun u v w => x a u v b w * x c u v d w := by
    have := M ((hn.an two_pos ha).an one_lt_two hb) (An 1 d (An 0 c Ω)) 0 0 1 two_pos two_pos one_lt_two
    --> this : (S3 N fun u v w => ((fp N) ((An 1 w) ((An 0 v) ((An 0 u) ((An 1 b) ((An 0 a) Ω)))))) ((An 1 w) ((An 0 v) ((An 0 u) ((An 1 d) ((An 0 c) Ω)))))) = (3 - ↑1 - dg 0 1 1 - dg 1 1 1 - dg 0 1 1 - dg 0 1 1) * ((3 - ↑0 - dg 0 0 1 - dg 1 0 1 - dg 0 0 1) * ((3 - ↑0 - dg 0 0 1 - dg 1 0 1) * ((fp N) ((An 1 b) ((An 0 a) Ω))) ((An 1 d) ((An 0 c) Ω))))
    rw [S3c (g := fun u v w => 144 * (x a u v b w * x c u v d w)) fun u v w hu hv hw => by simp only [An_An 0 _ 1, map_neg, neg_neg, LinearMap.neg_apply, A, V, ha, hb, hc, hd, hu, hv, hw], S3_mul] at this
    --> this : (144 * S3 N fun u v w => x a u v b w * x c u v d w) = …
    norm_num [dg] at this; rw [gm2]; /-> this : (144 * S3 N fun u v w => x a u v b w * x c u v d w) = 2 * ((fp N) ((An 1 b) ((An 0 a) Ω))) ((An 1 d) ((An 0 c) Ω))  ⊢ ((fp N) ((An 1 b) ((An 0 a) Ω))) ((An 1 d) ((An 0 c) Ω)) = 72 * S3 N fun u v w => x a u v b w * x c u v d w -/ linarith
  have D00 (a b c d) (ha : a < N) (hb : b < N) (hc : c < N) (hd : d < N) : gm2 N Ω 0 0 a b c d = 72 * S3 N fun u v w => x a b u v w * x c d u v w := by
    have := M ((hn.an two_pos ha).an two_pos hb) (An 0 d (An 0 c Ω)) 0 1 1 two_pos one_lt_two one_lt_two
    --> this : (S3 N fun u v w => ((fp N) ((An 1 w) ((An 1 v) ((An 0 u) ((An 0 b) ((An 0 a) Ω)))))) ((An 1 w) ((An 1 v) ((An 0 u) ((An 0 d) ((An 0 c) Ω)))))) = (3 - ↑1 - dg 0 1 1 - dg 0 1 1 - dg 0 1 1 - dg 1 1 1) * ((3 - ↑1 - dg 0 1 1 - dg 0 1 1 - dg 0 1 1) * ((3 - ↑0 - dg 0 0 1 - dg 0 0 1) * ((fp N) ((An 0 b) ((An 0 a) Ω))) ((An 0 d) ((An 0 c) Ω))))
    rw [S3c (g := fun u v w => 144 * (x a b u v w * x c d u v w)) fun u v w hu hv hw => by simp only [A, V, ha, hb, hc, hd, hu, hv, hw], S3_mul] at this
    --> this : (144 * S3 N fun u v w => x a b u v w * x c d u v w) = …
    norm_num [dg] at this; rw [gm2]; /-> this : (144 * S3 N fun u v w => x a b u v w * x c d u v w) = 2 * ((fp N) ((An 0 b) ((An 0 a) Ω))) ((An 0 d) ((An 0 c) Ω))  ⊢ ((fp N) ((An 0 b) ((An 0 a) Ω))) ((An 0 d) ((An 0 c) Ω)) = 72 * S3 N fun u v w => x a b u v w * x c d u v w -/ linarith
  have D11 (a b c d) (ha : a < N) (hb : b < N) (hc : c < N) (hd : d < N) : gm2 N Ω 1 1 a b c d = 24 * S3 N fun u v w => x u v w a b * x u v w c d := by
    have := M ((hn.an one_lt_two ha).an one_lt_two hb) (An 1 d (An 1 c Ω)) 0 0 0 two_pos two_pos two_pos
    --> this : (S3 N fun u v w => ((fp N) ((An 0 w) ((An 0 v) ((An 0 u) ((An 1 b) ((An 1 a) Ω)))))) ((An 0 w) ((An 0 v) ((An 0 u) ((An 1 d) ((An 1 c) Ω)))))) = (3 - ↑0 - dg 1 0 1 - dg 1 0 1 - dg 0 0 1 - dg 0 0 1) * ((3 - ↑0 - dg 1 0 1 - dg 1 0 1 - dg 0 0 1) * ((3 - ↑0 - dg 1 0 1 - dg 1 0 1) * ((fp N) ((An 1 b) ((An 1 a) Ω))) ((An 1 d) ((An 1 c) Ω))))
    rw [S3c (g := fun u v w => 144 * (x u v w a b * x u v w c d)) fun u v w hu hv hw => by simp only [An_An 0 _ 1, map_neg, neg_neg, LinearMap.neg_apply, A, V, ha, hb, hc, hd, hu, hv, hw], S3_mul] at this
    --> this : (144 * S3 N fun u v w => x u v w a b * x u v w c d) = …
    norm_num [dg] at this; rw [gm2]; /-> this : (144 * S3 N fun u v w => x u v w a b * x u v w c d) = 2 * (3 * ((fp N) ((An 1 b) ((An 1 a) Ω))) ((An 1 d) ((An 1 c) Ω)))  ⊢ ((fp N) ((An 1 b) ((An 1 a) Ω))) ((An 1 d) ((An 1 c) Ω)) = 24 * S3 N fun u v w => x u v w a b * x u v w c d -/ linarith
  have D10 (a b c d) : gm2 N Ω 1 0 a b c d = gm2 N Ω 0 1 b a d c := by simp [gm2, An_An 0 _ 1]
  have G0 (z) : P2 nML z (gm1 N Ω 0) = 36 * S3 N fun u v w => Sm N fun b => Q nML z (x · u v b w) (x · u v b w) := by
    show _ = 36 * S3 N fun u v w => Sm N fun b => S2 nML fun a c => x a u v b w * z a c * x c u v b w
    --> ⊢ P2 nML z (gm1 N Ω 0) = 36 * S3 N fun u v w => Sm N fun b => S2 nML fun a c => x a u v b w * z a c * x c u v b w
    simp only [← S2_Sm, S3_S2]; rw [← S2_mul]; refine S2c fun a c ha hc => ?_
    --> a c : ℕ;  ha : a < nML;  hc : c < nML
    --> ⊢ z a c * gm1 N Ω 0 a c = 36 * S3 N fun a_1 b c_1 => Sm N fun i => x a a_1 b i c_1 * z a c * x c a_1 b i c_1
    have : (Sm N fun b => gm2 N Ω 0 1 a b c b) = _ * gm1 N Ω 0 a c := (hn.an two_pos (ha.trans_le l)).fp 1 one_lt_two _
    --> this : (Sm N fun b => gm2 N Ω 0 1 a b c b) = (3 - ↑1 - dg 0 1 1) * gm1 N Ω 0 a c
    rw [Sc fun b hb => D01 a b c b (by omega) hb (by omega) hb, Sm_mul] at this
    --> this : (72 * Sm N fun b => S3 N fun u v w => x a u v b w * x c u v b w) = (3 - ↑1 - dg 0 1 1) * gm1 N Ω 0 a c
    simp only [S3_Sm, mul_comm _ (z a c), mul_assoc, S3_mul, Sm_mul]; norm_num [dg] at this; /-> this : (72 * Sm N fun b => S3 N fun u v w => x a u v b w * x c u v b w) = 2 * gm1 N Ω 0 a c  ⊢ z a c * gm1 N Ω 0 a c = 36 * (z a c * Sm N fun i => S3 N fun a_1 b c_1 => x a a_1 b i c_1 * x c a_1 b i c_1) -/ linear_combination -z a c / 2 * this
  have G1 (z) : P2 nML z (gm1 N Ω 1) = 24 * S3 N fun u v w => Sm N fun b => Q nML z (x b u v · w) (x b u v · w) := by
    show _ = 24 * S3 N fun u v w => Sm N fun b => S2 nML fun a c => x b u v a w * z a c * x b u v c w
    --> ⊢ P2 nML z (gm1 N Ω 1) = 24 * S3 N fun u v w => Sm N fun b => S2 nML fun a c => x b u v a w * z a c * x b u v c w
    simp only [← S2_Sm, S3_S2]; rw [← S2_mul]; refine S2c fun a c ha hc => ?_
    --> a c : ℕ;  ha : a < nML;  hc : c < nML
    --> ⊢ z a c * gm1 N Ω 1 a c = 24 * S3 N fun a_1 b c_1 => Sm N fun i => x i a_1 b a c_1 * z a c * x i a_1 b c c_1
    have : (Sm N fun b => gm2 N Ω 1 0 a b c b) = _ * gm1 N Ω 1 a c := (hn.an one_lt_two (ha.trans_le l)).fp 0 two_pos _
    --> this : (Sm N fun b => gm2 N Ω 1 0 a b c b) = (3 - ↑0 - dg 1 0 1) * gm1 N Ω 1 a c
    simp only [D10] at this; rw [Sc fun b hb => D01 b a b c hb (by omega) hb (by omega), Sm_mul] at this
    --> this : (72 * Sm N fun b => S3 N fun u v w => x b u v a w * x b u v c w) = (3 - ↑0 - dg 1 0 1) * gm1 N Ω 1 a c
    simp only [S3_Sm, mul_comm _ (z a c), mul_assoc, S3_mul, Sm_mul]; norm_num [dg] at this; /-> this : (72 * Sm N fun b => S3 N fun u v w => x b u v a w * x b u v c w) = 3 * gm1 N Ω 1 a c  ⊢ z a c * gm1 N Ω 1 a c = 24 * (z a c * Sm N fun i => S3 N fun a_1 b c_1 => x i a_1 b a c_1 * x i a_1 b c c_1) -/ linear_combination -z a c / 3 * this
  have N0 : fp N Ω Ω = 12 * ip5 N x x := by
    have : (Sm N fun a => Sm N fun b => gm2 N Ω 0 0 a b a b) = _ := Sc fun a ha => (hn.an two_pos ha).fp 0 two_pos _
    --> this : (Sm N fun a => Sm N fun b => gm2 N Ω 0 0 a b a b) = Sm N fun a => (3 - ↑0 - dg 0 0 1) * ((fp N) ((An 0 a) Ω)) ((An 0 a) Ω)
    rw [Sm_mul, hn.fp 0 two_pos, ← S2, S2c fun a b ha hb => D00 a b a b ha hb ha hb, S2_mul] at this
    --> this : (72 * S2 N fun a b => S3 N fun u v w => x a b u v w * x a b u v w) = (3 - ↑0 - dg 0 0 1) * ((3 - ↑0) * ((fp N) Ω) Ω)
    change 72 * ip5 N x x = _ at this; norm_num [dg] at this; /-> this : 72 * ip5 N x x = 2 * (3 * ((fp N) Ω) Ω) -/ linarith
  have P10 : P4 nML (z2 1 0) (gm2 N Ω 1 0) = P4 nML (fun a b c d => z2 1 0 b a d c) (gm2 N Ω 0 1) := by simp only [P4, D10]; /-> ⊢ (S4 nML fun a b c d => z2 1 0 a b c d * gm2 N Ω 0 1 b a d c) = S4 nML fun a b c d => z2 1 0 b a d c * gm2 N Ω 0 1 a b c d -/ exact (sw0 ..).trans (sw2 ..)
  have S := sos_pos l hn
  --> S : 0 ≤ S2 2 fun s t => z0 s t * ((fp N) Ω) Ω + P2 nML (z1 s t) (gm1 N Ω s) + P2 nML (z1t s t) (gm1 N Ω t) + P4 nML (z2 s t) (gm2 N Ω s t)
  have two (f : T2) : S2 2 f = f 0 0 + f 0 1 + (f 1 0 + f 1 1) := by simp [S2, Sm, sum_range_succ]
  rw [two, P10] at S; simp only [PQ _ _ _ _ D01, PQ _ _ _ _ D00, PQ _ _ _ _ D11] at S
  have R (s) (hs : s < 2) : 0 ≤ P2 _ _ (gm1 N Ω s) := psd_fp (f_z1 s hs) N (An s · Ω)
  --> R : ∀ s < 2, 0 ≤ P2 nML (fun a c => cm a c - dg a c ((↑(dn a) - ↑muN) / 1024) - ∑ t ∈ range 2, (z1 s t a c + z1t t s a c)) (gm1 N Ω s)
  simp only [sum_range_succ, sum_range_zero, zero_add, P2_sub, P2_add] at R
  --> R : ∀ s < 2, 0 ≤ P2 nML cm (gm1 N Ω s) - P2 nML (fun a c => dg a c ((↑(dn a) - ↑muN) / 1024)) (gm1 N Ω s) - (P2 nML (z1 s 0) (gm1 N Ω s) + P2 nML (z1t 0 s) (gm1 N Ω s) + (P2 nML (z1 s 1) (gm1 N Ω s) + P2 nML (z1t 1 s) (gm1 N Ω s)))
  have R0 := R 0 two_pos; have R1 := R 1 one_lt_two
  --> R0 : 0 ≤ P2 nML cm (gm1 N Ω 0) - P2 nML (fun a c => dg a c ((↑(dn a) - ↑muN) / 1024)) (gm1 N Ω 0) - (P2 nML (z1 0 0) (gm1 N Ω 0) + P2 nML (z1t 0 0) (gm1 N Ω 0) + (P2 nML (z1 0 1) (gm1 N Ω 0) + P2 nML (z1t 1 0) (gm1 N Ω 0)))
  --> R1 : 0 ≤ P2 nML cm (gm1 N Ω 1) - P2 nML (fun a c => dg a c ((↑(dn a) - ↑muN) / 1024)) (gm1 N Ω 1) - (P2 nML (z1 1 0) (gm1 N Ω 1) + P2 nML (z1t 0 1) (gm1 N Ω 1) + (P2 nML (z1 1 1) (gm1 N Ω 1) + P2 nML (z1t 1 1) (gm1 N Ω 1)))
  have DL (y : ℕ → ℝ) : Q nML (fun a c => dg a c (((dn a : ℝ) - muN) / 1024)) y y = Sm N fun a => dl a * (y a * y a) := by
    rw [Q_dgf, Sm, scut l fun a k _ => by simp [dl, k.not_gt]]; /-> ⊢ ∑ i ∈ range nML, (↑(dn i) - ↑muN) / 1024 * (y i * y i) = ∑ i ∈ range nML, dl i * (y i * y i) -/ exact scg fun a k => by rw [dl, if_pos k]
  rw [G0 cm, G0 (fun a c => dg a c _)] at R0; rw [G1 cm, G1 (fun a c => dg a c _)] at R1; simp only [DL] at R0 R1
  --> R0 : 0 ≤ ((36 * S3 N fun u v w => Sm N fun b => Q nML cm (fun x_1 => x x_1 u v b w) fun x_1 => x x_1 u v b w) - 36 * S3 N fun u v w => Sm N fun b => Sm N fun a => dl a * (x a u v b w * x a u v b w)) - …
  --> R1 : 0 ≤ ((24 * S3 N fun u v w => Sm N fun b => Q nML cm (fun x_1 => x b u v x_1 w) fun x_1 => x b u v x_1 w) - 24 * S3 N fun u v w => Sm N fun b => Sm N fun a => dl a * (x b u v a w * x b u v a w)) - …
  have nn {f : ℕ → T2} (k : ∀ u v w, 0 ≤ f u v w) : 0 ≤ S3 N f := by unfold S3 Sm; /-> ⊢ 0 ≤ ∑ i ∈ range N, (fun a => ∑ i ∈ range N, (fun b => ∑ i ∈ range N, (fun c => f a b c) i) i) i -/ exact sum_nonneg fun u _ => sum_nonneg fun v _ => sum_nonneg fun w _ => k u v w
  have Za := nn fun u v w => zab_pos fun a b => x a u v b w
  --> Za : 0 ≤ S3 N fun u v w => qf nML (fun a b c d => WWL 0 a b c d - fold cm eRel a b c d - z2 0 1 a b c d - z2 1 0 b a d c) (fun a b => x a u v b w) fun a b => x a u v b w
  have Z0 := nn fun u v w => zss_pos two_pos (x := fun a b => x a b u v w) fun _ _ => h.p ..
  --> Z0 : 0 ≤ S3 N fun u v w => qf nML (fun a b c d => 0.5 * WWL 1 a b c d - z2 0 0 a b c d) (fun a b => x a b u v w) fun a b => x a b u v w
  have Z1 := nn fun u v w => zss_pos one_lt_two (x := x u v w) fun _ _ => h.r ..
  --> Z1 : 0 ≤ S3 N fun u v w => qf nML (fun a b c d => 0.5 * WWL 1 a b c d - z2 1 1 a b c d) (x u v w) (x u v w)
  have qm (k) (W : T4) (x) : qf nML (fun a b c d => k * W a b c d) x x = k * qf nML W x x := by simp only [qf_eq, mul_assoc, S2_mul]
  simp only [qf_sub, qm, qf_fold, S3_sub, S3_mul] at Za Z0 Z1
  --> Z0 : 0 ≤ (0.5 * S3 N fun a b c => qf nML (WWL 1) (fun a_1 b_1 => x a_1 b_1 a b c) fun a_1 b_1 => x a_1 b_1 a b c) - S3 N fun a b c => qf nML (z2 0 0) (fun a_1 b_1 => x a_1 b_1 a b c) fun a_1 b_1 => x a_1 b_1 a b c
  --> Z1 : 0 ≤ (0.5 * S3 N fun a b c => qf nML (WWL 1) (x a b c) (x a b c)) - S3 N fun a b c => qf nML (z2 1 1) (x a b c) (x a b c)
  have Z := mul_nonneg f_z0 (fp_pos N Ω); simp only [sum_range_succ, sum_range_zero] at Z; rw [N0] at Z S
  --> Z : 0 ≤ (-eRel - 4 * ↑muN / 1024 - (0 + (0 + z0 0 0 + z0 0 1) + (0 + z0 1 0 + z0 1 1))) * (12 * ip5 N x x)
  have w0 := S5_ab N fun a b c d e => dl a * (x a b c d e * x a b c d e)
  --> w0 : (S3 N fun u v w => S2 N fun a b => dl a * (x a u v b w * x a u v b w)) = S5 N fun a b c d e => dl a * (x a b c d e * x a b c d e)
  have w3 := S5_ab N fun a b c d e => dl d * (x a b c d e * x a b c d e)
  --> w3 : (S3 N fun u v w => S2 N fun a b => dl b * (x a u v b w * x a u v b w)) = S5 N fun a b c d e => dl d * (x a b c d e * x a b c d e)
  have w5 := S5_ab N fun a b c d e => x a b c d e * x a b c d e
  --> w5 : (S3 N fun u v w => S2 N fun a b => x a u v b w * x a u v b w) = S5 N fun a b c d e => x a b c d e * x a b c d e
  rw [S3c fun _ _ _ _ _ _ => S2_tr ..] at w0; simp only [S2] at w0 w3
  --> w0 : (S3 N fun x_1 x_2 x_3 => Sm N fun a => Sm N fun b => dl b * (x b x_1 x_2 a x_3 * x b x_1 x_2 a x_3)) = …
  --> w3 : (S3 N fun u v w => Sm N fun a => Sm N fun b => dl b * (x a u v b w * x a u v b w)) = …
  have w1 : (S5 N fun a b c d e => dl a * (x a b c d e * x a b c d e)) = S5 N fun a b c d e => dl b * (x a b c d e * x a b c d e) := (S3_p ..).trans (S5c fun a b c d e _ => by simp only [h.p a b]; /-> a b c d e : ℕ;  x✝ : a < N ∧ b < N ∧ c < N ∧ d < N ∧ e < N  ⊢ dl b * (-x a b c d e * -x a b c d e) = dl b * (x a b c d e * x a b c d e) -/ ring)
  have w2 : (S5 N fun a b c d e => dl b * (x a b c d e * x a b c d e)) = S5 N fun a b c d e => dl c * (x a b c d e * x a b c d e) := (S3_q ..).trans (S5c fun a b c d e _ => by simp only [h.q a b c]; /-> a b c d e : ℕ;  x✝ : a < N ∧ b < N ∧ c < N ∧ d < N ∧ e < N  ⊢ dl c * (-x a b c d e * -x a b c d e) = dl c * (x a b c d e * x a b c d e) -/ ring)
  have w4 : (S5 N fun a b c d e => dl d * (x a b c d e * x a b c d e)) = S5 N fun a b c d e => dl e * (x a b c d e * x a b c d e) := (S3c fun _ _ _ _ _ _ => S2_tr ..).trans (S5c fun a b c d e _ => by simp only [h.r a b c d e]; /-> a b c d e : ℕ;  x✝ : a < N ∧ b < N ∧ c < N ∧ d < N ∧ e < N  ⊢ dl e * (-x a b c d e * -x a b c d e) = dl e * (x a b c d e * x a b c d e) -/ ring)
  have ad (f g : T5) : (S5 N fun a b c d e => f a b c d e + g a b c d e) = S5 N f + S5 N g := by ss
  have ml (k) (f : T5) : (S5 N fun a b c d e => k * f a b c d e) = k * S5 N f := by ss
  simp only [add_mul, ad, ml, Fm, EF, oneq.eq_1 N, div_eq_inv_mul (Sm _ _), S3_add, S3_sub, S3_mul, ip5, w5] at Z S ⊢
  --> Z : 0 ≤ … * (12 * S5 N fun a b c d e => x a b c d e * x a b c d e)  ⊢ (long)
  linarith
lemma Fm_step {N y v} (l : nML ≤ N) (h : Anti y) (hv : v < nVL) (k : ℝ) :
    Fm N (y + k • psiL v) (y + k • psiL v) = Fm N y y + 2 * k * ip5 N y (resL v) + k^2 * (12 * enL v) := by
  have E {y} (h : Anti y) : Fm N y (psiL v) = ip5 N y (resL v) := by
    rw [resL, ← EF_hop (W := WWL 0) (V := WWL 1) h l (fun _ _ _ _ _ => if_neg (by omega)) (fun _ _ _ _ _ => if_neg (by omega)), Fm, EF, EF]; congr 3; refine S3c fun u p w _ _ _ => ?_
    --> u p w : ℕ;  x✝² : u < N;  x✝¹ : p < N;  x✝ : w < N
    --> ⊢ (((qf nML (WWL 0) (fun a b => y a u p b w) fun a b => psiL v a u p b w) - oneq nML nML cm eRel (fun a b => y a u p b w) fun a b => psiL v a u p b w) + oneq N nML cm eRel (fun a b => y a u p b w) fun a b => psiL v a u p b w) = qf nML (WWL 0) (fun a b => y a u p b w) fun a b => psiL v a u p b w
    generalize (fun a b => y a u p b w) = x
    --> x : ℕ → ℕ → ℝ
    --> ⊢ (((qf nML (WWL 0) x fun a b => psiL v a u p b w) - oneq nML nML cm eRel x fun a b => psiL v a u p b w) + oneq N nML cm eRel x fun a b => psiL v a u p b w) = qf nML (WWL 0) x fun a b => psiL v a u p b w
    have z (a b) (h : ¬ (a < nML ∧ b < nML)) : psiL v a u p b w = 0 := if_neg (by omega)
    suffices oneq N nML cm eRel x (fun a b => psiL v a u p b w) = oneq nML nML cm eRel x (fun a b => psiL v a u p b w) by rw [this]; /-> this : (oneq N nML cm eRel x fun a b => psiL v a u p b w) = oneq nML nML cm eRel x fun a b => psiL v a u p b w  ⊢ (… + oneq nML nML cm eRel x fun a b => psiL v a u p b w) = … -/ ring
    simp only [oneq, Sm]
    rw [S2_cut l fun a b h => by simp [z a b h], scut l fun b _ _ => by simp [Q, fun a => z a b (by omega)], scut l fun a _ _ => by simp [Q, fun b => z a b (by omega)]]
  have e : ip5 N (psiL v) (resL v) = 12 * enL v := (S5_cut l fun a b c d e h => by simp [psiL, h]).trans (en_eqL hv)
  rw [← e, ← E h, ← E (psi_antiL hv)]
  --> ⊢ Fm N (y + k • psiL v) (y + k • psiL v) = Fm N y y + 2 * k * Fm N y (psiL v) + k ^ 2 * Fm N (psiL v) (psiL v)
  have q (u) (x y : T2) : qf nML (WWL u) (fun a b => x a b + k * y a b) (fun a b => x a b + k * y a b) = qf nML (WWL u) x x + (2 * k) * qf nML (WWL u) x y + k^2 * qf nML (WWL u) y y := by
    have s : qf nML (WWL u) y x = qf nML (WWL u) x y := by
      simp only [qf_WWL, qf_blkL]; sc; rw [Q_tr]; /-> x✝ : x✝¹ ∈ range 14  ⊢ Q (nPrL 0 x✝¹) (fun i j => wiL u x✝¹ j i) (vecL 0 x x✝¹) (vecL 0 y x✝¹) = Q (nPrL 0 x✝¹) (wiL u x✝¹) (vecL 0 x x✝¹) (vecL 0 y x✝¹) -/ exact Q_congr fun i _ j _ => by rw [wiL, wiL, wqL, wqL, max_comm, min_comm]
    have r (w a b c d : ℝ) : w * ((a + k*b) * (c + k*d)) = w * (a*c) + k * (w * (a*d)) + k * (w * (b*c)) + k^2 * (w * (b*d)) := by ring
    simp only [qf_eq, r, S2_add, S2_mul] at s ⊢; rw [s]; /-> s : (S2 nML fun a b => S2 nML fun c d => WWL u a b c d * (y a b * x c d)) = S2 nML fun a b => S2 nML fun c d => WWL u a b c d * (x a b * y c d)  ⊢ (long) -/ ring
  have o (N) (x y : T2) : oneq N nML cm eRel (fun a b => x a b + k * y a b) (fun a b => x a b + k * y a b) = oneq N nML cm eRel x x + (2 * k) * oneq N nML cm eRel x y + k^2 * oneq N nML cm eRel y y := by
    have q (x y : ℕ → ℝ) : Q nML cm (fun a => x a + k * y a) (fun a => x a + k * y a) = Q nML cm x x + (2*k) * Q nML cm x y + k^2 * Q nML cm y y := by
      have s : Q nML cm x y = Q nML cm y x := by rw [Q_tr]; /-> ⊢ Q nML (fun i j => cm j i) y x = Q nML cm y x -/ exact Q_congr fun i _ j _ => by simp only [cm, max_comm, min_comm, eq_comm]
      rw [two_mul, add_mul]; nth_rw 1 [s]; simp only [Q, mul_sum, ← sum_add_distrib]; sc; sc; /-> x✝² : x✝³ ∈ range nML;  x✝ : x✝¹ ∈ range nML  ⊢ (x x✝³ + k * y x✝³) * cm x✝³ x✝¹ * (x x✝¹ + k * y x✝¹) = x x✝³ * cm x✝³ x✝¹ * x x✝¹ + (k * (y x✝³ * cm x✝³ x✝¹ * x x✝¹) + k * (x x✝³ * cm x✝³ x✝¹ * y x✝¹)) + k ^ 2 * (y x✝³ * cm x✝³ x✝¹ * y x✝¹) -/ ring
    have r (a b : ℝ) : (a + k*b) * (a + k*b) = a*a + (2*k) * (a*b) + k^2 * (b*b) := by ring
    simp only [oneq, q, r, Sm_add, Sm_mul, S2_add, S2_mul]; ring
  rw [show y + k • psiL v = fun a b c d e => y a b c d e + k * psiL v a b c d e from rfl]
  --> ⊢ (Fm N (fun a b c d e => y a b c d e + k * psiL v a b c d e) fun a b c d e => y a b c d e + k * psiL v a b c d e) = …
  simp only [Fm, EF, q, o, S3_add, S3_sub, S3_mul]; ring
def Bn : T5 := fun a b c d e => ((dn a + dn b + dn c + dn d + dn e - muN : ℕ) : ℝ) / 1024
lemma temple {N v} (l : nML ≤ N) (hv : v < nVL) : (S5 N fun a b c d e => resL v a b c d e * resL v a b c d e / Bn a b c d e) ≤ 12 * enL v := by
  rw [S5_cut l fun a b c d e h => by simp [res_zeroL (v := v) (not_and_of_not_left _ h)],
    sortedL hv (res_antiL hv) (by constructor <;> intros <;> simp only [Bn] <;> congr 2 <;> omega)]
  --> ⊢ 12 * ∑ c ∈ range nML, ∑ b ∈ range c, ∑ a ∈ range b, ∑ i ∈ range (nPrL 1 (ldeL v a b c)), vecL 1 (fun d e => …) (ldeL v a b c) i ≤ 12 * enL v
  refine mul_le_mul_of_nonneg_left (le_trans ?_ ((div_le_div_iff_of_pos_right (by norm_num)).1 (f_temple v (f_low.1 ▸ hv)))) (by norm_num)
  --> ⊢ … ≤ (∑ c ∈ range nML, varc v c) * sqr (2048 / ↑sclL) * 1024
  simp only [varc, varrow, Nat.cast_sum, sum_mul]; refine sle fun c hc => sle fun b hb => sle fun a ha => sle fun i hi => ?_
  --> c : ℕ;  hc : c < nML;  b : ℕ;  hb : b < c;  a : ℕ;  ha : a < b;  i : ℕ
  --> hi : i < nPrL 1 (ldeL v a b c)
  --> ⊢ … ≤ ↑(vterm (rrL v a b c (prAL 1 (ldeL v a b c) i) (prBL 1 (ldeL v a b c) i)) (dn a + dn b + dn c + dn (prAL 1 (ldeL v a b c) i) + dn (prBL 1 (ldeL v a b c) i) - muN)) * sqr (2048 / ↑sclL) * 1024
  simp only [vecL, res_eqL hv (tgtL hv ha hb hc hi), Bn, vterm]
  generalize rrL _ _ _ _ _ _ = r; generalize _ - muN = B
  --> r B : ℕ
  --> ⊢ (↑r - 16888498602639360000) / (2 * ↑sclL) * ((↑r - 16888498602639360000) / (2 * ↑sclL)) / (↑B / 1024) ≤ ↑(if B = 0 then 0 else ((r - 16888498602639360000 + (16888498602639360000 - r)) / 4096 + 1) * ((r - 16888498602639360000 + (16888498602639360000 - r)) / 4096 + 1) / B + 1) * sqr (2048 / ↑sclL) * 1024
  split_ifs with z
  --> z : B = 0  ⊢ … ≤ ↑0 * sqr (2048 / ↑sclL) * 1024
  · simp [z]
  --> z : ¬B = 0  ⊢ … ≤ ↑(… + 1) * sqr (2048 / ↑sclL) * 1024
  generalize hq : (r - 16888498602639360000 + (16888498602639360000 - r)) / 4096 + 1 = q
  --> q : ℕ;  hq : (r - 16888498602639360000 + (16888498602639360000 - r)) / 4096 + 1 = q
  --> ⊢ … ≤ ↑(q * q / B + 1) * sqr (2048 / ↑sclL) * 1024
  have h1 : (r:ℝ) ≤ 16888498602639360000 + 4096 * q := by norm_cast; /-> ⊢ r ≤ 16888498602639360000 + 4096 * q -/ omega
  have h2 : 16888498602639360000 ≤ (r:ℝ) + 4096 * q := by norm_cast; /-> ⊢ 16888498602639360000 ≤ r + 4096 * q -/ omega
  have B0 : (0:ℝ) < B := by positivity
  have h3 : (q:ℝ) * q / B ≤ (q * q / B + 1 : ℕ) := by rw [div_le_iff₀' B0]; /-> ⊢ ↑q * ↑q ≤ ↑B * ↑(q * q / B + 1) -/ exact_mod_cast (Nat.lt_mul_div_succ _ (by omega)).le
  have h4 : ((r:ℝ) - 16888498602639360000)^2 ≤ (4096 * q)^2 := sq_le_sq' (by linarith) (by linarith)
  rw [← sq, div_pow, sqr_eq]; grw [h4, ← h3]; apply le_of_eq; field_simp; /-> ⊢ 4096 ^ 2 * ↑q ^ 2 / ↑sclL ^ 2 = ↑q ^ 2 * 2 ^ 2 * 2048 ^ 2 / ↑sclL ^ 2 -/ ring
lemma finite_pos {N x} (l : nML ≤ N) (h : Anti x) : 0 ≤ Fm N x x := by
  obtain ⟨nv, l0, l1, l2, L0, L1, L2, c0, c1, c2, vt⟩ := f_low
  --> nv : nVL = 3;  l0 : labL 0 = 0;  l1 : labL 1 = 6;  l2 : labL 2 = 8;  L0 : vLL 0 = 6;  L1 : vLL 1 = 8
  --> L2 : vLL 2 = 0;  c0 : cnL 0 0 1 2 0 1 ≠ 1048576;  c1 : cnL 1 0 1 2 0 2 ≠ 1048576
  --> c2 : cnL 2 0 1 2 1 2 ≠ 1048576;  vt : ∀ v < 3, 0 < vTL v
  have M := f_nML.1
  --> M : 3 ≤ nML
  have ad {y} (h : Anti y) (k : ℝ) (v) (hv : v < 3 := by omega) : Anti (y + k • psiL v) := by
    have p := psi_antiL (nv ▸ hv)
    --> p : Anti (psiL v)
    constructor <;> intro a b c d e <;> simp only [Pi.add_apply, Pi.smul_apply, smul_eq_mul]
    --> a b c d e : ℕ  ⊢ y b a c d e + k * psiL v b a c d e = -(y a b c d e + k * psiL v a b c d e)
    exacts [by rw [h.p, p.p]; ring, by rw [h.q, p.q]; ring, by rw [h.r, p.r]; /-> ⊢ -y a b c d e + k * -psiL v a b c d e = -(y a b c d e + k * psiL v a b c d e) -/ ring]
  have w (a) (h : a < 3) : wtL a = 0 := by have := f_dn a (by omega); /-> this : a < 3 ∧ dn a = 0 ∧ wtL a = 0 ∨ 3 ≤ a ∧ muN < dn a -/ omega
  have nz (v d e) (hv : v < 3) (hd : d < 3) (he : e < 3) (k : (labL 0 + labL 1 + labL 2 + labL d + labL e) % 14 = vLL v) (c : cnL v 0 1 2 d e ≠ 1048576) : psiL v 0 1 2 d e ≠ 0 := by
    rw [psiL, if_pos ⟨by omega, k, by simpa [w, hd, he] using vt v hv⟩, sub_ne_zero]; /-> ⊢ ↑(cnL v 0 1 2 d e) ≠ 1048576 -/ exact_mod_cast c
  obtain ⟨y, k0, k1, k2, hy, rfl, y0, y1, y2⟩ : ∃ (y : T5) (k0 k1 k2 : ℝ), Anti y ∧ x = y + k0 • psiL 0 + k1 • psiL 1 + k2 • psiL 2 ∧ y 0 1 2 0 1 = 0 ∧ y 0 1 2 0 2 = 0 ∧ y 0 1 2 1 2 = 0 := by
    have z (v d e) (k : (labL 0 + labL 1 + labL 2 + labL d + labL e) % 14 ≠ vLL v) : psiL v 0 1 2 d e = 0 := if_neg fun h => k h.2.1
    have n0 := nz 0 0 1 (by omega) (by omega) (by omega) (by omega) c0
    --> n0 : psiL 0 0 1 2 0 1 ≠ 0
    have n1 := nz 1 0 2 (by omega) (by omega) (by omega) (by omega) c1
    --> n1 : psiL 1 0 1 2 0 2 ≠ 0
    have n2 := nz 2 1 2 (by omega) (by omega) (by omega) (by omega) c2
    --> n2 : psiL 2 0 1 2 1 2 ≠ 0
    refine ⟨_, x 0 1 2 0 1 / psiL 0 0 1 2 0 1, x 0 1 2 0 2 / psiL 1 0 1 2 0 2, x 0 1 2 1 2 / psiL 2 0 1 2 1 2,
      ad (ad (ad h (-(x 0 1 2 0 1 / psiL 0 0 1 2 0 1)) 0) (-(x 0 1 2 0 2 / psiL 1 0 1 2 0 2)) 1) (-(x 0 1 2 1 2 / psiL 2 0 1 2 1 2)) 2, by module, ?_⟩
    simp [z 1 0 1 (by omega), z 2 0 1 (by omega), z 0 0 2 (by omega), z 2 0 2 (by omega), z 0 1 2 (by omega), z 1 1 2 (by omega), n0, n1, n2]
  --> ⊢ 0 ≤ Fm N (y + k0 • psiL 0 + k1 • psiL 1 + k2 • psiL 2) (y + k0 • psiL 0 + k1 • psiL 1 + k2 • psiL 2)
  have cr (y : T5) (k : ℝ) (u v) (n : vLL u ≠ vLL v) : ip5 N (y + k • psiL u) (resL v) = ip5 N y (resL v) := S5c fun a b c d e _ => by
    --> hy : Anti y✝;  h : Anti (y✝ + k0 • psiL 0 + k1 • psiL 1 + k2 • psiL 2);  y0 : y✝ 0 1 2 0 1 = 0
    --> y1 : y✝ 0 1 2 0 2 = 0;  y2 : y✝ 0 1 2 1 2 = 0;  k : ℝ;  u v : ℕ;  n : vLL u ≠ vLL v;  a b c d e : ℕ
    --> x✝ : a < N ∧ b < N ∧ c < N ∧ d < N ∧ e < N
    --> ⊢ (y + k • psiL u) a b c d e * resL v a b c d e = y a b c d e * resL v a b c d e
    by_cases k : (labL a + labL b + labL c + labL d + labL e) % 14 = vLL v
    --> k : (labL a + labL b + labL c + labL d + labL e) % 14 = vLL v
    --> ⊢ (y + k✝ • psiL u) a b c d e * resL v a b c d e = y a b c d e * resL v a b c d e
    · simp [psiL, k, n.symm]
    --> k : ¬(labL a + labL b + labL c + labL d + labL e) % 14 = vLL v
    --> ⊢ (y + k✝ • psiL u) a b c d e * resL v a b c d e = y a b c d e * resL v a b c d e
    · simp [res_zeroL (not_and_of_not_right _ k)]
  rw [Fm_step l (ad (ad hy k0 0) k1 1) (by omega), Fm_step l (ad hy k0 0) (by omega), Fm_step l hy (by omega), cr _ _ 0 1 (by omega), cr _ _ 1 2 (by omega), cr _ _ 0 2 (by omega)]
  --> ⊢ 0 ≤ Fm N y y + 2 * k0 * ip5 N y (resL 0) + k0 ^ 2 * (12 * enL 0) + 2 * k1 * ip5 N y (resL 1) + k1 ^ 2 * (12 * enL 1) + 2 * k2 * ip5 N y (resL 2) + k2 ^ 2 * (12 * enL 2)
  have low (a b c d e) (ha : a < 3) (hb : b < 3) (hc : c < 3) (hd : d < 3) (he : e < 3) : y a b c d e = 0 := by
    have : y 0 1 2 d e = 0 := by
      have := hy.r 0 1 2 d e; clear * - this y0 y1 y2 hd he; /-> this : y 0 1 2 e d = -y 0 1 2 d e -/ interval_cases d <;> interval_cases e <;> linarith
    have p1 := hy.p a b c d e; have p2 := hy.q a b c d e; have p3 := hy.q b a c d e; have p4 := hy.p a c b d e; have p5 := hy.p b c a d e
    --> p1 : y b a c d e = -y a b c d e;  p2 : y a c b d e = -y a b c d e;  p3 : y b c a d e = -y b a c d e
    --> p4 : y c a b d e = -y a c b d e;  p5 : y c b a d e = -y b c a d e
    clear * - this p1 p2 p3 p4 p5 ha hb hc; interval_cases a <;> interval_cases b <;> interval_cases c <;> linarith
  let T := fun (v : ℕ) (k : ℝ) a b c d e => 2 * k * (y a b c d e * resL v a b c d e) + k^2 * (resL v a b c d e * resL v a b c d e / Bn a b c d e)
  have P : (S5 N fun _ _ _ _ _ => 0) ≤ S5 N fun a b c d e => (4 * muN / 1024 + dl a + dl b + dl c + dl d + dl e) * (y a b c d e * y a b c d e) + T 0 k0 a b c d e + T 1 k1 a b c d e + T 2 k2 a b c d e := S5l fun a b c d e => by
    --> a b c d e : ℕ
    --> ⊢ 0 ≤ (4 * ↑muN / 1024 + dl a + dl b + dl c + dl d + dl e) * (y a b c d e * y a b c d e) + T 0 k0 a b c d e + T 1 k1 a b c d e + T 2 k2 a b c d e
    by_cases m : a < nML ∧ b < nML ∧ c < nML ∧ d < nML ∧ e < nML; swap
    --> m : ¬(a < nML ∧ b < nML ∧ c < nML ∧ d < nML ∧ e < nML)
    · simp only [T, res_zeroL (not_and_of_not_left _ m), mul_zero, zero_div, add_zero]
      --> ⊢ 0 ≤ (4 * ↑muN / 1024 + dl a + dl b + dl c + dl d + dl e) * (y a b c d e * y a b c d e)
      refine mul_nonneg ?_ (mul_self_nonneg _)
      --> ⊢ 0 ≤ 4 * ↑muN / 1024 + dl a + dl b + dl c + dl d + dl e
      have g (a) : -(muN:ℝ) / 1024 ≤ dl a := by unfold dl; /-> ⊢ -↑muN / 1024 ≤ if a < nML then (↑(dn a) - ↑muN) / 1024 else 0 -/ split_ifs <;> linarith [(dn a).cast_nonneg (α := ℝ), muN.cast_nonneg (α := ℝ)]
      simp only [not_and_or] at m
      --> m : ¬a < nML ∨ ¬b < nML ∨ ¬c < nML ∨ ¬d < nML ∨ ¬e < nML
      rcases m with m | m | m | m | m <;> linarith [show dl _ = 0 from if_neg m, g a, g b, g c, g d, g e]
    --> m : a < nML ∧ b < nML ∧ c < nML ∧ d < nML ∧ e < nML
    have one (v k) : 0 ≤ (4 * muN / 1024 + dl a + dl b + dl c + dl d + dl e) * (y a b c d e * y a b c d e) + T v k a b c d e := by
      obtain ⟨ha, hb, hc, hd, he⟩ := m
      --> ha : a < nML;  hb : b < nML;  hc : c < nML;  hd : d < nML;  he : e < nML
      by_cases s : muN < dn a + dn b + dn c + dn d + dn e
      --> s : muN < dn a + dn b + dn c + dn d + dn e
      · have B : 0 < Bn a b c d e := div_pos (Nat.cast_pos.2 (Nat.sub_pos_of_lt s)) (by norm_num)
        rw [show 4 * muN / 1024 + dl a + dl b + dl c + dl d + dl e = Bn a b c d e by simp only [Bn, Nat.cast_sub s.le, dl, ha, hb, hc, hd, he, if_true]; push_cast; /-> ⊢ 4 * ↑muN / 1024 + (↑(dn a) - ↑muN) / 1024 + (↑(dn b) - ↑muN) / 1024 + (↑(dn c) - ↑muN) / 1024 + (↑(dn d) - ↑muN) / 1024 + (↑(dn e) - ↑muN) / 1024 = (↑(dn a) + ↑(dn b) + ↑(dn c) + ↑(dn d) + ↑(dn e) - ↑muN) / 1024 -/ ring]
        --> ⊢ 0 ≤ Bn a b c d e * (y a b c d e * y a b c d e) + T v k a b c d e
        refine (div_nonneg (sq_nonneg (Bn a b c d e * y a b c d e + k * resL v a b c d e)) B.le).trans_eq ?_
        --> ⊢ (Bn a b c d e * y a b c d e + k * resL v a b c d e) ^ 2 / Bn a b c d e = …
        simp only [T]; field_simp; /-> ⊢ … = Bn a b c d e ^ 2 * y a b c d e ^ 2 + k * resL v a b c d e * (Bn a b c d e * y a b c d e * 2 + k * resL v a b c d e) -/ ring
      --> s : ¬muN < dn a + dn b + dn c + dn d + dn e
      · have K {a} (ha : a < nML) (h : dn a ≤ muN) : a < 3 := by have := f_dn a ha; omega
        simp only [T, low a b c d e (K ha (by omega)) (K hb (by omega)) (K hc (by omega)) (K hd (by omega)) (K he (by omega)), zero_mul, mul_zero, zero_add]
        --> ⊢ 0 ≤ k ^ 2 * (resL v a b c d e * resL v a b c d e / Bn a b c d e)
        rw [← sq, Bn]; /-> ⊢ 0 ≤ k ^ 2 * (resL v a b c d e ^ 2 / (↑(dn a + dn b + dn c + dn d + dn e - muN) / 1024)) -/ positivity
    have z (v k) (n : (labL a + labL b + labL c + labL d + labL e) % 14 ≠ vLL v) : T v k a b c d e = 0 := by simp [T, res_zeroL (not_and_of_not_right _ n)]
    generalize (labL a + labL b + labL c + labL d + labL e) % 14 = L at z
    --> L : ℕ;  z : ∀ (v : ℕ) (k : ℝ), L ≠ vLL v → T v k a b c d e = 0
    by_cases e0 : L = 6
    --> e0 : L = 6
    · linarith [one 0 k0, z 1 k1 (by omega), z 2 k2 (by omega)]
    --> e0 : ¬L = 6
    by_cases e1 : L = 8
    --> e1 : L = 8
    · linarith [one 1 k1, z 0 k0 (by omega), z 2 k2 (by omega)]
    --> e1 : ¬L = 8
    · linarith [one 2 k2, z 0 k0 (by omega), z 1 k1 (by omega)]
  --> P : (S5 N fun x x_1 x_2 x_3 x_4 => 0) ≤ S5 N fun a b c d e => (4 * ↑muN / 1024 + dl a + dl b + dl c + dl d + dl e) * (y a b c d e * y a b c d e) + T 0 k0 a b c d e + T 1 k1 a b c d e + T 2 k2 a b c d e
  have sa (f g : T5) : (S5 N fun a b c d e => f a b c d e + g a b c d e) = S5 N f + S5 N g := by ss
  have ml (k) (f : T5) : (S5 N fun a b c d e => k * f a b c d e) = k * S5 N f := by ss
  rw [show (S5 N fun _ _ _ _ _ => 0) = 0 by ss] at P
  --> P : 0 ≤ S5 N fun a b c d e => (4 * ↑muN / 1024 + dl a + dl b + dl c + dl d + dl e) * (y a b c d e * y a b c d e) + T 0 k0 a b c d e + T 1 k1 a b c d e + T 2 k2 a b c d e
  simp only [T, sa, ml] at P
  have t (v) (k : ℝ) (hv : v < nVL) := mul_le_mul_of_nonneg_left (temple l hv) (sq_nonneg k)
  --> t : ∀ (v : ℕ) (k : ℝ), v < nVL → (k ^ 2 * S5 N fun a b c d e => resL v a b c d e * resL v a b c d e / Bn a b c d e) ≤ k ^ 2 * (12 * enL v)
  simp only [ip5]; /-> ⊢ 0 ≤ (((Fm N y y + 2 * k0 * S5 N fun a b c d e => y a b c d e * resL 0 a b c d e) + k0 ^ 2 * (12 * enL 0) + 2 * k1 * S5 N fun a b c d e => y a b c d e * resL 1 a b c d e) + k1 ^ 2 * (12 * enL 1) + 2 * k2 * S5 N fun a b c d e => y a b c d e * resL 2 a b c d e) + k2 ^ 2 * (12 * enL 2) -/ linarith [gap_ineq l hy, t 0 k0 (by omega), t 1 k1 (by omega), t 2 k2 (by omega)]
end

-- From the continuum to the finite model
abbrev Sp3 := Space × Space × Space
abbrev Cf := Fin 5 → Space
lemma mp5 (a b c d e : Fin 5) (h : Function.Bijective ![a, b, c, d, e] := by decide) :
    MeasurePreserving (fun x : Cf => (((x a, x b), (x c, x d, x e)) : Sp2 × Sp3)) volume volume := by
  have i := MeasurePreserving.id (volume : Measure Space)
  --> i : MeasurePreserving id volume volume
  have m3 : MeasurePreserving (fun x : Fin 3 → Space => (x 0, x 1, x 2)) volume volume := (i.prod (volume_preserving_finTwoArrow Space)).comp (volume_preserving_piFinSuccAbove (fun _ : Fin 3 => Space) 0)
  have m4 : MeasurePreserving (fun x : Fin 4 → Space => (x 0, x 1, x 2, x 3)) volume volume := (i.prod m3).comp (volume_preserving_piFinSuccAbove (fun _ : Fin 4 => Space) 0)
  have m5 : MeasurePreserving (fun x : Cf => (x 0, x 1, x 2, x 3, x 4)) volume volume := (i.prod m4).comp (volume_preserving_piFinSuccAbove (fun _ : Fin 5 => Space) 0)
  have p : MeasurePreserving (fun (x : Cf) i => x (![a, b, c, d, e] i)) volume volume := (volume_measurePreserving_piCongrLeft (fun _ : Fin 5 => Space) (Equiv.ofBijective _ h)).symm
  exact ((volume_preserving_prodAssoc (α₁ := Space) (β₁ := Space) (γ₁ := Sp3)).symm).comp (m5.comp p)
lemma nuclei_eq : nuclei = [(1, nucV 0), (1, nucV 1), (1, nucV 2), (1, nucV 3), (1, nucV 4), (1, nucV 5), (1, nucV 6)] := by simp [nuclei, nucV, nuc]
lemma rep_eq : nuclearRepulsion nuclei = eNuc := by
  have e (i j) : √(sqr (nuc i 0 - nuc j 0) + sqr (nuc i 1 - nuc j 1)) = ‖nucV i - nucV j‖ := by
    rw [← Real.sqrt_sq (norm_nonneg _), nsq]; /-> ⊢ … = √((nucV i - nucV j).ofLp 0 ^ 2 + (nucV i - nucV j).ofLp 1 ^ 2 + (nucV i - nucV j).ofLp 2 ^ 2) -/ simp [nucV_ap, sqr_eq, show ∀ n, nuc n 2 = 0 from fun _ => rfl]
  simp [nuclei_eq, nuclearRepulsion, eNuc, e, sum_range_succ]; ring
section
variable {E : Type} [NormedAddCommGroup E] [NormedSpace ℝ E]
def den (α β γ s t : ℝ) (φ : Sp2 × Sp3 → E) (q : Sp2 × Sp3) : ℝ := α * (s * kd (fun x => φ ((x, q.1.2), q.2)) q.1.1 + t * kd (fun y => φ ((q.1.1, y), q.2)) q.1.2) +
  (β * (1 / ‖q.1.1 - q.1.2‖ - s * Un q.1.1 - t * Un q.1.2) + γ) * ‖φ q‖^2
def tot (α β γ : ℝ) (Ψ : Cf → E) (x : Cf) : ℝ := α * ∑ i, 1/2 * ∑ k, ‖fderiv ℝ Ψ x (Pi.single i (ek k))‖^2 + (β * coulomb nuclei x + 6 * γ) * ‖Ψ x‖^2
def pAB (Ψ : Cf → E) (q : Sp2 × Sp3) : E := Ψ ![q.1.1, q.2.1, q.2.2.1, q.1.2, q.2.2.2]
def pAA (Ψ : Cf → E) (q : Sp2 × Sp3) : E := Ψ ![q.1.1, q.1.2, q.2.1, q.2.2.1, q.2.2.2]
def pBB (Ψ : Cf → E) (q : Sp2 × Sp3) : E := Ψ ![q.2.1, q.2.2.1, q.2.2.2, q.1.1, q.1.2]
structure Pau (Ψ : Cf → E) : Prop where
  p : ∀ a b c d e, Ψ ![b, a, c, d, e] = -Ψ ![a, b, c, d, e]
  q : ∀ a b c d e, Ψ ![a, c, b, d, e] = -Ψ ![a, b, c, d, e]
  r : ∀ a b c d e, Ψ ![a, b, c, e, d] = -Ψ ![a, b, c, d, e]
lemma vec5 (x : Cf) : x = ![x 0, x 1, x 2, x 3, x 4] := by funext i; /-> i : Fin 5  ⊢ x i = ![x 0, x 1, x 2, x 3, x 4] i -/ fin_cases i <;> rfl
lemma decomp {Ψ : Cf → E} (D : Differentiable ℝ Ψ) (h : Pau Ψ) {α β γ u v w : ℝ} (A : HI (den α β γ (1/2) (1/3) (pAB Ψ)) u)
    (B : HI (den α β 0 0 0 (pAA Ψ)) v) (C : HI (den α β 0 0 0 (pBB Ψ)) w) : HI (tot α β γ Ψ) (6*u + 3*v + w) := by
  obtain ⟨ψ, h0⟩ : ∃ ψ : Space → Space → Space → Space → Space → E, ∀ a b c d e, Ψ ![a, b, c, d, e] = ψ a b c d e := ⟨_, fun _ _ _ _ _ => rfl⟩
  have h1 (a b c d e) : Ψ ![b, c, a, d, e] = ψ a b c d e := by rw [h.q, h.p, neg_neg, h0]
  have h2 (a b c d e) : Ψ ![c, a, b, d, e] = ψ a b c d e := by rw [h.p, h.q, neg_neg, h0]
  have h3 (a b c d e) : Ψ ![a, c, b, e, d] = ψ a b c d e := by rw [h.q, h.r, neg_neg, h0]
  have h4 (a b c d e) : Ψ ![b, a, c, e, d] = ψ a b c d e := by rw [h.p, h.r, neg_neg, h0]
  have h5 (a b c d e) : Ψ ![c, b, a, e, d] = ψ a b c d e := by rw [h.p, h.r, neg_neg, h1]
  have a0 := A.comp (mp5 0 3 1 2 4); have a1 := A.comp (mp5 1 3 2 0 4); have a2 := A.comp (mp5 2 3 0 1 4)
  --> a0 : HI (fun x => den α β γ (1 / 2) (1 / 3) (pAB Ψ) ((x 0, x 3), x 1, x 2, x 4)) u
  --> a1 : HI (fun x => den α β γ (1 / 2) (1 / 3) (pAB Ψ) ((x 1, x 3), x 2, x 0, x 4)) u
  --> a2 : HI (fun x => den α β γ (1 / 2) (1 / 3) (pAB Ψ) ((x 2, x 3), x 0, x 1, x 4)) u
  have a3 := A.comp (mp5 0 4 2 1 3); have a4 := A.comp (mp5 1 4 0 2 3); have a5 := A.comp (mp5 2 4 1 0 3)
  --> a3 : HI (fun x => den α β γ (1 / 2) (1 / 3) (pAB Ψ) ((x 0, x 4), x 2, x 1, x 3)) u
  --> a4 : HI (fun x => den α β γ (1 / 2) (1 / 3) (pAB Ψ) ((x 1, x 4), x 0, x 2, x 3)) u
  --> a5 : HI (fun x => den α β γ (1 / 2) (1 / 3) (pAB Ψ) ((x 2, x 4), x 1, x 0, x 3)) u
  have b0 := B.comp (mp5 0 1 2 3 4); have b1 := B.comp (mp5 1 2 0 3 4); have b2 := B.comp (mp5 2 0 1 3 4); have c0 := C.comp (mp5 3 4 0 1 2)
  --> b0 : HI (fun x => den α β 0 0 0 (pAA Ψ) ((x 0, x 1), x 2, x 3, x 4)) v
  --> b1 : HI (fun x => den α β 0 0 0 (pAA Ψ) ((x 1, x 2), x 0, x 3, x 4)) v
  --> b2 : HI (fun x => den α β 0 0 0 (pAA Ψ) ((x 2, x 0), x 1, x 3, x 4)) v
  --> c0 : HI (fun x => den α β 0 0 0 (pBB Ψ) ((x 3, x 4), x 0, x 1, x 2)) w
  simp only [den, pAB, pAA, pBB] at a0 a1 a2 a3 a4 a5 b0 b1 b2 c0
  --> a0 : HI (fun x => α * (1 / 2 * kd (fun x_1 => Ψ ![x_1, x 1, x 2, x 3, x 4]) (x 0) + 1 / 3 * kd (fun y => Ψ ![x 0, x 1, x 2, y, x 4]) (x 3)) + (β * (1 / ‖x 0 - x 3‖ - 1 / 2 * Un (x 0) - 1 / 3 * Un (x 3)) + γ) * ‖Ψ ![x 0, x 1, x 2, x 3, x 4]‖ ^ 2) u
  --> a1 : HI (fun x => α * (1 / 2 * kd (fun x_1 => Ψ ![x_1, x 2, x 0, x 3, x 4]) (x 1) + 1 / 3 * kd (fun y => Ψ ![x 1, x 2, x 0, y, x 4]) (x 3)) + (β * (1 / ‖x 1 - x 3‖ - 1 / 2 * Un (x 1) - 1 / 3 * Un (x 3)) + γ) * ‖Ψ ![x 1, x 2, x 0, x 3, x 4]‖ ^ 2) u
  --> a2 : HI (fun x => α * (1 / 2 * kd (fun x_1 => Ψ ![x_1, x 0, x 1, x 3, x 4]) (x 2) + 1 / 3 * kd (fun y => Ψ ![x 2, x 0, x 1, y, x 4]) (x 3)) + (β * (1 / ‖x 2 - x 3‖ - 1 / 2 * Un (x 2) - 1 / 3 * Un (x 3)) + γ) * ‖Ψ ![x 2, x 0, x 1, x 3, x 4]‖ ^ 2) u
  --> a3 : HI (fun x => α * (1 / 2 * kd (fun x_1 => Ψ ![x_1, x 2, x 1, x 4, x 3]) (x 0) + 1 / 3 * kd (fun y => Ψ ![x 0, x 2, x 1, y, x 3]) (x 4)) + (β * (1 / ‖x 0 - x 4‖ - 1 / 2 * Un (x 0) - 1 / 3 * Un (x 4)) + γ) * ‖Ψ ![x 0, x 2, x 1, x 4, x 3]‖ ^ 2) u
  --> a4 : HI (fun x => α * (1 / 2 * kd (fun x_1 => Ψ ![x_1, x 0, x 2, x 4, x 3]) (x 1) + 1 / 3 * kd (fun y => Ψ ![x 1, x 0, x 2, y, x 3]) (x 4)) + (β * (1 / ‖x 1 - x 4‖ - 1 / 2 * Un (x 1) - 1 / 3 * Un (x 4)) + γ) * ‖Ψ ![x 1, x 0, x 2, x 4, x 3]‖ ^ 2) u
  --> a5 : HI (fun x => α * (1 / 2 * kd (fun x_1 => Ψ ![x_1, x 1, x 0, x 4, x 3]) (x 2) + 1 / 3 * kd (fun y => Ψ ![x 2, x 1, x 0, y, x 3]) (x 4)) + (β * (1 / ‖x 2 - x 4‖ - 1 / 2 * Un (x 2) - 1 / 3 * Un (x 4)) + γ) * ‖Ψ ![x 2, x 1, x 0, x 4, x 3]‖ ^ 2) u
  --> b0 : HI (fun x => α * (0 * kd (fun x_1 => Ψ ![x_1, x 1, x 2, x 3, x 4]) (x 0) + 0 * kd (fun y => Ψ ![x 0, y, x 2, x 3, x 4]) (x 1)) + (β * (1 / ‖x 0 - x 1‖ - 0 * Un (x 0) - 0 * Un (x 1)) + 0) * ‖Ψ ![x 0, x 1, x 2, x 3, x 4]‖ ^ 2) v
  --> b1 : HI (fun x => α * (0 * kd (fun x_1 => Ψ ![x_1, x 2, x 0, x 3, x 4]) (x 1) + 0 * kd (fun y => Ψ ![x 1, y, x 0, x 3, x 4]) (x 2)) + (β * (1 / ‖x 1 - x 2‖ - 0 * Un (x 1) - 0 * Un (x 2)) + 0) * ‖Ψ ![x 1, x 2, x 0, x 3, x 4]‖ ^ 2) v
  --> b2 : HI (fun x => α * (0 * kd (fun x_1 => Ψ ![x_1, x 0, x 1, x 3, x 4]) (x 2) + 0 * kd (fun y => Ψ ![x 2, y, x 1, x 3, x 4]) (x 0)) + (β * (1 / ‖x 2 - x 0‖ - 0 * Un (x 2) - 0 * Un (x 0)) + 0) * ‖Ψ ![x 2, x 0, x 1, x 3, x 4]‖ ^ 2) v
  --> c0 : HI (fun x => α * (0 * kd (fun x_1 => Ψ ![x 0, x 1, x 2, x_1, x 4]) (x 3) + 0 * kd (fun y => Ψ ![x 0, x 1, x 2, x 3, y]) (x 4)) + (β * (1 / ‖x 3 - x 4‖ - 0 * Un (x 3) - 0 * Un (x 4)) + 0) * ‖Ψ ![x 0, x 1, x 2, x 3, x 4]‖ ^ 2) w
  simp only [h0] at a0 b0 c0; simp only [h1] at a1 b1; simp only [h2] at a2 b2; simp only [h3] at a3; simp only [h4] at a4; simp only [h5] at a5
  --> a0 : HI (fun x => α * (1 / 2 * kd (fun x_1 => ψ x_1 (x 1) (x 2) (x 3) (x 4)) (x 0) + 1 / 3 * kd (fun y => ψ (x 0) (x 1) (x 2) y (x 4)) (x 3)) + … * ‖ψ (x 0) (x 1) (x 2) (x 3) (x 4)‖ ^ 2) u
  --> b0 : HI (fun x => α * (0 * kd (fun x_1 => ψ x_1 (x 1) (x 2) (x 3) (x 4)) (x 0) + 0 * kd (fun y => ψ (x 0) y (x 2) (x 3) (x 4)) (x 1)) + … * ‖ψ (x 0) (x 1) (x 2) (x 3) (x 4)‖ ^ 2) v
  --> c0 : HI (fun x => α * (0 * kd (fun x_1 => ψ (x 0) (x 1) (x 2) x_1 (x 4)) (x 3) + 0 * kd (fun y => ψ (x 0) (x 1) (x 2) (x 3) y) (x 4)) + … * ‖ψ (x 0) (x 1) (x 2) (x 3) (x 4)‖ ^ 2) w
  --> a1 : HI (fun x => α * (1 / 2 * kd (fun x_1 => ψ (x 0) x_1 (x 2) (x 3) (x 4)) (x 1) + 1 / 3 * kd (fun y => ψ (x 0) (x 1) (x 2) y (x 4)) (x 3)) + … * ‖ψ (x 0) (x 1) (x 2) (x 3) (x 4)‖ ^ 2) u
  --> b1 : HI (fun x => α * (0 * kd (fun x_1 => ψ (x 0) x_1 (x 2) (x 3) (x 4)) (x 1) + 0 * kd (fun y => ψ (x 0) (x 1) y (x 3) (x 4)) (x 2)) + … * ‖ψ (x 0) (x 1) (x 2) (x 3) (x 4)‖ ^ 2) v
  --> a2 : HI (fun x => α * (1 / 2 * kd (fun x_1 => ψ (x 0) (x 1) x_1 (x 3) (x 4)) (x 2) + 1 / 3 * kd (fun y => ψ (x 0) (x 1) (x 2) y (x 4)) (x 3)) + … * ‖ψ (x 0) (x 1) (x 2) (x 3) (x 4)‖ ^ 2) u
  --> b2 : HI (fun x => α * (0 * kd (fun x_1 => ψ (x 0) (x 1) x_1 (x 3) (x 4)) (x 2) + 0 * kd (fun y => ψ y (x 1) (x 2) (x 3) (x 4)) (x 0)) + … * ‖ψ (x 0) (x 1) (x 2) (x 3) (x 4)‖ ^ 2) v
  --> a3 : HI (fun x => α * (1 / 2 * kd (fun x_1 => ψ x_1 (x 1) (x 2) (x 3) (x 4)) (x 0) + 1 / 3 * kd (fun y => ψ (x 0) (x 1) (x 2) (x 3) y) (x 4)) + … * ‖ψ (x 0) (x 1) (x 2) (x 3) (x 4)‖ ^ 2) u
  --> a4 : HI (fun x => α * (1 / 2 * kd (fun x_1 => ψ (x 0) x_1 (x 2) (x 3) (x 4)) (x 1) + 1 / 3 * kd (fun y => ψ (x 0) (x 1) (x 2) (x 3) y) (x 4)) + … * ‖ψ (x 0) (x 1) (x 2) (x 3) (x 4)‖ ^ 2) u
  --> a5 : HI (fun x => α * (1 / 2 * kd (fun x_1 => ψ (x 0) (x 1) x_1 (x 3) (x 4)) (x 2) + 1 / 3 * kd (fun y => ψ (x 0) (x 1) (x 2) (x 3) y) (x 4)) + … * ‖ψ (x 0) (x 1) (x 2) (x 3) (x 4)‖ ^ 2) u
  refine (((((((((a0.add a1).add a2).add a3).add a4).add a5).add b0).add b1).add b2).add c0).congr (fun x => ?_) (by ring)
  --> x : Cf  ⊢ (long)
  have V (x) : Ψ x = ψ (x 0) (x 1) (x 2) (x 3) (x 4) := (congrArg Ψ (vec5 x)).trans (h0 ..)
  have K (i) : 1/2 * ∑ k, ‖fderiv ℝ Ψ x (Pi.single i (ek k))‖^2 = kd (fun y => Ψ (Function.update x i y)) (x i) := by
    rw [kd]; congr 1; sc; rw [← (D x).lineDeriv_eq_fderiv, lineDeriv, lineDeriv]; congr 3; ext t; congr 1; funext j
    --> x✝¹ : Fin 3;  x✝ : x✝¹ ∈ univ;  t : ℝ;  j : Fin 5
    --> ⊢ (x + t • Pi.single i (ek x✝¹)) j = Function.update x i (x i + t • ek x✝¹) j
    by_cases e : j = i <;> simp [e]
  have U (y) : (nuclei.map fun n => n.1 / ‖y - n.2‖).sum = Un y := by simp [nuclei_eq, Un, sum_range_succ]; /-> ⊢ ‖y - nucV 0‖⁻¹ + (‖y - nucV 1‖⁻¹ + (‖y - nucV 2‖⁻¹ + (‖y - nucV 3‖⁻¹ + (‖y - nucV 4‖⁻¹ + (‖y - nucV 5‖⁻¹ + ‖y - nucV 6‖⁻¹))))) = ‖y - nucV 0‖⁻¹ + ‖y - nucV 1‖⁻¹ + ‖y - nucV 2‖⁻¹ + ‖y - nucV 3‖⁻¹ + ‖y - nucV 4‖⁻¹ + ‖y - nucV 5‖⁻¹ + ‖y - nucV 6‖⁻¹ -/ ring
  have I (i : Fin 5) (f : Fin 5 → ℝ) : ∑ j ∈ Iio i, f j = ∑ j, if j < i then f j else 0 := by rw [← sum_filter]; congr 1; ext; /-> ⊢ a✝ ∈ Iio i ↔ a✝ ∈ {a | a < i} -/ simp
  simp only [tot, K, coulomb, U, I, V, Fin.sum_univ_five]; simp [norm_sub_rev]; ring
end
lemma pauli_iff (Ψ : Cf → ℝ) : Pauli 3 Ψ ↔ Pau Ψ := by
  constructor
  --> ⊢ Pauli 3 Ψ → Pau Ψ
  · intro h; constructor <;> intro a b c d e
    --> h : Pauli 3 Ψ;  a b c d e : Space  ⊢ Ψ ![b, a, c, d, e] = -Ψ ![a, b, c, d, e]
    exacts [(congrArg Ψ (vec5 _)).symm.trans (h 0 1 (by decide) (by decide) ![a, b, c, d, e]), (congrArg Ψ (vec5 _)).symm.trans (h 1 2 (by decide) (by decide) ![a, b, c, d, e]),
      (congrArg Ψ (vec5 _)).symm.trans (h 3 4 (by decide) (by decide) ![a, b, c, d, e])]
  --> ⊢ Pau Ψ → Pauli 3 Ψ
  intro h i j n s x
  --> h : Pau Ψ;  i j : Fin 5;  n : i ≠ j;  s : ↑i < 3 ↔ ↑j < 3;  x : Fin 5 → Space
  --> ⊢ Ψ (x ∘ ⇑(Equiv.swap i j)) = -Ψ x
  have t (a b c d e) : Ψ ![c, b, a, d, e] = -Ψ ![a, b, c, d, e] := by rw [h.p, h.q, h.p, neg_neg]
  rw [vec5 (x ∘ _)]; conv_rhs => rw [vec5 x]
  --> ⊢ Ψ ![(x ∘ ⇑(Equiv.swap i j)) 0, (x ∘ ⇑(Equiv.swap i j)) 1, (x ∘ ⇑(Equiv.swap i j)) 2, (x ∘ ⇑(Equiv.swap i j)) 3, (x ∘ ⇑(Equiv.swap i j)) 4] = -Ψ ![x 0, x 1, x 2, x 3, x 4]
  fin_cases i <;> fin_cases j <;> simp at n s <;> simp [Equiv.swap_apply_def] <;> first | exact h.p .. | exact h.q .. | exact h.r .. | exact t ..
lemma sd_hi {u w} (b : Bar u w) (v) : HI (fun x => conj (orbf u x) * orbf v x) (ev w fun p => ev v fun q => o1 0 p q) :=
  (HI.ev w fun p => HI.ev v fun q => (gg_hi (add_pos p.h q.h) p.A q.A).ofReal).congr (fun x => by simp only [orbf, b _, Complex.conj_ofReal, Complex.ofReal_mul, ev_mul, ev_mulr, G1.f]) rfl
abbrev F2 := Space → Space → ℝ
def am2 (J : (Space → ℂ) → ℂ) (φ : F2) (a b : ℕ) : ℂ := J fun x => orbf (chiL a) x * J fun y => orbf (chiL b) y * φ x y
def locA (I : (Space → ℝ) → ℝ) (J : (Space → ℂ) → ℂ) (φ : F2) : ℝ := WQ W0 (am2 J φ) + 1/2 * (I fun y => CQ fun a => J fun x => orbf (chiL a) x * φ x y) +
  1/3 * (I fun x => CQ fun a => J fun y => orbf (chiL a) y * φ x y) + -eRel/6 * I fun x => I fun y => φ x y ^ 2
def Fc (I : (Space → ℝ) → ℝ) (J : (Space → ℂ) → ℂ) (Ψ : Cf → ℝ) : ℝ := I fun u => I fun v => I fun w =>
  6 * locA I J (fun x y => Ψ ![x, u, v, y, w]) + 3 * WQ (WWL 1) (am2 J fun x y => Ψ ![x, y, u, v, w]) + WQ (WWL 1) (am2 J fun x y => Ψ ![u, v, w, x, y])
open scoped ComplexOrder MatrixOrder Matrix in
lemma dilate {X : Type} [Fintype X] {M : ℕ} (hM : M ≤ 170) (w : X → ℝ) (w0 : ∀ x, 0 ≤ w x) (χ : ℕ → X → ℂ)
    (h : ∀ a < M, ∀ b < M, ‖∑ x, w x * (conj (χ a x) * χ b x) - (dg a b 0.99999999999999999999 : ℝ)‖ ≤ 2e-23) :
    ∃ (N : ℕ) (V : ℕ → X → ℂ), M ≤ N ∧ (∀ a < M, ∀ x, V a x = w x * χ a x) ∧ ∀ f g : X → ℂ, ∑ a ∈ range N, conj (∑ x, V a x * f x) * ∑ x, V a x * g x = ∑ x, w x * (conj (f x) * g x) := by
  classical
  obtain ⟨C, hC⟩ : ∃ C : Matrix (Fin M) X ℂ, ∀ a x, C a x = χ a x := ⟨.of _, fun _ _ => rfl⟩
  obtain ⟨W, hW⟩ : ∃ W : Matrix X X ℂ, W = Matrix.diagonal fun x => (w x : ℂ) := ⟨_, rfl⟩
  have pW : W.PosSemidef := hW ▸ Matrix.PosSemidef.diagonal fun x => by simpa using w0 x
  have hR : (1 - C * W * Cᴴ).IsHermitian := Matrix.isHermitian_one.sub (pW.mul_mul_conjTranspose_same C).1
  have pR : (1 - C * W * Cᴴ).PosSemidef := by
    refine .of_dotProduct_mulVec_nonneg hR fun z => Complex.nonneg_iff.2 ⟨?_, (hR.im_star_dotProduct_mulVec_self z).symm⟩
    --> z : Fin M → ℂ  ⊢ 0 ≤ (star z ⬝ᵥ (1 - C * W * Cᴴ) *ᵥ z).re
    have K (a b : Fin M) : (if a = b then 1e-20 * ‖z a‖^2 else 0) - 1e-23 * (‖z a‖^2 + ‖z b‖^2) ≤ (star z a * ((1 - C * W * Cᴴ : Matrix (Fin M) (Fin M) ℂ) a b * z b)).re := by
      have := h b b.2 a a.2
      --> this : ‖∑ x, ↑(w x) * ((starRingEnd ℂ) (χ (↑b) x) * χ (↑a) x) - ↑(dg (↑b) (↑a) 0.99999999999999999999)‖ ≤ 2e-23
      have e : (1 - C * W * Cᴴ : Matrix (Fin M) (Fin M) ℂ) a b = (if a = b then 1e-20 else 0 : ℝ) - (∑ x, w x * (conj (χ b x) * χ a x) - (dg b a 0.99999999999999999999 : ℝ)) := by
        rw [Matrix.sub_apply, show (C * W * Cᴴ) a b = ∑ x, w x * (conj (χ b x) * χ a x) by rw [Matrix.mul_apply]; sc; simp [hW, hC]; /-> x✝¹ : X;  x✝ : x✝¹ ∈ univ  ⊢ χ (↑a) x✝¹ * ↑(w x✝¹) * (starRingEnd ℂ) (χ (↑b) x✝¹) = ↑(w x✝¹) * ((starRingEnd ℂ) (χ (↑b) x✝¹) * χ (↑a) x✝¹) -/ ring]
        --> ⊢ 1 a b - … = ↑(if a = b then 1e-20 else 0) - (∑ x, ↑(w x) * ((starRingEnd ℂ) (χ (↑b) x) * χ (↑a) x) - …)
        by_cases e : a = b
        --> e : a = b
        · subst e; simp only [dg, if_true, Matrix.one_apply_eq]; norm_num; /-> this : ‖∑ x, ↑(w x) * ((starRingEnd ℂ) (χ (↑a) x) * χ (↑a) x) - ↑(dg (↑a) (↑a) 0.99999999999999999999)‖ ≤ 2e-23  ⊢ 1 - ∑ x, ↑(w x) * ((starRingEnd ℂ) (χ (↑a) x) * χ (↑a) x) = 1 / 100000000000000000000 - (∑ x, ↑(w x) * ((starRingEnd ℂ) (χ (↑a) x) * χ (↑a) x) - 99999999999999999999 / 100000000000000000000) -/ ring
        --> e : ¬a = b
        · simp [e, dg, Fin.val_inj, Ne.symm e]
      rw [e]; generalize ∑ x, w x * (conj (χ b x) * χ a x) - (dg b a 0.99999999999999999999 : ℝ) = Δ at this
      --> Δ : ℂ;  this : ‖Δ‖ ≤ 2e-23  ⊢ … ≤ (star z a * ((↑(if a = b then 1e-20 else 0) - Δ) * z b)).re
      have n := (Complex.re_le_norm _).trans (norm_mul_le_of_le (norm_star (z a)).le (norm_mul_le_of_le this (le_refl ‖z b‖)))
      --> n : (star (z a) * (Δ * z b)).re ≤ ‖z a‖ * (2e-23 * ‖z b‖)
      have d : (star z a * ((if a = b then 1e-20 else 0 : ℝ) * z b)).re = if a = b then 1e-20 * ‖z a‖^2 else 0 := by
        rw [mul_left_comm, Complex.re_ofReal_mul]; /-> ⊢ (if a = b then 1e-20 else 0) * (star z a * z b).re = if a = b then 1e-20 * ‖z a‖ ^ 2 else 0 -/ split_ifs with e <;> simp [e, Complex.sq_norm, Complex.normSq]
      rw [sub_mul, mul_sub, Complex.sub_re, d, Pi.star_apply]; /-> ⊢ … ≤ (if a = b then 1e-20 * ‖z a‖ ^ 2 else 0) - (star (z a) * (Δ * z b)).re -/ linarith [sq_nonneg (‖z a‖ - ‖z b‖)]
    simp only [dotProduct, Matrix.mulVec, mul_sum, Complex.re_sum]
    --> ⊢ 0 ≤ ∑ x, ∑ i, (star z x * ((1 - C * W * Cᴴ) x i * z i)).re
    refine le_trans ?_ (sum_le_sum fun a _ => sum_le_sum fun b _ => K a b)
    --> ⊢ 0 ≤ ∑ i, ∑ i_1, ((if i = i_1 then 1e-20 * ‖z i‖ ^ 2 else 0) - 1e-23 * (‖z i‖ ^ 2 + ‖z i_1‖ ^ 2))
    simp only [sum_sub_distrib, sum_ite_eq, mem_univ, if_true, ← mul_sum, sum_add_distrib, sum_const, card_univ, Fintype.card_fin, nsmul_eq_mul]
    --> ⊢ 0 ≤ 1e-20 * ∑ x, ‖z x‖ ^ 2 - 1e-23 * (↑M * ∑ x, ‖z x‖ ^ 2 + ↑M * ∑ x, ‖z x‖ ^ 2)
    have : (M:ℝ) ≤ 170 := by exact_mod_cast hM
    have : 0 ≤ ∑ a, ‖z a‖^2 := by positivity
    nlinarith
  have P : (W - (C * W)ᴴ * (C * W)).PosSemidef := by
    convert (pW.conjTranspose_mul_mul_same (1 - Cᴴ * C * W)).add (pR.conjTranspose_mul_mul_same (C * W)) using 1
    --> ⊢ W - (C * W)ᴴ * (C * W) = (1 - Cᴴ * C * W)ᴴ * W * (1 - Cᴴ * C * W) + (C * W)ᴴ * (1 - C * W * Cᴴ) * (C * W)
    simp only [Matrix.conjTranspose_sub, Matrix.conjTranspose_mul, Matrix.conjTranspose_one, Matrix.conjTranspose_conjTranspose, pW.1.eq, Matrix.mul_sub, Matrix.sub_mul, Matrix.mul_one, Matrix.one_mul, Matrix.mul_assoc]; /-> ⊢ W - W * (Cᴴ * (C * W)) = W - W * (Cᴴ * (C * W)) - (W * (Cᴴ * (C * W)) - W * (Cᴴ * (C * (W * (Cᴴ * (C * W)))))) + (W * (Cᴴ * (C * W)) - W * (Cᴴ * (C * (W * (Cᴴ * (C * W)))))) -/ abel
  obtain ⟨B, hB⟩ := CStarAlgebra.nonneg_iff_eq_star_mul_self.1 P.nonneg
  --> B : Matrix X X ℂ;  hB : W - (C * W)ᴴ * (C * W) = star B * B
  let V : ℕ → X → ℂ := fun a x => if a < M then w x * χ a x else if k : a - M < Fintype.card X then B ((Fintype.equivFin X).symm ⟨_, k⟩) x else 0
  refine ⟨M + Fintype.card X, V, by omega, fun a ha x => if_pos ha, fun f g => ?_⟩
  --> f g : X → ℂ  ⊢ ∑ a ∈ range (M + Fintype.card X), … = …
  have O (x y) : ∑ a ∈ range (M + Fintype.card X), conj (V a x) * V a y = W x y := by
    rw [sub_eq_iff_eq_add'.1 hB, sum_range_add, sum_range, sum_range, Matrix.add_apply, Matrix.mul_apply, Matrix.mul_apply, ← (Fintype.equivFin X).symm.sum_comp]
    --> ⊢ ∑ i, (starRingEnd ℂ) (V (↑i) x) * V (↑i) y + ∑ i, (starRingEnd ℂ) (V (M + ↑i) x) * V (M + ↑i) y = ∑ j, (C * W)ᴴ x j * (C * W) j y + ∑ i, star B x ((Fintype.equivFin X).symm i) * B ((Fintype.equivFin X).symm i) y
    congr 1 <;> sc
    --> x✝¹ : Fin M;  x✝ : x✝¹ ∈ univ
    --> ⊢ (starRingEnd ℂ) (V (↑x✝¹) x) * V (↑x✝¹) y = (C * W)ᴴ x x✝¹ * (C * W) x✝¹ y
    · rw [Matrix.conjTranspose_apply]; simp [V, hW, hC]; /-> ⊢ ↑(w x) * (starRingEnd ℂ) (χ (↑x✝¹) x) * (↑(w y) * χ (↑x✝¹) y) = (starRingEnd ℂ) (χ (↑x✝¹) x) * ↑(w x) * (χ (↑x✝¹) y * ↑(w y)) -/ ring
    --> x✝¹ : Fin (Fintype.card X);  x✝ : x✝¹ ∈ univ
    --> ⊢ (starRingEnd ℂ) (V (M + ↑x✝¹) x) * V (M + ↑x✝¹) y = star B x ((Fintype.equivFin X).symm x✝¹) * B ((Fintype.equivFin X).symm x✝¹) y
    · simp [V]
  trans ∑ x, ∑ y, W x y * (conj (f x) * g y)
  --> ⊢ … = ∑ x, ∑ y, W x y * ((starRingEnd ℂ) (f x) * g y)
  · simp only [map_sum, sum_mul_sum]; simp only [← O, sum_mul]; rw [sum_comm]; sc; rw [sum_comm]; sc; sc; rw [map_mul]; /-> x✝⁵ : X;  x✝⁴ : x✝⁵ ∈ univ;  x✝³ : X;  x✝² : x✝³ ∈ univ;  x✝ : x✝¹ ∈ range (M + Fintype.card X)  ⊢ (starRingEnd ℂ) (V x✝¹ x✝⁵) * (starRingEnd ℂ) (f x✝⁵) * (V x✝¹ x✝³ * g x✝³) = (starRingEnd ℂ) (V x✝¹ x✝⁵) * V x✝¹ x✝³ * ((starRingEnd ℂ) (f x✝⁵) * g x✝³) -/ ring
  --> ⊢ ∑ x, ∑ y, W x y * ((starRingEnd ℂ) (f x) * g y) = ∑ x, ↑(w x) * ((starRingEnd ℂ) (f x) * g x)
  · simp [hW, Matrix.diagonal]
def rp (z w : ℂ) : ℝ := ∑ p ∈ range 2, part p z * part p w
lemma WQ_rp (W c) : WQ W c = S4 nML fun a b i j => W a b i j * rp (c a b) (c i j) := by
  simp only [WQ, qf_eq, rp, mul_sum, S4]; /-> ⊢ (∑ x ∈ range 2, S2 nML fun a b => S2 nML fun c_1 d => W a b c_1 d * (part x (c a b) * part x (c c_1 d))) = S2 nML fun a b => S2 nML fun i j => ∑ i_1 ∈ range 2, W a b i j * (part i_1 (c a b) * part i_1 (c i j)) -/ simp only [← Sm.eq_1, S2_Sm]
lemma CQ_rp (c) : CQ c = S2 nML fun a b => cm a b * rp (c a) (c b) := by
  simp only [CQ, rp, mul_sum]; simp only [← Sm.eq_1, S2_Sm]; sc; sc; sc; /-> x✝⁵ : ℕ;  x✝⁴ : x✝⁵ ∈ range 2;  x✝³ : ℕ;  x✝² : x✝³ ∈ range nML;  x✝¹ : ℕ;  x✝ : x✝¹ ∈ range nML  ⊢ (fun a => part x✝⁵ (c a)) x✝³ * cm x✝³ x✝¹ * (fun a => part x✝⁵ (c a)) x✝¹ = (fun b => (fun a b => cm a b * (part x✝⁵ (c a) * part x✝⁵ (c b))) x✝³ b) x✝¹ -/ ring
structure Quad (I : (Space → ℝ) → ℝ) (N : ℕ) (L : ℕ → (Space → ℂ) → ℂ) (q : (ℕ → ℕ → ℂ) → ℝ) : Prop where
  h : ∀ F : Space → ℕ → ℕ → ℂ, (I fun x => q (F x)) = Sm N fun k => q fun a b => L k fun x => F x a b
lemma disc_pos [HF] {Ψ : Cf → ℝ} (h : Pau Ψ) {X : Type} [Fintype X] (p : X → Space) (w : X → ℝ) (w0 : ∀ x, 0 ≤ w x) {I : (Space → ℝ) → ℝ} {J : (Space → ℂ) → ℂ}
    (hI : ∀ f, I f = ∑ x, w x * f (p x)) (hJ : ∀ f, J f = ∑ x, w x * f (p x))
    (H : ∀ a < nML, ∀ b < nML, ‖(J fun x => conj (orbf (chiL a) x) * orbf (chiL b) x) - (dg a b 0.99999999999999999999 : ℝ)‖ ≤ 2e-23) : 0 ≤ Fc I J Ψ := by
  simp only [hJ] at H
  --> H : ∀ a < nML, ∀ b < nML, ‖∑ x, ↑(w x) * ((starRingEnd ℂ) (orbf (chiL a) (p x)) * orbf (chiL b) (p x)) - ↑(dg a b 0.99999999999999999999)‖ ≤ 2e-23
  obtain ⟨N, V, l, hV, P⟩ := dilate f_nML.2 w w0 (fun a x => orbf (chiL a) (p x)) H
  --> N : ℕ;  V : ℕ → X → ℂ;  l : nML ≤ N;  hV : ∀ a < nML, ∀ (x : X), V a x = ↑(w x) * orbf (chiL a) (p x)
  --> P : ∀ (f g : X → ℂ), ∑ a ∈ range N, (starRingEnd ℂ) (∑ x, V a x * f x) * ∑ x, V a x * g x = ∑ x, ↑(w x) * ((starRingEnd ℂ) (f x) * g x)
  obtain ⟨L, hL⟩ : ∃ L : ℕ → (Space → ℂ) → ℂ, ∀ a f, L a f = ∑ x, V a x * f (p x) := ⟨_, fun _ _ => rfl⟩
  have LJ {a} (ha : a < nML) (f : Space → ℂ) : (J fun x => orbf (chiL a) x * f x) = L a f := by simp only [hJ, hL, hV a ha, mul_assoc]
  have Lc (a b) (f : Space → Space → ℂ) : (L a fun x => L b fun y => f x y) = L b fun y => L a fun x => f x y := by simp only [hL, mul_sum]; rw [sum_comm]; sc; sc; /-> x✝³ : X;  x✝² : x✝³ ∈ univ;  x✝¹ : X;  x✝ : x✝¹ ∈ univ  ⊢ V a x✝¹ * (V b x✝³ * f (p x✝¹) (p x✝³)) = V b x✝³ * (V a x✝¹ * f (p x✝¹) (p x✝³)) -/ ring
  have Ln (a) (f : Space → ℂ) : (L a fun x => -f x) = -L a f := by simp [hL]
  have Pv (f g : Space → ℂ) : (I fun x => rp (f x) (g x)) = Sm N fun a => rp (L a f) (L a g) := by
    have r (z w) : rp z w = (conj z * w).re := by simp [rp, sum_range_succ, part]
    simp only [r, hI, hL, Sm, ← Complex.re_ofReal_mul, ← Complex.re_sum, P]
  let Qd := Quad I N L
  have IS (n) (f : Space → ℕ → ℝ) : (I fun x => Sm n fun k => f x k) = Sm n fun k => I fun x => f x k := by simp only [hI, Sm, mul_sum]; /-> ⊢ ∑ x, ∑ i ∈ range n, w x * f (p x) i = ∑ x ∈ range n, ∑ x_1, w x_1 * f (p x_1) x -/ exact sum_comm
  have q0 (a b i j) : Qd fun c => rp (c a b) (c i j) := ⟨fun F => Pv ..⟩
  have qs {n} {q : (ℕ → ℕ → ℂ) → ℕ → ℝ} (h : ∀ i, Qd (q · i)) : Qd fun c => Sm n (q c) := ⟨fun F => by rw [IS, Sm_comm]; /-> n : ℕ;  q : (ℕ → ℕ → ℂ) → ℕ → ℝ;  h : ∀ (i : ℕ), Qd fun x => q x i;  F : Space → ℕ → ℕ → ℂ  ⊢ (Sm n fun k => I fun x => q (F x) k) = Sm n fun b => Sm N fun a => q (fun a_1 b => L a fun x => F x a_1 b) b -/ exact Sc fun i _ => (h i).h F⟩
  have qm {k : ℝ} {q} (h : Qd q) : Qd fun c => k * q c := ⟨fun F => by rw [Sm_mul, ← h.h F]; /-> k : ℝ;  q : (ℕ → ℕ → ℂ) → ℝ;  h : Qd q;  F : Space → ℕ → ℕ → ℂ  ⊢ (I fun x => k * q (F x)) = k * I fun x => q (F x) -/ simp only [hI, mul_sum, mul_left_comm]⟩
  have qa {q r} (h : Qd q) (k : Qd r) : Qd fun c => q c + r c := ⟨fun F => by rw [Sm_add, ← h.h F, ← k.h F]; /-> q r : (ℕ → ℕ → ℂ) → ℝ;  h : Qd q;  k : Qd r;  F : Space → ℕ → ℕ → ℂ  ⊢ (I fun x => q (F x) + r (F x)) = (I fun x => q (F x)) + I fun x => r (F x) -/ simp only [hI, mul_add, sum_add_distrib]⟩
  have qW (W) : Qd fun c => WQ W c := by simp only [WQ_rp, S4, S2]; (iterate 4 (apply qs; intro _)); apply qm; /-> ⊢ Qd fun c => rp (c i✝³ i✝²) (c i✝¹ i✝) -/ apply q0
  have qC (i j : ℕ → ℕ) : Qd fun c => CQ fun a => c (i a) (j a) := by simp only [CQ_rp, S2]; (iterate 2 (apply qs; intro _)); apply qm; /-> ⊢ Qd fun c => rp (c (i i✝¹) (j i✝¹)) (c (i i✝) (j i✝)) -/ apply q0
  obtain ⟨LA, hA⟩ : ∃ LA : (ℕ → ℕ → ℂ) → ℝ, LA = fun c => WQ W0 c + 1/2 * (Sm N fun b => CQ (c · b)) + 1/3 * (Sm N fun a => CQ (c a)) + -eRel/6 * S2 N fun a b => rp (c a b) (c a b) := ⟨_, rfl⟩
  have qA : Qd LA := by
    rw [hA]; refine qa (qa (qa (qW _) (qm ?_)) (qm ?_)) (qm ?_)
    --> ⊢ Qd fun c => Sm N fun b => CQ fun x => c x b
    · apply qs; /-> ⊢ ∀ (i : ℕ), Qd fun x => CQ fun x_1 => x x_1 i -/ exact fun b => qC id fun _ => b
    --> ⊢ Qd fun c => Sm N fun a => CQ (c a)
    · apply qs; /-> ⊢ ∀ (i : ℕ), Qd fun x => CQ (x i) -/ exact fun a => qC (fun _ => a) id
    --> ⊢ Qd fun c => S2 N fun a b => rp (c a b) (c a b)
    · unfold S2; (iterate 2 (apply qs; intro _)); /-> ⊢ Qd fun x => (fun a b => rp (x a b) (x a b)) i✝¹ i✝ -/ apply q0
  have eW (W φ) : WQ W (am2 J φ) = WQ W fun a b => L a fun x => L b fun y => φ x y := by
    simp only [WQ_rp]; /-> ⊢ (S4 nML fun a b i j => W a b i j * rp (am2 J φ a b) (am2 J φ i j)) = S4 nML fun a b i j => W a b i j * rp (L a fun x => L b fun y => ↑(φ x y)) (L i fun x => L j fun y => ↑(φ x y)) -/ exact S4c fun a b c d p q r s => by simp only [am2, LJ, p, q, r, s]
  have eC (φ : F2) : (I fun y => CQ fun a => J fun x => orbf (chiL a) x * φ y x) = Sm N fun b => CQ fun a => L b fun y => L a fun x => φ y x := by
    refine Eq.trans ?_ ((qC id id).h fun y a _ => L a fun x => φ y x); congr 1; ext y
    --> y : Space  ⊢ (CQ …) = CQ fun a => (fun a x => L a fun x => ↑(φ y x)) (id a) (id a)
    simp only [CQ_rp]; /-> ⊢ (S2 nML fun a b => cm a b * rp (J fun x => orbf (chiL a) x * ↑(φ y x)) (J fun x => orbf (chiL b) x * ↑(φ y x))) = S2 nML fun a b => cm a b * rp (L (id a) fun x => ↑(φ y x)) (L (id b) fun x => ↑(φ y x)) -/ exact S2c fun a b p q => by simp only [LJ, p, q, id]
  have eA (φ) : locA I J φ = LA fun a b => L a fun x => L b fun y => φ x y := by
    have r (x : ℝ) : x^2 = rp x x := by simp [rp, sum_range_succ, part, sq]
    rw [locA, hA, eW, eC, eC]; simp only [r, Pv, IS]; congr 2
    --> ⊢ ((WQ W0 …) + 1 / 2 * Sm N fun b => CQ fun a => L b fun y => L a fun x => ↑(φ x y)) = (WQ W0 fun a b => L a fun x => L b fun y => ↑(φ x y)) + 1 / 2 * Sm N fun b => CQ fun x => L x fun x => L b fun y => ↑(φ x y)
    · congr 2; /-> ⊢ (Sm N fun b => CQ fun a => L b fun y => L a fun x => ↑(φ x y)) = Sm N fun b => CQ fun x => L x fun x => L b fun y => ↑(φ x y) -/ exact Sc fun b _ => by simp only [fun a => Lc b a fun y x => φ x y]
    --> ⊢ (Sm N fun k => Sm N fun a => rp (L a fun x => L k fun x_1 => ↑(φ x x_1)) (L a fun x => L k fun x_1 => ↑(φ x x_1))) = S2 N fun a b => rp (L a fun x => L b fun y => ↑(φ x y)) (L a fun x => L b fun y => ↑(φ x y))
    · exact Sm_comm ..
  have q3 {q} (h : Qd q) (F : Space → Space → Space → ℕ → ℕ → ℂ) : (I fun x => I fun y => I fun z => q (F x y z)) =
      S3 N fun u v w => q fun a b => L u fun x => L v fun y => L w fun z => F x y z a b := by
    simp only [h.h _, IS]; /-> ⊢ (Sm N fun k => Sm N fun k_1 => Sm N fun k_2 => q fun a b => L k_2 fun x => L k_1 fun x_1 => L k fun x_2 => F x x_1 x_2 a b) = … -/ exact (S3_p ..).trans ((S3_q ..).trans (S3_p ..))
  obtain ⟨c, hc⟩ : ∃ c : ℕ → ℕ → ℕ → ℕ → ℕ → ℂ, ∀ i j k m n, (L i fun x => L j fun y => L k fun z => L m fun u => L n fun v => Ψ ![x, y, z, u, v]) = c i j k m n := ⟨_, fun _ _ _ _ _ => rfl⟩
  have an (p) : Anti fun i j k m n => part p (c i j k m n) := by
    have n {x y : ℂ} (e : x = -y) : part p x = -part p y := by unfold part; /-> ⊢ (if p = 0 then x.re else x.im) = -if p = 0 then y.re else y.im -/ split_ifs <;> simp [e]
    constructor <;> intro i j k m o <;> apply n <;> simp only [← hc, ← Ln, ← Complex.ofReal_neg]
    --> i j k m o : ℕ
    --> ⊢ (L j fun x => L i fun y => L k fun z => L m fun u => L o fun v => ↑(Ψ ![x, y, z, u, v])) = L i fun x => L j fun x_1 => L k fun x_2 => L m fun x_3 => L o fun x_4 => ↑(-Ψ ![x, x_1, x_2, x_3, x_4])
    · rw [Lc]; congr! 11; /-> x✝⁴ x✝³ x✝² x✝¹ x✝ : Space  ⊢ Ψ ![x✝³, x✝⁴, x✝², x✝¹, x✝] = -Ψ ![x✝⁴, x✝³, x✝², x✝¹, x✝] -/ exact h.p ..
    --> i j k m o : ℕ
    --> ⊢ (L i fun x => L k fun y => L j fun z => L m fun u => L o fun v => ↑(Ψ ![x, y, z, u, v])) = L i fun x => L j fun x_1 => L k fun x_2 => L m fun x_3 => L o fun x_4 => ↑(-Ψ ![x, x_1, x_2, x_3, x_4])
    · congr! 2; rw [Lc]; congr! 9; /-> x✝⁴ x✝³ x✝² x✝¹ x✝ : Space  ⊢ Ψ ![x✝⁴, x✝², x✝³, x✝¹, x✝] = -Ψ ![x✝⁴, x✝³, x✝², x✝¹, x✝] -/ exact h.q ..
    --> i j k m o : ℕ
    --> ⊢ (L i fun x => L j fun y => L k fun z => L o fun u => L m fun v => ↑(Ψ ![x, y, z, u, v])) = L i fun x => L j fun x_1 => L k fun x_2 => L m fun x_3 => L o fun x_4 => ↑(-Ψ ![x, x_1, x_2, x_3, x_4])
    · congr! 6; rw [Lc]; congr! 5; /-> x✝⁴ x✝³ x✝² x✝¹ x✝ : Space  ⊢ Ψ ![x✝⁴, x✝³, x✝², x✝, x✝¹] = -Ψ ![x✝⁴, x✝³, x✝², x✝¹, x✝] -/ exact h.r ..
  have Ia (f g : Space → ℝ) : (I fun x => f x + g x) = I f + I g := by simp only [hI, mul_add, sum_add_distrib]
  have Im (k) (f : Space → ℝ) : (I fun x => k * f x) = k * I f := by simp only [hI, mul_sum, mul_left_comm]
  have c1 (u v w a b) : (L u fun x => L v fun y => L w fun z => L a fun s => L b fun t => Ψ ![s, x, y, t, z]) = c a u v b w := by simp only [← hc, Lc w a, Lc v a, Lc u a, Lc w b]
  have c2 (u v w a b) : (L u fun x => L v fun y => L w fun z => L a fun s => L b fun t => Ψ ![s, t, x, y, z]) = c a b u v w := by simp only [← hc, Lc w a, Lc v a, Lc u a, Lc w b, Lc v b, Lc u b]
  simp only [Fc, eA, eW, Ia, Im]; rw [q3 qA, q3 (qW _), q3 (qW _)]; simp only [c1, c2, hc]
  --> ⊢ 0 ≤ ((6 * S3 N fun u v w => LA fun a b => c a u v b w) + 3 * S3 N fun u v w => WQ (WWL 1) fun a b => c a b u v w) + S3 N fun u v w => WQ (WWL 1) fun a b => c u v w a b
  have x := finite_pos l (an 0); have y := finite_pos l (an 1)
  --> x : 0 ≤ Fm N (fun i j k m n => part 0 (c i j k m n)) fun i j k m n => part 0 (c i j k m n)
  --> y : 0 ≤ Fm N (fun i j k m n => part 1 (c i j k m n)) fun i j k m n => part 1 (c i j k m n)
  have two (f : ℕ → ℝ) : ∑ k ∈ range 2, f k = f 0 + f 1 := by simp [sum_range_succ]
  have e0 (x) : qf nML W0 x x = qf nML (WWL 0) x x - oneq nML nML cm eRel x x := by rw [← qf_fold, ← qf_sub]; /-> ⊢ qf nML W0 x x = qf nML (fun a b c d => WWL 0 a b c d - fold cm eRel a b c d) x x -/ rfl
  simp only [Fm, EF, oneq.eq_1 N, hA, WQ, CQ, rp, two, e0, div_eq_inv_mul (Sm _ _), Sm_add, S2_add, S3_add, S3_sub, S3_mul] at x y ⊢; linarith
section
variable {E : Type} [NormedAddCommGroup E] [NormedSpace ℝ E] {K : Set Space} {q : ℕ → SimpleFunc Space Space}
def rule (K : Set Space) (q : SimpleFunc Space Space) (f : Space → E) : E := ∫ x in K, f (q x)
lemma rule_sum [CompleteSpace E] (hK : IsCompact K) (q : SimpleFunc Space Space) (f : Space → E) : rule K q f = ∑ x : q.range, (volume.restrict K).real (q ⁻¹' {x.1}) • f x := by
  have : IsFiniteMeasure (volume.restrict K) := isFiniteMeasure_restrict.2 hK.measure_ne_top
  refine (integral_congr_ae (.of_forall fun y => ?_)).trans ((integral_finset_sum univ fun (x : q.range) _ => (integrable_const (f x)).indicator (q.measurableSet_fiber x)).trans
    (sum_congr rfl fun x _ => integral_indicator_const _ (q.measurableSet_fiber x)))
  --> y : Space  ⊢ f (q y) = ∑ i, (⇑q ⁻¹' {↑i}).indicator (fun x => f ↑i) y
  classical simp only [Set.indicator_apply, Set.mem_preimage, Set.mem_singleton_iff]
  --> ⊢ f (q y) = ∑ x, if q y = ↑x then f ↑x else 0
  rw [sum_eq_single ⟨q y, q.mem_range_self y⟩]
  --> ⊢ f (q y) = if q y = ↑⟨q y, ⋯⟩ then f ↑⟨q y, ⋯⟩ else 0
  · simp
  --> ⊢ ∀ b ∈ univ, b ≠ ⟨q y, ⋯⟩ → (if q y = ↑b then f ↑b else 0) = 0
  · exact fun b _ n => if_neg fun e => n (Subtype.ext e.symm)
  --> ⊢ ⟨q y, ⋯⟩ ∉ univ → (if q y = ↑⟨q y, ⋯⟩ then f ↑⟨q y, ⋯⟩ else 0) = 0
  · simp
lemma rule_lim' (H : IsCompact K ∧ (∀ n x, q n x ∈ K) ∧ ∀ x ∈ K, Tendsto (q · x) atTop (𝓝 x)) {ι : Type} {l : Filter ι} [l.IsCountablyGenerated] {n : ι → ℕ} {F : ι → Space → E} {f : Space → E}
    (hn : Tendsto n l atTop) (h : ∀ x, Tendsto (fun p : ι × Space => F p.1 p.2) (l ×ˢ 𝓝 x) (𝓝 (f x))) :
    Tendsto (fun i => rule K (q (n i)) (F i)) l (𝓝 (∫ x in K, f x)) := by
  have : IsFiniteMeasure (volume.restrict K) := isFiniteMeasure_restrict.2 H.1.measure_ne_top
  obtain ⟨C, hC⟩ : ∃ C, ∀ᶠ i in l, ∀ x ∈ K, ‖F i x‖ ≤ C := by
    refine H.1.induction_on (p := fun K => ∃ C, ∀ᶠ i in l, ∀ x ∈ K, ‖F i x‖ ≤ C) (by simp) (fun s t st ⟨C, h⟩ => ⟨C, h.mono fun i k x hx => k x (st hx)⟩)
      (fun s t ⟨C, h⟩ ⟨D, k⟩ => ⟨max C D, (h.and k).mono fun i k x hx => hx.elim (fun a => le_max_of_le_left (k.1 x a)) fun a => le_max_of_le_right (k.2 x a)⟩) fun x _ => ?_
    --> x : Space;  x✝ : x ∈ K  ⊢ ∃ t ∈ 𝓝[K] x, ∃ C, ∀ᶠ (i : ι) in l, ∀ x ∈ t, ‖F i x‖ ≤ C
    obtain ⟨a, ha, b, hb, k⟩ := eventually_prod_iff.1 ((h x).norm.eventually (ge_mem_nhds (lt_add_one _)))
    --> a : ι → Prop;  ha : ∀ᶠ (x : ι) in l, a x;  b : Space → Prop;  hb : ∀ᶠ (y : Space) in 𝓝 x, b y
    --> k : ∀ {x_1 : ι}, a x_1 → ∀ {y : Space}, b y → ‖F (x_1, y).1 (x_1, y).2‖ ≤ ‖f x‖ + 1
    exact ⟨_, mem_nhdsWithin_of_mem_nhds hb, _, ha.mono fun i hi y hy => k hi hy⟩
  refine tendsto_integral_filter_of_dominated_convergence (fun _ => C) (.of_forall fun i => ((q (n i)).map (F i)).aestronglyMeasurable)
    (hC.mono fun i k => .of_forall fun x => k _ (H.2.1 ..)) (integrable_const _) ?_
  --> ⊢ ∀ᵐ (a : Space) ∂volume.restrict K, Tendsto (fun n_1 => F n_1 ((q (n n_1)) a)) l (𝓝 (f a))
  filter_upwards [ae_restrict_mem H.1.measurableSet] with x hx
  --> x : Space;  hx : x ∈ K  ⊢ Tendsto (fun n_1 => F n_1 ((q (n n_1)) x)) l (𝓝 (f x))
  exact (h x).comp (tendsto_id.prodMk ((H.2.2 x hx).comp hn))
lemma rule_lim (H : IsCompact K ∧ (∀ n x, q n x ∈ K) ∧ ∀ x ∈ K, Tendsto (q · x) atTop (𝓝 x)) {ι : Type} {l : Filter ι} [l.IsCountablyGenerated] {n : ι → ℕ} {F : ι → Space → E} {f : Space → E}
    (hn : Tendsto n l atTop) (z : ∀ x, x ∉ K → f x = 0) (h : ∀ x, Tendsto (fun p : ι × Space => F p.1 p.2) (l ×ˢ 𝓝 x) (𝓝 (f x))) :
    Tendsto (fun i => rule K (q (n i)) (F i)) l (𝓝 (∫ x, f x)) := by
  rw [← setIntegral_eq_integral_of_forall_compl_eq_zero z]; /-> ⊢ Tendsto (fun i => rule K (q (n i)) (F i)) l (𝓝 (∫ (x : Space) in K, f x)) -/ exact rule_lim' H hn h
end
lemma cont_pos [HF] {Ψ : Cf → ℝ} (c : CC Ψ) (h : Pau Ψ) : 0 ≤ Fc (fun f => ∫ x, f x) (fun f => ∫ x, f x) Ψ := by
  obtain ⟨K, hK, K0, z, G⟩ : ∃ K : Set Space, IsCompact K ∧ 0 ∈ K ∧ (∀ x i, x i ∉ K → Ψ x = 0) ∧
      ∀ a b : Fin nML, ‖(∫ x in K, conj (orbf (chiL a) x) * orbf (chiL b) x) - (dg a b 0.99999999999999999999 : ℝ)‖ < 2e-23 := by
    obtain ⟨R, -, hR⟩ := c.2.exists_pos_le_norm
    --> R : ℝ;  hR : ∀ (x : Cf), R ≤ ‖x‖ → Ψ x = 0
    have G (a b : Fin nML) : ∀ᶠ r : ℝ in atTop, ‖(∫ x in Metric.closedBall 0 r, conj (orbf (chiL a) x) * orbf (chiL b) x) - (dg a b 0.99999999999999999999 : ℝ)‖ < 2e-23 := by
      have s : HI _ (cmatL 0 a b) := sd_hi (chi_barL a) (chiL b)
      --> s : HI (fun x => (starRingEnd ℂ) (orbf (chiL ↑a) x) * orbf (chiL ↑b) x) (cmatL 0 ↑a ↑b)
      refine (((aecover_closedBall tendsto_id).integral_tendsto_of_countably_generated s.int).sub_const _).norm.eventually (gt_mem_nhds ?_)
      --> ⊢ ‖(∫ (x : Space), …) - …‖ < 2e-23
      have := f_ovlL a a.2 b b.2; simp only [mat_eqL, part, if_true, one_ne_zero, if_false] at this
      --> this : |(cmatL 0 ↑a ↑b).re - dg (↑a) (↑b) 0.99999999999999999999| + |(cmatL 0 ↑a ↑b).im| ≤ 1e-23
      refine (Complex.norm_le_abs_re_add_abs_im _).trans_lt ?_
      --> ⊢ |(… - …).re| + |((∫ (x : Space), (starRingEnd ℂ) (orbf (chiL ↑a) x) * orbf (chiL ↑b) x) - ↑(dg (↑a) (↑b) 0.99999999999999999999)).im| < 2e-23
      rw [s.eq, Complex.sub_re, Complex.sub_im, Complex.ofReal_re, Complex.ofReal_im, sub_zero]; /-> ⊢ |(cmatL 0 ↑a ↑b).re - dg (↑a) (↑b) 0.99999999999999999999| + |(cmatL 0 ↑a ↑b).im| < 2e-23 -/ linarith
    obtain ⟨r, a, b, c⟩ := ((eventually_ge_atTop 0).and ((eventually_ge_atTop R).and (eventually_all.2 fun a => eventually_all.2 (G a)))).exists
    --> r : ℝ;  a : 0 ≤ r;  b : R ≤ r
    --> c : ∀ (i i_1 : Fin nML), ‖(∫ (x : Space) in Metric.closedBall 0 r, (starRingEnd ℂ) (orbf (chiL ↑i) x) * orbf (chiL ↑i_1) x) - ↑(dg (↑i) (↑i_1) 0.99999999999999999999)‖ < 2e-23
    exact ⟨_, isCompact_closedBall 0 r, by simpa, fun x i n => hR x (by rw [mem_closedBall_zero_iff] at n; linarith [norm_le_pi_norm x i]), c⟩
  obtain ⟨q, H⟩ : ∃ q : ℕ → SimpleFunc Space Space, IsCompact K ∧ (∀ n x, q n x ∈ K) ∧ ∀ x ∈ K, Tendsto (q · x) atTop (𝓝 x) :=
    ⟨SimpleFunc.approxOn id measurable_id K 0 K0, hK, SimpleFunc.approxOn_mem _ _, fun x hx => SimpleFunc.tendsto_approxOn measurable_id K0 (subset_closure hx)⟩
  have Z {x} (n : x ∉ K) : (∀ a b c d, Ψ ![x, a, b, c, d] = 0) ∧ (∀ a b c d, Ψ ![a, x, b, c, d] = 0) ∧ (∀ a b c d, Ψ ![a, b, x, c, d] = 0) ∧ (∀ a b c d, Ψ ![a, b, c, x, d] = 0) ∧ ∀ a b c d, Ψ ![a, b, c, d, x] = 0 :=
    ⟨fun _ _ _ _ => z _ 0 n, fun _ _ _ _ => z _ 1 n, fun _ _ _ _ => z _ 2 n, fun _ _ _ _ => z _ 3 n, fun _ _ _ _ => z _ 4 n⟩
  refine ge_of_tendsto (x := atTop) (f := fun n => Fc (rule K (q n)) (rule K (q n)) Ψ) ?_ ?_
  --> ⊢ Tendsto (fun n => Fc (rule K (q n)) (rule K (q n)) Ψ) atTop (𝓝 (Fc (fun f => ∫ (x : Space), f x) (fun f => ∫ (x : Space), f x) Ψ))
  · have cp (p) : Continuous (part p) := by unfold part; split_ifs <;> fun_prop
    have cW (W) : Continuous (WQ W) := by unfold WQ qf S2 Sm; /-> ⊢ Continuous fun c => ∑ p ∈ range 2, ∑ i ∈ range nML, (fun a => ∑ i ∈ range nML, (fun b => (fun a b => (fun a b => part p (c a b)) a b * ∑ i ∈ range nML, (fun a_1 => ∑ i ∈ range nML, (fun b_1 => (fun c_1 d => W a b c_1 d * (fun a b => part p (c a b)) c_1 d) a_1 b_1) i) i) a b) i) i -/ fun_prop
    have cC : Continuous CQ := by unfold CQ Q; /-> ⊢ Continuous fun c => ∑ p ∈ range 2, ∑ i ∈ range nML, ∑ j ∈ range nML, (fun a => part p (c a)) i * cm i j * (fun a => part p (c a)) j -/ fun_prop
    have zW (W) : WQ W (am2 (fun f => ∫ x, f x) fun _ _ => 0) = 0 := by simp [WQ, am2, part, qf, S2, Sm]
    --> zW : ∀ (W : T4), WQ W (am2 (fun f => ∫ (x : Space), f x) fun x x_1 => 0) = 0
    have zC : (CQ fun _ => 0) = 0 := by simp [CQ, part, Q]
    --> zC : (CQ fun x => 0) = 0
    have zA : locA (fun f => ∫ x, f x) (fun f => ∫ x, f x) (fun _ _ => 0) = 0 := by simp [locA, zW, zC]
    --> zA : (locA (fun f => ∫ (x : Space), f x) (fun f => ∫ (x : Space), f x) fun x x_1 => 0) = 0
    have T {ι : Type} {l : Filter ι} [l.IsCountablyGenerated] {n : ι → ℕ} (hn : Tendsto n l atTop) {F : ι → F2} {f : F2} (z1 : ∀ x, x ∉ K → ∀ y, f x y = 0) (z2 : ∀ y, y ∉ K → ∀ x, f x y = 0)
        (t : ∀ x y, Tendsto (fun p : (ι × Space) × Space => F p.1.1 p.1.2 p.2) ((l ×ˢ 𝓝 x) ×ˢ 𝓝 y) (𝓝 (f x y))) :
        (∀ W, Tendsto (fun i => WQ W (am2 (rule K (q (n i))) (F i))) l (𝓝 (WQ W (am2 (fun f => ∫ x, f x) f)))) ∧
        Tendsto (fun i => locA (rule K (q (n i))) (rule K (q (n i))) (F i)) l (𝓝 (locA (fun f => ∫ x, f x) (fun f => ∫ x, f x) f)) := by
      have o {κ : Type} {l : Filter κ} (u x) : Tendsto (fun p : κ × Space => orbf u p.2) (l ×ˢ 𝓝 x) (𝓝 (orbf u x)) := ((orbf_cont u).tendsto x).comp tendsto_snd
      have n' (x : Space) : Tendsto (fun p : ι × Space => n p.1) (l ×ˢ 𝓝 x) atTop := hn.comp tendsto_fst
      have A (u x) : Tendsto (fun p : ι × Space => rule K (q (n p.1)) fun y => orbf u y * F p.1 p.2 y) (l ×ˢ 𝓝 x) (𝓝 (∫ y, orbf u y * f x y)) :=
        rule_lim H (n' x) (fun y k => by simp [z2 y k]) fun y => (o u y).mul (t x y).ofReal
      have B (u y) : Tendsto (fun p : ι × Space => rule K (q (n p.1)) fun x => orbf u x * F p.1 x p.2) (l ×ˢ 𝓝 y) (𝓝 (∫ x, orbf u x * f x y)) :=
        rule_lim H (n' y) (fun x k => by simp [z1 x k]) fun x => (o u x).mul ((t x y).comp (((tendsto_fst.comp tendsto_fst).prodMk tendsto_snd).prodMk (tendsto_snd.comp tendsto_fst))).ofReal
      have W (W) : Tendsto (fun i => WQ W (am2 (rule K (q (n i))) (F i))) l (𝓝 (WQ W (am2 (fun f => ∫ x, f x) f))) :=
        ((cW W).tendsto _).comp (tendsto_pi_nhds.2 fun a => tendsto_pi_nhds.2 fun b => rule_lim H hn (fun x k => by simp [z1 x k]) fun x => (o _ x).mul (A _ x))
      refine ⟨W, (((W _).add (.const_mul _ ?_)).add (.const_mul _ ?_)).add (.const_mul _ ?_)⟩
      --> ⊢ Tendsto (fun i => rule K (q (n i)) fun y => CQ fun a => rule K (q (n i)) fun x => orbf (chiL a) x * ↑(F i x y)) l (𝓝 ((fun f => ∫ (x : Space), f x) fun y => CQ fun a => (fun f => ∫ (x : Space), f x) fun x => orbf (chiL a) x * ↑(f x y)))
      · exact rule_lim H hn (fun y k => by simp [z2 y k, zC]) fun y => (cC.tendsto _).comp (tendsto_pi_nhds.2 fun a => B _ y)
      --> ⊢ Tendsto (fun i => rule K (q (n i)) fun x => CQ fun a => rule K (q (n i)) fun y => orbf (chiL a) y * ↑(F i x y)) l (𝓝 ((fun f => ∫ (x : Space), f x) fun x => CQ fun a => (fun f => ∫ (x : Space), f x) fun y => orbf (chiL a) y * ↑(f x y)))
      · exact rule_lim H hn (fun y k => by simp [z1 y k, zC]) fun y => (cC.tendsto _).comp (tendsto_pi_nhds.2 fun a => A _ y)
      --> ⊢ Tendsto (fun i => rule K (q (n i)) fun x => rule K (q (n i)) fun y => F i x y ^ 2) l (𝓝 ((fun f => ∫ (x : Space), f x) fun x => (fun f => ∫ (x : Space), f x) fun y => f x y ^ 2))
      · exact rule_lim H hn (fun y k => by simp [z1 y k]) fun x => rule_lim H (n' x) (fun y k => by simp [z2 y k]) fun y => (t x y).pow 2
    refine rule_lim H tendsto_id (fun x k => by simp [Z k, zA, zW]) fun u => rule_lim H tendsto_fst (fun x k => by simp [Z k, zA, zW]) fun v =>
      rule_lim H (tendsto_fst.comp tendsto_fst) (fun x k => by simp [Z k, zA, zW]) fun w => ?_
    --> u v w : Space  ⊢ (long)
    have hn : Tendsto (fun p : ((ℕ × Space) × Space) × Space => p.1.1.1) (((atTop ×ˢ 𝓝 u) ×ˢ 𝓝 v) ×ˢ 𝓝 w) atTop := tendsto_fst.comp (tendsto_fst.comp tendsto_fst)
    have S {G : Sp2 × Sp3 → ℝ} (c : Continuous G) (x y) : Tendsto (fun p : ((((ℕ × Space) × Space) × Space) × Space) × Space => G ((p.1.2, p.2), p.1.1.1.1.2, p.1.1.1.2, p.1.1.2))
        (((((atTop ×ˢ 𝓝 u) ×ˢ 𝓝 v) ×ˢ 𝓝 w) ×ˢ 𝓝 x) ×ˢ 𝓝 y) (𝓝 (G ((x, y), u, v, w))) :=
      (c.tendsto _).comp ((tendsto_fst.snd.prodMk_nhds tendsto_snd).prodMk_nhds (tendsto_fst.fst.fst.fst.snd.prodMk_nhds (tendsto_fst.fst.fst.snd.prodMk_nhds tendsto_fst.fst.snd)))
    have c := c.1
    --> c : Continuous Ψ  ⊢ (long)
    exact (((T hn (fun x k => by simp [Z k]) (fun x k => by simp [Z k]) (S (G := pAB Ψ) (by unfold pAB; fun_prop))).2.const_mul 6).add
      (((T hn (fun x k => by simp [Z k]) (fun x k => by simp [Z k]) (S (G := pAA Ψ) (by unfold pAA; fun_prop))).1 _).const_mul 3)).add
      ((T hn (fun x k => by simp [Z k]) (fun x k => by simp [Z k]) (S (G := pBB Ψ) (by unfold pBB; fun_prop))).1 _)
  --> ⊢ ∀ᶠ (c : ℕ) in atTop, 0 ≤ Fc (rule K (q c)) (rule K (q c)) Ψ
  have : ∀ᶠ n in atTop, ∀ a b : Fin nML, ‖(rule K (q n) fun x => conj (orbf (chiL a) x) * orbf (chiL b) x) - (dg a b 0.99999999999999999999 : ℝ)‖ ≤ 2e-23 := by
    refine eventually_all.2 fun a => eventually_all.2 fun b => (Tendsto.sub_const ?_ _).norm.eventually (ge_mem_nhds (G a b))
    --> a b : Fin nML
    --> ⊢ Tendsto (fun x => rule K (q x) …) atTop (𝓝 (∫ (x : Space) in K, (starRingEnd ℂ) (orbf (chiL ↑a) x) * orbf (chiL ↑b) x))
    exact rule_lim' H tendsto_id fun x => (Continuous.tendsto (f := fun x => conj (orbf (chiL a) x) * orbf (chiL b) x) (by fun_prop) x).comp tendsto_snd
  exact this.mono fun n k => disc_pos h (X := (q n).range) Subtype.val _ (fun _ => measureReal_nonneg) (rule_sum hK _) (rule_sum hK _) fun a ha b hb => k ⟨a, ha⟩ ⟨b, hb⟩

-- The lower bound
lemma den_int {φ : Sp2 × Sp3 → ℝ} (h : Reg φ) (γ s t) : Integrable (den 1 1 γ s t φ) := by
  have D := h.1.differentiable (by simp)
  --> D : Differentiable ℝ φ
  have D1 (q : Sp2 × Sp3) (k) : lineDeriv ℝ (fun x => φ ((x, q.1.2), q.2)) q.1.1 (ek k) = fderiv ℝ φ q ((ek k, 0), 0) := by
    rw [← (D q).lineDeriv_eq_fderiv]; obtain ⟨⟨x, y⟩, z⟩ := q; /-> z : Sp3;  x y : Space  ⊢ lineDeriv ℝ (fun x_1 => φ ((x_1, ((x, y), z).1.2), ((x, y), z).2)) ((x, y), z).1.1 (ek k) = lineDeriv ℝ φ ((x, y), z) ((ek k, 0), 0) -/ simp [lineDeriv]
  have D2 (q : Sp2 × Sp3) (k) : lineDeriv ℝ (fun y => φ ((q.1.1, y), q.2)) q.1.2 (ek k) = fderiv ℝ φ q ((0, ek k), 0) := by
    rw [← (D q).lineDeriv_eq_fderiv]; obtain ⟨⟨x, y⟩, z⟩ := q; /-> z : Sp3;  x y : Space  ⊢ lineDeriv ℝ (fun y_1 => φ ((((x, y), z).1.1, y_1), ((x, y), z).2)) ((x, y), z).1.2 (ek k) = lineDeriv ℝ φ ((x, y), z) ((0, ek k), 0) -/ simp [lineDeriv]
  have cd (v) : CC fun q => fderiv ℝ φ q v := ⟨(h.1.continuous_fderiv (by simp)).clm_apply continuous_const, h.2.fderiv_apply ℝ v⟩
  have K (v : Fin 3 → Sp2 × Sp3) := (HI.sum univ fun k _ => hi (cd (v k)).sq.int).cmul (1/2)
  --> K : ∀ (v : Fin 3 → Sp2 × Sp3), HI (fun x => 1 / 2 * ∑ i, (fderiv ℝ φ x) (v i) ^ 2) (1 / 2 * ∑ i, ∫ (x : Sp2 × Sp3), (fderiv ℝ φ x) (v i) ^ 2)
  have g := gs_hi one_pos 0
  --> g : HI (gs 1 0) (p15 (Real.pi / 1))
  have P {k : Sp2 → ℝ} (i : Integrable fun x => k x * (gs 1 0 x.1 * gs 1 0 x.2)) : Integrable fun q : Sp2 × Sp3 => k q.1 * φ q ^ 2 := by
    have j := ((hi i).pmul (g.pmul (g.pmul g))).int
    --> j : Integrable (fun p => k p.1 * (gs 1 0 p.1.1 * gs 1 0 p.1.2) * (gs 1 0 p.2.1 * (gs 1 0 p.2.2.1 * gs 1 0 p.2.2.2))) volume
    refine h.cc.sq.int_mul (k := fun q => k q.1) (w := fun q => (gs 1 0 q.1.1 * gs 1 0 q.1.2) * (gs 1 0 q.2.1 * (gs 1 0 q.2.2.1 * gs 1 0 q.2.2.2))) (by fun_prop) (by simp [gs]) ?_
    --> ⊢ Integrable (fun x => k x.1 * (gs 1 0 x.1.1 * gs 1 0 x.1.2 * (gs 1 0 x.2.1 * (gs 1 0 x.2.2.1 * gs 1 0 x.2.2.2)))) volume
    simpa only [mul_assoc] using j
  have u := HI.sum (range 7) fun n _ => nuc_hi one_pos 0 (nucV n); simp only [← sum_mul] at u
  --> u : HI (fun x => (∑ i ∈ range 7, 1 / ‖x - nucV i‖) * gs 1 0 x) (∑ i ∈ range 7, p15 (Real.pi / 1) * (preU 1 * kerU (1 * ‖0 - nucV i‖ ^ 2)))
  have p0 := hi (P (k := fun x => 1 / ‖x.1 - x.2‖) (eriU_hi one_pos one_pos 0 0).int)
  --> p0 : HI (fun q => 1 / ‖q.1.1 - q.1.2‖ * φ q ^ 2) (∫ (x : Sp2 × Sp3), 1 / ‖x.1.1 - x.1.2‖ * φ x ^ 2)
  have p1 := hi (P (k := fun x => Un x.1) (by have j := (u.pmul g).int; /-> j : Integrable (fun p => (∑ i ∈ range 7, 1 / ‖p.1 - nucV i‖) * gs 1 0 p.1 * gs 1 0 p.2) volume  ⊢ Integrable (fun x => Un x.1 * (gs 1 0 x.1 * gs 1 0 x.2)) volume -/ simpa only [mul_assoc, Un] using j))
  --> p1 : HI (fun q => Un q.1.1 * φ q ^ 2) (∫ (x : Sp2 × Sp3), Un x.1.1 * φ x ^ 2)
  have p2 := hi (P (k := fun x => Un x.2) (by have j := (g.pmul u).int; /-> j : Integrable (fun p => gs 1 0 p.1 * ((∑ i ∈ range 7, 1 / ‖p.2 - nucV i‖) * gs 1 0 p.2)) volume  ⊢ Integrable (fun x => Un x.2 * (gs 1 0 x.1 * gs 1 0 x.2)) volume -/ simpa only [mul_left_comm, Un] using j))
  --> p2 : HI (fun q => Un q.1.2 * φ q ^ 2) (∫ (x : Sp2 × Sp3), Un x.1.2 * φ x ^ 2)
  have j := (((((((K fun k => ((ek k, 0), 0)).cmul s).add ((K fun k => ((0, ek k), 0)).cmul t)).add p0).sub (p1.cmul s)).sub (p2.cmul t)).add ((hi h.cc.sq.int).cmul γ)).int
  --> j : Integrable (fun x => s * (1 / 2 * ∑ i, (fderiv ℝ φ x) ((ek i, 0), 0) ^ 2) + t * (1 / 2 * ∑ i, (fderiv ℝ φ x) ((0, ek i), 0) ^ 2) + 1 / ‖x.1.1 - x.1.2‖ * φ x ^ 2 - s * (Un x.1.1 * φ x ^ 2) - t * (Un x.1.2 * φ x ^ 2) + γ * φ x ^ 2) volume
  refine j.congr (.of_forall fun q => ?_); simp only [den, kd, D1, D2, Real.norm_eq_abs, sq_abs]; /-> q : Sp2 × Sp3  ⊢ s * (1 / 2 * ∑ i, (fderiv ℝ φ q) ((ek i, 0), 0) ^ 2) + t * (1 / 2 * ∑ i, (fderiv ℝ φ q) ((0, ek i), 0) ^ 2) + 1 / ‖q.1.1 - q.1.2‖ * φ q ^ 2 - s * (Un q.1.1 * φ q ^ 2) - t * (Un q.1.2 * φ q ^ 2) + γ * φ q ^ 2 = 1 * (s * (1 / 2 * ∑ x, (fderiv ℝ φ q) ((ek x, 0), 0) ^ 2) + t * (1 / 2 * ∑ x, (fderiv ℝ φ q) ((0, ek x), 0) ^ 2)) + (1 * (1 / ‖q.1.1 - q.1.2‖ - s * Un q.1.1 - t * Un q.1.2) + γ) * φ q ^ 2 -/ ring
lemma loc_le [HF] {φ : Sp2 × Sp3 → ℝ} (h : Reg φ) :
    (∃ v, HI (fun z => locA (fun f => ∫ x, f x) (fun f => ∫ x, f x) fun x y => φ ((x, y), z)) v ∧ v ≤ ∫ q, den 1 1 ((eNuc - eLo)/6) (1/2) (1/3) φ q) ∧
    ∃ v, HI (fun z => WQ (WWL 1) (am2 (fun f => ∫ x, f x) fun x y => φ ((x, y), z))) v ∧ v ≤ ∫ q, den 1 1 0 0 0 φ q := by
  have R (z) : Reg fun x => φ (x, z) := h.comp (fun x => (x, z)) Prod.fst fun _ => rfl
  have e (z) : (am2 (fun f => ∫ x, f x) fun x y => φ ((x, y), z)) = amp fun x => φ (x, z) := by
    funext a b; refine Eq.trans ?_ (integral_prod _ ((R z).cc.cmul (by fun_prop)).int).symm; /-> a b : ℕ  ⊢ am2 (fun f => ∫ (x : Space), f x) (fun x y => φ ((x, y), z)) a b = ∫ (x : Space) (y : Space), orbf (chiL a) (x, y).1 * orbf (chiL b) (x, y).2 * ↑(φ ((x, y), z)) -/ simp only [am2, mul_assoc, integral_const_mul]
  have e' (z) : ∫ x, ∫ y, φ ((x, y), z) ^ 2 = ∫ x, φ (x, z) ^ 2 := (integral_prod _ (R z).cc.sq.int).symm
  have A (a b) : CC fun z => amp (fun x => φ (x, z)) a b := by
    have j := (h.cc.cmul (g := fun q => orbf (chiL a) q.1.1 * orbf (chiL b) q.1.2) (by fun_prop)).par
    --> j : CC fun y => ∫ (x : Sp2), orbf (chiL a) (x, y).1.1 * orbf (chiL b) (x, y).1.2 * ↑(φ (x, y))
    exact j
  have iW (W) : Integrable fun z => WQ W (amp fun x => φ (x, z)) := by
    simp only [WQ, qf_eq, S2, Sm]
    --> ⊢ Integrable (fun z => ∑ x ∈ range 2, ∑ i ∈ range nML, ∑ i_1 ∈ range nML, ∑ i_2 ∈ range nML, ∑ x_1 ∈ range nML, W i i_1 i_2 x_1 * (part x (amp (fun x => φ (x, z)) i i_1) * part x (amp (fun x => φ (x, z)) i_2 x_1))) volume
    refine integrable_finset_sum _ fun p _ => integrable_finset_sum _ fun a _ => integrable_finset_sum _ fun b _ => integrable_finset_sum _ fun c _ => integrable_finset_sum _ fun d _ => ?_
    --> p : ℕ;  x✝⁴ : p ∈ range 2;  a : ℕ;  x✝³ : a ∈ range nML;  b : ℕ;  x✝² : b ∈ range nML;  c : ℕ
    --> x✝¹ : c ∈ range nML;  d : ℕ;  x✝ : d ∈ range nML
    --> ⊢ Integrable (fun z => W a b c d * (part p (amp (fun x => φ (x, z)) a b) * part p (amp (fun x => φ (x, z)) c d))) volume
    exact ((A a b).quad (A c d) p).int.const_mul _
  have iC {φ : Sp2 × Sp3 → ℝ} (h : Reg φ) : Integrable fun z => C1 fun x => φ (x, z) := by
    have c (a) := ((h.comp (fun q : Space × Space × Sp3 => ((q.1, q.2.1), q.2.2)) (fun q => (q.1.1, q.1.2, q.2)) fun _ => rfl).cc.cmul (g := fun q => orbf (chiL a) q.1) (by fun_prop)).par
    --> c : ∀ (a : ℕ), CC fun y => ∫ (x : Space), orbf (chiL a) (x, y).1 * ↑(φ (((x, y).1, (x, y).2.1), (x, y).2.2))
    have := (hi (CQ_int (c := fun (y : Space × Sp3) a => ∫ x, orbf (chiL a) x * φ ((x, y.1), y.2)) c)).fub.int
    --> this : Integrable (fun y => ∫ (x : Space), CQ fun a => ∫ (x_1 : Space), orbf (chiL a) x_1 * ↑(φ ((x_1, (x, y).1), (x, y).2))) volume
    exact this
  simp only [locA, e, e']; constructor
  --> ⊢ ∃ v, HI (fun z => ((WQ W0 (amp fun x => φ (x, z)) + 1 / 2 * ∫ (x : Space), CQ fun a => ∫ (x_1 : Space), orbf (chiL a) x_1 * ↑(φ ((x_1, x), z))) + 1 / 3 * ∫ (x : Space), CQ fun a => ∫ (x_1 : Space), orbf (chiL a) x_1 * ↑(φ ((x, x_1), z))) + -eRel / 6 * ∫ (x : Sp2), φ (x, z) ^ 2) v ∧ …
  · have H := (((hi (iW W0)).add ((hi (iC h)).cmul (1/2))).add ((hi (iC (h.comp (fun q : Sp2 × Sp3 => ((q.1.2, q.1.1), q.2)) (fun q => ((q.1.2, q.1.1), q.2)) fun _ => rfl))).cmul (1/3))).add ((hi h.cc.sq.int).fub.cmul (-eRel/6))
    refine ⟨_, H, H.le (hi (den_int h ..)).fub fun z => ?_⟩
    --> z : Sp3
    --> ⊢ ((WQ W0 (amp fun x => φ (x, z)) + 1 / 2 * C1 fun x => φ (x, z)) + 1 / 3 * C1 fun x => φ (((x, z).1.2, (x, z).1.1), (x, z).2)) + … ≤ ∫ (x : Sp2), den 1 1 ((eNuc - eLo) / 6) (1 / 2) (1 / 3) φ (x, z)
    have h' : Reg fun x : Sp2 => φ (x.swap, z) := (R z).comp (fun x => (x.2, x.1)) Prod.swap fun _ => rfl
    have i := (((hi (hd_int (R z))).cmul (1/2)).add (((hi (hd_int h')).comp (e := Prod.swap) Measure.measurePreserving_swap).cmul (1/3))).add (hi (ee_int (R z)))
    --> i : HI (fun x => 1 / 2 * hd (fun x => φ (x, z)) x + 1 / 3 * hd (fun x => φ (Prod.swap x, z)) (Prod.swap x) + 1 / ‖x.1 - x.2‖ * φ (x, z) ^ 2) (((1 / 2 * ∫ (x : Sp2), hd (fun x => φ (x, z)) x) + 1 / 3 * ∫ (x : Sp2), hd (fun x => φ (Prod.swap x, z)) x) + ∫ (x : Sp2), 1 / ‖x.1 - x.2‖ * φ (x, z) ^ 2)
    rw [(((hi i.int).add ((hi (R z).cc.sq.int).cmul ((eNuc - eLo)/6))).congr (g := fun x => den 1 1 ((eNuc - eLo)/6) (1/2) (1/3) φ (x, z)) (fun x => by simp [den, hd]; ring) rfl).eq, eRel]
    --> ⊢ … + -(eLo - eNuc - 5 * lam) / 6 * ∫ (x : Sp2), φ (x, z) ^ 2 ≤ (∫ (x : Sp2), 1 / 2 * hd (fun x => φ (x, z)) x + 1 / 3 * hd (fun x => φ (Prod.swap x, z)) (Prod.swap x) + 1 / ‖x.1 - x.2‖ * φ (x, z) ^ 2) + (eNuc - eLo) / 6 * ∫ (x : Sp2), φ (x, z) ^ 2
    have := two_opp (R z); simp only [Prod.swap] at this ⊢; linarith
  --> ⊢ ∃ v, HI (fun z => WQ (WWL 1) (amp fun x => φ (x, z))) v ∧ v ≤ ∫ (q : Sp2 × Sp3), den 1 1 0 0 0 φ q
  · exact ⟨_, hi (iW _), (hi (iW _)).le (hi (den_int h ..)).fub fun z => (two_same (R z)).trans_eq (by simp [den])⟩
lemma reg3 {Ψ : Cf → ℝ} (h : Reg Ψ) : Reg (pAB Ψ) ∧ Reg (pAA Ψ) ∧ Reg (pBB Ψ) := by
  refine ⟨h.comp _ (fun x => ((x 0, x 3), x 1, x 2, x 4)) (fun _ => rfl) ?_, h.comp _ (fun x => ((x 0, x 1), x 2, x 3, x 4)) (fun _ => rfl) ?_, h.comp _ (fun x => ((x 3, x 4), x 0, x 1, x 2)) (fun _ => rfl) ?_⟩ <;>
    (refine contDiff_pi.2 fun i => ?_; fin_cases i <;> simp <;> fun_prop)
lemma tot_hi {Ψ : Cf → ℝ} (h : Reg Ψ) (p : Pau Ψ) (L) : HI (tot 1 1 ((eNuc - L)/6) Ψ) ((molecule 5 3 nuclei).energy Ψ - L * ∫ x, Ψ x ^ 2) := by
  obtain ⟨a, b, c⟩ := reg3 h
  --> a : Reg (pAB Ψ);  b : Reg (pAA Ψ);  c : Reg (pBB Ψ)
  have i := (decomp (h.1.differentiable (by simp)) p (hi (den_int a ((eNuc - L)/6) ..)) (hi (den_int b ..)) (hi (den_int c ..))).int
  --> i : Integrable (tot 1 1 ((eNuc - L) / 6) Ψ) volume
  refine ⟨i, eq_sub_of_add_eq (((hi i).add ((hi h.cc.sq.int).cmul L)).congr (fun x => ?_) rfl).eq.symm⟩
  --> x : Cf
  --> ⊢ kinetic (molecule 5 3 nuclei).mass Ψ x + (molecule 5 3 nuclei).potential x * Ψ x ^ 2 = tot 1 1 ((eNuc - L) / 6) Ψ x + L * Ψ x ^ 2
  simp only [tot, kinetic, molecule, rep_eq, Real.norm_eq_abs, sq_abs, ek, ← sum_div, ← mul_sum]; /-> ⊢ (∑ i, ∑ i_1, (fderiv ℝ Ψ x) (Pi.single i (EuclideanSpace.single i_1 1)) ^ 2) / (2 * 1) + (coulomb nuclei x + eNuc) * Ψ x ^ 2 = 1 * (1 / 2 * ∑ i, ∑ k, (fderiv ℝ Ψ x) (Pi.single i (EuclideanSpace.single k 1)) ^ 2) + (1 * coulomb nuclei x + 6 * ((eNuc - L) / 6)) * Ψ x ^ 2 + L * Ψ x ^ 2 -/ ring
lemma lower [HF] {Ψ} (s : (molecule 5 3 nuclei).IsState Ψ) : eLo ≤ (molecule 5 3 nuclei).energy Ψ := by
  have h : Reg Ψ := ⟨s.1, s.2.1⟩; have p := (pauli_iff Ψ).1 s.2.2.1
  --> p : Pau Ψ
  obtain ⟨a, b, c⟩ := reg3 h
  --> a : Reg (pAB Ψ);  b : Reg (pAA Ψ);  c : Reg (pBB Ψ)
  have e := (tot_hi h p eLo).uniq (decomp (h.1.differentiable (by simp)) p (hi (den_int a ..)) (hi (den_int b ..)) (hi (den_int c ..))) fun _ => rfl
  --> e : (molecule 5 3 nuclei).energy Ψ - eLo * ∫ (x : Cf), Ψ x ^ 2 = ((6 * ∫ (x : Sp2 × Sp3), den 1 1 ((eNuc - eLo) / 6) (1 / 2) (1 / 3) (pAB Ψ) x) + 3 * ∫ (x : Sp2 × Sp3), den 1 1 0 0 0 (pAA Ψ) x) + ∫ (x : Sp2 × Sp3), den 1 1 0 0 0 (pBB Ψ) x
  obtain ⟨u, U, _⟩ := (loc_le a).1; obtain ⟨v, V, _⟩ := (loc_le b).2; obtain ⟨w, W, _⟩ := (loc_le c).2
  --> u : ℝ
  --> U : HI (fun z => locA (fun f => ∫ (x : Space), f x) (fun f => ∫ (x : Space), f x) fun x y => pAB Ψ ((x, y), z)) u
  --> right✝² : u ≤ ∫ (q : Sp2 × Sp3), den 1 1 ((eNuc - eLo) / 6) (1 / 2) (1 / 3) (pAB Ψ) q;  v : ℝ
  --> V : HI (fun z => WQ (WWL 1) (am2 (fun f => ∫ (x : Space), f x) fun x y => pAA Ψ ((x, y), z))) v
  --> right✝¹ : v ≤ ∫ (q : Sp2 × Sp3), den 1 1 0 0 0 (pAA Ψ) q;  w : ℝ
  --> W : HI (fun z => WQ (WWL 1) (am2 (fun f => ∫ (x : Space), f x) fun x y => pBB Ψ ((x, y), z))) w
  --> right✝ : w ≤ ∫ (q : Sp2 × Sp3), den 1 1 0 0 0 (pBB Ψ) q
  have H := ((U.cmul 6).add (V.cmul 3)).add W
  --> H : HI (fun x => (6 * locA (fun f => ∫ (x : Space), f x) (fun f => ∫ (x : Space), f x) fun x_1 y => pAB Ψ ((x_1, y), x)) + 3 * WQ (WWL 1) (am2 (fun f => ∫ (x : Space), f x) fun x_1 y => pAA Ψ ((x_1, y), x)) + WQ (WWL 1) (am2 (fun f => ∫ (x : Space), f x) fun x_1 y => pBB Ψ ((x_1, y), x))) (6 * u + 3 * v + w)
  have := (cont_pos h.cc p).trans_eq ((hi3 H.int).uniq H fun _ => rfl)
  --> this : 0 ≤ 6 * u + 3 * v + w
  rw [s.2.2.2] at e; /-> e : (molecule 5 3 nuclei).energy Ψ - eLo * 1 = … -/ linarith

-- The variational upper bound
section
variable {L : ℝ} (hL : ∀ Ψ, (molecule 5 3 nuclei).IsState Ψ → L ≤ (molecule 5 3 nuclei).energy Ψ)
include hL
lemma tot_real {Ψ : Cf → ℝ} (h : Reg Ψ) (p : Pau Ψ) : 0 ≤ ∫ x, tot 1 1 ((eNuc - L)/6) Ψ x := by
  by_cases z : Ψ = fun _ => 0
  --> z : Ψ = fun x => 0
  · simp [z, tot]
  --> z : ¬Ψ = fun x => 0
  obtain ⟨x, hx⟩ := Function.ne_iff.1 z
  --> x : Cf;  hx : Ψ x ≠ 0
  have n : 0 < ∫ x, Ψ x ^ 2 := h.cc.sq.1.integral_pos_of_hasCompactSupport_nonneg_nonzero h.cc.sq.2 (fun x => sq_nonneg _) (pow_ne_zero 2 hx)
  obtain ⟨k, k0, hk⟩ : ∃ k : ℝ, 0 < k ∧ k^2 * ∫ x, Ψ x ^ 2 = 1 := ⟨√(∫ x, Ψ x ^ 2)⁻¹, by positivity, by rw [Real.sq_sqrt (by positivity), inv_mul_cancel₀ n.ne']⟩
  have h' : Reg fun x => k * Ψ x := ⟨contDiff_const.mul h.1, h.2.mul_left⟩
  have p' : Pau fun x => k * Ψ x := ⟨fun _ _ _ _ _ => by rw [p.p, mul_neg], fun _ _ _ _ _ => by rw [p.q, mul_neg], fun _ _ _ _ _ => by rw [p.r, mul_neg]⟩
  have n' : ∫ x, (k * Ψ x)^2 = 1 := by simp only [mul_pow, integral_const_mul, hk]
  have l := hL _ ⟨h'.1, h'.2, (pauli_iff _).2 p', n'⟩
  --> l : L ≤ (molecule 5 3 nuclei).energy fun x => k * Ψ x
  have e := (tot_hi h' p' L).uniq ((hi (tot_hi h p L).int).cmul (k^2)) fun x => by
    --> hx : Ψ x✝ ≠ 0  ⊢ tot 1 1 ((eNuc - L) / 6) (fun x => k * Ψ x) x = k ^ 2 * tot 1 1 ((eNuc - L) / 6) Ψ x
    simp [tot, fderiv_const_mul (h.1.differentiable (by simp) x), mul_pow, ← mul_sum]; /-> ⊢ 2⁻¹ * (k ^ 2 * ∑ i, ∑ i_1, (fderiv ℝ Ψ x) (Pi.single i (ek i_1)) ^ 2) + (coulomb nuclei x + 6 * ((eNuc - L) / 6)) * (k ^ 2 * Ψ x ^ 2) = k ^ 2 * (2⁻¹ * ∑ i, ∑ x_1, (fderiv ℝ Ψ x) (Pi.single i (ek x_1)) ^ 2 + (coulomb nuclei x + 6 * ((eNuc - L) / 6)) * Ψ x ^ 2) -/ ring
  --> e : ((molecule 5 3 nuclei).energy fun x => k * Ψ x) - L * ∫ (x : Cf), (k * Ψ x) ^ 2 = k ^ 2 * ∫ (x : Cf), tot 1 1 ((eNuc - L) / 6) Ψ x
  rw [n'] at e; /-> e : ((molecule 5 3 nuclei).energy fun x => k * Ψ x) - L * 1 = k ^ 2 * ∫ (x : Cf), tot 1 1 ((eNuc - L) / 6) Ψ x -/ exact le_of_mul_le_mul_left (a := k^2) (by linarith) (by positivity)
lemma tot_cpt {Ψ : Cf → ℂ} (d : ContDiff ℝ (⊤ : ℕ∞) Ψ) (c : HasCompactSupport Ψ) (p : Pau Ψ) : 0 ≤ ∫ x, tot 1 1 ((eNuc - L)/6) Ψ x := by
  have R (f : ℂ →L[ℝ] ℝ) : Reg (f ∘ Ψ) := ⟨f.contDiff.comp d, c.comp_left f.map_zero⟩
  have P (f : ℂ →L[ℝ] ℝ) : Pau (f ∘ Ψ) := by constructor <;> intros <;> simp only [Function.comp, ← map_neg] <;> congr 1; /-> a✝ b✝ c✝ d✝ e✝ : Space  ⊢ Ψ ![b✝, a✝, c✝, d✝, e✝] = -Ψ ![a✝, b✝, c✝, d✝, e✝] -/ exacts [p.p .., p.q .., p.r ..]
  have D (f : ℂ →L[ℝ] ℝ) (x) := (f.hasFDerivAt.comp x (d.differentiable (by simp) x).hasFDerivAt).fderiv
  --> D : ∀ (f : ℂ →L[ℝ] ℝ) (x : Cf), fderiv ℝ (⇑f ∘ Ψ) x = f ∘SL fderiv ℝ Ψ x
  refine (add_nonneg (tot_real hL (R Complex.reCLM) (P _)) (tot_real hL (R Complex.imCLM) (P _))).trans_eq
    (((hi (tot_hi (R _) (P _) L).int).add (hi (tot_hi (R _) (P _) L).int)).congr (fun x => ?_) rfl).eq.symm
  --> x : Cf
  --> ⊢ tot 1 1 ((eNuc - L) / 6) Ψ x = tot 1 1 ((eNuc - L) / 6) (⇑Complex.reCLM ∘ Ψ) x + tot 1 1 ((eNuc - L) / 6) (⇑Complex.imCLM ∘ Ψ) x
  simp [tot, D, Complex.sq_norm, Complex.normSq, ← sq, sum_add_distrib, ← mul_sum]; ring
lemma tot_cut {Ψ : Cf → ℂ} (d : ContDiff ℝ (⊤ : ℕ∞) Ψ) (p : Pau Ψ) (I : ∀ α β γ, Integrable (tot α β γ Ψ)) : 0 ≤ ∫ x, tot 1 1 ((eNuc - L)/6) Ψ x := by
  obtain ⟨Θ, r, t0, sy⟩ : ∃ Θ : Cf → ℝ, Reg Θ ∧ Θ 0 = 1 ∧ ∃ b : Space → ℝ, ∀ x, Θ x = ∏ i, b (x i) := by
    let b : ContDiffBump (0 : Space) := ⟨1, 2, one_pos, one_lt_two⟩
    refine ⟨fun x => ∏ i, b (x i), ⟨contDiff_prod fun i _ => b.contDiff.comp (contDiff_apply ℝ Space i), .intro (isCompact_univ_pi fun _ => b.hasCompactSupport) fun x n => ?_⟩,
      prod_eq_one fun _ _ => b.one_of_mem_closedBall (by simp [b]), b, fun _ => rfl⟩
    --> x : Cf;  n : x ∉ Set.univ.pi fun x => tsupport ↑b  ⊢ ∏ i, ↑b (x i) = 0
    obtain ⟨i, hi⟩ := not_forall.1 (mt Set.mem_univ_pi.2 n); /-> i : Fin 5;  hi : x i ∉ tsupport ↑b -/ exact prod_eq_zero (mem_univ i) (image_eq_zero_of_notMem_tsupport hi)
  have c0 := r.cc.1; have c1 := r.1.continuous_fderiv (by simp); have c2 := d.continuous; have c3 := d.continuous_fderiv (by simp)
  --> c0 : Continuous Θ;  c1 : Continuous (fderiv ℝ Θ);  c2 : Continuous Ψ;  c3 : Continuous (fderiv ℝ Ψ)
  obtain ⟨A, hA⟩ := c0.bounded_above_of_compact_support r.2; obtain ⟨B, hB⟩ := c1.bounded_above_of_compact_support (r.2.fderiv ℝ)
  --> A : ℝ;  hA : ∀ (x : Cf), ‖Θ x‖ ≤ A;  B : ℝ;  hB : ∀ (x : Cf), ‖fderiv ℝ Θ x‖ ≤ B
  let G := fun (t : ℝ) (x : Cf) => ∑ i, 1/2 * ∑ k, ‖Θ (t • x) • fderiv ℝ Ψ x (Pi.single i (ek k)) + (t * fderiv ℝ Θ (t • x) (Pi.single i (ek k))) • Ψ x‖^2 + Θ (t • x)^2 * tot 0 1 ((eNuc - L)/6) Ψ x
  refine ge_of_tendsto (tendsto_integral_filter_of_dominated_convergence (l := 𝓝[>] (0:ℝ)) (F := G) _ ?_ ?_ ((I (2*A^2) 0 (5/2*B^2)).add ((I 0 1 ((eNuc - L)/6)).norm.const_mul (A^2))) ?_) ?_
  --> ⊢ ∀ᶠ (n : ℝ) in 𝓝[>] 0, AEStronglyMeasurable (G n) volume
  · exact .of_forall fun t => (Continuous.aestronglyMeasurable (by fun_prop)).add ((Continuous.aestronglyMeasurable (by fun_prop)).mul (I ..).1)
  --> ⊢ ∀ᶠ (n : ℝ) in 𝓝[>] 0, ∀ᵐ (a : Cf), ‖G n a‖ ≤ (tot (2 * A ^ 2) 0 (5 / 2 * B ^ 2) Ψ + fun x => A ^ 2 * ‖tot 0 1 ((eNuc - L) / 6) Ψ x‖) a
  · filter_upwards [Ioo_mem_nhdsGT one_pos] with t ht; refine .of_forall fun x => norm_add_le_of_le ?_ (norm_mul_le_of_le (by rw [norm_pow]; gcongr; exact hA _) le_rfl)
    --> t : ℝ;  ht : t ∈ Set.Ioo 0 1;  x : Cf
    --> ⊢ ‖∑ i, 1 / 2 * ∑ k, ‖Θ (t • x) • (fderiv ℝ Ψ x) (Pi.single i (ek k)) + (t * (fderiv ℝ Θ (t • x)) (Pi.single i (ek k))) • Ψ x‖ ^ 2‖ ≤ tot (2 * A ^ 2) 0 (5 / 2 * B ^ 2) Ψ x
    rw [Real.norm_of_nonneg (by positivity)]
    --> ⊢ ∑ i, 1 / 2 * ∑ k, ‖Θ (t • x) • (fderiv ℝ Ψ x) (Pi.single i (ek k)) + (t * (fderiv ℝ Θ (t • x)) (Pi.single i (ek k))) • Ψ x‖ ^ 2 ≤ tot (2 * A ^ 2) 0 (5 / 2 * B ^ 2) Ψ x
    trans ∑ i, 1/2 * ∑ k, (2*A^2 * ‖fderiv ℝ Ψ x (Pi.single i (ek k))‖^2 + 2*B^2 * ‖Ψ x‖^2)
    --> ⊢ … ≤ ∑ i, 1 / 2 * ∑ k, (2 * A ^ 2 * ‖(fderiv ℝ Ψ x) (Pi.single i (ek k))‖ ^ 2 + 2 * B ^ 2 * ‖Ψ x‖ ^ 2)
    · gcongr with i _ k _
      --> i : Fin 5;  a✝¹ : i ∈ univ;  k : Fin 3;  a✝ : k ∈ univ  ⊢ … ≤ … + 2 * B ^ 2 * ‖Ψ x‖ ^ 2
      have : ‖t * fderiv ℝ Θ (t • x) (Pi.single i (ek k))‖ ≤ 1 * (B * 1) := norm_mul_le_of_le (by rw [Real.norm_of_nonneg ht.1.le]; /-> ⊢ t ≤ 1 -/ exact ht.2.le)
        (ContinuousLinearMap.le_of_opNorm_le_of_le _ (hB _) (by simp [Pi.norm_single, ek]))
      refine (pow_le_pow_left₀ (norm_nonneg _) (norm_add_le_of_le ((norm_smul_le _ _).trans (mul_le_mul_of_nonneg_right (hA _) (norm_nonneg _)))
        ((norm_smul_le _ _).trans (mul_le_mul_of_nonneg_right this (norm_nonneg _)))) 2).trans ?_
      --> ⊢ (A * … + 1 * (B * 1) * ‖Ψ x‖) ^ 2 ≤ 2 * A ^ 2 * ‖(fderiv ℝ Ψ x) (Pi.single i (ek k))‖ ^ 2 + 2 * B ^ 2 * ‖Ψ x‖ ^ 2
      linarith [sq_nonneg (A * ‖fderiv ℝ Ψ x (Pi.single i (ek k))‖ - B * ‖Ψ x‖)]
    --> ⊢ ∑ i, 1 / 2 * ∑ k, (2 * A ^ 2 * ‖(fderiv ℝ Ψ x) (Pi.single i (ek k))‖ ^ 2 + 2 * B ^ 2 * ‖Ψ x‖ ^ 2) ≤ …
    · apply le_of_eq; simp [tot, sum_add_distrib, ← mul_sum]; /-> ⊢ 2⁻¹ * (2 * A ^ 2 * ∑ i, ∑ i_1, ‖(fderiv ℝ Ψ x) (Pi.single i (ek i_1))‖ ^ 2 + 5 * (3 * (2 * B ^ 2 * ‖Ψ x‖ ^ 2))) = 2 * A ^ 2 * (2⁻¹ * ∑ i, ∑ k, …) + 6 * (5 / 2 * B ^ 2) * ‖Ψ x‖ ^ 2 -/ ring
  --> ⊢ ∀ᵐ (a : Cf), Tendsto (fun n => G n a) (𝓝[>] 0) (𝓝 (tot 1 1 ((eNuc - L) / 6) Ψ a))
  · exact .of_forall fun x => (Continuous.tendsto' (by fun_prop) 0 _ (by simp [G, t0, tot])).mono_left nhdsWithin_le_nhds
  --> ⊢ ∀ᶠ (c : ℝ) in 𝓝[>] 0, 0 ≤ ∫ (a : Cf), G c a
  filter_upwards [self_mem_nhdsWithin] with t (ht : 0 < t)
  --> t : ℝ;  ht : 0 < t  ⊢ 0 ≤ ∫ (a : Cf), G t a
  have r' := r.comp (fun x : Cf => t • x) (fun x => t⁻¹ • x) (inv_smul_smul₀ ht.ne')
  --> r' : Reg fun x => Θ (t • x)
  refine (tot_cpt hL (Ψ := fun x => Θ (t • x) • Ψ x) (r'.1.smul d) r'.2.smul_right ?_).trans_eq (integral_congr_ae (.of_forall fun x => ?_))
  --> ⊢ Pau fun x => Θ (t • x) • Ψ x
  · obtain ⟨b, hb⟩ := sy
    --> b : Space → ℝ;  hb : ∀ (x : Cf), Θ x = ∏ i, b (x i)
    constructor <;> intros <;> rw [← smul_neg] <;> congr 1 <;> first | exact p.p .. | exact p.q .. | exact p.r .. | (simp only [hb, Fin.prod_univ_five, Pi.smul_apply, Matrix.cons_val]; ring)
  --> x : Cf  ⊢ tot 1 1 ((eNuc - L) / 6) (fun x => Θ (t • x) • Ψ x) x = G t x
  have D : fderiv ℝ (fun x => Θ (t • x) • Ψ x) x = _ := (((r.1.differentiable (by simp) _).hasFDerivAt.comp x ((hasFDerivAt_id x).const_smul t)).smul (d.differentiable (by simp) x).hasFDerivAt).fderiv
  --> D : fderiv ℝ (fun x => Θ (t • x) • Ψ x) x = (Θ ∘ (t • id)) x • fderiv ℝ Ψ x + (fderiv ℝ Θ ((t • id) x) ∘SL (t • ContinuousLinearMap.id ℝ Cf)).smulRight (Ψ x)
  simp only [tot, D, G]; simp [mul_pow]; /-> ⊢ (coulomb nuclei x + 6 * ((eNuc - L) / 6)) * (Θ (t • x) ^ 2 * ‖Ψ x‖ ^ 2) = Θ (t • x) ^ 2 * ((coulomb nuclei x + 6 * ((eNuc - L) / 6)) * ‖Ψ x‖ ^ 2) -/ ring
end
def dorb (u : G1 →₀ ℂ) (k : Fin 3) (x : Space) : ℂ := ev u fun p => (-2 * p.a * (x k - p.A k) * p.f x : ℝ)
lemma dorb_has (u k x) : HasLineDerivAt ℝ (orbf u) (dorb u k x) x (ek k) := by
  refine HasDerivAt.fun_sum fun p _ => HasDerivAt.const_mul (u p) (HasDerivAt.ofReal_comp ?_)
  --> p : G1;  x✝ : p ∈ u.support
  --> ⊢ HasDerivAt (fun t => p.f (x + t • ek k)) (-2 * p.a * (x.ofLp k - p.A.ofLp k) * p.f x) 0
  have e (t : ℝ) : ‖x + t • ek k - p.A‖^2 = ‖x - p.A‖^2 + (2 * (x k - p.A k) + t) * t := by simp only [nsq]; /-> ⊢ (x + t • ek k - p.A).ofLp 0 ^ 2 + (x + t • ek k - p.A).ofLp 1 ^ 2 + (x + t • ek k - p.A).ofLp 2 ^ 2 = (x - p.A).ofLp 0 ^ 2 + (x - p.A).ofLp 1 ^ 2 + (x - p.A).ofLp 2 ^ 2 + … -/ fin_cases k <;> simp [ek] <;> ring
  simp only [G1.f, gs, e]; have h := hasDerivAt_id' (0:ℝ)
  --> h : HasDerivAt (fun x => x) 1 0
  --> ⊢ HasDerivAt (fun t => Real.exp (-p.a * (‖x - p.A‖ ^ 2 + (2 * (x.ofLp k - p.A.ofLp k) + t) * t))) (-2 * p.a * (x.ofLp k - p.A.ofLp k) * Real.exp (-p.a * ‖x - p.A‖ ^ 2)) 0
  exact ((((h.const_add _).mul h).const_add _).const_mul _).exp.congr_deriv (by simp; /-> ⊢ Real.exp (-(p.a * ‖x - p.A‖ ^ 2)) * (p.a * (2 * (x.ofLp k - p.A.ofLp k))) = 2 * p.a * (x.ofLp k - p.A.ofLp k) * Real.exp (-(p.a * ‖x - p.A‖ ^ 2)) -/ ring)
def sd (a c : ℕ) (x : Space) : ℂ := conj (orbf (chiU a) x) * orbf (chiU c) x
def od (α β : ℝ) (a c : ℕ) (x : Space) : ℂ := α / 2 * ∑ k, conj (dorb (chiU a) k x) * dorb (chiU c) k x - β * Un x * sd a c x
lemma od_hi (α β a c) : ∃ v, HI (od α β a c) v ∧ (α = 1 → β = 1 → v = cmatU 1 a c) := by
  have K (p q : G1) : ∃ v, HI (fun x => α / 2 * ∑ k, (-2 * p.a * (x k - p.A k) * p.f x) * (-2 * q.a * (x k - q.A k) * q.f x) - β * Un x * (p.f x * q.f x)) v ∧ (α = 1 → β = 1 → v = o1 1 p q) := by
    have h := add_pos p.h q.h
    --> h : 0 < p.a + q.a
    refine ⟨_, ((((((gs_mom h (ctr p q) p.A).add (gs_mom h (ctr p q) q.A)).sub ((gs_hi h (ctr p q)).cmul (‖p.A - q.A‖^2))).cmul (α * p.a * q.a)).sub
      ((HI.sum (range 7) fun n _ => nuc_hi h (ctr p q) (nucV n)).cmul β)).cmul (gs (p.a*q.a/(p.a+q.a)) q.A p.A)).congr (fun x => ?_) rfl, ?_⟩
    --> x : Space
    --> ⊢ … = gs (p.a * q.a / (p.a + q.a)) q.A p.A * (α * p.a * q.a * (‖x - p.A‖ ^ 2 * gs (p.a + q.a) (ctr p q) x + ‖x - q.A‖ ^ 2 * gs (p.a + q.a) (ctr p q) x - ‖p.A - q.A‖ ^ 2 * gs (p.a + q.a) (ctr p q) x) - β * ∑ i ∈ range 7, 1 / ‖x - nucV i‖ * gs (p.a + q.a) (ctr p q) x)
    · trans (α * p.a * q.a * (‖x - p.A‖^2 + ‖x - q.A‖^2 - ‖p.A - q.A‖^2) - β * Un x) * (gs p.a p.A x * gs q.a q.A x)
      --> ⊢ … = (α * p.a * q.a * (‖x - p.A‖ ^ 2 + ‖x - q.A‖ ^ 2 - ‖p.A - q.A‖ ^ 2) - β * Un x) * (gs p.a p.A x * gs q.a q.A x)
      · simp only [nsq, Fin.sum_univ_three, PiLp.sub_apply, G1.f]; ring
      --> ⊢ (α * p.a * q.a * (‖x - p.A‖ ^ 2 + ‖x - q.A‖ ^ 2 - ‖p.A - q.A‖ ^ 2) - β * Un x) * (gs p.a p.A x * gs q.a q.A x) = …
      · rw [gs_mul h, ← sum_mul, Un, ctr]; ring
    --> ⊢ α = 1 → β = 1 → gs (p.a * q.a / (p.a + q.a)) q.A p.A * (α * p.a * q.a * (p15 (Real.pi / (p.a + q.a)) * (‖ctr p q - p.A‖ ^ 2 + 3 / (2 * (p.a + q.a))) + p15 (Real.pi / (p.a + q.a)) * (‖ctr p q - q.A‖ ^ 2 + 3 / (2 * (p.a + q.a))) - ‖p.A - q.A‖ ^ 2 * p15 (Real.pi / (p.a + q.a))) - β * ∑ i ∈ range 7, p15 (Real.pi / (p.a + q.a)) * (preU (p.a + q.a) * kerU ((p.a + q.a) * ‖ctr p q - nucV i‖ ^ 2))) = o1 1 p q
    · rintro rfl rfl
      --> ⊢ … * (1 * p.a * q.a * … - 1 * …) = o1 1 p q
      have e : p.a*q.a/(p.a+q.a) * (3 - 2 * (p.a*q.a/(p.a+q.a)) * ‖p.A - q.A‖^2) = p.a*q.a * (‖ctr p q - p.A‖^2 + ‖ctr p q - q.A‖^2 + 2 * (3/(2*(p.a+q.a))) - ‖p.A - q.A‖^2) := by
        simp only [nsq, PiLp.sub_apply, ctr_ap]; field_simp; ring
      simp only [o1, one_ne_zero, if_false, if_true, e, ovp, hov0, ← mul_sum]; /-> ⊢ … * (… - 1 * (p15 (Real.pi / (p.a + q.a)) * (preU (p.a + q.a) * ∑ i ∈ range 7, …))) = gs (p.a * q.a / (p.a + q.a)) q.A p.A * p15 (Real.pi / (p.a + q.a)) * (p.a * q.a * (‖ctr p q - p.A‖ ^ 2 + ‖ctr p q - q.A‖ ^ 2 + 2 * (3 / (2 * (p.a + q.a))) - ‖p.A - q.A‖ ^ 2) - preU (p.a + q.a) * ∑ i ∈ range 7, kerU ((p.a + q.a) * ‖ctr p q - nucV i‖ ^ 2)) -/ ring
  choose v h1 h2 using K
  --> v : G1 → G1 → ℝ
  --> h1 : ∀ (p q : G1), HI (fun x => α / 2 * ∑ k, -2 * p.a * (x.ofLp k - p.A.ofLp k) * p.f x * (-2 * q.a * (x.ofLp k - q.A.ofLp k) * q.f x) - β * Un x * (p.f x * q.f x)) (v p q)
  --> h2 : ∀ (p q : G1), α = 1 → β = 1 → v p q = o1 1 p q
  refine ⟨_, (HI.ev (chbU a) fun p => HI.ev (chiU c) fun q => (h1 p q).ofReal).congr (fun x => ?_) rfl, fun x y => by simp only [h2 _ _ x y, cmatU]⟩
  --> x : Space
  --> ⊢ od α β a c x = ev (chbU a) fun x_1 => ev (chiU c) fun x_2 => ↑(α / 2 * ∑ k, -2 * x_1.a * (x.ofLp k - x_1.A.ofLp k) * x_1.f x * (-2 * x_2.a * (x.ofLp k - x_2.A.ofLp k) * x_2.f x) - β * Un x * (x_1.f x * x_2.f x))
  have E (f g : G1 → ℝ) : conj (ev (chiU a) (f ·)) * ev (chiU c) (g ·) = ev (chbU a) fun p => ev (chiU c) fun q => (f p * g q : ℝ) := by
    simp only [chi_barU a _, Complex.conj_ofReal, Complex.ofReal_mul, ev_mul, ev_mulr]
  simp only [od, sd, dorb, orbf, E]; simp only [← ev_sum, ← ev_mul, ← ev_sub]; push_cast; rfl
lemma S5_p (N) (f : T5) : S5 N f = S5 N fun a b c d e => f b a c d e := S3_p ..
lemma S5_q (N) (f : T5) : S5 N f = S5 N fun a b c d e => f a c b d e := S3_q ..
lemma S5_r (N) (f : T5) : S5 N f = S5 N fun a b c d e => f a b c e d := S3c fun _ _ _ _ _ _ => S2_tr ..
def Nr (z w : ℂ) (e : ℝ) : Prop := ‖z - w‖ ≤ e ∧ ‖w‖ ≤ 1000
section
variable [HF]
lemma Nr.mul {z w e a b} (h : Nr z w e) (ha : a < nMU) (hb : b < nMU) : Nr (z * cmatU 0 a b) (w * (dg a b 1 : ℝ)) (2*e + 2e-20) := by
  have d : ‖((dg a b 1 : ℝ) : ℂ)‖ ≤ 1 := by unfold dg; /-> ⊢ ‖↑(if a = b then 1 else 0)‖ ≤ 1 -/ split_ifs <;> simp
  have s : ‖cmatU 0 a b - (dg a b 1 : ℝ)‖ ≤ 2e-23 := by
    have := f_ovlU a ha b hb; simp only [mat_eqU, part, if_true, one_ne_zero, if_false] at this
    --> this : |(cmatU 0 a b).re - dg a b 0.99999999999999999999999| + |(cmatU 0 a b).im| ≤ 1e-23
    refine (Complex.norm_le_abs_re_add_abs_im _).trans ?_
    --> ⊢ |(cmatU 0 a b - ↑(dg a b 1)).re| + |(cmatU 0 a b - ↑(dg a b 1)).im| ≤ 2e-23
    have k : |dg a b 0.99999999999999999999999 - dg a b 1| ≤ 1e-23 := by unfold dg; /-> ⊢ |(if a = b then 0.99999999999999999999999 else 0) - if a = b then 1 else 0| ≤ 1e-23 -/ split_ifs <;> norm_num
    rw [Complex.sub_re, Complex.sub_im, Complex.ofReal_re, Complex.ofReal_im, sub_zero]; /-> ⊢ |(cmatU 0 a b).re - dg a b 1| + |(cmatU 0 a b).im| ≤ 2e-23 -/ linarith [abs_sub_le (cmatU 0 a b).re (dg a b 0.99999999999999999999999) (dg a b 1)]
  generalize ((dg a b 1 : ℝ) : ℂ) = D at *; have e0 := (norm_nonneg _).trans h.1
  --> D : ℂ;  d : ‖D‖ ≤ 1;  s : ‖cmatU 0 a b - D‖ ≤ 2e-23;  e0 : 0 ≤ e
  --> ⊢ Nr (z * cmatU 0 a b) (w * D) (2 * e + 2e-20)
  refine ⟨?_, (norm_mul_le_of_le h.2 d).trans (by norm_num)⟩
  --> ⊢ ‖z * cmatU 0 a b - w * D‖ ≤ 2 * e + 2e-20
  rw [show z * cmatU 0 a b - w * D = (z-w) * (cmatU 0 a b - D) + (z-w) * D + w * (cmatU 0 a b - D) by ring]
  --> ⊢ ‖(z - w) * (cmatU 0 a b - D) + (z - w) * D + w * (cmatU 0 a b - D)‖ ≤ 2 * e + 2e-20
  exact (norm_add_le_of_le (norm_add_le_of_le (norm_mul_le_of_le h.1 s) (norm_mul_le_of_le h.1 d)) (norm_mul_le_of_le h.2 s)).trans (by linarith)
def KU (γ s t : ℝ) : T4 := fun a b c d => blkU ggU a b c d + s * matU 1 0 a c * dg b d 1 + t * matU 1 0 b d * dg a c 1 + γ * dg a c 1 * dg b d 1
lemma den_hi {ι : Type} (S : Finset ι) (x : ι → ℝ) (a b u v w : ι → ℕ) (m : ∀ i ∈ S, a i < nMU ∧ b i < nMU ∧ u i < nMU ∧ v i < nMU ∧ w i < nMU) {φ : Sp2 × Sp3 → ℂ}
    (e : ∀ q, φ q = ∑ i ∈ S, x i * (orbf (chiU (a i)) q.1.1 * orbf (chiU (b i)) q.1.2 * (orbf (chiU (u i)) q.2.1 * (orbf (chiU (v i)) q.2.2.1 * orbf (chiU (w i)) q.2.2.2)))) (α β γ s t : ℝ) :
    ∃ r, HI (den α β γ s t φ) r ∧ (α = 1 → β = 1 → |γ| ≤ 1000 → |s| ≤ 1 → |t| ≤ 1 →
      r ≤ ∑ i ∈ S, ∑ j ∈ S, x i * (KU γ s t (a i) (b i) (a j) (b j) * dg (u i) (u j) 1 * dg (v i) (v j) 1 * dg (w i) (w j) 1 * x j) + 2e-18 * S.card * ∑ i ∈ S, x i * x i) := by
  choose h h1 h2 using od_hi α β
  --> h : ℕ → ℕ → ℂ;  h1 : ∀ (a c : ℕ), HI (od α β a c) (h a c)
  --> h2 : ∀ (a c : ℕ), α = 1 → β = 1 → h a c = cmatU 1 a c
  have O (a c) : HI (sd a c) (cmatU 0 a c) := sd_hi (chi_barU a) _
  have V (a b c d) : HI (fun x : Sp2 => (1 / ‖x.1 - x.2‖ : ℝ) * (sd a c x.1 * sd b d x.2)) (Q4 preU kerU (chbU a) (chiU c) (chbU b) (chiU d)) := by
    have K (p q r s : G1) : HI (fun x : Sp2 => 1 / ‖x.1 - x.2‖ * ((p.f x.1 * q.f x.1) * (r.f x.2 * s.f x.2))) (I4 preU kerU p q r s) :=
      ((eriU_hi (add_pos p.h q.h) (add_pos r.h s.h) (ctr p q) (ctr r s)).cmul (gs (p.a*q.a/(p.a+q.a)) q.A p.A * gs (r.a*s.a/(r.a+s.a)) s.A r.A)).congr
        (fun x => by simp only [G1.f, gs_mul (add_pos p.h q.h), gs_mul (add_pos r.h s.h), ctr]; ring) (by simp only [I4, ovp, hov0]; /-> p q r s : G1  ⊢ (long) -/ ring)
    refine (HI.ev _ fun p => HI.ev _ fun q => HI.ev _ fun r => HI.ev _ fun s => (K p q r s).ofReal).congr (fun x => ?_) rfl
    --> e : ∀ (q : Sp2 × Sp3), φ q = ∑ i ∈ S, ↑(x✝ i) * …;  x : Sp2
    --> ⊢ … = ev (chbU a) fun x_1 => ev (chiU c) fun x_2 => ev (chbU b) fun x_3 => ev (chiU d) fun x_4 => ↑(1 / ‖x.1 - x.2‖ * (x_1.f x.1 * x_2.f x.1 * (x_3.f x.2 * x_4.f x.2)))
    simp only [sd, orbf, chi_barU _ _, Complex.conj_ofReal, Complex.ofReal_mul, ev_mul, ev_mulr]
  refine ⟨_, (HI.sum S fun i _ => HI.sum S fun j _ => (((((((h1 (a i) (a j)).pmul (O (b i) (b j))).cmul s).add (((O (a i) (a j)).pmul (h1 (b i) (b j))).cmul t)).add ((V (a i) (b i) (a j) (b j)).cmul β)).add
    (((O (a i) (a j)).pmul (O (b i) (b j))).cmul γ)).pmul ((O (u i) (u j)).pmul ((O (v i) (v j)).pmul (O (w i) (w j))))).cmul (x i * x j : ℝ)).re.congr (fun q => ?_) rfl, ?_⟩
  --> q : (Space × Space) × Space × Space × Space
  --> ⊢ den α β γ s t φ q = (∑ i ∈ S, ∑ i_1 ∈ S, ↑(x i * x i_1) * ((↑s * (od α β (a i) (a i_1) q.1.1 * sd (b i) (b i_1) q.1.2) + ↑t * (sd (a i) (a i_1) q.1.1 * od α β (b i) (b i_1) q.1.2) + ↑β * (↑(1 / ‖q.1.1 - q.1.2‖) * (sd (a i) (a i_1) q.1.1 * sd (b i) (b i_1) q.1.2)) + ↑γ * (sd (a i) (a i_1) q.1.1 * sd (b i) (b i_1) q.1.2)) * (sd (u i) (u i_1) q.2.1 * (sd (v i) (v i_1) q.2.2.1 * sd (w i) (w i_1) q.2.2.2)))).re
  · have D1 (k) (f g : ι → ℂ) := HasLineDerivAt.lineDeriv (𝕜 := ℝ) (f := fun y => ∑ i ∈ S, x i * (orbf (chiU (a i)) y * f i * g i))
      (HasDerivAt.fun_sum fun i _ => ((HasDerivAt.mul_const (dorb_has (chiU (a i)) k q.1.1) (f i)).mul_const (g i)).const_mul (x i : ℂ))
    --> D1 : ∀ (k : Fin 3) (f g : ι → ℂ), lineDeriv ℝ (fun y => ∑ i ∈ S, ↑(x i) * (orbf (chiU (a i)) y * f i * g i)) q.1.1 (ek k) = ∑ i ∈ S, ↑(x i) * (dorb (chiU (a i)) k q.1.1 * f i * g i)
    have D2 (k) (f g : ι → ℂ) := HasLineDerivAt.lineDeriv (𝕜 := ℝ) (f := fun y => ∑ i ∈ S, x i * (f i * orbf (chiU (b i)) y * g i))
      (HasDerivAt.fun_sum fun i _ => ((HasDerivAt.const_mul (f i) (dorb_has (chiU (b i)) k q.1.2)).mul_const (g i)).const_mul (x i : ℂ))
    --> D2 : ∀ (k : Fin 3) (f g : ι → ℂ), lineDeriv ℝ (fun y => ∑ i ∈ S, ↑(x i) * (f i * orbf (chiU (b i)) y * g i)) q.1.2 (ek k) = ∑ i ∈ S, ↑(x i) * (f i * dorb (chiU (b i)) k q.1.2 * g i)
    have N (f : ι → ℂ) : ((‖∑ i ∈ S, f i‖ : ℝ) : ℂ)^2 = ∑ i ∈ S, ∑ j ∈ S, conj (f i) * f j := by rw [← Complex.conj_mul', map_sum, sum_mul_sum]
    rw [← Complex.ofReal_re (den ..)]; congr 1
    --> ⊢ ↑(den α β γ s t φ q) = ∑ i ∈ S, …
    simp only [den, kd, e, D1, D2, Fin.sum_univ_three]; push_cast; simp only [N, mul_sum, ← sum_add_distrib]; sc; sc
    --> x✝³ : ι;  x✝² : x✝³ ∈ S;  x✝¹ : ι;  x✝ : x✝¹ ∈ S  ⊢ (long)
    simp only [od, sd, Fin.sum_univ_three, map_mul, Complex.conj_ofReal]; ring
  --> ⊢ α = 1 → β = 1 → |γ| ≤ 1000 → |s| ≤ 1 → |t| ≤ 1 → (∑ i ∈ S, ∑ i_1 ∈ S, ↑(x i * x i_1) * ((↑s * (h (a i) (a i_1) * cmatU 0 (b i) (b i_1)) + ↑t * (cmatU 0 (a i) (a i_1) * h (b i) (b i_1)) + ↑β * Q4 preU kerU (chbU (a i)) (chiU (a i_1)) (chbU (b i)) (chiU (b i_1)) + ↑γ * (cmatU 0 (a i) (a i_1) * cmatU 0 (b i) (b i_1))) * (cmatU 0 (u i) (u i_1) * (cmatU 0 (v i) (v i_1) * cmatU 0 (w i) (w i_1))))).re ≤ …
  rintro rfl rfl hγ hs ht
  --> h1 : ∀ (a c : ℕ), HI (od 1 1 a c) (h a c);  h2 : ∀ (a c : ℕ), 1 = 1 → 1 = 1 → h a c = cmatU 1 a c
  --> hγ : |γ| ≤ 1000;  hs : |s| ≤ 1;  ht : |t| ≤ 1
  --> ⊢ (∑ i ∈ S, ∑ i_1 ∈ S, ↑(x i * x i_1) * ((… + ↑1 * … + …) * …)).re ≤ …
  rw [show 2e-18 * S.card * ∑ i ∈ S, x i * x i = ∑ i ∈ S, ∑ j ∈ S, 1e-18 * (x i * x i + x j * x j) by simp only [← mul_sum, sum_add_distrib, sum_const, nsmul_eq_mul]; simp only [mul_left_comm _ (S.card : ℝ), ← mul_sum]; /-> ⊢ 2e-18 * ↑(#S) * ∑ i ∈ S, x i * x i = 1e-18 * (↑(#S) * ∑ i ∈ S, x i * x i + ↑(#S) * ∑ i ∈ S, x i * x i) -/ ring]
  --> ⊢ … ≤ … + ∑ i ∈ S, ∑ j ∈ S, 1e-18 * (x i * x i + x j * x j)
  simp only [← sum_add_distrib, h2 _ _ rfl rfl, Complex.re_sum]; refine sum_le_sum fun i hi => sum_le_sum fun j hj => ?_
  --> i : ι;  hi : i ∈ S;  j : ι;  hj : j ∈ S
  --> ⊢ (↑(x i * x j) * ((↑s * (cmatU 1 (a i) (a j) * cmatU 0 (b i) (b j)) + ↑t * (cmatU 0 (a i) (a j) * cmatU 1 (b i) (b j)) + ↑1 * Q4 preU kerU (chbU (a i)) (chiU (a j)) (chbU (b i)) (chiU (b j)) + ↑γ * (cmatU 0 (a i) (a j) * cmatU 0 (b i) (b j))) * (cmatU 0 (u i) (u j) * (cmatU 0 (v i) (v j) * cmatU 0 (w i) (w j))))).re ≤ … + 1e-18 * (x i * x i + x j * x j)
  obtain ⟨a1, b1, u1, v1, w1⟩ := m i hi; obtain ⟨a2, b2, u2, v2, w2⟩ := m j hj
  --> a1 : a i < nMU;  b1 : b i < nMU;  u1 : u i < nMU;  v1 : v i < nMU;  w1 : w i < nMU;  a2 : a j < nMU
  --> b2 : b j < nMU;  u2 : u j < nMU;  v2 : v j < nMU;  w2 : w j < nMU
  have N0 {z : ℂ} (h : ‖z‖ ≤ 1000) : Nr z z 0 := ⟨by simp, h⟩
  have Nh {s : ℝ} {a c} (hs : |s| ≤ 1) (ha : a < nMU) (hc : c < nMU) : Nr (s * cmatU 1 a c) (s * cmatU 1 a c) 0 := by
    have := f_hU a ha c hc; simp only [mat_eqU, part, if_true, one_ne_zero, if_false] at this
    --> this : |(cmatU 1 a c).re| + |(cmatU 1 a c).im| ≤ 1000
    exact N0 ((norm_mul_le_of_le (by simpa using hs) ((Complex.norm_le_abs_re_add_abs_im _).trans this)).trans (one_mul _).le)
  have Ng : ‖(blkU ggU (a i) (b i) (a j) (b j) : ℂ)‖ ≤ 1000 := by
    rw [Complex.norm_real, blkU]; split_ifs with k
    --> k : bltU (a i) (b i) = bltU (a j) (b j)
    --> ⊢ ‖ggU (bltU (a i) (b i)) (prIU 0 (a i) (b i)) (prIU 0 (a j) (b j))‖ ≤ 1000
    · exact (f_gU _ (bl_lt ..) _ (pIU a1 b1).1 _ (by have := (pIU a2 b2).1; rwa [← k] at this)).trans (by norm_num)
    --> k : ¬bltU (a i) (b i) = bltU (a j) (b j)  ⊢ ‖0‖ ≤ 1000
    · simp
  have F {z y e} (h : Nr z y e) := abs_le.1 ((Complex.abs_re_le_norm _).trans (((h.mul u1 u2).mul v1 v2).mul w1 w2).1)
  --> F : ∀ {z y : ℂ} {e : ℝ}, Nr z y e → -(2 * (2 * (2 * e + 2e-20) + 2e-20) + 2e-20) ≤ (z * cmatU 0 (u i) (u j) * cmatU 0 (v i) (v j) * cmatU 0 (w i) (w j) - y * ↑(dg (u i) (u j) 1) * ↑(dg (v i) (v j) 1) * ↑(dg (w i) (w j) 1)).re ∧ (z * cmatU 0 (u i) (u j) * cmatU 0 (v i) (v j) * cmatU 0 (w i) (w j) - y * ↑(dg (u i) (u j) 1) * ↑(dg (v i) (v j) 1) * ↑(dg (w i) (w j) 1)).re ≤ 2 * (2 * (2 * e + 2e-20) + 2e-20) + 2e-20
  have f1 := F ((Nh hs a1 a2).mul b1 b2); have f2 := F ((Nh ht b1 b2).mul a1 a2); have f3 := F (N0 Ng); have f4 := F (((N0 (z := γ) (by simpa)).mul a1 a2).mul b1 b2)
  have K (z y : ℝ) (h : |z - y| ≤ 2e-18) : x i * x j * z ≤ x i * (y * x j) + 1e-18 * (x i * x i + x j * x j) := by
    obtain ⟨p, q⟩ := abs_le.1 h; /-> p : -2e-18 ≤ z - y;  q : z - y ≤ 2e-18 -/ linarith [mul_nonneg (sub_nonneg.2 p) (sq_nonneg (x i - x j)), mul_nonneg (sub_nonneg.2 q) (sq_nonneg (x i + x j))]
  rw [Complex.re_ofReal_mul, eri_blkU a1 b1 a2 b2]; apply K
  --> ⊢ |((… + ↑1 * ↑(blkU ggU (a i) (b i) (a j) (b j)) + …) * …).re - …| ≤ 2e-18
  have R (s t γ h k p q g u v w : ℂ) : (s * (h * q) + t * (p * k) + (1:ℝ) * g + γ * (p * q)) * (u * (v * w)) = s*h*q*u*v*w + t*k*p*u*v*w + g*u*v*w + γ*p*q*u*v*w := by push_cast; /-> ⊢ (s * (h * q) + t * (p * k) + 1 * g + γ * (p * q)) * (u * (v * w)) = … -/ ring
  rw [R, abs_le]; simp only [Complex.sub_re, Complex.re_mul_ofReal, Complex.re_ofReal_mul, Complex.ofReal_re] at f1 f2 f3 f4
  simp only [Complex.add_re, KU, mat_eqU, part, if_true]; constructor <;> linarith [f1.1, f1.2, f2.1, f2.2, f3.1, f3.2, f4.1, f4.2]
lemma model_neg : EF nMU (qf nMU (KU ((eNuc - (eUp + 0.00001))/6) (1/2) (1/3))) (qf nMU (KU 0 0 0)) (psiU 0) (psiU 0) + 0.00001 * ip5 nMU (psiU 0) (psiU 0) < 0 := by
  have e := (EF_hop (W := WWU 0) (V := WWU 1) (psi_antiU f_up.1) le_rfl (fun _ _ _ _ _ => if_neg (by omega)) (fun _ _ _ _ _ => if_neg (by omega)) _).trans (en_eqU f_up.1)
  --> e : EF nMU (qf nMU (WWU 0)) (qf nMU (WWU 1)) (psiU 0) (psiU 0) = 12 * enU 0
  have gs (l i j) : ggU l i j = ggU l j i := by rw [ggU, ggU, max_comm, min_comm]
  have W {u} (hu : u < 2) (c) : ∑ l ∈ range 14, Q (nPrU 0 l) (wrU u l) (vecU 0 c l) (vecU 0 c l) ≤ qf nMU (WWU u) c c := by
    rw [qf_WWU, qf_blkU]; refine sle fun l hl => ?_
    --> l : ℕ;  hl : l < 14
    --> ⊢ Q (nPrU 0 l) (wrU u l) (vecU 0 c l) (vecU 0 c l) ≤ Q (nPrU 0 l) (wiU u l) (vecU 0 c l) (vecU 0 c l)
    have := (abs_le.1 (wi_specU hu hl (vecU 0 c l))).1
    --> this : -Q (nPrU 0 l) (fun i j => dg i j (4.59 * ↑(mgU l i) / ↑sclU)) (vecU 0 c l) (vecU 0 c l) ≤ Q (nPrU 0 l) (wiU u l) (vecU 0 c l) (vecU 0 c l) - Q (nPrU 0 l) (fun i j => wrU u l (max i j) (min i j)) (vecU 0 c l) (vecU 0 c l) - sideU * Q (nPrU 0 l) (fun i j => dg i j (4.59 * ↑(mgU l i) / ↑sclU)) (vecU 0 c l) (vecU 0 c l)
    have s (i j) : wrU u l i j = wrU u l j i := by rw [wrU, wrU, gs, add_comm (foldU ..)]
    rw [Q_congr (a := fun i j => wrU u l _ _) (b := wrU u l) fun i _ j _ => by rcases le_total i j with h | h <;> simp [h, s j i], sideU] at this; /-> this : … ≤ … - Q (nPrU 0 l) (wrU u l) (vecU 0 c l) (vecU 0 c l) - 1 * … -/ linarith
  have B (c) : qf nMU (KU 0 0 0) c c ≤ qf nMU (WWU 1) c c := by
    refine le_trans (le_of_eq ?_) (W one_lt_two c); unfold KU wrU; simp only [zero_mul, add_zero, one_ne_zero, if_false]; /-> ⊢ qf nMU (fun a b c d => blkU ggU a b c d) c c = ∑ x ∈ range 14, Q (nPrU 0 x) (fun i j => ggU x i j) (vecU 0 c x) (vecU 0 c x) -/ exact qf_blkU ..
  have A (c) : qf nMU (KU ((eNuc - (eUp + 0.00001))/6) (1/2) (1/3)) c c + 0.00001/6 * (S2 nMU fun a b => c a b * c a b) ≤ qf nMU (WWU 0) c c + qf nMU (fun a b c d => if bltU a b = bltU c d then 0 else foldU a b c d) c c := by
    have f := qf_blockU (fun a b c d => if bltU a b = bltU c d then foldU a b c d else 0) (fun _ _ _ _ h => if_neg h) c c
    --> f : qf nMU (fun a b c d => if bltU a b = bltU c d then foldU a b c d else 0) c c = ∑ l ∈ range 14, Q (nPrU 0 l) (fun i j => if bltU (prAU 0 l i) (prBU 0 l i) = bltU (prAU 0 l j) (prBU 0 l j) then foldU (prAU 0 l i) (prBU 0 l i) (prAU 0 l j) (prBU 0 l j) else 0) (vecU 0 c l) (vecU 0 c l)
    have g := qf_fold nMU (fun _ _ => 0) 0.00001 c c
    --> g : qf nMU (fold (fun x x_1 => 0) 1e-5) c c = oneq nMU nMU (fun x x_1 => 0) 1e-5 c c
    have k : qf nMU (KU ((eNuc - (eUp + 0.00001))/6) (1/2) (1/3)) c c = qf nMU (fun a b c d => blkU ggU a b c d + (if bltU a b = bltU c d then foldU a b c d else 0) +
        (if bltU a b = bltU c d then 0 else foldU a b c d) + H7.fold (fun _ _ => 0) 0.00001 a b c d) c c := qf_congr fun a b c d _ _ _ _ => by simp only [KU, foldU, H7.fold, dg]; /-> f : qf nMU … c✝ c✝ = ∑ l ∈ range 14, Q (nPrU 0 l) … (vecU 0 c✝ l) (vecU 0 c✝ l);  g : qf nMU (fold (fun x x_1 => 0) 1e-5) c✝ c✝ = oneq nMU nMU (fun x x_1 => 0) 1e-5 c✝ c✝;  a b c d : ℕ;  x✝³ : a < nMU;  x✝² : b < nMU;  x✝¹ : c < nMU;  x✝ : d < nMU  ⊢ (long) -/ split_ifs <;> ring
    --> k : qf nMU (KU ((eNuc - (eUp + 1e-5)) / 6) (1 / 2) (1 / 3)) c c = qf nMU (fun a b c d => ((blkU ggU a b c d + if bltU a b = bltU c d then foldU a b c d else 0) + if bltU a b = bltU c d then 0 else foldU a b c d) + fold (fun x x_1 => 0) 1e-5 a b c d) c c
    rw [qf_add, qf_add, qf_add, g, f, qf_blkU, ← sum_add_distrib, scg (g := fun l => Q (nPrU 0 l) (wrU 0 l) (vecU 0 c l) (vecU 0 c l)) fun l hl => by
      --> k : … = ∑ x ∈ range 14, (Q (nPrU 0 x) (ggU x) (vecU 0 c x) (vecU 0 c x) + Q (nPrU 0 x) (fun i j => if bltU (prAU 0 x i) (prBU 0 x i) = bltU (prAU 0 x j) (prBU 0 x j) then foldU (prAU 0 x i) (prBU 0 x i) (prAU 0 x j) (prBU 0 x j) else 0) (vecU 0 c x) (vecU 0 c x)) + qf nMU (fun a b c d => …) c c + oneq nMU nMU (fun x x_1 => 0) 1e-5 c c
      --> l : ℕ;  hl : l < 14
      --> ⊢ Q (nPrU 0 l) (ggU l) (vecU 0 c l) (vecU 0 c l) + Q (nPrU 0 l) (fun i j => if bltU (prAU 0 l i) (prBU 0 l i) = bltU (prAU 0 l j) (prBU 0 l j) then foldU (prAU 0 l i) (prBU 0 l i) (prAU 0 l j) (prBU 0 l j) else 0) (vecU 0 c l) (vecU 0 c l) = Q (nPrU 0 l) (wrU 0 l) (vecU 0 c l) (vecU 0 c l)
      unfold wrU; simp only [if_true, Q_add, Q_div]; rw [Q_tr (a := fun i j => foldU (prAU 0 l j) _ _ _), add_self_div_two]; congr 1
      --> ⊢ … = Q (nPrU 0 l) (fun i j => foldU (prAU 0 l i) (prBU 0 l i) (prAU 0 l j) (prBU 0 l j)) (vecU 0 c l) (vecU 0 c l)
      exact Q_congr fun i hi j hj => by simp only [pAU hl hi, pAU hl hj, if_true]] at k
    --> k : … = ∑ i ∈ range 14, Q (nPrU 0 i) (wrU 0 i) (vecU 0 c i) (vecU 0 c i) + qf nMU (fun a b c d => …) c c + oneq nMU nMU (fun x x_1 => 0) 1e-5 c c
    have z (x) : Q nMU (fun _ _ => 0) x x = 0 := by simp [Q]
    --> z : ∀ (x : ℕ → ℝ), Q nMU (fun x x_1 => 0) x x = 0
    simp only [oneq, z, Sm_zero] at k; /-> k : … = … + (0 / 2 + 0 / 3 - 1e-5 / 6 * S2 nMU fun a b => c a b * c a b) -/ linarith [W two_pos c]
  have a := S3l (N := nMU) fun u v w => A fun a b => psiU 0 a u v b w
  have b := S3l (N := nMU) fun u v w => B fun a b => psiU 0 a b u v w
  --> b : (S3 nMU fun u v w => qf nMU (KU 0 0 0) (fun a b => psiU 0 a b u v w) fun a b => psiU 0 a b u v w) ≤ S3 nMU fun u v w => qf nMU (WWU 1) (fun a b => psiU 0 a b u v w) fun a b => psiU 0 a b u v w
  have c := S3l (N := nMU) fun u v w => B (psiU 0 u v w)
  --> c : (S3 nMU fun u v w => qf nMU (KU 0 0 0) (psiU 0 u v w) (psiU 0 u v w)) ≤ S3 nMU fun u v w => qf nMU (WWU 1) (psiU 0 u v w) (psiU 0 u v w)
  have z (u v w) : qf nMU (fun a b c d => if bltU a b = bltU c d then 0 else foldU a b c d) (fun a b => psiU 0 a u v b w) (fun a b => psiU 0 a u v b w) = 0 := by
    rw [qf_eq]; refine szero fun a _ => szero fun b _ => szero fun c _ => szero fun d _ => ?_
    --> a : ℕ;  x✝³ : a < nMU;  b : ℕ;  x✝² : b < nMU;  c : ℕ;  x✝¹ : c < nMU;  d : ℕ;  x✝ : d < nMU
    --> ⊢ (fun c d => (if bltU a b = bltU c d then 0 else foldU a b c d) * (psiU 0 a u v b w * psiU 0 c u v d w)) c d = 0
    simp only [psiU]; /-> ⊢ … * ((if (a < nMU ∧ u < nMU ∧ v < nMU ∧ b < nMU ∧ w < nMU) ∧ (labU a + labU u + labU v + labU b + labU w) % 14 = vLU 0 ∧ wtU a + wtU u + wtU v + wtU b + wtU w < vTU 0 then ↑(cnU 0 a u v b w) - 1048576 else 0) * if (c < nMU ∧ u < nMU ∧ v < nMU ∧ d < nMU ∧ w < nMU) ∧ (labU c + labU u + labU v + labU d + labU w) % 14 = vLU 0 ∧ wtU c + wtU u + wtU v + wtU d + wtU w < vTU 0 then ↑(cnU 0 c u v d w) - 1048576 else 0) = 0 -/ split_ifs with h <;> first | (simp; done) | (simp only [bltU, bl] at h; omega)
  simp only [z, add_zero, S3_add, S3_mul] at a; rw [S5_ab nMU fun a b c d e => psiU 0 a b c d e * psiU 0 a b c d e] at a
  --> a : ((S3 nMU fun a b c => qf nMU (KU ((eNuc - (eUp + 1e-5)) / 6) (1 / 2) (1 / 3)) (fun a_1 b_1 => psiU 0 a_1 a b b_1 c) fun a_1 b_1 => psiU 0 a_1 a b b_1 c) + 1e-5 / 6 * S5 nMU fun a b c d e => psiU 0 a b c d e * psiU 0 a b c d e) ≤ S3 nMU fun u v w => qf nMU (WWU 0) (fun a b => psiU 0 a u v b w) fun a b => psiU 0 a u v b w
  simp only [EF, ip5] at e ⊢; linarith [f_up.2]
set_option maxHeartbeats 1000000 in
lemma upper : ¬ ∀ Ψ, (molecule 5 3 nuclei).IsState Ψ → eUp + 0.00001 ≤ (molecule 5 3 nuclei).energy Ψ := by
  intro hL
  --> hL : ∀ (Ψ : (Fin 5 → Space) → ℝ), (molecule 5 3 nuclei).IsState Ψ → eUp + 1e-5 ≤ (molecule 5 3 nuclei).energy Ψ
  --> ⊢ False
  have neg := model_neg; have an := psi_antiU f_up.1; generalize psiU 0 = c at *
  --> c : T5
  --> neg : EF nMU (qf nMU (KU ((eNuc - (eUp + 1e-5)) / 6) (1 / 2) (1 / 3))) (qf nMU (KU 0 0 0)) c c + 1e-5 * ip5 nMU c c < 0
  --> an : Anti c
  obtain ⟨S, hS⟩ : ∃ S, S = range nMU ×ˢ range nMU ×ˢ range nMU ×ˢ range nMU ×ˢ range nMU := ⟨_, rfl⟩
  have SS (f : _ → ℝ) : ∑ i ∈ S, f i = S5 nMU fun a b c d e => f (a, b, c, d, e) := by simp only [hS, sum_product]; /-> ⊢ ∑ x ∈ range nMU, ∑ x_1 ∈ range nMU, ∑ x_2 ∈ range nMU, ∑ x_3 ∈ range nMU, ∑ y ∈ range nMU, f (x, x_1, x_2, x_3, y) = … -/ rfl
  obtain ⟨Ψ, hΨ⟩ : ∃ Ψ : Cf → ℂ, Ψ = fun x => ∑ i ∈ S, c i.1 i.2.1 i.2.2.1 i.2.2.2.1 i.2.2.2.2 *
    (orbf (chiU i.1) (x 0) * orbf (chiU i.2.1) (x 1) * orbf (chiU i.2.2.1) (x 2) * orbf (chiU i.2.2.2.1) (x 3) * orbf (chiU i.2.2.2.2) (x 4)) := ⟨_, rfl⟩
  have d : ContDiff ℝ (⊤ : ℕ∞) Ψ := by
    have o (u i) : ContDiff ℝ (⊤ : ℕ∞) fun x : Cf => orbf u (x i) := ContDiff.sum fun p _ => contDiff_const.mul
      (Complex.ofRealCLM.contDiff.comp (contDiff_const.mul (((contDiff_apply ℝ Space i).sub contDiff_const).norm_sq ℝ)).exp)
    rw [hΨ]; /-> ⊢ ContDiff ℝ ↑⊤ fun x => ∑ i ∈ S, ↑(c i.1 i.2.1 i.2.2.1 i.2.2.2.1 i.2.2.2.2) * (orbf (chiU i.1) (x 0) * orbf (chiU i.2.1) (x 1) * orbf (chiU i.2.2.1) (x 2) * orbf (chiU i.2.2.2.1) (x 3) * orbf (chiU i.2.2.2.2) (x 4)) -/ exact ContDiff.sum fun i _ => contDiff_const.mul (((((o _ _).mul (o _ _)).mul (o _ _)).mul (o _ _)).mul (o _ _))
  have p : Pau Ψ := by
    have K {x y : ℂ} (h : ∀ p, part p x = -1 * part p y) : x = -y := Complex.ext (by simpa [part] using h 0) (by simpa [part] using h 1)
    have ml (k) (f : T5) : k * S5 nMU f = S5 nMU fun a b c d e => k * f a b c d e := by ss
    constructor <;> intros <;> refine K fun p => ?_ <;>
      have ps (f : _ → ℂ) : part p (∑ i ∈ S, f i) = ∑ i ∈ S, part p (f i) := (by unfold part; split_ifs <;> simp) <;> simp only [hΨ, ps, SS, part_mul, ml, Matrix.cons_val]
    --> a✝ b✝ c✝ d✝ e✝ : Space;  p : ℕ
    --> ps : ∀ (f : ℕ × ℕ × ℕ × ℕ × ℕ → ℂ), part p (∑ i ∈ S, f i) = ∑ i ∈ S, part p (f i)
    --> ⊢ (S5 nMU fun a b c_1 d e => c a b c_1 d e * part p (orbf (chiU a) b✝ * orbf (chiU b) a✝ * orbf (chiU c_1) c✝ * orbf (chiU d) d✝ * orbf (chiU e) e✝)) = S5 nMU fun a b c_1 d e => -1 * (c a b c_1 d e * part p (orbf (chiU a) a✝ * orbf (chiU b) b✝ * orbf (chiU c_1) c✝ * orbf (chiU d) d✝ * orbf (chiU e) e✝))
    · rw [S5_p]; /-> ⊢ (S5 nMU fun a b c_1 d e => c b a c_1 d e * part p (orbf (chiU b) b✝ * orbf (chiU a) a✝ * orbf (chiU c_1) c✝ * orbf (chiU d) d✝ * orbf (chiU e) e✝)) = … -/ exact (S5c fun a b _ _ _ _ => by simp only [an.p a b, neg_mul, one_mul]; refine congrArg (fun z => -(_ * part p z)) ?_; /-> a b : ℕ;  x✝ : a < nMU ∧ b < nMU ∧ x✝³ < nMU ∧ x✝² < nMU ∧ x✝¹ < nMU  ⊢ orbf (chiU b) b✝ * orbf (chiU a) a✝ * orbf (chiU x✝³) c✝ * orbf (chiU x✝²) d✝ * orbf (chiU x✝¹) e✝ = orbf (chiU a) a✝ * orbf (chiU b) b✝ * orbf (chiU x✝³) c✝ * orbf (chiU x✝²) d✝ * orbf (chiU x✝¹) e✝ -/ ring)
    --> a✝ b✝ c✝ d✝ e✝ : Space;  p : ℕ
    --> ps : ∀ (f : ℕ × ℕ × ℕ × ℕ × ℕ → ℂ), part p (∑ i ∈ S, f i) = ∑ i ∈ S, part p (f i)
    --> ⊢ (S5 nMU fun a b c_1 d e => c a b c_1 d e * part p (orbf (chiU a) a✝ * orbf (chiU b) c✝ * orbf (chiU c_1) b✝ * orbf (chiU d) d✝ * orbf (chiU e) e✝)) = S5 nMU fun a b c_1 d e => -1 * (c a b c_1 d e * part p (orbf (chiU a) a✝ * orbf (chiU b) b✝ * orbf (chiU c_1) c✝ * orbf (chiU d) d✝ * orbf (chiU e) e✝))
    · rw [S5_q]; /-> ⊢ (S5 nMU fun a b c_1 d e => c a c_1 b d e * part p (orbf (chiU a) a✝ * orbf (chiU c_1) c✝ * orbf (chiU b) b✝ * orbf (chiU d) d✝ * orbf (chiU e) e✝)) = … -/ exact (S5c fun a b c _ _ _ => by simp only [an.q a b c, neg_mul, one_mul]; refine congrArg (fun z => -(_ * part p z)) ?_; ring)
    --> a✝ b✝ c✝ d✝ e✝ : Space;  p : ℕ
    --> ps : ∀ (f : ℕ × ℕ × ℕ × ℕ × ℕ → ℂ), part p (∑ i ∈ S, f i) = ∑ i ∈ S, part p (f i)
    --> ⊢ (S5 nMU fun a b c_1 d e => c a b c_1 d e * part p (orbf (chiU a) a✝ * orbf (chiU b) b✝ * orbf (chiU c_1) c✝ * orbf (chiU d) e✝ * orbf (chiU e) d✝)) = S5 nMU fun a b c_1 d e => -1 * (c a b c_1 d e * part p (orbf (chiU a) a✝ * orbf (chiU b) b✝ * orbf (chiU c_1) c✝ * orbf (chiU d) d✝ * orbf (chiU e) e✝))
    · rw [S5_r]; /-> ⊢ (S5 nMU fun a b c_1 d e => c a b c_1 e d * part p (… * orbf (chiU e) e✝ * orbf (chiU d) d✝)) = … -/ exact (S5c fun a b c d e _ => by simp only [an.r a b c d e, neg_mul, one_mul]; refine congrArg (fun z => -(_ * part p z)) ?_; ring)
  have m (i) (h : i ∈ S) : i.1 < nMU ∧ i.2.1 < nMU ∧ i.2.2.1 < nMU ∧ i.2.2.2.1 < nMU ∧ i.2.2.2.2 < nMU := by simpa [hS] using h
  choose u U U' using den_hi S (fun i => c i.1 i.2.1 i.2.2.1 i.2.2.2.1 i.2.2.2.2) (·.1) (·.2.2.2.1) (·.2.1) (·.2.2.1) (·.2.2.2.2) (fun i h => by simp [m i h]) (φ := pAB Ψ) fun q => by simp only [pAB, hΨ, Matrix.cons_val]; sc; ring
  --> u : ℝ → ℝ → ℝ → ℝ → ℝ → ℝ;  U : ∀ (α β γ s t : ℝ), HI (den α β γ s t (pAB Ψ)) (u α β γ s t)
  --> U' : ∀ (α β γ s t : ℝ), α = 1 → β = 1 → |γ| ≤ 1000 → |s| ≤ 1 → |t| ≤ 1 → u α β γ s t ≤ ∑ i ∈ S, ∑ j ∈ S, c i.1 i.2.1 i.2.2.1 i.2.2.2.1 i.2.2.2.2 * (KU γ s t i.1 i.2.2.2.1 j.1 j.2.2.2.1 * dg i.2.1 j.2.1 1 * dg i.2.2.1 j.2.2.1 1 * dg i.2.2.2.2 j.2.2.2.2 1 * c j.1 j.2.1 j.2.2.1 j.2.2.2.1 j.2.2.2.2) + 2e-18 * ↑(#S) * ∑ i ∈ S, c i.1 i.2.1 i.2.2.1 i.2.2.2.1 i.2.2.2.2 * c i.1 i.2.1 i.2.2.1 i.2.2.2.1 i.2.2.2.2
  choose v V V' using den_hi S (fun i => c i.1 i.2.1 i.2.2.1 i.2.2.2.1 i.2.2.2.2) (·.1) (·.2.1) (·.2.2.1) (·.2.2.2.1) (·.2.2.2.2) (fun i h => by simp [m i h]) (φ := pAA Ψ) fun q => by simp only [pAA, hΨ, Matrix.cons_val]; sc; ring
  --> v : ℝ → ℝ → ℝ → ℝ → ℝ → ℝ;  V : ∀ (α β γ s t : ℝ), HI (den α β γ s t (pAA Ψ)) (v α β γ s t)
  --> V' : ∀ (α β γ s t : ℝ), α = 1 → β = 1 → |γ| ≤ 1000 → |s| ≤ 1 → |t| ≤ 1 → v α β γ s t ≤ ∑ i ∈ S, ∑ j ∈ S, c i.1 i.2.1 i.2.2.1 i.2.2.2.1 i.2.2.2.2 * (KU γ s t i.1 i.2.1 j.1 j.2.1 * dg i.2.2.1 j.2.2.1 1 * dg i.2.2.2.1 j.2.2.2.1 1 * dg i.2.2.2.2 j.2.2.2.2 1 * c j.1 j.2.1 j.2.2.1 j.2.2.2.1 j.2.2.2.2) + 2e-18 * ↑(#S) * ∑ i ∈ S, c i.1 i.2.1 i.2.2.1 i.2.2.2.1 i.2.2.2.2 * c i.1 i.2.1 i.2.2.1 i.2.2.2.1 i.2.2.2.2
  choose w W W' using den_hi S (fun i => c i.1 i.2.1 i.2.2.1 i.2.2.2.1 i.2.2.2.2) (·.2.2.2.1) (·.2.2.2.2) (·.1) (·.2.1) (·.2.2.1) (fun i h => by simp [m i h]) (φ := pBB Ψ) fun q => by simp only [pBB, hΨ, Matrix.cons_val]; sc; ring
  --> w : ℝ → ℝ → ℝ → ℝ → ℝ → ℝ;  W : ∀ (α β γ s t : ℝ), HI (den α β γ s t (pBB Ψ)) (w α β γ s t)
  --> W' : ∀ (α β γ s t : ℝ), α = 1 → β = 1 → |γ| ≤ 1000 → |s| ≤ 1 → |t| ≤ 1 → w α β γ s t ≤ ∑ i ∈ S, ∑ j ∈ S, c i.1 i.2.1 i.2.2.1 i.2.2.2.1 i.2.2.2.2 * (KU γ s t i.2.2.2.1 i.2.2.2.2 j.2.2.2.1 j.2.2.2.2 * dg i.1 j.1 1 * dg i.2.1 j.2.1 1 * dg i.2.2.1 j.2.2.1 1 * c j.1 j.2.1 j.2.2.1 j.2.2.2.1 j.2.2.2.2) + 2e-18 * ↑(#S) * ∑ i ∈ S, c i.1 i.2.1 i.2.2.1 i.2.2.2.1 i.2.2.2.2 * c i.1 i.2.1 i.2.2.1 i.2.2.2.1 i.2.2.2.2
  have H (α β γ) := decomp (d.differentiable (by simp)) p (U α β γ (1/2) (1/3)) (V α β 0 0 0) (W α β 0 0 0)
  --> H : ∀ (α β γ : ℝ), HI (tot α β γ Ψ) (6 * u α β γ (1 / 2) (1 / 3) + 3 * v α β 0 0 0 + w α β 0 0 0)
  have t := (tot_cut hL d p fun α β γ => (H α β γ).int).trans_eq (H 1 1 _).eq
  --> t : 0 ≤ 6 * u 1 1 ((eNuc - (eUp + 1e-5)) / 6) (1 / 2) (1 / 3) + 3 * v 1 1 0 0 0 + w 1 1 0 0 0
  have a := U' 1 1 ((eNuc - (eUp + 0.00001))/6) (1/2) (1/3) rfl rfl (by rw [abs_le, eUp]; constructor <;> linarith [f_eNuc.1, f_eNuc.2]) (by norm_num) (by norm_num)
  --> a : u 1 1 ((eNuc - (eUp + 1e-5)) / 6) (1 / 2) (1 / 3) ≤ ∑ i ∈ S, ∑ j ∈ S, c i.1 i.2.1 i.2.2.1 i.2.2.2.1 i.2.2.2.2 * (KU ((eNuc - (eUp + 1e-5)) / 6) (1 / 2) (1 / 3) i.1 i.2.2.2.1 j.1 j.2.2.2.1 * dg i.2.1 j.2.1 1 * dg i.2.2.1 j.2.2.1 1 * dg i.2.2.2.2 j.2.2.2.2 1 * c j.1 j.2.1 j.2.2.1 j.2.2.2.1 j.2.2.2.2) + 2e-18 * ↑(#S) * ∑ i ∈ S, c i.1 i.2.1 i.2.2.1 i.2.2.2.1 i.2.2.2.2 * c i.1 i.2.1 i.2.2.1 i.2.2.2.1 i.2.2.2.2
  have b := V' 1 1 0 0 0 rfl rfl (by norm_num) (by norm_num) (by norm_num); have e := W' 1 1 0 0 0 rfl rfl (by norm_num) (by norm_num) (by norm_num)
  --> b : v 1 1 0 0 0 ≤ ∑ i ∈ S, ∑ j ∈ S, c i.1 i.2.1 i.2.2.1 i.2.2.2.1 i.2.2.2.2 * (KU 0 0 0 i.1 i.2.1 j.1 j.2.1 * dg i.2.2.1 j.2.2.1 1 * dg i.2.2.2.1 j.2.2.2.1 1 * dg i.2.2.2.2 j.2.2.2.2 1 * c j.1 j.2.1 j.2.2.1 j.2.2.2.1 j.2.2.2.2) + 2e-18 * ↑(#S) * ∑ i ∈ S, c i.1 i.2.1 i.2.2.1 i.2.2.2.1 i.2.2.2.2 * c i.1 i.2.1 i.2.2.1 i.2.2.2.1 i.2.2.2.2
  --> e : w 1 1 0 0 0 ≤ ∑ i ∈ S, ∑ j ∈ S, c i.1 i.2.1 i.2.2.1 i.2.2.2.1 i.2.2.2.2 * (KU 0 0 0 i.2.2.2.1 i.2.2.2.2 j.2.2.2.1 j.2.2.2.2 * dg i.1 j.1 1 * dg i.2.1 j.2.1 1 * dg i.2.2.1 j.2.2.1 1 * c j.1 j.2.1 j.2.2.1 j.2.2.2.1 j.2.2.2.2) + 2e-18 * ↑(#S) * ∑ i ∈ S, c i.1 i.2.1 i.2.2.1 i.2.2.2.1 i.2.2.2.2 * c i.1 i.2.1 i.2.2.1 i.2.2.2.1 i.2.2.2.2
  have n0 : 0 ≤ ip5 nMU c c := by
    simp only [ip5, S5, S3, S2, Sm, ← sq]; /-> ⊢ 0 ≤ ∑ i ∈ range nMU, ∑ i_1 ∈ range nMU, ∑ i_2 ∈ range nMU, ∑ i_3 ∈ range nMU, ∑ x ∈ range nMU, c i i_1 i_2 i_3 x ^ 2 -/ positivity
  have cd : (S.card : ℝ) ≤ 170 * (170 * (170 * (170 * 170))) := by
    have : (nMU : ℝ) ≤ 170 := by exact_mod_cast f_nMU.2
    simp only [hS, card_product, card_range, Nat.cast_mul]; /-> ⊢ ↑nMU * (↑nMU * (↑nMU * (↑nMU * ↑nMU))) ≤ 170 * (170 * (170 * (170 * 170))) -/ gcongr
  generalize KU ((eNuc - (eUp + 0.00001))/6) (1/2) (1/3) = K0 at *; generalize KU 0 0 0 = K1 at *
  --> K0 : T4
  --> a : … ≤ ∑ i ∈ S, ∑ j ∈ S, … * (K0 i.1 i.2.2.2.1 j.1 j.2.2.2.1 * dg i.2.1 j.2.1 1 * dg i.2.2.1 j.2.2.1 1 * dg i.2.2.2.2 j.2.2.2.2 1 * …) + …
  --> K1 : T4
  --> b : v 1 1 0 0 0 ≤ ∑ i ∈ S, ∑ j ∈ S, … * (K1 i.1 i.2.1 j.1 j.2.1 * dg i.2.2.1 j.2.2.1 1 * dg i.2.2.2.1 j.2.2.2.1 1 * dg i.2.2.2.2 j.2.2.2.2 1 * …) + …
  --> e : w 1 1 0 0 0 ≤ ∑ i ∈ S, ∑ j ∈ S, … * (K1 i.2.2.2.1 i.2.2.2.2 j.2.2.2.1 j.2.2.2.2 * dg i.1 j.1 1 * dg i.2.1 j.2.1 1 * dg i.2.2.1 j.2.2.1 1 * …) + …
  --> neg : EF nMU (qf nMU K0) (qf nMU K1) c c + 1e-5 * ip5 nMU c c < 0
  simp only [SS] at a b e
  --> a : … ≤ (S5 nMU fun a b c_1 d e => S5 nMU fun a_1 b_1 c_2 d_1 e_1 => c a b c_1 d e * (K0 a d a_1 d_1 * dg b b_1 1 * dg c_1 c_2 1 * dg e e_1 1 * c a_1 b_1 c_2 d_1 e_1)) + 2e-18 * ↑(#S) * S5 nMU fun a b c_1 d e => c a b c_1 d e * c a b c_1 d e
  --> b : v 1 1 0 0 0 ≤ (S5 nMU fun a b c_1 d e => S5 nMU fun a_1 b_1 c_2 d_1 e_1 => c a b c_1 d e * (K1 a b a_1 b_1 * dg c_1 c_2 1 * dg d d_1 1 * dg e e_1 1 * c a_1 b_1 c_2 d_1 e_1)) + 2e-18 * ↑(#S) * S5 nMU fun a b c_1 d e => c a b c_1 d e * c a b c_1 d e
  --> e : w 1 1 0 0 0 ≤ (S5 nMU fun a b c_1 d e => S5 nMU fun a_1 b_1 c_2 d_1 e_1 => c a b c_1 d e * (K1 d e d_1 e_1 * dg a a_1 1 * dg b b_1 1 * dg c_1 c_2 1 * c a_1 b_1 c_2 d_1 e_1)) + 2e-18 * ↑(#S) * S5 nMU fun a b c_1 d e => c a b c_1 d e * c a b c_1 d e
  rw [S5c (g := fun a u v b w => c a u v b w * S2 nMU fun i j => K0 a b i j * c i u v j w) fun _ _ _ _ _ h => by simp [S5, S3, S2, Sm, dg, h, mul_sum], ← S5_ab] at a
  --> a : … ≤ (S3 nMU fun u v w => S2 nMU fun a b => c a u v b w * S2 nMU fun i j => K0 a b i j * c i u v j w) + …
  rw [S5c (g := fun a b u v w => c a b u v w * S2 nMU fun i j => K1 a b i j * c i j u v w) fun _ _ _ _ _ h => by simp [S5, S3, S2, Sm, dg, h, mul_sum], ← S5_aa] at b
  --> b : v 1 1 0 0 0 ≤ (S3 nMU fun u v w => S2 nMU fun a b => c a b u v w * S2 nMU fun i j => K1 a b i j * c i j u v w) + …
  rw [S5c (g := fun u v w a b => c u v w a b * S2 nMU fun i j => K1 a b i j * c u v w i j) fun _ _ _ _ _ h => by simp [S5, S3, S2, Sm, dg, h, mul_sum], S5] at e
  --> e : w 1 1 0 0 0 ≤ (S3 nMU fun a b c_1 => S2 nMU fun a_1 b_1 => c a b c_1 a_1 b_1 * S2 nMU fun i j => K1 a_1 b_1 i j * c a b c_1 i j) + …
  have := mul_le_mul_of_nonneg_right cd n0
  --> this : ↑(#S) * ip5 nMU c c ≤ 170 * (170 * (170 * (170 * 170))) * ip5 nMU c c
  simp only [EF, qf, ip5] at neg this n0; linarith only [neg, this, n0, a, b, e, t]
theorem bounds [HF] : Claim eLo ∧ ¬ Claim (eUp + 0.00001) := by
  have lb : eLo ∈ lowerBounds ((molecule 5 3 nuclei).energy '' {ψ | (molecule 5 3 nuclei).IsState ψ}) := by rintro _ ⟨Ψ, s, rfl⟩; /-> Ψ : (Fin 5 → Space) → ℝ;  s : Ψ ∈ {ψ | (molecule 5 3 nuclei).IsState ψ}  ⊢ eLo ≤ (molecule 5 3 nuclei).energy Ψ -/ exact lower s
  refine ⟨le_csInf ?_ lb, fun h => upper fun Ψ s => le_trans h (csInf_le ⟨_, lb⟩ ⟨Ψ, s, rfl⟩)⟩
  --> ⊢ ((molecule 5 3 nuclei).energy '' {ψ | (molecule 5 3 nuclei).IsState ψ}).Nonempty
  by_contra n; /-> n : ¬((molecule 5 3 nuclei).energy '' {ψ | (molecule 5 3 nuclei).IsState ψ}).Nonempty  ⊢ False -/ exact upper fun Ψ s => (n ⟨_, Ψ, s, rfl⟩).elim
end

end H7
end

theorem main : Facts → Claim (-2.8058) ∧ ¬Claim (-2.7852) := fun h => by
  --> ⊢ Claim (-2.8058) ∧ ¬Claim (-2.7852)
  have : H7.HF := ⟨h⟩
  have := H7.bounds
  --> this : Claim Numerics.eLo ∧ ¬Claim (Numerics.eUp + 1e-5)
  rwa [Numerics.eUp, Numerics.eLo, sub_add_cancel] at this
```
